# The Wigner crystal: bounds proved in Lean

## Problem

I want rigorous lower and upper bounds on the ground-state energy of the electron gas at a density low enough that it forms a Wigner crystal, in hartree per electron. There is one electron for each cube of side 241.8 bohr, so the Wigner–Seitz radius is 150 bohr. You may not assume that the electrons form a lattice. The electrons are nonrelativistic, have spin 1/2 and repel as 1/r, and a rigid, uniform positive background makes the system neutral. The energy includes the background's own. The n³ electrons move in all of space, and the background fills n × n × n cells, in the limit of large n.

## Result

The exact value is between -0.0053880531 and -0.0052352123. The bounds differ by 2.8% of the size of the lower one.

## The claim in Lean 4

```lean
import Mathlib

open MeasureTheory

abbrev Space := EuclideanSpace ℝ (Fin 3)

/-- `ψ` is a normalised state of `N` electrons, of which the first `up` have spin up. -/
def IsState (N up : ℕ) (ψ : (Fin N → Space) → ℝ) : Prop :=
  ContDiff ℝ (⊤ : ℕ∞) ψ ∧ HasCompactSupport ψ ∧
    (∀ i j : Fin N, i ≠ j → (i.val < up ↔ j.val < up) → ∀ x, ψ (x ∘ Equiv.swap i j) = -ψ x) ∧
    ∫ x, ψ x ^ 2 = 1

noncomputable def kinetic {N : ℕ} (ψ : (Fin N → Space) → ℝ) : ℝ :=
  1 / 2 * ∫ x, ∑ i, ∑ k, fderiv ℝ ψ x (Pi.single i (EuclideanSpace.single k 1)) ^ 2

/-- The mean energy of `ψ`, if particles at `x` have the potential energy `V x`. -/
noncomputable def energy {N : ℕ} (V ψ : (Fin N → Space) → ℝ) : ℝ :=
  kinetic ψ + ∫ x, V x * ψ x ^ 2

/-- The edges of a cell, which has one electron and a unit of uniform positive charge. -/
noncomputable def edge : Fin 3 → Space :=
  ![!₂[241.8, 0, 0], !₂[0, 241.8, 0], !₂[0, 0, 241.8]]

/-- The electric potential at `r` of the positive charge in `n` cells along each edge. -/
noncomputable def background (n : ℕ) (r : Space) : ℝ :=
  ∫ t in Set.Icc (0 : Fin 3 → ℝ) (fun _ => n), 1 / ‖r - ∑ k, t k • edge k‖

/-- The Coulomb energy of electrons at `x` and of that positive charge. -/
noncomputable def coulomb {N : ℕ} (n : ℕ) (x : Fin N → Space) : ℝ :=
  (∑ i, ∑ j ∈ Finset.Iio i, 1 / ‖x i - x j‖) - (∑ i, background n (x i)) +
    (∫ t in Set.Icc (0 : Fin 3 → ℝ) (fun _ => n), background n (∑ k, t k • edge k)) / 2

/-- At every large enough size, every state's energy per electron is at least `bound`. -/
def Claim (bound : ℝ) : Prop :=
  ∀ᶠ n : ℕ in Filter.atTop, ∀ ψ, IsState (n ^ 3) (n ^ 3 / 2) ψ →
    n ^ 3 * bound ≤ energy (coulomb n) ψ
```

## Numerical facts

These assertions were checked in ball arithmetic. The proof assumes them, as the proposition `Facts` about exact real numbers, with their definitions in the namespace `Numerics`. A body of `...` stands for an array in the certificate.

```python
# Entry e of the Gram matrices is a sum of cnt(e) terms coef * r^pw * slot(z), packed in tab(e, j).
def tab0(e: Nat, j: Nat) -> Nat:
    return ((((14286848 if j < 1 else 12190184) if j < 2 else (18481672 if j < 3 else (28967560 if j < 4 else 20583049))) if e < 1 else (((17434705 if j < 1 else 17435169) if j < 2 else (15338025 if j < 3 else 18483848)) if j < 4 else ((20581064 if j < 5 else 17439433) if j < 6 else (12192464 if j < 7 else 15342289)))) if e < 2 else ((((17432600 if j < 1 else (17432713 if j < 2 else 17436810)) if j < 3 else ((12190248 if j < 4 else 10093216) if j < 5 else (14291617 if j < 6 else 14287528))) if j < 7 else (((14291625 if j < 8 else 14287536) if j < 9 else (14291633 if j < 10 else 12194512)) if j < 11 else ((5903216 if j < 12 else 14295921) if j < 13 else (14287784 if j < 14 else 14287792)))) if e < 3 else ((15335432 if j < 1 else (15335545 if j < 2 else 15339642)) if j < 3 else ((22675937 if j < 4 else 18485730) if j < 5 else (17433120 if j < 6 else 17437384)))))
# Left out here: 8 repetitive lines, which define tab1, tab2, tab3, tab4.

def tab5(e: Nat, j: Nat) -> Nat:
    return (((((15859776 if j < 1 else 15335609) if j < 2 else (15859946 if j < 3 else 18481712)) if j < 4 else ((18481736 if j < 5 else 16909368) if j < 6 else (18482240 if j < 7 else 16909384))) if e < 21 else (18481704 if j < 1 else 18485968)) if e < 22 else (((((15338105 if j < 1 else 15338113) if j < 2 else (17435296 if j < 3 else 17435304)) if j < 4 else ((17435312 if j < 5 else 14289592) if j < 6 else (14289600 if j < 7 else 14289744))) if j < 8 else (((12192600 if j < 9 else 15342425) if j < 10 else (12192608 if j < 11 else 15342433)) if j < 12 else ((17439600 if j < 13 else 14293880) if j < 14 else (10099616 if j < 15 else 15346593)))) if e < 23 else 0))
def tab6(e: Nat, j: Nat) -> Nat:
    return (((15336040 if j < 1 else 17437504) if e < 25 else (((17433144 if j < 1 else 17433152) if j < 2 else (19530328 if j < 3 else (17437416 if j < 4 else 17437424))) if j < 5 else ((17437432 if j < 6 else (17437440 if j < 7 else 19534632)) if j < 8 else (19534640 if j < 9 else (17441672 if j < 10 else 19538840))))) if e < 26 else (((17433152 if j < 1 else 17433176) if j < 2 else (17437424 if j < 3 else 17437480)) if e < 27 else ((24773088 if j < 1 else (20578800 if j < 2 else 20578936)) if j < 3 else ((20578944 if j < 4 else 20583256) if j < 5 else (20583264 if j < 6 else 20587424)))))
def tab7(e: Nat, j: Nat) -> Nat:
    return ((18481704 if e < 29 else ((17435249 if j < 1 else 17435312) if j < 2 else (15338176 if j < 3 else (13241168 if j < 4 else 15342417)))) if e < 30 else ((15336040 if j < 1 else 15340360) if e < 31 else 15860328))
def tab8(e: Nat, j: Nat) -> Nat:
    return ((((17433152 if j < 1 else 17433176) if j < 2 else (17437440 if j < 3 else 17437488)) if e < 33 else (16908856 if j < 1 else (17433152 if j < 2 else 18481752))) if e < 34 else ((12190320 if j < 1 else 18486096) if e < 35 else ((20578784 if j < 1 else 18481648) if j < 2 else (14287472 if j < 3 else (18481784 if j < 4 else 18481792)))))
# Left out here: 40 repetitive lines, which define tab9, tab10, tab11, tab12, tab13, tab14, tab15, tab16, tab17, tab18, tab19, tab20 and more.

def tab29(e: Nat, j: Nat) -> Nat:
    return ((16417248 if e < 117 else (16450016 if j < 1 else (16417264 if j < 2 else 16351760))) if e < 118 else (16417304 if e < 119 else (18481152 if j < 1 else 18481672)))
def tab30(e: Nat, j: Nat) -> Nat:
    return ((14288976 if e < 121 else (18481176 if j < 1 else 14291080)) if e < 122 else ((18481160 if j < 1 else 14291064) if e < 123 else (18483288 if j < 1 else (18483296 if j < 2 else 14293192))))
def tab31(e: Nat, j: Nat) -> Nat:
    return ((((18481184 if j < 1 else 18481192) if j < 2 else (12193936 if j < 3 else (14291096 if j < 4 else 18489560))) if e < 125 else 18481160) if e < 126 else (18483288 if e < 127 else (18481184 if j < 1 else 14291088)))
def tab32(e: Nat, j: Nat) -> Nat:
    return (((18481184 if j < 1 else 17432616) if e < 129 else (18481168 if j < 1 else 14291072)) if e < 130 else ((18483304 if j < 1 else (18483312 if j < 2 else 14293200)) if e < 131 else ((18481200 if j < 1 else (18481208 if j < 2 else 14291104)) if j < 3 else (14291112 if j < 4 else (14291120 if j < 5 else 18489568)))))
def tab33(e: Nat, j: Nat) -> Nat:
    return (((18481200 if j < 1 else 14291120) if e < 133 else ((18481216 if j < 1 else 18481224) if j < 2 else (12193976 if j < 3 else (14291136 if j < 4 else 18489576)))) if e < 134 else (18481168 if e < 135 else 18483304))
def tab34(e: Nat, j: Nat) -> Nat:
    return (((18481200 if j < 1 else 14291104) if e < 137 else (18481200 if j < 1 else 17432632)) if e < 138 else ((18481216 if j < 1 else 14291128) if e < 139 else (18481216 if j < 1 else 17432648)))
def tab35(e: Nat, j: Nat) -> Nat:
    return ((18481176 if e < 141 else 18483296) if e < 142 else ((20578344 if j < 1 else 14291096) if e < 143 else 18483312))
# Left out here: 18 repetitive lines, which define tab36, tab37, tab38, tab39, tab40, tab41, tab42, tab43, tab44.

def tab(e: Nat, j: Nat) -> Nat:
    return (((((tab0(e, j) if e < 4 else tab1(e, j)) if e < 8 else (tab2(e, j) if e < 12 else (tab3(e, j) if e < 16 else tab4(e, j)))) if e < 20 else ((tab5(e, j) if e < 24 else (tab6(e, j) if e < 28 else tab7(e, j))) if e < 32 else (tab8(e, j) if e < 36 else (tab9(e, j) if e < 40 else tab10(e, j))))) if e < 44 else (((tab11(e, j) if e < 48 else tab12(e, j)) if e < 52 else (tab13(e, j) if e < 56 else (tab14(e, j) if e < 60 else tab15(e, j)))) if e < 64 else ((tab16(e, j) if e < 68 else (tab17(e, j) if e < 72 else tab18(e, j))) if e < 76 else (tab19(e, j) if e < 80 else (tab20(e, j) if e < 84 else tab21(e, j)))))) if e < 88 else ((((tab22(e, j) if e < 92 else tab23(e, j)) if e < 96 else (tab24(e, j) if e < 100 else (tab25(e, j) if e < 104 else tab26(e, j)))) if e < 108 else ((tab27(e, j) if e < 112 else (tab28(e, j) if e < 116 else tab29(e, j))) if e < 120 else (tab30(e, j) if e < 124 else (tab31(e, j) if e < 128 else tab32(e, j))))) if e < 132 else (((tab33(e, j) if e < 136 else (tab34(e, j) if e < 140 else tab35(e, j))) if e < 144 else (tab36(e, j) if e < 148 else (tab37(e, j) if e < 152 else tab38(e, j)))) if e < 156 else ((tab39(e, j) if e < 160 else (tab40(e, j) if e < 164 else tab41(e, j))) if e < 168 else (tab42(e, j) if e < 172 else (tab43(e, j) if e < 176 else tab44(e, j)))))))
# Left out here: 4 repetitive lines, which define cnt, sz.

def off(e: Nat) -> Nat:
    return ((((0 if e < 1 else 55) if e < 2 else (70 if e < 3 else 85)) if e < 4 else ((100 if e < 5 else 110) if e < 6 else (113 if e < 7 else 116))) if e < 8 else (((117 if e < 9 else 118) if e < 10 else (119 if e < 11 else 140)) if e < 12 else ((146 if e < 13 else 149) if e < 14 else (170 if e < 15 else 176))))
# ---- Lower bound: NC bootstrap certificates, chained in the kinetic coefficient ----
def NC() -> Nat: ...
def NJ() -> Nat: ...
def NI() -> Nat: ...
def NS() -> Nat: ...
def aw(m: Nat) -> Real: ...
def Um(l: Nat, m: Nat, j: Nat, w: Nat) -> Real: ...
def yy(c: Nat, g: Nat, j: Nat) -> Real: ...
def el(g: Nat) -> Nat: ...
def nuc(c: Nat) -> Real: ...
def kap(c: Nat) -> Real: ...
def cl(e: Nat) -> Nat: ...
def sig(w: Nat) -> Real: ...
def rr(f: Nat, I: Nat) -> Real: ...
def ns(s: Nat) -> Real: ...
def es(s: Nat) -> Real: ...
def us(s: Nat) -> Real: ...
def vs(s: Nat) -> Real: ...
def cst(s: Nat) -> Nat: ...
AA = sqrt(aw(32) - aw(30))
P3 = sqrt(pi) ** 3
@table(NC() + 1, 146, 34)
def co0(c: Nat, g: Nat, m: Nat) -> Real:
    return sum(sum(Um(el(g), m, j, w) for w in range(3)) * yy(c, g, j) for j in range(34))
def co(c: Nat, g: Nat, m: Nat) -> Real:
    return 4 * P3 / nuc(c) * co0(c, 60, m) if g == 61 else kap(c) * co0(c + 1, 60, m) - co0(c, 60, m) if g == 67 else co0(c, g, m)
def cf(c: Nat, f: Nat, z: Nat, m: Nat) -> Real:
    return (((1.0 if m == 34 else 0) + (4 * AA ** 3 * yy(c, 66, 0) / nuc(c - 1) if m == 32 else 0) if z == 520 else
             (yy(c, 62, 0) if m == 35 else 0) if z == 496 else (yy(c, 66, 0) if m == 30 else 0) if z == 528 else
             co(c, z // 8, m) * (-2 * aw(m)) ** (z % 8) if m < 34 else 0) if f == 0 else
            (1.0 if m == 34 else 0) if z == 520 else co(c, z // 8, m) if m < 34 else 0)
def tj(f: Nat, j: Nat) -> Real:
    return 1.25 + (AA - 1.25) * (j / NJ()) ** 3 if f == 0 else 0.16 + 100 * (j / NJ()) ** 4
def nj(m: Nat) -> Nat:
    return 1 if m < 34 else NJ() if m == 34 else 12
@table(2, 36, NJ())
def om(f: Nat, m: Nat, j: Nat) -> Real:
    return ((1 if f == 0 else 1 / (2 * sqrt(pi) * sqrt(aw(m))) ** 3) if m < 34 else
            (1 if f == 0 else 1 / (4 * P3)) * (tj(f, j + 1) - tj(f, j)) if m == 34 else (-1) ** j * choose(12, j + 1))
def base(f: Nat) -> Real:
    return 0 if f == 0 else 1 / (4 * aw(33))
@table(2, 36, NJ())
def ds(f: Nat, m: Nat, j: Nat) -> Real:
    return ((aw(m) if f == 0 else (aw(33) - aw(m)) / (4 * aw(33) * aw(m))) if m < 34 else
            ((tj(f, j) ** 2 + tj(f, j) * tj(f, j + 1) + tj(f, j + 1) ** 2) / 3 if f == 0 else (tj(f, j) + tj(f, j + 1)) / 2 - base(f)) if m == 34 else (j + 1) * aw(2))
def OO(c: Nat, z: Nat) -> Real:
    return (sum(co(c, z // 8, m) * (-2 * aw(m)) ** (z % 8) for m in range(34)) if z < 240 else
            sum(co(c, z // 8 - 30, m) * sqrt(pi / aw(m)) ** 3 for m in range(34)) if z < 480 else yy(c, z // 8, 0))
@table(149, 9)
def nz(e: Nat, p: Nat) -> Nat:
    return sum(1 if tab(e, j) // 2048 % 16 == p else 0 for j in range(cnt(e)))
@table(NC(), 149, 9, 36)
def EC(c: Nat, e: Nat, p: Nat, m: Nat) -> Real:
    return sum((real(tab(e, j) // 32768) - 500) * cf(c, cl(e) // 5, tab(e, j) % 2048, m) if tab(e, j) // 2048 % 16 == p else 0 for j in range(cnt(e)))
@table(6, 9, 36)
def tl(w: Nat, p: Nat, m: Nat) -> Nat:
    return sum(0 if p <= 2 * (ds(w // 5, m, j) - sig(w)) * rr(w // 5, NI()) ** 2 and (m != 34 or w % 5 == 0) else 1 for j in range(nj(m)))
# Taylor coefficients of exp(-a t - b t^2 / 2)
def tc(k: Nat, a: Real, b: Real, j: Nat, u: Real, v: Real) -> Real:
    return u if k == 0 else tc(k - 1, a, b, j + 1, -(a * u + b * v) / (j + 1), u)
def ty(s: Real, r: Real, h: Real, k: Nat) -> Real:
    return exp(-s * r ** 2) * tc(k, 2 * s * r * h, 2 * s * h ** 2, 0, 1, 0)
def te(s: Real, r: Real, h: Real) -> Real:
    return abs(16 * ty(s, r, h, 16)) + abs(2 * s * h ** 2 * ty(s, r, h, 15))
def hh(f: Nat, I: Nat) -> Real:
    return rr(f, I + 1) - rr(f, I)
@table(NI(), 6, 36, 16)
def Ty(I: Nat, w: Nat, m: Nat, i: Nat) -> Real:
    return sum(om(w // 5, m, j) * ty(ds(w // 5, m, j) - sig(w), rr(w // 5, I), hh(w // 5, I), i) for j in range(nj(m))) if tl(w, 0, m) == 0 else 0
@table(NI() + 1, 6, 36)
def TE(I: Nat, w: Nat, m: Nat) -> Real:
    return sum(abs(om(w // 5, m, j)) * (te(ds(w // 5, m, j) - sig(w), rr(w // 5, I), hh(w // 5, I)) if I < NI() else
               0 if ds(w // 5, m, j) - sig(w) == 0 else exp(-(ds(w // 5, m, j) - sig(w)) * rr(w // 5, I) ** 2)) for j in range(nj(m))) if tl(w, 0, m) == 0 else 0
@table(24, 24)
def Bm(i: Nat, k: Nat) -> Real:
    return choose(k, i) / choose(23, i)
@table(NI(), 2, 9, 24, 16)
def TT(I: Nat, f: Nat, p: Nat, k: Nat, i: Nat) -> Real:
    return sum(hh(f, I) ** q * rr(f, I) ** (p - q) * choose(p, q) * Bm(q + i, k) for q in range(p + 1))
@table(NI() + 1, 6, 24, 9, 36)
def TB(I: Nat, w: Nat, k: Nat, p: Nat, m: Nat) -> Real:
    return sum(Ty(I, w, m, i) * TT(I, w // 5, p, k, i) for i in range(16)) if I < NI() else sum(om(w // 5, m, j) * (1.0 if ds(w // 5, m, j) - sig(w) == 0 else 0) for j in range(nj(m)))
def EM(c: Nat, I: Nat, k: Nat, e: Nat) -> Real:
    return sum(0 if nz(e, p) == 0 else sum(EC(c, e, p, m) * TB(I, cl(e), k, p, m) for m in range(36)) for p in range(9))
@table(NC(), NI() + 1, 149)
def ER(c: Nat, I: Nat, e: Nat) -> Real:
    return sum(0 if nz(e, p) == 0 else sum(abs(EC(c, e, p, m)) * TE(I, cl(e), m) for m in range(36)) * rr(cl(e) // 5, min(I + 1, NI())) ** p for p in range(9))
def ix(b: Nat, i: Nat, j: Nat) -> Nat:
    return off(b) + max(i, j) * (max(i, j) + 1) // 2 + min(i, j)
def beta(c: Nat, nu: Real) -> Real:
    return OO(c, 512) - 4 * P3 / nu * OO(c, 496) - (1.25 + (P3 / (2 * 1.25 ** 2) - P3 / (2 * AA ** 2)))
assert all(0 < aw(m) for m in range(34))
assert 1.25 <= AA and 0 < NJ() and 0 < NC()
assert all(rr(f, 0) == 0 and 0 < rr(f, NI()) and all(0 <= rr(f, I) for I in range(NI())) for f in range(2))
assert all(ix(b, i, j) < 149 and cl(ix(b, i, j)) // 5 == b // 10 and 2 * sig(cl(ix(b, i, j))) == sig(cl(ix(b, i, i))) + sig(cl(ix(b, j, j))) for b in range(13) for i in range(sz(b)) for j in range(sz(b)))
assert all(tab(e, j) // 2048 % 16 < 9 for e in range(149) for j in range(cnt(e)))
assert all((tl(cl(e), 0, m) == 0 and tl(cl(e), p, m) == 0) or EC(c, e, p, m) == 0 for c in range(NC()) for e in range(149) for p in range(9) for m in range(36))
assert all(0 <= OO(c, 496) and 0 < nuc(c - 1) and all(psd(sz(b + 13), lambda i, j: sum((real(tab(ix(b + 13, i, j), k) // 32768) - 500) * (OO(c, tab(ix(b + 13, i, j), k) % 2048) * real(0) ** (tab(ix(b + 13, i, j), k) // 2048 % 16)) for k in range(cnt(ix(b + 13, i, j))))) for b in range(3)) for c in range(NC()))
assert ns(0) == nuc(0) and OO(0, 504) <= ns(0) and es(0) <= beta(0, ns(0))
assert all(cst(s) + 1 < NC() and 0 < ns(s + 1) and ns(s + 1) <= nuc(cst(s)) and ns(s + 1) <= nuc(cst(s) - 1) and 0 <= us(s) and 0 <= vs(s) and 0 <= 1 - us(s) - vs(s)
           and us(s) * (nuc(cst(s)) - ns(s + 1)) / nuc(cst(s)) * kap(cst(s)) + vs(s) * (nuc(cst(s) + 1) - ns(s + 1)) / nuc(cst(s) + 1) <= 0 and 0 < nuc(cst(s) + 1)
           and us(s) * OO(cst(s), 504) + vs(s) * OO(cst(s) + 1, 504) + (1 - us(s) - vs(s)) * ns(s) <= ns(s + 1)
           and es(s + 1) <= us(s) * beta(cst(s), ns(s + 1)) + vs(s) * beta(cst(s) + 1, ns(s + 1)) + (1 - us(s) - vs(s)) * es(s) for s in range(NS()))
assert ns(NS()) <= sqrt(pi) / 2 / 241.8 and -0.0053880531 * (sqrt(pi) * 241.8) < es(NS()) - P3 / (2 * AA ** 2)
assert all(psd(sz(b), lambda i, j: (2 * EM(c, I, k, ix(b, i, j)) if j < i else 0) + (EM(c, I, k, ix(b, i, i)) - sum(ER(c, I, ix(b, i, l)) for l in range(sz(b))) if i == j else 0)) for I in range(NI() + 1) for c in range(NC()) for b in range(13) for k in range(24))
# ---- Upper bound: a correlated Gaussian bcc crystal, with every electron reset into its own cell ----
UP = -0.0052352123
def Cd(i: Nat, j: Nat, k: Nat, u: Nat, v: Nat) -> Real: ...
def Ad(i: Nat, j: Nat, k: Nat, u: Nat, v: Nat) -> Real: ...
def NQ(f: Nat) -> Nat: ...
def qs(f: Nat, m: Nat) -> Real: ...
def qw(f: Nat, m: Nat) -> Real: ...
def upar(m: Nat) -> Real: ...
def NU() -> Nat: ...
@table(21, 21, 21, 6, 6)
def Cv(i: Nat, j: Nat, k: Nat, u: Nat, v: Nat) -> Real:
    return (0.02 if u == v else 0) if (i == 10 and j == 10 and k == 10) and u // 3 == v // 3 else Cd(i, j, k, u, v) + Cd(20 - i, 20 - j, 20 - k, v, u)
@table(21, 21, 21, 6, 12)
def Gm(i: Nat, j: Nat, k: Nat, u: Nat, v: Nat) -> Real:
    return sum(sum(Ad(i + x - 10, j + y - 10, k + z - 10, u, q) * Ad(x, y, z, v, q) for q in range(6))
               if 10 <= i + x and i + x <= 20 and 10 <= j + y and j + y <= 20 and 10 <= k + z and k + z <= 20 else 0 for x in range(11) for y in range(11) for z in range(11))
def dlt(i: Nat, j: Nat, k: Nat, u: Nat, v: Nat) -> Real:
    return real(1) if (i == 10 and j == 10 and k == 10) and u == v else 0
def KK(u: Nat) -> Real:
    return sum(Ad(x, y, z, u + 6, q) ** 2 for x in range(11) for y in range(11) for z in range(11) for q in range(6)) + 250 * sum((dlt(i, j, k, v, u) - Gm(i, j, k, v, u + 6)) ** 2 for i in range(21) for j in range(21) for k in range(21) for v in range(6))
def cn(i: Nat, j: Nat, k: Nat, s: Nat, u: Nat, on: Nat, a: Nat, b: Nat) -> Real:
    return (0.02 if a == b else 0) if on == 0 or a // 3 == b // 3 else Cv(i, j, k, 3 * s + min(a, b), 3 * u + max(a, b) % 3)
def Rn(i: Nat, j: Nat, k: Nat, s: Nat, u: Nat, a: Nat) -> Real:
    return (1.26 if a < 2 else 5000 / 3969) * (real(i if a == 0 else j if a == 1 else k) - 10 + (real(s) - u) / 2)
def nkf(s: Real, m: Real, v: Real) -> Real:
    return exp(-s * m ** 2 / (1 + 2 * s * v)) / sqrt(1 + 2 * s * v)
def nkal(s: Real, m0: Real, m1: Real, m2: Real, a: Real, b: Real, c: Real, d: Real, e: Real, f: Real) -> Real:
    k = 2 * s / (1 + 2 * s * a)
    n = m1 - k * m0 * b
    p = d - k * b * b
    q = e - k * b * c
    l = 2 * s / (1 + 2 * s * p)
    return nkf(s, m0, a) * nkf(s, n, p) * nkf(s, m2 - k * m0 * c - l * n * q, f - k * c * c - l * q * q)
def ngv(i: Nat, j: Nat, k: Nat, s: Nat, u: Nat, on: Nat, t: Real) -> Real:
    def S(a: Nat, b: Nat) -> Real:
        return cn(i, j, k, s, u, on, a, b) + cn(i, j, k, s, u, on, 3 + a, 3 + b) - cn(i, j, k, s, u, on, a, 3 + b) - cn(i, j, k, s, u, on, 3 + a, b)
    return nkal(t, Rn(i, j, k, s, u, 0), Rn(i, j, k, s, u, 1), Rn(i, j, k, s, u, 2), S(0, 0), S(0, 1), S(0, 2), S(1, 1), S(1, 2), S(2, 2))
nrm = sqrt(2 * pi * 0.02)
def nmills(m: Real) -> Real:
    k = max((0.617 - m) / 0.02, 7)
    return exp(k ** 2 * 0.01 - k * (0.617 - m)) * (0.045 / k + 1 / k ** 2) / nrm
def nerr(i: Nat, j: Nat, k: Nat, s: Nat, u: Nat, on: Nat, t: Real, l: Real) -> Real:
    r = sum(Rn(i, j, k, s, u, a) ** 2 for a in range(3))
    g = l / (sqrt(r) + 0.000001)
    y = (l + sqrt(l ** 2 + 8 * t)) / (4 * t)
    @table(6, 6)
    def C(a: Nat, b: Nat) -> Real:
        return cn(i, j, k, s, u, on, a, b)
    @table(6)
    def L(b: Nat) -> Real:
        return -g * Rn(i, j, k, s, u, b) if b < 3 else g * Rn(i, j, k, s, u, b - 3)
    def term(a: Nat, n: Nat) -> Real:
        @table(6)
        def w(b: Nat) -> Real:
            return (max(L(b), 0) if n // 2 ** b % 2 == 0 else min(L(b), 0)) if b == a else L(b) if n // 2 ** b % 2 == 0 else 30 if L(b) < 0 else -30
        def m(b: Nat) -> Real:
            return sum(C(b, c) * w(c) for c in range(6))
        return exp(sum((0 if b == a or n // 2 ** b % 2 == 0 else -18.51) + w(b) * m(b) / 2 for b in range(6))) * nmills(m(a) if n // 2 ** a % 2 == 0 else -m(a))
    return 2 * t * y * exp(t * y ** 2 - 1) * exp(-g * r) * sum(term(a, n) for a in range(6) for n in range(64))
def lam(i: Nat, j: Nat, k: Nat, s: Nat, u: Nat, t: Real) -> Real:
    r = max(0.01, sqrt(sum(Rn(i, j, k, s, u, a) ** 2 for a in range(3))) - upar(0))
    return max(0.001, (2 * t * r - upar(1) / r) / (1 + 2 * t * upar(2)))
def Ju(i: Nat, j: Nat, k: Nat, s: Nat, u: Nat, on: Nat, t: Real) -> Real:
    g = ngv(i, j, k, s, u, on, t)
    return 262144 * g if g < upar(3) else min(262144 * g, g + nerr(i, j, k, s, u, on, t, lam(i, j, k, s, u, t)))
def Hi(i: Nat, j: Nat, k: Nat, s: Nat, u: Nat, f: Nat) -> Real:
    return sum(qw(f, m) * Ju(i, j, k, s, u, 1, qs(f, m)) for m in range(NQ(f))) + upar(4 + f)
def Lo(i: Nat, j: Nat, k: Nat, s: Nat, u: Nat) -> Real:
    return sum(qw(0, m) * (ngv(i, j, k, s, u, 0, qs(0, m)) - nerr(i, j, k, s, u, 0, qs(0, m), lam(i, j, k, s, u, qs(0, m)))) for m in range(NQ(0))) - upar(4)
@table(2, 2, 21, 21, 21)
def f1(s: Nat, u: Nat, i: Nat, j: Nat, k: Nat) -> Real:
    return (0.5 - Lo(i, j, k, s, u) if (i == 10 and j == 10 and k == 10) and s == u else
            0 if sum(abs(Cv(i, j, k, 3 * s + a, 3 * u + b)) for a in range(3) for b in range(3)) == 0 else Hi(i, j, k, s, u, 0) - Lo(i, j, k, s, u))
@table(2, 2, 21, 21, 21)
def f2(s: Nat, u: Nat, i: Nat, j: Nat, k: Nat) -> Real:
    return 0 if (i == 10 and j == 10 and k == 10) and s == u else Hi(i, j, k, s, u, 1) + 0.000000000002
# The quadrature rules, compared with the kernels on a grid of squared distances. n = 1 is minus the derivative.
def ug(I: Nat) -> Real:
    return upar(6) * (exp(upar(7) * I) - 1)
@table(2, 2, NU() + 1)
def kr(f: Nat, n: Nat, I: Nat) -> Real:
    def F(t: Real) -> Real:
        return t ** (2 * n + 1) * boys(n, t ** 2 * ug(I))
    return F(0.5 if f == 0 else 10000000000) - F(0 if f == 0 else 0.5)
@table(2, 2, NU() + 1)
def qr(f: Nat, n: Nat, I: Nat) -> Real:
    return sum(qw(f, m) * (qs(f, m) ** n * exp(-qs(f, m) * ug(I))) for m in range(NQ(f)))
assert all(0 < qs(f, m) and 0 <= qw(f, m) for f in range(2) for m in range(NQ(f)))
assert 700 < ug(NU())
assert all(kr(f, 0, I) <= qr(f, 0, I) + upar(4 + f) and kr(f, 0, I + 1) <= qr(f, 0, I) - qr(f, 1, I) * (ug(I + 1) - ug(I)) + upar(4 + f) for f in range(2) for I in range(NU()))
assert all(qr(0, 0, I) <= kr(0, 0, I) + upar(4) and qr(0, 0, I + 1) <= kr(0, 0, I) - kr(0, 1, I) * (ug(I + 1) - ug(I)) + upar(4) for I in range(NU()))
assert all(sum(abs(Cv(i, j, k, v, u) - Gm(i, j, k, v, u) - 0.004003 * dlt(i, j, k, v, u)) for i in range(21) for j in range(21) for k in range(21) for v in range(6)) <= 0.000003 for u in range(6))
assert show((sqrt(pi) / 2 / 241.8 * sum(KK(3 * s + a) / 4 + 2 * (exp(-0.617 ** 2 * 25) * (1244 / 30.85 + 126) / nrm) for s in range(2) for a in range(3))
             + sum(f1(s, u, i, j, k) + f2(s, u, i, j, k) for s in range(2) for u in range(2) for i in range(21) for j in range(21) for k in range(21)) + 0.000005 - 1 - 4 * sqrt(pi) ** 3) / (2 * (sqrt(pi) * 241.8))) < UP
assert all(((i == 10 and j == 10 and k == 10) and s == u) or all(sum(abs(cn(i, j, k, s, u, 1, a, b)) for b in range(6)) <= 0.025 for a in range(6)) for i in range(21) for j in range(21) for k in range(21) for s in range(2) for u in range(2))
```

The certificate's arrays, by value or by size: NC = 45; NJ = 4000; NI = 640; NS = 8800; aw: 34; Um: 6 × 34 × 34 × 3; yy: 46 × 146 × 34; el: 146; nuc: 45; kap: 45; cl: 149; sig = [0.02001953125, 0.0250244140625, 0.030029296875, 0.0350341796875, 0.0400390625, 0.0]; rr: 2 × 641; ns: 8801; es: 8801; us: 8800; vs: 8800; cst: 8800; Cd: 21 × 21 × 21 × 6 × 6; Ad: 11 × 11 × 11 × 12 × 6; NQ = [24, 66]; qs: 2 × 66; qw: 2 × 66; upar = [0.33965581287393587, 0.8459355761401284, 0.02958751816772385, 3e-16, 8e-09, 2e-10, 1e-21, 0.00025]; NU = 219700.

The calls to `show` printed:

```text
[-0.005235212352235644346403491 +/- 3.78e-28]
```

## Proof

Comments that start with `-->` or `/->` are Lean's own output: what is new in the first goal and its hypotheses before the next tactic, apart from very long entries. In them, … is a subterm that hasn't changed since that goal or hypothesis was last shown.

```lean
/-! Bounds on the energy of jellium at r_s = 150.
Lower bound: a two-particle bootstrap for a positive near-ground state `exp L`, in the variables `∇L, ∇²L`
(integration by parts, Bochner's inequality, positivity in real and Fourier space), chained in the kinetic coefficient.
Upper bound: a correlated Gaussian bcc crystal, followed by a one-coordinate channel that confines each electron to its cell. -/
set_option Elab.async false
def Facts2 : Prop := (∀ «m» : ℕ, «m» < (34 : ℕ) → ((0 : ℝ) < (Numerics.«aw» «m»))) ∧
 (((1.25 : ℝ) ≤ Numerics.«AA») ∧ (((0 : ℕ) < (Numerics.«NJ»)) ∧ ((0 : ℕ) < (Numerics.«NC»)))) ∧
 (∀ «f» : ℕ, «f» < (2 : ℕ) → (((Numerics.«rr» «f» (0 : ℕ)) = (0 : ℝ)) ∧ (((0 : ℝ) < (Numerics.«rr» «f» … (the rest restates the numerics in Lean)
def Facts3 : Prop := (∀ «f» : ℕ, «f» < (2 : ℕ) → (∀ «m» : ℕ, «m» < (Numerics.«NQ» «f») → (((0 : ℝ) < (Numerics.«qs» «f» «m»)) ∧ ((0 : ℝ) ≤ (Numerics.«qw» «f» «m»))))) ∧
 ((700 : ℝ) < (Numerics.«ug» (Numerics.«NU»))) ∧
 (∀ «f» : ℕ, «f» < (2 : ℕ) → (∀ «I» : ℕ, «I» < (Numerics.«NU») → (((Numerics.«kr» … (the rest restates the numerics in Lean)

/-! ## Basic -/
open MeasureTheory Filter Topology Real
noncomputable section
namespace Wig
variable {ι : Type} [Fintype ι] [DecidableEq ι]
def nsq (x : ι → ℝ) : ℝ := ∑ a, x a ^ 2
def G (s : ℝ) (x : ι → ℝ) : ℝ := exp (-s * nsq x)
def pd (a : ι) (f : (ι → ℝ) → ℝ) (x : ι → ℝ) : ℝ := fderiv ℝ f x (Pi.single a 1)
lemma nsq_nn (x : ι → ℝ) : 0 ≤ nsq x := by unfold nsq; positivity
lemma le_nsq (x : ι → ℝ) (a) : x a ^ 2 ≤ nsq x := Finset.single_le_sum (f := fun a => x a ^ 2) (fun _ _ => sq_nonneg _) (by simp)
lemma nsq_pos {x : ι → ℝ} (h : x ≠ 0) : 0 < nsq x := by
  obtain ⟨a, ha : x a ≠ 0⟩ := Function.ne_iff.1 h
  --> a : ι;  ha : x a ≠ 0
  exact lt_of_lt_of_le (by positivity) (le_nsq x a)
lemma nsq_comm (x y : ι → ℝ) : nsq (x - y) = nsq (y - x) := by unfold nsq; congr! 1; simp; /-> x✝ : ι;  a✝ : x✝ ∈ Finset.univ  ⊢ (x x✝ - y x✝) ^ 2 = (y x✝ - x x✝) ^ 2 -/ ring
@[simp] lemma nsq_zero : nsq (0 : ι → ℝ) = 0 := by simp [nsq]
lemma G_pos (s) (x : ι → ℝ) : 0 < G s x := exp_pos _
@[simp] lemma G_abs (s) (x : ι → ℝ) : |G s x| = G s x := abs_exp _
lemma G_le {s} (hs : 0 ≤ s) (x : ι → ℝ) : G s x ≤ 1 := by have := nsq_nn x; simp [G]; /-> this : 0 ≤ nsq x  ⊢ 0 ≤ s * nsq x -/ positivity
lemma G_mul (s t) (x : ι → ℝ) : G s x * G t x = G (s + t) x := by simp only [G, ← exp_add]; /-> ⊢ rexp (-s * nsq x + -t * nsq x) = rexp (-(s + t) * nsq x) -/ ring_nf
@[fun_prop] lemma nsq_cont : Continuous (nsq (ι := ι)) := by unfold nsq; /-> ⊢ Continuous fun x => ∑ a, x a ^ 2 -/ fun_prop
@[fun_prop] lemma nsq_cd {n} : ContDiff ℝ n (nsq (ι := ι)) := by unfold nsq; /-> ⊢ ContDiff ℝ n fun x => ∑ a, x a ^ 2 -/ fun_prop
@[fun_prop] lemma nsq_diff : Differentiable ℝ (nsq (ι := ι)) := by unfold nsq; /-> ⊢ Differentiable ℝ fun x => ∑ a, x a ^ 2 -/ fun_prop
@[fun_prop] lemma G_cont : Continuous fun p : ℝ × (ι → ℝ) => G p.1 p.2 := by unfold G; /-> ⊢ Continuous fun p => rexp (-p.1 * nsq p.2) -/ fun_prop
@[fun_prop] lemma G_meas : Measurable fun p : ℝ × (ι → ℝ) => G p.1 p.2 := G_cont.measurable
@[fun_prop] lemma G_diff (s) : Differentiable ℝ (G (ι := ι) s) := by unfold G; /-> ⊢ Differentiable ℝ fun x => rexp (-s * nsq x) -/ fun_prop
variable {f g : (ι → ℝ) → ℝ} {a b : ι}
@[simp] lemma pd_const (c : ℝ) : pd a (fun _ => c) = fun _ => 0 := by ext; /-> x✝ : ι → ℝ  ⊢ pd a (fun x => c) x✝ = 0 -/ simp [pd]
lemma pd_add (hf : Differentiable ℝ f) (hg : Differentiable ℝ g) : pd a (fun x => f x + g x) = fun x => pd a f x + pd a g x := by
  ext x; /-> x : ι → ℝ  ⊢ pd a (fun x => f x + g x) x = pd a f x + pd a g x -/ simp [pd, fderiv_fun_add (hf x) (hg x)]
lemma pd_sub (hf : Differentiable ℝ f) (hg : Differentiable ℝ g) : pd a (fun x => f x - g x) = fun x => pd a f x - pd a g x := by
  ext x; /-> x : ι → ℝ  ⊢ pd a (fun x => f x - g x) x = pd a f x - pd a g x -/ simp [pd, fderiv_fun_sub (hf x) (hg x)]
lemma pd_mul (hf : Differentiable ℝ f) (hg : Differentiable ℝ g) : pd a (fun x => f x * g x) = fun x => pd a f x * g x + f x * pd a g x := by
  ext x; simp [pd, fderiv_fun_mul (hf x) (hg x)]; /-> x : ι → ℝ  ⊢ f x * (fderiv ℝ g x) (Pi.single a 1) + g x * (fderiv ℝ f x) (Pi.single a 1) = (fderiv ℝ f x) (Pi.single a 1) * g x + f x * (fderiv ℝ g x) (Pi.single a 1) -/ ring
lemma pd_cmul (c : ℝ) (hg : Differentiable ℝ g) : pd a (fun x => c * g x) = fun x => c * pd a g x := by
  simp [pd_mul (differentiable_const c) hg]
lemma pd_sum {κ : Type} (s : Finset κ) {f : κ → (ι → ℝ) → ℝ} (hf : ∀ k, Differentiable ℝ (f k)) : pd a (fun x => ∑ k ∈ s, f k x) = fun x => ∑ k ∈ s, pd a (f k) x := by
  ext x; /-> x : ι → ℝ  ⊢ pd a (fun x => ∑ k ∈ s, f k x) x = ∑ k ∈ s, pd a (f k) x -/ simp [pd, fderiv_fun_sum fun k _ => hf k x]
lemma pd_co : pd a (fun x => x b) = fun _ => if b = a then 1 else 0 := by
  ext x; /-> x : ι → ℝ  ⊢ pd a (fun x => x b) x = if b = a then 1 else 0 -/ simp [pd, (hasFDerivAt_apply (𝕜 := ℝ) b x).fderiv, Pi.single_apply]
lemma pd_comp {h : ℝ → ℝ} {d x} (hf : Differentiable ℝ f) (hh : HasDerivAt h d (f x)) : pd a (fun x => h (f x)) x = d * pd a f x := by
  have := (hh.comp_hasFDerivAt x (hf x).hasFDerivAt).fderiv
  --> this : fderiv ℝ (h ∘ f) x = d • fderiv ℝ f x
  simp only [Function.comp_def] at this; /-> this : fderiv ℝ (fun x => h (f x)) x = d • fderiv ℝ f x -/ simp [pd, this]
lemma pd_exp (hf : Differentiable ℝ f) : pd a (fun x => exp (f x)) = fun x => exp (f x) * pd a f x := funext fun _ => pd_comp hf (hasDerivAt_exp _)
lemma pd_nsq : pd a nsq = fun x => 2 * x a := by
  unfold nsq; simp only [sq]; rw [pd_sum _ (by fun_prop)]
  --> ⊢ (fun x => ∑ k, pd a (fun x => x k * x k) x) = fun x => 2 * x a
  simp (disch := fun_prop) only [pd_mul, pd_co]; /-> ⊢ (fun x => ∑ x_1, ((if x_1 = a then 1 else 0) * x x_1 + x x_1 * if x_1 = a then 1 else 0)) = fun x => 2 * x a -/ simp [Finset.sum_add_distrib, two_mul]
lemma pd_G (s) : pd a (G s) = fun x => -2 * s * x a * G s x := by
  unfold G; rw [pd_exp (by fun_prop), pd_cmul _ nsq_diff, pd_nsq]; ext; /-> x✝ : ι → ℝ  ⊢ rexp (-s * nsq x✝) * (fun x => -s * (fun x => 2 * x a) x) x✝ = -2 * s * x✝ a * rexp (-s * nsq x✝) -/ ring
@[fun_prop] lemma pd_cd (hf : ContDiff ℝ (⊤:ℕ∞) f) : ContDiff ℝ (⊤:ℕ∞) (pd a f) :=
  (contDiff_infty_iff_fderiv.1 hf).2.clm_apply contDiff_const
def Test (f : (ι → ℝ) → ℝ) := ContDiff ℝ (⊤:ℕ∞) f ∧ HasCompactSupport f
lemma Test.d (hf : Test f) (a) : Test (pd a f) := ⟨pd_cd hf.1, hf.2.fderiv_apply ℝ _⟩
lemma Test.df (hf : Test f) : Differentiable ℝ f := hf.1.differentiable (by simp)
lemma Test.c (hf : Test f) : Continuous f := hf.1.continuous

def EB (f : (ι → ℝ) → ℝ) := ∀ s > 0, ∃ C, ∀ x, |f x| * G s x ≤ C
lemma EB.bdd {C} (h : ∀ x, |f x| ≤ C) : EB f := fun s hs => ⟨C, fun x => (mul_le_of_le_one_right (abs_nonneg _) (G_le hs.le x)).trans (h x)⟩
lemma EB.add (hf : EB f) (hg : EB g) : EB fun x => f x + g x := fun s hs => by
  --> ⊢ ∃ C, ∀ (x : ι → ℝ), |(fun x => f x + g x) x| * G s x ≤ C
  obtain ⟨C, h⟩ := hf s hs; obtain ⟨D, k⟩ := hg s hs
  --> C : ℝ;  h : ∀ (x : ι → ℝ), |f x| * G s x ≤ C;  D : ℝ;  k : ∀ (x : ι → ℝ), |g x| * G s x ≤ D
  exact ⟨C + D, fun x => by nlinarith [h x, k x, abs_add_le (f x) (g x), G_pos s x]⟩
lemma EB.mul (hf : EB f) (hg : EB g) : EB fun x => f x * g x := fun s hs => by
  --> ⊢ ∃ C, ∀ (x : ι → ℝ), |(fun x => f x * g x) x| * G s x ≤ C
  obtain ⟨C, h⟩ := hf _ (half_pos hs); obtain ⟨D, k⟩ := hg _ (half_pos hs)
  --> C : ℝ;  h : ∀ (x : ι → ℝ), |f x| * G (s / 2) x ≤ C;  D : ℝ
  --> k : ∀ (x : ι → ℝ), |g x| * G (s / 2) x ≤ D
  refine ⟨C * D, fun x => ?_⟩
  --> x : ι → ℝ  ⊢ |(fun x => f x * g x) x| * G s x ≤ C * D
  have := G_pos (s/2) x
  --> this : 0 < G (s / 2) x
  refine le_trans (le_of_eq ?_) (mul_le_mul (h x) (k x) (by positivity) (le_trans (by positivity) (h x)))
  --> ⊢ |(fun x => f x * g x) x| * G s x = |f x| * G (s / 2) x * (|g x| * G (s / 2) x)
  rw [mul_mul_mul_comm, G_mul]; /-> ⊢ |(fun x => f x * g x) x| * G s x = |f x| * |g x| * G (s / 2 + s / 2) x -/ simp
def Tn : ℕ → ((ι → ℝ) → ℝ) → Prop
  | 0, _ => True
  | n+1, f => Differentiable ℝ f ∧ EB f ∧ ∀ a, Tn n (pd a f)
lemma Tn.down {n} (h : Tn (n+1) f) : Tn n f := by
  induction n generalizing f with
  --> h : Tn (0 + 1) f  ⊢ Tn 0 f
  | zero => trivial
  --> ih : ∀ {f : (ι → ℝ) → ℝ}, Tn (n + 1) f → Tn n f;  h : Tn (n + 1 + 1) f  ⊢ Tn (n + 1) f
  | succ n ih => exact ⟨h.1, h.2.1, fun a => ih (h.2.2 a)⟩
lemma Tn.add {n} (h : Tn n f) (k : Tn n g) : Tn n fun x => f x + g x := by
  induction n generalizing f g with
  --> h : Tn 0 f;  k : Tn 0 g  ⊢ Tn 0 fun x => f x + g x
  | zero => trivial
  --> ih : ∀ {f g : (ι → ℝ) → ℝ}, Tn n f → Tn n g → Tn n fun x => f x + g x;  h : Tn (n + 1) f
  --> k : Tn (n + 1) g  ⊢ Tn (n + 1) fun x => f x + g x
  | succ n ih => exact ⟨h.1.add k.1, h.2.1.add k.2.1, fun a => pd_add h.1 k.1 ▸ ih (h.2.2 a) (k.2.2 a)⟩
lemma Tn.mul {n} (h : Tn n f) (k : Tn n g) : Tn n fun x => f x * g x := by
  induction n generalizing f g with
  --> h : Tn 0 f;  k : Tn 0 g  ⊢ Tn 0 fun x => f x * g x
  | zero => trivial
  --> ih : ∀ {f g : (ι → ℝ) → ℝ}, Tn n f → Tn n g → Tn n fun x => f x * g x;  h : Tn (n + 1) f
  --> k : Tn (n + 1) g  ⊢ Tn (n + 1) fun x => f x * g x
  | succ n ih => exact ⟨h.1.mul k.1, h.2.1.mul k.2.1, fun a => pd_mul h.1 k.1 ▸ (ih (h.2.2 a) k.down).add (ih h.down (k.2.2 a))⟩
/-- smooth, and all derivatives grow more slowly than any Gaussian decays -/
@[fun_prop] def Temp (f : (ι → ℝ) → ℝ) := ContDiff ℝ (⊤:ℕ∞) f ∧ ∀ n, Tn n f
lemma Temp.df (h : Temp f) : Differentiable ℝ f := (h.2 1).1
lemma Temp.c (h : Temp f) : Continuous f := h.df.continuous
lemma Temp.eb (h : Temp f) : EB f := (h.2 1).2.1
@[fun_prop] lemma Temp.d (h : Temp f) (a) : Temp (pd a f) := ⟨pd_cd h.1, fun n => (h.2 (n+1)).2.2 a⟩
@[fun_prop] lemma Temp.const (c : ℝ) : Temp fun _ : ι → ℝ => c := ⟨by fun_prop, fun n => by
  --> ⊢ Tn n fun x => c
  induction n generalizing c with
  --> ⊢ Tn 0 fun x => c
  | zero => trivial
  --> ih : ∀ (c : ℝ), Tn n fun x => c  ⊢ Tn (n + 1) fun x => c
  | succ n ih => exact ⟨by fun_prop, .bdd fun _ => le_rfl, by simp [ih]⟩⟩
@[fun_prop] lemma Temp.add (h : Temp f) (k : Temp g) : Temp fun x => f x + g x := ⟨h.1.add k.1, fun n => (h.2 n).add (k.2 n)⟩
@[fun_prop] lemma Temp.mul (h : Temp f) (k : Temp g) : Temp fun x => f x * g x := ⟨h.1.mul k.1, fun n => (h.2 n).mul (k.2 n)⟩
@[fun_prop] lemma Temp.neg (h : Temp f) : Temp fun x => -f x := by simpa using (Temp.const (-1)).mul h
@[fun_prop] lemma Temp.sub (h : Temp f) (k : Temp g) : Temp fun x => f x - g x := h.add k.neg
@[fun_prop] lemma Temp.pow (h : Temp f) (n : ℕ) : Temp fun x => f x ^ n := by
  induction n with
  --> ⊢ Temp fun x => f x ^ 0
  | zero => exact .const 1
  --> ih : Temp fun x => f x ^ n  ⊢ Temp fun x => f x ^ (n + 1)
  | succ n ih => exact ih.mul h
@[fun_prop] lemma Temp.sum {κ : Type} (s : Finset κ) {f : κ → (ι → ℝ) → ℝ} (h : ∀ k, Temp (f k)) : Temp fun x => ∑ k ∈ s, f k x := by
  rw [← Finset.sum_fn]; /-> ⊢ Temp (∑ c ∈ s, f c) -/ exact Finset.sum_induction _ Temp (fun _ _ => .add) (.const 0) fun k _ => h k
lemma Temp.co (a : ι) : Temp fun x : ι → ℝ => x a := by
  refine ⟨by fun_prop, fun n => Tn.down ⟨by fun_prop, fun s hs => ⟨1 + 1/s, fun x => ?_⟩, fun b => by rw [pd_co]; /-> n : ℕ;  b : ι  ⊢ Tn n fun x => if a = b then 1 else 0 -/ exact (Temp.const _).2 n⟩⟩
  --> n : ℕ;  s : ℝ;  hs : s > 0;  x : ι → ℝ  ⊢ |(fun x => x a) x| * G s x ≤ 1 + 1 / s
  rw [G, neg_mul, exp_neg, mul_inv_le_iff₀ (exp_pos _)]
  --> ⊢ |(fun x => x a) x| ≤ (1 + 1 / s) * rexp (s * nsq x)
  grw [← add_one_le_exp, ← le_nsq x a]; rw [← sq_abs]
  --> ⊢ |(fun x => x a) x| ≤ (1 + 1 / s) * (s * |x a| ^ 2 + 1)
  have := abs_nonneg (x a); field_simp
  --> this : 0 ≤ |x a|  ⊢ |x a| * s ≤ (s + 1) * (|x a| ^ 2 * s + 1)
  nlinarith [sq_nonneg (s * |x a| - 1), mul_nonneg hs.le this, mul_nonneg hs.le (sq_nonneg |x a|)]
lemma temp_nsq : Temp (nsq (ι := ι)) := .sum _ fun a => (Temp.co a).pow 2
lemma temp_G {s} (hs : 0 ≤ s) : Temp (G (ι := ι) s) := ⟨by unfold G; fun_prop, fun n => by
  --> ⊢ Tn n (G s)
  induction n with
  --> ⊢ Tn 0 (G s)
  | zero => trivial
  --> ih : Tn n (G s)  ⊢ Tn (n + 1) (G s)
  | succ n ih => exact ⟨by fun_prop, .bdd fun x => (G_abs s x).trans_le (G_le hs x), fun a => by rw [pd_G]; /-> a : ι  ⊢ Tn n fun x => -2 * s * x a * G s x -/ exact (((Temp.const _).mul (.co a)).2 n).mul ih⟩⟩
lemma Test.temp (h : Test f) : Temp f := ⟨h.1, fun n => by
  --> ⊢ Tn n f
  induction n generalizing f with
  --> ⊢ Tn 0 f
  | zero => trivial
  --> ih : ∀ {f : (ι → ℝ) → ℝ}, Test f → Tn n f  ⊢ Tn (n + 1) f
  | succ n ih => exact ⟨h.df, .bdd (h.c.bounded_above_of_compact_support h.2).choose_spec, fun a => ih (h.d a)⟩⟩
lemma pd_comm (h : Temp f) : pd a (pd b f) = pd b (pd a f) := by
  have d := (contDiff_infty_iff_fderiv.1 h.1).2.differentiable (by simp)
  --> d : Differentiable ℝ (fderiv ℝ f)
  ext x; unfold pd
  --> x : ι → ℝ
  --> ⊢ (fderiv ℝ (fun x => (fderiv ℝ f x) (Pi.single b 1)) x) (Pi.single a 1) = (fderiv ℝ (fun x => (fderiv ℝ f x) (Pi.single a 1)) x) (Pi.single b 1)
  simp [fderiv_clm_apply (d x) (differentiableAt_const _)]
  --> ⊢ ((fderiv ℝ (fderiv ℝ f) x) (Pi.single a 1)) (Pi.single b 1) = ((fderiv ℝ (fderiv ℝ f) x) (Pi.single b 1)) (Pi.single a 1)
  exact second_derivative_symmetric (fun y => (h.df y).hasFDerivAt) (d x).hasFDerivAt _ _
lemma G_prod (s) (x : ι → ℝ) : G s x = ∏ a, exp (-s * x a ^ 2) := by rw [G, nsq, Finset.mul_sum, exp_sum]
lemma G_int {s} (hs : 0 < s) : Integrable (G (ι := ι) s) := by
  rw [funext (G_prod s)]; /-> ⊢ Integrable (fun x => ∏ a, rexp (-s * x a ^ 2)) volume -/ exact Integrable.fintype_prod fun _ => integrable_exp_neg_mul_sq hs
lemma int_G (s) : ∫ x : ι → ℝ, G s x = √(π / s) ^ Fintype.card ι := by
  simp_rw [G_prod]; /-> ⊢ ∫ (x : ι → ℝ), ∏ a, rexp (-s * x a ^ 2) = √(π / s) ^ Fintype.card ι -/ rw [integral_fintype_prod_volume_eq_pow (fun x : ℝ => exp (-s * x ^ 2)), integral_gaussian]
def PG (f : (ι → ℝ) → ℝ) := ∃ s > 0, ∃ g, Temp g ∧ f = fun x => g x * G s x
lemma pg_G {s} (hs : 0 < s) : PG (G (ι := ι) s) := ⟨s, hs, _, .const 1, by simp⟩
lemma PG.temp (h : PG f) : Temp f := by obtain ⟨s, hs, g, hg, rfl⟩ := h; /-> s : ℝ;  hs : s > 0;  g : (ι → ℝ) → ℝ;  hg : Temp g  ⊢ Temp fun x => g x * G s x -/ exact hg.mul (temp_G hs.le)
lemma PG.d (h : PG f) (a) : PG (pd a f) := by
  obtain ⟨s, hs, g, hg, rfl⟩ := h
  --> s : ℝ;  hs : s > 0;  g : (ι → ℝ) → ℝ;  hg : Temp g  ⊢ PG (pd a fun x => g x * G s x)
  refine ⟨s, hs, _, (hg.d a).add (hg.mul ((Temp.const (-2*s)).mul (.co a))), ?_⟩
  --> ⊢ (pd a fun x => g x * G s x) = fun x => (pd a g x + g x * (-2 * s * x a)) * G s x
  rw [pd_mul hg.df (G_diff s), pd_G]; ext; /-> x✝ : ι → ℝ  ⊢ pd a g x✝ * G s x✝ + g x✝ * (fun x => -2 * s * x a * G s x) x✝ = (pd a g x✝ + g x✝ * (-2 * s * x✝ a)) * G s x✝ -/ ring
lemma PG.le (h : PG f) (k : EB g) : ∃ s > 0, ∃ C, ∀ x, |g x * f x| ≤ |C| * G s x := by
  obtain ⟨s, hs, u, hg, rfl⟩ := h
  --> s : ℝ;  hs : s > 0;  u : (ι → ℝ) → ℝ;  hg : Temp u
  --> ⊢ ∃ s_1 > 0, ∃ C, ∀ (x : ι → ℝ), |g x * (fun x => u x * G s x) x| ≤ |C| * G s_1 x
  obtain ⟨C, h⟩ := k.mul hg.eb _ (half_pos hs)
  --> C : ℝ;  h : ∀ (x : ι → ℝ), |(fun x => g x * u x) x| * G (s / 2) x ≤ C
  refine ⟨_, half_pos hs, C, fun x => le_trans (le_of_eq ?_) (mul_le_mul_of_nonneg_right ((h x).trans (le_abs_self _)) (G_pos _ _).le)⟩
  --> x : ι → ℝ  ⊢ |g x * (fun x => u x * G s x) x| = |(fun x => g x * u x) x| * G (s / 2) x * G (s / 2) x
  simp [mul_assoc, G_mul]
lemma PG.intm (h : PG f) (k : EB g) (c : Continuous g) : Integrable fun x => g x * f x := by
  obtain ⟨s, hs, C, l⟩ := h.le k
  --> s : ℝ;  hs : s > 0;  C : ℝ;  l : ∀ (x : ι → ℝ), |g x * f x| ≤ |C| * G s x
  exact ((G_int hs).const_mul _).mono' (c.mul h.temp.c).aestronglyMeasurable (.of_forall l)
lemma PG.int (h : PG f) : Integrable f := by simpa using h.intm (Temp.const 1).eb continuous_const
def Bd {α : Type} (f : α → ℝ) := ∃ C, ∀ x, |f x| ≤ C
lemma PG.bd (h : PG f) : Bd f := by
  obtain ⟨s, hs, C, l⟩ := h.le (Temp.const 1).eb
  --> s : ℝ;  hs : s > 0;  C : ℝ;  l : ∀ (x : ι → ℝ), |1 * f x| ≤ |C| * G s x
  exact ⟨|C|, fun x => by simpa using (l x).trans (mul_le_of_le_one_right (abs_nonneg _) (G_le hs.le x))⟩
lemma PG.mul (h : PG f) (k : Temp g) : PG fun x => g x * f x := by
  obtain ⟨s, hs, u, hg, rfl⟩ := h; /-> s : ℝ;  hs : s > 0;  u : (ι → ℝ) → ℝ;  hg : Temp u  ⊢ PG fun x => g x * (fun x => u x * G s x) x -/ exact ⟨s, hs, _, k.mul hg, by simp [mul_assoc]⟩
lemma PG.int_pd (h : PG f) (a) : ∫ x, pd a f x = 0 := by
  simpa [pd] using integral_mul_fderiv_eq_neg_fderiv_mul_of_integrable (μ := volume) (f := fun _ => (1:ℝ)) (g := f) (v := Pi.single a 1) (by simp) ((h.d a).int.const_mul 1) (h.int.const_mul 1) (by simp) (fun x _ => h.temp.df x)
lemma amul {a b c d : ℝ} (h : |a| ≤ c) (k : |b| ≤ d) : |a * b| ≤ c * d := norm_mul_le_of_le (a₁ := a) (a₂ := b) h k
lemma Bd.const {α} (c : ℝ) : Bd fun _ : α => c := ⟨_, fun _ => le_rfl⟩
lemma Bd.add {α} {f g : α → ℝ} : Bd f → Bd g → Bd fun x => f x + g x := fun ⟨C, h⟩ ⟨D, k⟩ => ⟨C + D, fun x => (abs_add_le _ _).trans (add_le_add (h x) (k x))⟩
lemma Bd.mul {α} {f g : α → ℝ} : Bd f → Bd g → Bd fun x => f x * g x := fun ⟨C, h⟩ ⟨D, k⟩ => ⟨C * D, fun x => amul (h x) (k x)⟩
lemma Bd.comp {α β} {f : α → ℝ} (h : Bd f) (g : β → α) : Bd fun x => f (g x) := h.imp fun _ h _ => h _
lemma Bd.int {α} [MeasurableSpace α] {μ : Measure α} [IsFiniteMeasure μ] {f : α → ℝ} (h : Bd f) (m : Measurable f) : Integrable f μ :=
  .of_bound m.aestronglyMeasurable _ (.of_forall h.choose_spec)
lemma Bd.eb (h : Bd f) : EB f := .bdd h.choose_spec
lemma bd_G {α} (t : α → ℝ) (y : α → ι → ℝ) : Bd fun x => G (t x ^ 2) (y x) := ⟨1, fun x => by simpa using G_le (sq_nonneg (t x)) (y x)⟩
def En (ν : ℝ) (V ψ : (ι → ℝ) → ℝ) : ℝ := ν * (∑ a, ∫ x, pd a ψ x ^ 2) + ∫ x, V x * ψ x ^ 2
/-- a strictly positive normalised wave function `exp L` -/
structure State (ι : Type) [Fintype ι] [DecidableEq ι] where
  L : (ι → ℝ) → ℝ
  t : Temp L
  pg : PG fun x => exp (2 * L x)
  one : ∫ x, exp (2 * L x) = 1
def State.av (S : State ι) (f : (ι → ℝ) → ℝ) := ∫ x, f x * exp (2 * S.L x)
end Wig
end

/-! ## Ground -/
open MeasureTheory Filter Topology Real
noncomputable section
namespace Wig
variable {ι : Type} [Fintype ι] [DecidableEq ι] {f g k V ψ φ : (ι → ℝ) → ℝ} {ν : ℝ}
def Cc (f : (ι → ℝ) → ℝ) := Continuous f ∧ HasCompactSupport f
lemma Test.cc (h : Test f) : Cc f := ⟨h.c, h.2⟩
lemma Cc.int (h : Cc f) : Integrable f := h.1.integrable_of_hasCompactSupport h.2
lemma Cc.mul (h : Cc f) (k : Continuous g) : Cc fun x => g x * f x := ⟨k.mul h.1, h.2.mul_left⟩
lemma Cc.mulr (h : Cc f) (k : Continuous g) : Cc fun x => f x * g x := ⟨h.1.mul k, h.2.mul_right⟩
lemma Cc.cm (h : Cc f) (c : ℝ) : Cc fun x => c * f x := h.mul continuous_const
lemma Cc.p2 (h : Cc f) : Cc fun x => f x ^ 2 := by simpa [sq] using h.mul h.1
lemma Cc.add (h : Cc f) (k : Cc g) : Cc fun x => f x + g x := ⟨h.1.add k.1, h.2.add k.2⟩
lemma Cc.sub (h : Cc f) (k : Cc g) : Cc fun x => f x - g x := ⟨h.1.sub k.1, h.2.sub k.2⟩
lemma Cc.ab (h : Cc f) : Cc fun x => |f x| := ⟨h.1.abs, h.2.abs⟩
lemma Test.add (h : Test f) (k : Test g) : Test fun x => f x + g x := ⟨h.1.add k.1, h.2.add k.2⟩
lemma Test.cm (h : Test f) (c : ℝ) : Test fun x => c * f x := ⟨contDiff_const.mul h.1, h.2.mul_left⟩
def lap (f : (ι → ℝ) → ℝ) (x : ι → ℝ) := ∑ a, pd a (pd a f) x
lemma Test.la (h : Test f) : Test (lap f) := by
  unfold lap; rw [← Finset.sum_fn]; /-> ⊢ Test (∑ c, pd c (pd c f)) -/ exact Finset.sum_induction _ Test (fun _ _ => .add) ⟨contDiff_const, .zero⟩ fun a _ => (h.d a).d a
def Ham (ν : ℝ) (V f : (ι → ℝ) → ℝ) (x : ι → ℝ) := V x * f x - ν * lap f x
lemma Test.ham (h : Test f) (ν) (c : Continuous V) : Cc (Ham ν V f) := (h.cc.mul c).sub (h.la.cc.cm _)
lemma ibp0 (h : Test f) (k : ContDiff ℝ (⊤:ℕ∞) g) (a) : ∫ x, f x * pd a g x = -∫ x, pd a f x * g x :=
  integral_mul_fderiv_eq_neg_fderiv_mul_of_integrable ((h.d a).cc.mulr k.continuous).int (h.cc.mulr (pd_cd k).continuous).int (h.cc.mulr k.continuous).int (fun x _ => h.df x) (fun x _ => k.differentiable (by simp) x)
lemma ham_form (c : Continuous V) (h : Test f) (k : Test g) : ∫ x, Ham ν V f x * g x = ν * (∑ a, ∫ x, pd a f x * pd a g x) + ∫ x, V x * f x * g x := by
  simp only [Ham, sub_mul]
  --> ⊢ ∫ (x : ι → ℝ), V x * f x * g x - ν * lap f x * g x = …
  rw [integral_sub ((h.cc.mul c).mulr k.c).int ((h.la.cc.cm ν).mulr k.c).int]
  --> ⊢ (∫ (a : ι → ℝ), V a * f a * g a) - ∫ (a : ι → ℝ), ν * lap f a * g a = …
  simp only [mul_assoc ν, integral_const_mul, lap, Finset.sum_mul, ibp0 (h.d _) k.1]
  --> ⊢ (∫ (a : ι → ℝ), V a * f a * g a) - ν * ∫ (a : ι → ℝ), ∑ i, pd i (pd i f) a * g a = (ν * ∑ x, -∫ (x_1 : ι → ℝ), pd x (pd x f) x_1 * g x_1) + ∫ (a : ι → ℝ), V a * f a * g a
  rw [integral_finset_sum _ fun a _ => (((h.d a).d a).cc.mulr k.c).int]; simp; /-> ⊢ (∫ (a : ι → ℝ), V a * f a * g a) - ν * ∑ i, ∫ (a : ι → ℝ), pd i (pd i f) a * g a = -(ν * ∑ i, ∫ (a : ι → ℝ), pd i (pd i f) a * g a) + ∫ (a : ι → ℝ), V a * f a * g a -/ ring
lemma quad_int (a : Integrable fun x => V x * f x ^ 2) (b : Integrable fun x => V x * f x * g x) (c : Integrable fun x => V x * g x ^ 2) (t : ℝ) :
    ∫ x, V x * (f x + t * g x) ^ 2 = (∫ x, V x * f x ^ 2) + 2 * t * (∫ x, V x * f x * g x) + t ^ 2 * ∫ x, V x * g x ^ 2 := by
  simp only [← integral_const_mul]; rw [← integral_add a (b.const_mul _), ← integral_add (a.fun_add (b.const_mul _)) (c.const_mul _)]; congr! 2; /-> x✝ : ι → ℝ  ⊢ V x✝ * (f x✝ + t * g x✝) ^ 2 = V x✝ * f x✝ ^ 2 + 2 * t * (V x✝ * f x✝ * g x✝) + t ^ 2 * (V x✝ * g x✝ ^ 2) -/ ring
lemma quad_int' (c : Continuous V) (h : Cc f) (k : Continuous g) (i : Integrable fun x => V x * g x ^ 2) (t : ℝ) :
    ∫ x, V x * (f x + t * g x) ^ 2 = (∫ x, V x * f x ^ 2) + 2 * t * (∫ x, V x * f x * g x) + t ^ 2 * ∫ x, V x * g x ^ 2 :=
  quad_int (h.p2.mul c).int ((h.mul c).mulr k).int i t
lemma Test.pg (h : Test f) : PG f :=
  ⟨1, one_pos, fun x => f x * G (-1) x, Test.temp ⟨h.1.mul (by unfold G; fun_prop), h.2.mul_right⟩, by simp [mul_assoc, G_mul]; /-> ⊢ f = fun x => f x * G 0 x -/ simp [G]⟩
lemma PG.p2 (h : PG f) : PG fun x => f x ^ 2 := by simpa [sq] using h.mul h.temp
lemma quad1 (h : Cc f) (k : Continuous g) (i : Integrable fun x => g x ^ 2) (t : ℝ) : ∫ x, (f x + t * g x) ^ 2 = (∫ x, f x ^ 2) + 2 * t * (∫ x, f x * g x) + t ^ 2 * ∫ x, g x ^ 2 := by
  simpa using quad_int' continuous_const h k (i.const_mul 1) t
lemma En_quad (c : Continuous V) (b : Bd V) (h : Test f) (k : PG g) (t : ℝ) : En ν V (fun x => f x + t * g x) =
    En ν V f + 2 * t * (ν * (∑ a, ∫ x, pd a f x * pd a g x) + ∫ x, V x * f x * g x) + t ^ 2 * En ν V g := by
  simp only [En, pd_add h.df (k.temp.df.const_mul t), pd_cmul t k.temp.df, quad_int' c h.cc k.temp.c (k.p2.intm b.eb c), quad1 (h.d _).cc (k.d _).temp.c (k.d _).p2.int, Finset.sum_add_distrib, ← Finset.mul_sum]
  ring
lemma En_cm (h : Differentiable ℝ f) (t : ℝ) : En ν V (fun x => t * f x) = t ^ 2 * En ν V f := by
  simp only [En, pd_cmul t h, mul_pow, mul_left_comm (V _), integral_const_mul, ← Finset.mul_sum]; /-> ⊢ ν * (t ^ 2 * ∑ i, ∫ (a : ι → ℝ), pd i f a ^ 2) + t ^ 2 * ∫ (a : ι → ℝ), V a * f a ^ 2 = t ^ 2 * ((ν * ∑ a, ∫ (x : ι → ℝ), pd a f x ^ 2) + ∫ (x : ι → ℝ), V x * f x ^ 2) -/ ring
lemma En_cs (c : Continuous V) (b : Bd V) (p : ∀ f, Test f → 0 ≤ En ν V f) (h : Test f) (k : Test g) : (∫ x, Ham ν V f x * g x) ^ 2 ≤ En ν V f * En ν V g := by
  have := discrim_le_zero (a := En ν V g) (b := 2 * ∫ x, Ham ν V f x * g x) (c := En ν V f) fun t => by
    --> t : ℝ  ⊢ 0 ≤ En ν V g * (t * t) + (2 * ∫ (x : ι → ℝ), Ham ν V f x * g x) * t + En ν V f
    have := p _ (h.add (k.cm t)); rw [En_quad c b h k.pg, ← ham_form c h k] at this; /-> this : 0 ≤ (En ν V f + 2 * t * ∫ (x : ι → ℝ), Ham ν V f x * g x) + t ^ 2 * En ν V g -/ linarith
  --> this : discrim (En ν V g) (2 * ∫ (x : ι → ℝ), Ham ν V f x * g x) (En ν V f) ≤ 0
  unfold discrim at this; /-> this : (2 * ∫ (x : ι → ℝ), Ham ν V f x * g x) ^ 2 - 4 * En ν V g * En ν V f ≤ 0 -/ linarith
lemma cs_w (h : Cc k) (p : ∀ x, 0 ≤ k x) (c : Continuous g) : (∫ x, k x * g x) ^ 2 ≤ (∫ x, k x) * ∫ x, k x * g x ^ 2 := by
  have := discrim_le_zero (a := ∫ x, k x * g x ^ 2) (b := 2 * ∫ x, k x * g x) (c := ∫ x, k x) fun t => by
    --> t : ℝ
    --> ⊢ 0 ≤ (∫ (x : ι → ℝ), k x * g x ^ 2) * (t * t) + (2 * ∫ (x : ι → ℝ), k x * g x) * t + ∫ (x : ι → ℝ), k x
    have : 0 ≤ ∫ x, k x * (1 + t * g x) ^ 2 := integral_nonneg fun x => mul_nonneg (p x) (sq_nonneg _)
    rw [quad_int (h.mulr (by fun_prop)).int ((h.mulr (by fun_prop)).mulr c).int (h.mulr (by fun_prop)).int] at this
    --> this : 0 ≤ ((∫ (x : ι → ℝ), k x * 1 ^ 2) + 2 * t * ∫ (x : ι → ℝ), k x * 1 * g x) + t ^ 2 * ∫ (x : ι → ℝ), k x * g x ^ 2
    simp at this; /-> this : 0 ≤ ((∫ (x : ι → ℝ), k x) + 2 * t * ∫ (x : ι → ℝ), k x * g x) + t ^ 2 * ∫ (x : ι → ℝ), k x * g x ^ 2 -/ linarith
  --> this : discrim (∫ (x : ι → ℝ), k x * g x ^ 2) (2 * ∫ (x : ι → ℝ), k x * g x) (∫ (x : ι → ℝ), k x) ≤ 0
  unfold discrim at this; /-> this : (2 * ∫ (x : ι → ℝ), k x * g x) ^ 2 - (4 * ∫ (x : ι → ℝ), k x * g x ^ 2) * ∫ (x : ι → ℝ), k x ≤ 0 -/ linarith
lemma cs1 (h : Cc f) (k : Cc g) : (∫ x, f x * g x) ^ 2 ≤ (∫ x, f x ^ 2) * ∫ x, g x ^ 2 := by
  have := discrim_le_zero (a := ∫ x, g x ^ 2) (b := 2 * ∫ x, f x * g x) (c := ∫ x, f x ^ 2) fun t => by
    --> t : ℝ
    --> ⊢ 0 ≤ (∫ (x : ι → ℝ), g x ^ 2) * (t * t) + (2 * ∫ (x : ι → ℝ), f x * g x) * t + ∫ (x : ι → ℝ), f x ^ 2
    have : 0 ≤ ∫ x, (f x + t * g x) ^ 2 := by positivity
    rw [quad1 h k.1 k.p2.int] at this; /-> this : 0 ≤ ((∫ (x : ι → ℝ), f x ^ 2) + 2 * t * ∫ (x : ι → ℝ), f x * g x) + t ^ 2 * ∫ (x : ι → ℝ), g x ^ 2 -/ linarith
  --> this : discrim (∫ (x : ι → ℝ), g x ^ 2) (2 * ∫ (x : ι → ℝ), f x * g x) (∫ (x : ι → ℝ), f x ^ 2) ≤ 0
  unfold discrim at this; /-> this : (2 * ∫ (x : ι → ℝ), f x * g x) ^ 2 - (4 * ∫ (x : ι → ℝ), g x ^ 2) * ∫ (x : ι → ℝ), f x ^ 2 ≤ 0 -/ linarith
def cv (k f : (ι → ℝ) → ℝ) (x : ι → ℝ) := ∫ y, f y * k (x - y)
lemma cv_comm (k f : (ι → ℝ) → ℝ) : cv k f = cv f k := by
  ext x; rw [cv, ← integral_sub_left_eq_self _ _ x]; /-> x : ι → ℝ  ⊢ ∫ (x_1 : ι → ℝ), f (x - x_1) * k (x - (x - x_1)) ∂volume = cv f k x -/ simp [cv, mul_comm]
lemma Test.conv (h : Test k) (c : Cc f) : Test (cv k f) :=
  ⟨h.2.contDiff_convolution_right (.mul ℝ ℝ) c.int.locallyIntegrable h.1, c.2.convolution (.mul ℝ ℝ) h.2⟩
lemma pd_cv (h : Test k) (c : Cc f) (a) : pd a (cv k f) = cv (pd a k) f := by
  ext x
  --> x : ι → ℝ  ⊢ pd a (cv k f) x = cv (pd a k) f x
  exact (congrArg (· (Pi.single a 1)) (h.2.hasFDerivAt_convolution_right (.mul ℝ ℝ) c.int.locallyIntegrable (h.1.of_le (by simp)) x).fderiv).trans
    (convolution_precompR_apply _ c.int.locallyIntegrable (h.2.fderiv ℝ) (h.1.continuous_fderiv (by simp)) _ _)
lemma young (h : Cc k) (c : Cc f) : ∫ x, cv k f x ^ 2 ≤ (∫ x, |k x|) ^ 2 * ∫ x, f x ^ 2 := by
  have e : ∫ x, ∫ y, |k y| * f (x - y) ^ 2 = (∫ x, |k x|) * ∫ x, f x ^ 2 := integral_convolution (.mul ℝ ℝ) h.ab.int c.p2.int
  rw [sq (∫ x, _), mul_assoc, ← e, ← integral_const_mul]
  --> ⊢ ∫ (x : ι → ℝ), cv k f x ^ 2 ≤ ∫ (a : ι → ℝ), (∫ (x : ι → ℝ), |k x|) * ∫ (y : ι → ℝ), |k y| * f (a - y) ^ 2
  refine integral_mono_of_nonneg (.of_forall fun _ => sq_nonneg _) ((h.ab.int.integrable_convolution (.mul ℝ ℝ) c.p2.int).const_mul _) (.of_forall fun x => ?_)
  --> x : ι → ℝ
  --> ⊢ (fun x => cv k f x ^ 2) x ≤ (fun a => (∫ (x : ι → ℝ), |k x|) * ∫ (y : ι → ℝ), |k y| * f (a - y) ^ 2) x
  have := c.1
  --> this : Continuous f
  have := cs_w (g := fun y => |f (x - y)|) h.ab (by simp) (by fun_prop)
  --> this : (∫ (x_1 : ι → ℝ), |k x_1| * |f (x - x_1)|) ^ 2 ≤ (∫ (x : ι → ℝ), |k x|) * ∫ (x_1 : ι → ℝ), |k x_1| * |f (x - x_1)| ^ 2
  simp only [sq_abs, ← abs_mul] at this
  --> this : (∫ (x_1 : ι → ℝ), |k x_1 * f (x - x_1)|) ^ 2 ≤ (∫ (x : ι → ℝ), |k x|) * ∫ (x_1 : ι → ℝ), |k x_1| * f (x - x_1) ^ 2
  refine le_trans ?_ this
  --> ⊢ (fun x => cv k f x ^ 2) x ≤ (∫ (x_1 : ι → ℝ), |k x_1 * f (x - x_1)|) ^ 2
  rw [cv_comm]; /-> ⊢ (fun x => cv f k x ^ 2) x ≤ (∫ (x_1 : ι → ℝ), |k x_1 * f (x - x_1)|) ^ 2 -/ exact sq_le_sq.2 (abs_integral_le_integral_abs.trans (le_abs_self _))
lemma cv_symm (h : Cc k) (e : ∀ x, k (-x) = k x) (c : Cc f) (d : Cc g) : ∫ x, g x * cv k f x = ∫ x, f x * cv k g x := by
  simp only [cv, ← integral_const_mul]
  --> ⊢ ∫ (x : ι → ℝ) (a : ι → ℝ), g x * (f a * k (x - a)) = ∫ (x : ι → ℝ) (a : ι → ℝ), f x * (g a * k (x - a))
  obtain ⟨C, hC⟩ := d.1.bounded_above_of_compact_support d.2
  --> C : ℝ;  hC : ∀ (x : ι → ℝ), ‖g x‖ ≤ C
  rw [integral_integral_swap]
  --> ⊢ ∫ (y : ι → ℝ) (x : ι → ℝ), g x * (f y * k (x - y)) = ∫ (x : ι → ℝ) (a : ι → ℝ), f x * (g a * k (x - a))
  · congr! 4 with x y; rw [← e, neg_sub]; /-> x x✝ : ι → ℝ  ⊢ g x✝ * (f x * k (x - x✝)) = f x * (g x✝ * k (x - x✝)) -/ ring
  --> ⊢ Integrable (Function.uncurry fun x a => g x * (f a * k (x - a))) (volume.prod volume)
  exact (c.int.convolution_integrand (.mul ℝ ℝ) h.int).bdd_mul (d.1.comp continuous_fst).aestronglyMeasurable (.of_forall fun _ => hC _)
lemma Cc.refl (h : Cc f) (x) : Cc fun y => f (x - y) := ⟨h.1.comp (by fun_prop), h.2.comp_homeomorph (.subLeft x)⟩
lemma autocorr (h : Test f) (n : ∫ x, f x ^ 2 = 1) {T} (hT : ∀ a, ∫ x, pd a f x ^ 2 ≤ T) (y : ι → ℝ) : 1 - Fintype.card ι * (T + 1) * ‖y‖ ≤ cv f (fun x => f (0 - x)) y := by
  have c := h.cc.refl 0
  --> c : Cc fun y => f (0 - y)
  obtain ⟨z, -, e⟩ := domain_mvt (fun x _ => ((h.conv c).df x).hasFDerivAt.hasFDerivWithinAt) convex_univ (Set.mem_univ 0) (Set.mem_univ y)
  --> z : ι → ℝ
  --> e : cv f (fun y => f (0 - y)) y - cv f (fun y => f (0 - y)) 0 = (fderiv ℝ (cv f fun y => f (0 - y)) z) (y - 0)
  have n' := (integral_sub_left_eq_self (fun x => f x ^ 2) volume 0).trans n
  --> n' : ∫ (x : ι → ℝ), f (0 - x) ^ 2 = 1
  have e0 : cv f (fun x => f (0 - x)) 0 = 1 := by rw [← n']; /-> ⊢ cv f (fun x => f (0 - x)) 0 = ∫ (x : ι → ℝ), f (0 - x) ^ 2 -/ simp only [cv, sq]
  have b (a) : |pd a (cv f fun x => f (0 - x)) z| ≤ T + 1 := by
    have := cs1 c ((h.d a).cc.refl z)
    --> this : (∫ (x : ι → ℝ), f (0 - x) * pd a f (z - x)) ^ 2 ≤ (∫ (x : ι → ℝ), f (0 - x) ^ 2) * ∫ (x : ι → ℝ), pd a f (z - x) ^ 2
    rw [n', integral_sub_left_eq_self (fun x => pd a f x ^ 2)] at this
    --> this : (∫ (x : ι → ℝ), f (0 - x) * pd a f (z - x)) ^ 2 ≤ 1 * ∫ (x : ι → ℝ), pd a f x ^ 2 ∂volume
    rw [pd_cv h c, cv, abs_le]; /-> ⊢ -(T + 1) ≤ ∫ (y : ι → ℝ), f (0 - y) * pd a f (z - y) ∧ ∫ (y : ι → ℝ), f (0 - y) * pd a f (z - y) ≤ T + 1 -/ constructor <;> nlinarith [hT a]
  have : |fderiv ℝ (cv f fun x => f (0 - x)) z y| ≤ ∑ a : ι, ‖y‖ * (T + 1) := by
    conv_lhs => rw [pi_eq_sum_univ' y, map_sum]
    --> ⊢ |∑ x, (fderiv ℝ (cv f fun x => f (0 - x)) z) (y x • Pi.single x 1)| ≤ ∑ a, ‖y‖ * (T + 1)
    refine (Finset.abs_sum_le_sum_abs _ _).trans (Finset.sum_le_sum fun a _ => ?_)
    --> a : ι;  x✝ : a ∈ Finset.univ
    --> ⊢ |(fderiv ℝ (cv f fun x => f (0 - x)) z) (y a • Pi.single a 1)| ≤ ‖y‖ * (T + 1)
    rw [map_smul]; /-> ⊢ |y a • (fderiv ℝ (cv f fun x => f (0 - x)) z) (Pi.single a 1)| ≤ ‖y‖ * (T + 1) -/ exact amul (norm_le_pi_norm y a) (b a)
  rw [sub_zero] at e; rw [Finset.sum_const, nsmul_eq_mul, Finset.card_univ] at this
  --> e : cv f (fun y => f (0 - y)) y - cv f (fun y => f (0 - y)) 0 = (fderiv ℝ (cv f fun y => f (0 - y)) z) y
  --> this : |(fderiv ℝ (cv f fun x => f (0 - x)) z) y| ≤ ↑(Fintype.card ι) * (‖y‖ * (T + 1))
  linarith [(abs_le.1 this).1]
lemma pot_bd (c : Continuous V) {B} (b : ∀ x, |V x| ≤ B) (h : Cc f) : |∫ x, V x * f x ^ 2| ≤ B * ∫ x, f x ^ 2 := by
  rw [← integral_const_mul, ← norm_eq_abs]; refine norm_integral_le_of_norm_le (h.p2.cm B).int (.of_forall fun x => ?_)
  --> x : ι → ℝ  ⊢ ‖V x * f x ^ 2‖ ≤ B * f x ^ 2
  simp; /-> ⊢ |V x| * f x ^ 2 ≤ B * f x ^ 2 -/ grw [b]
lemma ex_inf (hν : 0 < ν) (c : Continuous V) (b : Bd V) : ∃ E, (∀ f, Test f → E * ∫ x, f x ^ 2 ≤ En ν V f) ∧ ∀ δ > 0, ∃ f, Test f ∧ En ν V f < (E + δ) * ∫ x, f x ^ 2 := by
  obtain ⟨B, b⟩ := b
  --> B : ℝ;  b : ∀ (x : ι → ℝ), |V x| ≤ B
  let S := {E | ∀ f, Test f → E * ∫ x, f x ^ 2 ≤ En ν V f}
  have h1 : IsClosed S := by
    simp only [S, Set.setOf_forall]; /-> ⊢ IsClosed (⋂ i, ⋂ (_ : Test i), {x | x * ∫ (x : ι → ℝ), i x ^ 2 ≤ En ν V i}) -/ exact isClosed_iInter fun _ => isClosed_iInter fun _ => isClosed_le (by fun_prop) (by fun_prop)
  have h2 : S.Nonempty := ⟨-B, fun f h => le_add_of_nonneg_of_le (by positivity) (by linarith [(abs_le.1 (pot_bd c b h.cc)).1])⟩
  have h3 : BddAbove S := by
    let u : ContDiffBump (0 : ι → ℝ) := default
    have t : Test u := ⟨u.contDiff, u.hasCompactSupport⟩
    have : 0 < ∫ x, u x ^ 2 := t.cc.p2.1.integral_pos_of_hasCompactSupport_nonneg_nonzero (x := 0) t.cc.p2.2 (fun _ => sq_nonneg _) (by simp [u.one_of_mem_closedBall (Metric.mem_closedBall_self u.rIn_pos.le)])
    exact ⟨_, fun E h => (le_div_iff₀ this).2 (h u t)⟩
  refine ⟨_, h1.csSup_mem h2 h3, fun δ hδ => ?_⟩
  --> δ : ℝ;  hδ : δ > 0  ⊢ ∃ f, Test f ∧ En ν V f < (sSup S + δ) * ∫ (x : ι → ℝ), f x ^ 2
  by_contra! h; /-> h : ∀ (f : (ι → ℝ) → ℝ), Test f → (sSup S + δ) * ∫ (x : ι → ℝ), f x ^ 2 ≤ En ν V f  ⊢ False -/ linarith [le_csSup h3 (show sSup S + δ ∈ S from h)]
lemma En_shift (c : Continuous V) (h : Test f) (E : ℝ) : En ν (fun x => V x - E) f = En ν V f - E * ∫ x, f x ^ 2 := by
  simp only [En, sub_mul]; rw [integral_sub (h.cc.p2.mul c).int (h.cc.p2.cm E).int, integral_const_mul]; /-> ⊢ (ν * ∑ a, ∫ (x : ι → ℝ), pd a f x ^ 2) + ((∫ (a : ι → ℝ), V a * f a ^ 2) - E * ∫ (a : ι → ℝ), f a ^ 2) = ((ν * ∑ a, ∫ (x : ι → ℝ), pd a f x ^ 2) + ∫ (x : ι → ℝ), V x * f x ^ 2) - E * ∫ (x : ι → ℝ), f x ^ 2 -/ ring
lemma ex_nonneg (hν : 0 < ν) (c : Continuous V) (h : Test f) (l : En ν V f < 0) : ∃ g, Test g ∧ (∀ x, 0 ≤ g x) ∧ En ν V g < 0 := by
  let g (t : ℝ) (x) := √(f x ^ 2 + t ^ 2) - |t|
  have p (t x) : 0 ≤ g t x := sub_nonneg.2 (abs_le_sqrt (by nlinarith))
  have : Continuous fun t => ∫ x, V x * g t x ^ 2 := by
    have := h.c
    --> this : Continuous f
    rw [← continuousOn_univ]
    --> ⊢ ContinuousOn (fun t => ∫ (x : ι → ℝ), V x * g t x ^ 2) Set.univ
    exact continuousOn_integral_of_compact_support h.2 (by fun_prop) fun t x _ hx => by simp [g, image_eq_zero_of_notMem_tsupport hx, sqrt_sq_eq_abs]
  obtain ⟨t, ht, l⟩ := (((this.const_add (ν * ∑ a, ∫ x, pd a f x ^ 2)).tendsto 0).eventually_lt_const (u := 0) (by simpa [g, sqrt_sq_eq_abs, En] using l)).exists_gt
  --> t : ℝ;  ht : 0 < t;  l : (ν * ∑ a, ∫ (x : ι → ℝ), pd a f x ^ 2) + ∫ (x : ι → ℝ), V x * g t x ^ 2 < 0
  refine ⟨g t, ⟨(((h.1.pow 2).add contDiff_const).sqrt fun x => by positivity).sub contDiff_const, h.2.comp_left (g := fun y => √(y ^ 2 + t ^ 2) - |t|) (by simp [sqrt_sq_eq_abs])⟩, p t, lt_of_le_of_lt ?_ l⟩
  --> ⊢ En ν V (g t) ≤ (ν * ∑ a, ∫ (x : ι → ℝ), pd a f x ^ 2) + ∫ (x : ι → ℝ), V x * g t x ^ 2
  unfold En; gcongr ν * ∑ a, ?_ + _ with a
  --> a : ι;  a✝ : a ∈ Finset.univ  ⊢ ∫ (x : ι → ℝ), pd a (g t) x ^ 2 ≤ ∫ (x : ι → ℝ), pd a f x ^ 2
  refine integral_mono_of_nonneg (.of_forall fun _ => sq_nonneg _) (h.d a).cc.p2.int (.of_forall fun x => ?_)
  --> x : ι → ℝ  ⊢ (fun x => pd a (g t) x ^ 2) x ≤ (fun x => pd a f x ^ 2) x
  dsimp only [g]
  --> ⊢ pd a (fun x => √(f x ^ 2 + t ^ 2) - |t|) x ^ 2 ≤ pd a f x ^ 2
  rw [pd_comp h.df ((((hasDerivAt_pow 2 (f x)).add_const (t^2)).sqrt (by positivity)).sub_const |t|), mul_pow]
  --> ⊢ (↑2 * f x ^ (2 - 1) / (2 * √(f x ^ 2 + t ^ 2))) ^ 2 * pd a f x ^ 2 ≤ pd a f x ^ 2
  apply mul_le_of_le_one_left (sq_nonneg _)
  --> ⊢ (↑2 * f x ^ (2 - 1) / (2 * √(f x ^ 2 + t ^ 2))) ^ 2 ≤ 1
  rw [div_pow, div_le_one (by positivity), mul_pow, mul_pow, sq_sqrt (by positivity)]; /-> ⊢ ↑2 ^ 2 * (f x ^ (2 - 1)) ^ 2 ≤ 2 ^ 2 * (f x ^ 2 + t ^ 2) -/ simp [sq_nonneg]
lemma ex_norm (hν : 0 < ν) (h : Test f) (l : En ν V f < 0) : ∃ t > 0, ∫ x, (t * f x) ^ 2 = 1 ∧ En ν V (fun x => t * f x) < 0 := by
  have p : 0 < ∫ x, f x ^ 2 := by
    refine lt_of_le_of_ne' (by positivity) fun e => l.not_ge ?_
    --> e : ∫ (x : ι → ℝ), f x ^ 2 = 0  ⊢ 0 ≤ En ν V f
    rw [integral_eq_zero_iff_of_nonneg (fun _ => sq_nonneg _) h.cc.p2.int] at e
    --> e : (fun x => f x ^ 2) =ᵐ[volume] 0
    exact add_nonneg (by positivity) (integral_nonneg_of_ae (e.mono fun x h => by simp at h; /-> x : ι → ℝ;  h : f x = 0  ⊢ 0 x ≤ (fun x => V x * f x ^ 2) x -/ simp [h]))
  refine ⟨(√(∫ x, f x ^ 2))⁻¹, by positivity, ?_, ?_⟩
  --> ⊢ ∫ (x : ι → ℝ), ((√(∫ (x : ι → ℝ), f x ^ 2))⁻¹ * f x) ^ 2 = 1
  · simp [mul_pow, integral_const_mul, p.le, p.ne']
  --> ⊢ (En ν V fun x => (√(∫ (x : ι → ℝ), f x ^ 2))⁻¹ * f x) < 0
  rw [En_cm h.df]; /-> ⊢ (√(∫ (x : ι → ℝ), f x ^ 2))⁻¹ ^ 2 * En ν V f < 0 -/ exact mul_neg_of_pos_of_neg (by positivity) l
lemma ham_cv (hk : Test k) (h : Test f) (c : Continuous V) (x) : Ham ν V (cv k f) x = cv k (Ham ν V f) x + ∫ y, (V x - V y) * (f y * k (x - y)) := by
  have kc : Continuous fun y => k (x - y) := (hk.cc.refl x).1
  have : lap (cv k f) x = cv k (lap f) x := by
    simp only [lap, cv_comm k f, pd_cv h hk.cc, pd_cv (h.d _) hk.cc]
    --> ⊢ ∑ x_1, cv (pd x_1 (pd x_1 f)) k x = cv k (lap f) x
    simp only [cv_comm (pd _ _) k, cv, lap, Finset.sum_mul]
    --> ⊢ ∑ x_1, ∫ (y : ι → ℝ), k y * pd x_1 (pd x_1 f) (x - y) = ∫ (y : ι → ℝ), ∑ i, pd i (pd i f) y * k (x - y)
    rw [integral_finset_sum _ fun a _ => (((h.d a).d a).cc.mulr kc).int]
    --> ⊢ ∑ x_1, ∫ (y : ι → ℝ), k y * pd x_1 (pd x_1 f) (x - y) = ∑ i, ∫ (a : ι → ℝ), pd i (pd i f) a * k (x - a)
    exact Finset.sum_congr rfl fun a _ => congrFun (cv_comm _ _) x
  rw [Ham, this]; simp only [cv, ← integral_const_mul]
  --> ⊢ (∫ (a : ι → ℝ), V x * (f a * k (x - a))) - ∫ (a : ι → ℝ), ν * (lap f a * k (x - a)) = (∫ (y : ι → ℝ), Ham ν V f y * k (x - y)) + …
  rw [← integral_sub ((h.cc.mulr kc).cm _).int ((h.la.cc.mulr kc).cm _).int, ← integral_add ((h.ham ν c).mulr kc).int ((h.cc.mulr kc).mul (by fun_prop)).int]
  --> ⊢ ∫ (a : ι → ℝ), V x * (f a * k (x - a)) - ν * (lap f a * k (x - a)) = ∫ (a : ι → ℝ), Ham ν V f a * k (x - a) + (V x - V a) * (f a * k (x - a))
  congr! 2; unfold Ham; /-> ⊢ V x * (f x✝ * k (x - x✝)) - ν * (lap f x✝ * k (x - x✝)) = (V x✝ * f x✝ - ν * lap f x✝) * k (x - x✝) + (V x - V x✝) * (f x✝ * k (x - x✝)) -/ ring
lemma ex_quasi (hν : 0 < ν) (u : UniformContinuous V) (b : Bd V) (p : ∀ f, Test f → 0 ≤ En ν V f)
    (m : ∀ δ > 0, ∃ f, Test f ∧ (∀ x, 0 ≤ f x) ∧ ∫ x, f x ^ 2 = 1 ∧ En ν V f < δ) {ε : ℝ} (hε : 0 < ε) :
    ∃ f, Test f ∧ (∀ x, 0 ≤ f x) ∧ ∫ x, Ham ν V f x ^ 2 < 25 * ε ^ 2 * ∫ x, f x ^ 2 := by
  have c := u.continuous
  --> c : Continuous V
  obtain ⟨B, hB⟩ := id b
  --> B : ℝ;  hB : ∀ (x : ι → ℝ), |V x| ≤ B
  have B0 : 0 ≤ B := (abs_nonneg _).trans (hB 0)
  obtain ⟨r0, hr0, u⟩ := Metric.uniformContinuous_iff.1 u ε hε
  --> r0 : ℝ;  hr0 : r0 > 0;  u : ∀ ⦃a b : ι → ℝ⦄, dist a b < r0 → dist (V a) (V b) < ε
  obtain ⟨r1, hr1, l1⟩ := exists_pos_mul_lt one_half_pos (Fintype.card ι * ((1 + B) / ν + 1))
  --> r1 : ℝ;  hr1 : 0 < r1;  l1 : ↑(Fintype.card ι) * ((1 + B) / ν + 1) * r1 < 1 / 2
  obtain ⟨k, hk, k0, k1, ke, ks⟩ : ∃ k : (ι → ℝ) → ℝ, Test k ∧ (∀ x, 0 ≤ k x) ∧ ∫ x, k x = 1 ∧ (∀ x, k (-x) = k x) ∧ ∀ x, k x ≠ 0 → ‖x‖ < r0 ∧ ‖x‖ < r1 := by
    let u : ContDiffBump (0 : ι → ℝ) := ⟨min r0 r1 / 2, min r0 r1, by positivity, half_lt_self (by positivity)⟩
    exact ⟨u.normed volume, ⟨u.contDiff_normed, u.hasCompactSupport_normed⟩, u.nonneg_normed, u.integral_normed, u.normed_neg, fun x h => by simpa [u] using u.support_normed_eq.le h⟩
  have Y {f} (h : Cc f) : ∫ x, cv k f x ^ 2 ≤ ∫ x, f x ^ 2 := by simpa [abs_of_nonneg (k0 _), k1] using young hk.cc h
  obtain ⟨C, C0, hC⟩ : ∃ C ≥ 0, ∀ f, Cc f → En ν V (cv k f) ≤ C * ∫ x, f x ^ 2 := by
    refine ⟨ν * (∑ a, (∫ x, |pd a k x|) ^ 2) + B, by positivity, fun f h => ?_⟩
    --> f : (ι → ℝ) → ℝ;  h : Cc f
    --> ⊢ En ν V (cv k f) ≤ (ν * ∑ a, (∫ (x : ι → ℝ), |pd a k x|) ^ 2 + B) * ∫ (x : ι → ℝ), f x ^ 2
    rw [En, add_mul, mul_assoc, Finset.sum_mul]; gcongr ν * ∑ a, ?_ + ?_ with a
    --> a : ι;  a✝ : a ∈ Finset.univ
    --> ⊢ ∫ (x : ι → ℝ), pd a (cv k f) x ^ 2 ≤ (∫ (x : ι → ℝ), |pd a k x|) ^ 2 * ∫ (x : ι → ℝ), f x ^ 2
    · rw [pd_cv hk h]; /-> ⊢ ∫ (x : ι → ℝ), cv (pd a k) f x ^ 2 ≤ (∫ (x : ι → ℝ), |pd a k x|) ^ 2 * ∫ (x : ι → ℝ), f x ^ 2 -/ exact young (hk.d a).cc h
    --> ⊢ ∫ (x : ι → ℝ), V x * cv k f x ^ 2 ≤ B * ∫ (x : ι → ℝ), f x ^ 2
    grw [← Y h]; /-> ⊢ ∫ (x : ι → ℝ), V x * cv k f x ^ 2 ≤ B * ∫ (x : ι → ℝ), cv k f x ^ 2 -/ exact le_of_abs_le (pot_bd c hB (hk.conv h).cc)
  obtain ⟨δ, hδ, l2⟩ := exists_pos_mul_lt (pow_pos hε 2) C
  --> δ : ℝ;  hδ : 0 < δ;  l2 : C * δ < ε ^ 2
  obtain ⟨f, h, f0, n, l⟩ := m (min δ 1) (by positivity)
  --> f : (ι → ℝ) → ℝ;  h : Test f;  f0 : ∀ (x : ι → ℝ), 0 ≤ f x;  n : ∫ (x : ι → ℝ), f x ^ 2 = 1
  --> l : En ν V f < min δ 1
  rw [lt_min_iff] at l
  --> l : En ν V f < δ ∧ En ν V f < 1
  have hs := hk.conv h.cc
  --> hs : Test (cv k f)
  have hr := hk.conv (h.ham ν c)
  --> hr : Test (cv k (Ham ν V f))
  have s0 (x) : 0 ≤ cv k f x := integral_nonneg fun y => mul_nonneg (f0 _) (k0 _)
  refine ⟨cv k f, hs, s0, ?_⟩
  --> ⊢ ∫ (x : ι → ℝ), Ham ν V (cv k f) x ^ 2 < 25 * ε ^ 2 * ∫ (x : ι → ℝ), cv k f x ^ 2
  have A1 : ∫ x, cv k (Ham ν V f) x ^ 2 ≤ ε ^ 2 := by
    have := En_cs c b p h (hk.conv hr.cc)
    --> this : (∫ (x : ι → ℝ), Ham ν V f x * cv k (cv k (Ham ν V f)) x) ^ 2 ≤ En ν V f * En ν V (cv k (cv k (Ham ν V f)))
    rw [cv_symm hk.cc ke hr.cc (h.ham ν c)] at this
    --> this : (∫ (x : ι → ℝ), cv k (Ham ν V f) x * cv k (Ham ν V f) x) ^ 2 ≤ En ν V f * En ν V (cv k (cv k (Ham ν V f)))
    simp only [← sq] at this
    --> this : (∫ (x : ι → ℝ), cv k (Ham ν V f) x ^ 2) ^ 2 ≤ En ν V f * En ν V (cv k (cv k (Ham ν V f)))
    have z : 0 ≤ ∫ x, cv k (Ham ν V f) x ^ 2 := by positivity
    have z' := p f h
    --> z' : 0 ≤ En ν V f
    grw [hC _ hr.cc, l.1.le] at this
    --> this : (∫ (x : ι → ℝ), cv k (Ham ν V f) x ^ 2) ^ 2 ≤ δ * (C * ∫ (x : ι → ℝ), cv k (Ham ν V f) x ^ 2)
    by_contra! w
    --> w : ε ^ 2 < ∫ (x : ι → ℝ), cv k (Ham ν V f) x ^ 2  ⊢ False
    nlinarith [mul_pos (sub_pos.2 (l2.trans w)) ((sq_nonneg _).trans_lt w)]
  have A2 (x) : |∫ y, (V x - V y) * (f y * k (x - y))| ≤ ε * cv k f x := by
    rw [cv, ← integral_const_mul, ← norm_eq_abs]
    --> ⊢ ‖∫ (y : ι → ℝ), (V x - V y) * (f y * k (x - y))‖ ≤ ∫ (a : ι → ℝ), ε * (f a * k (x - a))
    refine norm_integral_le_of_norm_le ((h.cc.mulr (hk.cc.refl x).1).cm _).int (.of_forall fun y => ?_)
    --> y : ι → ℝ  ⊢ ‖(V x - V y) * (f y * k (x - y))‖ ≤ ε * (f y * k (x - y))
    by_cases z : k (x - y) = 0
    --> z : k (x - y) = 0
    · simp [z]
    --> z : ¬k (x - y) = 0
    exact amul (u (by rw [dist_eq_norm]; exact (ks _ z).1)).le (norm_of_nonneg (mul_nonneg (f0 _) (k0 _))).le
  have A3 : ∫ x, Ham ν V (cv k f) x ^ 2 ≤ ∫ x, 2 * cv k (Ham ν V f) x ^ 2 + 2 * ε ^ 2 * cv k f x ^ 2 := by
    refine integral_mono (hs.ham ν c).p2.int ((hr.cc.p2.cm _).add (hs.cc.p2.cm _)).int fun x => ?_
    --> x : ι → ℝ  ⊢ Ham ν V (cv k f) x ^ 2 ≤ 2 * cv k (Ham ν V f) x ^ 2 + 2 * ε ^ 2 * cv k f x ^ 2
    simp only [ham_cv hk h c]; grw [add_sq_le]; /-> ⊢ 2 * (cv k (Ham ν V f) x ^ 2 + (∫ (y : ι → ℝ), (V x - V y) * (f y * k (x - y))) ^ 2) ≤ … -/ linarith [sq_le_sq.2 ((A2 x).trans (le_abs_self _))]
  rw [integral_add (hr.cc.p2.cm _).int (hs.cc.p2.cm _).int, integral_const_mul, integral_const_mul] at A3
  --> A3 : … ≤ (2 * ∫ (a : ι → ℝ), cv k (Ham ν V f) a ^ 2) + 2 * ε ^ 2 * ∫ (a : ι → ℝ), cv k f a ^ 2
  grw [A1, Y h.cc, n] at A3
  --> A3 : ∫ (x : ι → ℝ), Ham ν V (cv k f) x ^ 2 ≤ 2 * ε ^ 2 + 2 * ε ^ 2 * 1
  have hT (a) : ∫ x, pd a f x ^ 2 ≤ (1 + B) / ν := by
    refine (Finset.single_le_sum (f := fun a => ∫ x, pd a f x ^ 2) (fun _ _ => by positivity) (Finset.mem_univ a)).trans ?_
    --> ⊢ ∑ x, ∫ (x_1 : ι → ℝ), pd x f x_1 ^ 2 ≤ (1 + B) / ν
    have := (abs_le.1 (pot_bd c hB h.cc)).1
    --> this : -(B * ∫ (x : ι → ℝ), f x ^ 2) ≤ ∫ (x : ι → ℝ), V x * f x ^ 2
    rw [n] at this; rw [le_div_iff₀ hν]; unfold En at l; /-> l : (ν * ∑ a, ∫ (x : ι → ℝ), pd a f x ^ 2) + ∫ (x : ι → ℝ), V x * f x ^ 2 < δ ∧ (ν * ∑ a, ∫ (x : ι → ℝ), pd a f x ^ 2) + ∫ (x : ι → ℝ), V x * f x ^ 2 < 1;  this : -(B * 1) ≤ ∫ (x : ι → ℝ), V x * f x ^ 2  ⊢ (∑ x, ∫ (x_1 : ι → ℝ), pd x f x_1 ^ 2) * ν ≤ 1 + B -/ linarith [l.2]
  have A4 : 1 / 2 ≤ ∫ x, f x * cv k f x := calc
    _ = ∫ y, 1 / 2 * k y := by simp [integral_const_mul, k1]
    _ ≤ cv k (cv f fun x => f (0 - x)) 0 := by
      refine integral_mono (hk.cc.cm _).int ((hk.cc.refl 0).mul (h.conv (h.cc.refl 0)).c).int fun y => ?_
      --> y : ι → ℝ  ⊢ 1 / 2 * k y ≤ cv f (fun x => f (0 - x)) y * k (0 - y)
      dsimp only; rw [zero_sub y, ke]
      --> ⊢ 1 / 2 * k y ≤ cv f (fun x => f (0 - x)) y * k y
      by_cases z : k y = 0
      --> z : k y = 0
      · simp [z]
      --> z : ¬k y = 0
      refine mul_le_mul_of_nonneg_right ?_ (k0 _)
      --> ⊢ 1 / 2 ≤ cv f (fun x => f (0 - x)) y
      grw [← autocorr h n hT, (ks y z).2]; /-> ⊢ 1 / 2 ≤ 1 - ↑(Fintype.card ι) * ((1 + B) / ν + 1) * r1 -/ linarith
    _ = _ := by
      rw [← integral_sub_left_eq_self _ _ 0]
      --> ⊢ cv k (cv f fun x => f (0 - x)) 0 = ∫ (x : ι → ℝ), f (0 - x) * cv k f (0 - x)
      have hf := h.cc.refl 0
      --> hf : Cc fun y => f (0 - y)
      refine (convolution_assoc (.mul ℝ ℝ) (.mul ℝ ℝ) (.mul ℝ ℝ) (.mul ℝ ℝ) (μ := volume) (ν := volume) (x₀ := 0) (fun _ _ _ => mul_assoc _ _ _) hf.int.1 h.cc.int.1 hk.cc.int.1 (hf.int.ae_convolution_exists _ h.cc.int) (h.cc.int.norm.ae_convolution_exists _ hk.cc.int.norm) ?_)
      --> ⊢ ConvolutionExistsAt (fun x => ‖f (0 - x)‖) (convolution (fun x => ‖f x‖) (fun x => ‖k x‖) (ContinuousLinearMap.mul ℝ ℝ) volume) 0 (ContinuousLinearMap.mul ℝ ℝ) volume
      exact hf.2.norm.convolutionExists_left_of_continuous_right _ hf.int.norm.locallyIntegrable (hk.2.norm.continuous_convolution_right _ h.cc.int.norm.locallyIntegrable hk.c.norm) _
  have A5 := cs1 h.cc hs.cc
  --> A5 : (∫ (x : ι → ℝ), f x * cv k f x) ^ 2 ≤ (∫ (x : ι → ℝ), f x ^ 2) * ∫ (x : ι → ℝ), cv k f x ^ 2
  grw [← A4, n, one_mul] at A5
  --> A5 : (1 / 2) ^ 2 ≤ ∫ (x : ι → ℝ), cv k f x ^ 2
  grw [A3, ← A5]; /-> ⊢ 2 * ε ^ 2 + 2 * ε ^ 2 * 1 < 25 * ε ^ 2 * (1 / 2) ^ 2 -/ linarith [pow_pos hε 2]

def State.res (S : State ι) (ν : ℝ) (V : (ι → ℝ) → ℝ) (x : ι → ℝ) := V x - ν * ∑ a, (pd a (pd a S.L) x + pd a S.L x * pd a S.L x)
def State.en (S : State ι) (ν : ℝ) (V : (ι → ℝ) → ℝ) := ν * (∑ a, S.av fun x => pd a S.L x ^ 2) + S.av V
lemma mk_state (h : Test f) (f0 : ∀ x, 0 ≤ f x) {t} (ht : 0 < t) (e : g = fun x => f x + t * G 1 x) : ∃ S : State ι, 0 < ∫ x, g x ^ 2 ∧
    (∀ ν V, S.en ν V = En ν V g / ∫ x, g x ^ 2) ∧ ∀ ν V, S.av (fun x => S.res ν V x ^ 2) = (∫ x, Ham ν V g x ^ 2) / ∫ x, g x ^ 2 := by
  have h1 := h.1
  --> h1 : ContDiff ℝ (↑⊤) f
  have p (x) : 0 < 1 + f x * (exp (nsq x) / t) := by have := f0 x; /-> this : 0 ≤ f x -/ positivity
  have t1 : Test fun x => f x * (exp (nsq x) / t) := ⟨by fun_prop, h.2.mul_right⟩
  have t2 : Test fun x => log (1 + f x * (exp (nsq x) / t)) := ⟨.log (by fun_prop) fun x => (p x).ne', t1.2.comp_left (g := fun y => log (1 + y)) (by simp)⟩
  have e1 : g = fun x => (1 + f x * (exp (nsq x) / t)) * (t * G 1 x) := by ext x; simp [e, G, exp_neg]; field_simp; /-> x : ι → ℝ  ⊢ f x * rexp (nsq x) + t = t + f x * rexp (nsq x) -/ ring
  have pg : PG g := e1 ▸ ((pg_G one_pos).mul (.const t)).mul ((Temp.const 1).add t1.temp)
  obtain ⟨L, hL, e2⟩ : ∃ L, Temp L ∧ g = fun x => exp (L x) := ⟨_, t2.temp.add ((Temp.const (log t)).add temp_nsq.neg), by simp [e1, exp_add, exp_log (p _), exp_log ht, G]⟩
  set Z := ∫ x, g x ^ 2 with hZ
  --> ⊢ ∃ S, 0 < Z ∧ (∀ (ν : ℝ) (V : (ι → ℝ) → ℝ), S.en ν V = En ν V g / Z) ∧ ∀ (ν : ℝ) (V : (ι → ℝ) → ℝ), (S.av fun x => S.res ν V x ^ 2) = (∫ (x : ι → ℝ), Ham ν V g x ^ 2) / Z
  have Z0 : 0 < Z := integral_pos_of_integrable_nonneg_nonzero (x := 0) pg.p2.temp.c pg.p2.int (fun _ => sq_nonneg _) (by simp [e2])
  have e3 (x) : exp (2 * (L x - log Z / 2)) = Z⁻¹ * g x ^ 2 := by
    rw [show 2 * (L x - log Z / 2) = L x + L x - log Z by ring, exp_sub, exp_add, exp_log Z0]; simp only [e2]; /-> ⊢ rexp (L x) * rexp (L x) / Z = Z⁻¹ * rexp (L x) ^ 2 -/ ring
  have e4 (a) : pd a (fun x => L x - log Z / 2) = pd a L := by simp [pd_sub hL.df]
  have e5 (a) : pd a g = fun x => g x * pd a L x := by rw [e2, pd_exp hL.df]
  refine ⟨⟨fun x => L x - log Z / 2, hL.sub (.const _), by simpa only [e3] using pg.p2.mul (.const _), by simp [e3, integral_const_mul, ← hZ, Z0.ne']⟩, Z0, fun ν V => ?_, fun ν V => ?_⟩
  --> ν : ℝ;  V : (ι → ℝ) → ℝ
  --> ⊢ { L := fun x => L x - log Z / 2, t := ⋯, pg := ⋯, one := ⋯ }.en ν V = En ν V g / Z
  · simp only [State.en, State.av, En, e3, e4, e5, add_div, mul_div_assoc, Finset.sum_div, ← integral_div]
    --> ⊢ (ν * ∑ a, ∫ (x : ι → ℝ), pd a L x ^ 2 * (Z⁻¹ * g x ^ 2)) + ∫ (x : ι → ℝ), V x * (Z⁻¹ * g x ^ 2) = (ν * ∑ x, ∫ (a : ι → ℝ), (g a * pd x L a) ^ 2 / Z) + ∫ (a : ι → ℝ), V a * (g a ^ 2 / Z)
    congr! 3 <;> [congr! 2; skip] <;> ring
  --> ν : ℝ;  V : (ι → ℝ) → ℝ
  --> ⊢ ({ L := fun x => L x - log Z / 2, t := ⋯, pg := ⋯, one := ⋯ }.av fun x => { L := fun x => L x - log Z / 2, t := ⋯, pg := ⋯, one := ⋯ }.res ν V x ^ 2) = …
  · simp only [State.res, State.av, Ham, lap, e3, e4, e5, pd_mul pg.temp.df (hL.d _).df, ← integral_div, Finset.sum_add_distrib, mul_assoc, ← Finset.mul_sum]
    --> ⊢ ∫ (x : ι → ℝ), (V x - ν * (∑ x_1, pd x_1 (pd x_1 L) x + ∑ x_1, pd x_1 L x * pd x_1 L x)) ^ 2 * (Z⁻¹ * g x ^ 2) = ∫ (a : ι → ℝ), (V a * g a - ν * (g a * ∑ i, pd i L a * pd i L a + g a * ∑ i, pd i (pd i L) a)) ^ 2 / Z
    congr! 2; /-> x✝ : ι → ℝ  ⊢ (V x✝ - ν * (∑ x, pd x (pd x L) x✝ + ∑ x, pd x L x✝ * pd x L x✝)) ^ 2 * (Z⁻¹ * g x✝ ^ 2) = (V x✝ * g x✝ - ν * (g x✝ * ∑ i, pd i L x✝ * pd i L x✝ + g x✝ * ∑ i, pd i (pd i L) x✝)) ^ 2 / Z -/ ring
theorem ground (hν : 0 < ν) (u : UniformContinuous V) (b : Bd V) {ν' E'} (H : ∀ f, Test f → E' * ∫ x, f x ^ 2 ≤ En ν' V f) :
    ∃ E, (∀ f, Test f → E * ∫ x, f x ^ 2 ≤ En ν V f) ∧ ∀ ε > 0, ∃ S : State ι, S.av (fun x => S.res ν (fun x => V x - E) x ^ 2) ≤ 25 * ε ^ 2 ∧ E' - 1 ≤ S.en ν' V := by
  have c := u.continuous
  --> c : Continuous V
  obtain ⟨E, h1, h2⟩ := ex_inf hν c b
  --> E : ℝ;  h1 : ∀ (f : (ι → ℝ) → ℝ), Test f → E * ∫ (x : ι → ℝ), f x ^ 2 ≤ En ν V f
  --> h2 : ∀ δ > 0, ∃ f, Test f ∧ En ν V f < (E + δ) * ∫ (x : ι → ℝ), f x ^ 2
  refine ⟨E, h1, fun ε hε => ?_⟩
  --> ε : ℝ;  hε : ε > 0
  have bW : Bd fun x => V x - E := b.add (.const (-E))
  obtain ⟨f, h, f0, l⟩ := ex_quasi hν (u.sub uniformContinuous_const) bW (fun f h => by rw [En_shift c h]; linarith [h1 f h]) (fun δ hδ => by
    --> δ : ℝ;  hδ : δ > 0
    --> ⊢ ∃ f, Test f ∧ (∀ (x : ι → ℝ), 0 ≤ f x) ∧ ∫ (x : ι → ℝ), f x ^ 2 = 1 ∧ En ν (fun x => V x - E) f < δ
    obtain ⟨f, h, l⟩ := h2 δ hδ
    --> f : (ι → ℝ) → ℝ;  h : Test f;  l : En ν V f < (E + δ) * ∫ (x : ι → ℝ), f x ^ 2
    rw [← sub_neg, ← En_shift c h] at l
    --> l : En ν (fun x => V x - (E + δ)) f < 0
    obtain ⟨f, h, f0, l⟩ := ex_nonneg hν (by fun_prop) h l
    --> h✝ : Test f✝;  l✝ : En ν (fun x => V x - (E + δ)) f✝ < 0;  f0 : ∀ (x : ι → ℝ), 0 ≤ f x
    obtain ⟨t, ht, n, l⟩ := ex_norm hν h l
    --> t : ℝ;  ht : t > 0;  n : ∫ (x : ι → ℝ), (t * f x) ^ 2 = 1
    --> l : (En ν (fun x => V x - (E + δ)) fun x => t * f x) < 0
    refine ⟨_, h.cm t, fun x => mul_nonneg ht.le (f0 x), n, ?_⟩
    --> ⊢ (En ν (fun x => V x - E) fun x => t * f x) < δ
    rw [En_shift c (h.cm t), n] at l ⊢; linarith) hε
  --> f : (ι → ℝ) → ℝ;  h : Test f;  f0 : ∀ (x : ι → ℝ), 0 ≤ f x
  --> l : ∫ (x : ι → ℝ), Ham ν (fun x => V x - E) f x ^ 2 < 25 * ε ^ 2 * ∫ (x : ι → ℝ), f x ^ 2
  set W := fun x => V x - E
  --> ⊢ ∃ S, (S.av fun x => S.res ν W x ^ 2) ≤ 25 * ε ^ 2 ∧ E' - 1 ≤ S.en ν' V
  have cW : Continuous W := by fun_prop
  have n0 : 0 < ∫ x, f x ^ 2 := pos_of_mul_pos_right (lt_of_le_of_lt (by positivity) l) (by positivity)
  have pg := pg_G (ι := ι) one_pos
  --> pg : PG (G 1)
  have e1 (t x) : Ham ν W (fun x => f x + t * G 1 x) x = Ham ν W f x + t * Ham ν W (G 1) x := by
    simp only [Ham, lap, pd_add h.df (pg.temp.df.const_mul t), pd_cmul t pg.temp.df, pd_add (h.d _).df ((pg.d _).temp.df.const_mul t), pd_cmul t (pg.d _).temp.df, Finset.sum_add_distrib, ← Finset.mul_sum]; /-> ⊢ W x * (f x + t * G 1 x) - ν * (∑ x_1, pd x_1 (pd x_1 f) x + t * ∑ i, pd i (pd i (G 1)) x) = W x * f x - ν * ∑ x_1, pd x_1 (pd x_1 f) x + t * (W x * G 1 x - ν * ∑ i, pd i (pd i (G 1)) x) -/ ring
  have cH : Continuous (Ham ν W (G 1)) := (cW.mul pg.temp.c).sub (continuous_const.mul (Temp.sum _ fun a => ((pg.d a).d a).temp).c)
  have iH : Integrable fun x => Ham ν W (G 1) x ^ 2 := by
    refine (MemLp.sub ?_ ((memLp_finset_sum _ fun a _ => (memLp_two_iff_integrable_sq ((pg.d a).d a).int.1).2 ((pg.d a).d a).p2.int).const_mul ν)).integrable_sq
    --> ⊢ MemLp (fun x => W x * G 1 x) 2 volume
    refine (memLp_two_iff_integrable_sq (by fun_prop)).2 ((pg.p2.intm (bW.mul bW).eb (by fun_prop)).congr (.of_forall fun x => by ring))
  have c0 : Continuous fun t : ℝ => ∫ x, (f x + t * G 1 x) ^ 2 := by simp only [quad1 h.cc pg.temp.c pg.p2.int]; /-> ⊢ Continuous fun t => ((∫ (x : ι → ℝ), f x ^ 2) + 2 * t * ∫ (x : ι → ℝ), f x * G 1 x) + t ^ 2 * ∫ (x : ι → ℝ), G 1 x ^ 2 -/ fun_prop
  have c1 : Continuous fun t : ℝ => ∫ x, Ham ν W (fun x => f x + t * G 1 x) x ^ 2 := by simp only [e1, quad1 (h.ham ν cW) cH iH]; /-> ⊢ Continuous fun t => ((∫ (x : ι → ℝ), Ham ν W f x ^ 2) + 2 * t * ∫ (x : ι → ℝ), Ham ν W f x * Ham ν W (G 1) x) + t ^ 2 * ∫ (x : ι → ℝ), Ham ν W (G 1) x ^ 2 -/ fun_prop
  have c2 : Continuous fun t : ℝ => En ν' V fun x => f x + t * G 1 x := by simp only [En_quad c b h pg]; /-> ⊢ Continuous fun t => En ν' V f + 2 * t * ((ν' * ∑ a, ∫ (x : ι → ℝ), pd a f x * pd a (G 1) x) + ∫ (x : ι → ℝ), V x * f x * G 1 x) + t ^ 2 * En ν' V (G 1) -/ fun_prop
  obtain ⟨t, ht, l1, l2⟩ := (((c1.tendsto 0).eventually_lt ((c0.tendsto 0).const_mul (25 * ε ^ 2)) (by simpa using l)).and
    (((c0.tendsto 0).const_mul (E' - 1)).eventually_lt (c2.tendsto 0) (by simp; linarith [H f h]))).exists_gt
  --> t : ℝ;  ht : 0 < t
  --> l1 : ∫ (x : ι → ℝ), Ham ν W (fun x => f x + t * G 1 x) x ^ 2 < 25 * ε ^ 2 * ∫ (x : ι → ℝ), (f x + t * G 1 x) ^ 2
  --> l2 : (E' - 1) * ∫ (x : ι → ℝ), (f x + t * G 1 x) ^ 2 < En ν' V fun x => f x + t * G 1 x
  obtain ⟨S, Z, s1, s2⟩ := mk_state h f0 ht rfl
  --> S : State ι;  Z : 0 < ∫ (x : ι → ℝ), (f x + t * G 1 x) ^ 2
  --> s1 : ∀ (ν : ℝ) (V : (ι → ℝ) → ℝ), S.en ν V = (En ν V fun x => f x + t * G 1 x) / ∫ (x : ι → ℝ), (f x + t * G 1 x) ^ 2
  --> s2 : ∀ (ν : ℝ) (V : (ι → ℝ) → ℝ), (S.av fun x => S.res ν V x ^ 2) = (∫ (x : ι → ℝ), Ham ν V (fun x => f x + t * G 1 x) x ^ 2) / ∫ (x : ι → ℝ), (f x + t * G 1 x) ^ 2
  exact ⟨S, by rw [s2, div_le_iff₀ Z]; exact l1.le, by rw [s1, le_div_iff₀ Z]; /-> ⊢ (E' - 1) * ∫ (x : ι → ℝ), (f x + t * G 1 x) ^ 2 ≤ En ν' V fun x => f x + t * G 1 x -/ exact l2.le⟩
end Wig
end

/-! ## Ker -/
open MeasureTheory Filter Topology Real
noncomputable section
namespace Wig
abbrev V3 := Fin 3 → ℝ
abbrev Cfg (N : ℕ) := Fin N × Fin 3 → ℝ
variable {N n : ℕ} {f g q q' : V3 → ℝ}
def ps (i : Fin N) (x : Cfg N) : V3 := fun a => x (i, a)
@[fun_prop] lemma ps_cont (i : Fin N) : Continuous (ps i) := by unfold ps; /-> ⊢ Continuous fun x a => x (i, a) -/ fun_prop
@[fun_prop] lemma ps_meas (i : Fin N) : Measurable (ps i) := (ps_cont i).measurable
def Box (n : ℕ) : Set V3 := Set.Icc 0 fun _ => n
instance : IsFiniteMeasure (volume.restrict (Box n)) := isFiniteMeasure_restrict.2 isCompact_Icc.measure_ne_top
def bg (f : V3 → ℝ) (n : ℕ) (x : V3) := ∫ y in Box n, f (x - y)
def bb (f : V3 → ℝ) (n : ℕ) := ∫ y in Box n, bg f n y
def SS (F : Fin N → Fin N → ℝ) := ∑ i, ∑ j ∈ Finset.univ.erase i, F i j
def U (f : V3 → ℝ) (n : ℕ) (x : Cfg N) := SS (fun i j => f (ps i x - ps j x)) - 2 * ∑ i, bg f n (ps i x) + bb f n
lemma SS_eq (F : Fin N → Fin N → ℝ) : SS F = ∑ i, ∑ j, F i j - ∑ i, F i i := by simp [SS]
lemma SS_le {F H : Fin N → Fin N → ℝ} (h : ∀ i j, i ≠ j → F i j ≤ H i j) : SS F ≤ SS H :=
  Finset.sum_le_sum fun _ _ => Finset.sum_le_sum fun _ k => h _ _ (Finset.ne_of_mem_erase k).symm
def ker (a b : ℝ) (x : V3) := ∫ t in Set.Ioc a b, G (t ^ 2) x
def sr (a : ℝ) (x : V3) := ∫ t in Set.Ioi a, G (t ^ 2) x
lemma ker_nn (a b x) : 0 ≤ ker a b x := integral_nonneg fun _ => (G_pos _ _).le
lemma sr_nn (a x) : 0 ≤ sr a x := integral_nonneg fun _ => (G_pos _ _).le
@[fun_prop] lemma ker_cont (a b) : Continuous (ker a b) := by
  unfold ker; simp only [← integral_Icc_eq_integral_Ioc]
  --> ⊢ Continuous fun x => ∫ (t : ℝ) in Set.Icc a b, G (t ^ 2) x
  exact continuous_parametric_integral_of_continuous (by fun_prop) isCompact_Icc
@[fun_prop] lemma ker_meas (a b) : Measurable (ker a b) := (ker_cont a b).measurable
lemma meas_int {α β} [MeasurableSpace α] [MeasurableSpace β] {μ : Measure β} [SFinite μ] {F : α → β → ℝ} (h : Measurable fun p : α × β => F p.1 p.2) : Measurable fun x => ∫ y, F x y ∂μ :=
  h.stronglyMeasurable.integral_prod_right'.measurable
@[fun_prop] lemma sr_meas (a) : Measurable (sr a) := meas_int (by fun_prop)
lemma bd_int {α β : Type} [MeasurableSpace β] {μ : Measure β} [IsFiniteMeasure μ] {F : α → β → ℝ} {C} (h : ∀ᵐ y ∂μ, ∀ x, |F x y| ≤ C) : Bd fun x => ∫ y, F x y ∂μ :=
  ⟨_, fun x => norm_integral_le_of_norm_le_const (f := F x) (h.mono fun _ h => h x)⟩
lemma G_le' (t : ℝ) (x : V3) : |G (t ^ 2) x| ≤ 1 := by simpa using G_le (sq_nonneg t) x
lemma ker_bd (a b) : Bd (ker a b) := bd_int (.of_forall G_le')
lemma bg_bd (h : Bd f) (n) : Bd (bg f n) := bd_int (.of_forall fun _ _ => h.choose_spec _)
@[fun_prop] lemma bg_meas (h : Measurable f) (n) : Measurable (bg f n) := meas_int (by fun_prop)
lemma ker_add {a b c} (h : a ≤ b) (k : b ≤ c) (x) : ker a c x = ker a b x + ker b c x := by
  simp only [ker, ← intervalIntegral.integral_of_le, h, k, h.trans k]
  --> ⊢ ∫ (t : ℝ) in a..c, G (t ^ 2) x = (∫ (t : ℝ) in a..b, G (t ^ 2) x) + ∫ (t : ℝ) in b..c, G (t ^ 2) x
  rw [intervalIntegral.integral_add_adjacent_intervals] <;> exact Continuous.intervalIntegrable (by fun_prop) _ _
lemma G_t (t : ℝ) (x : V3) : G (t ^ 2) x = exp (-nsq x * t ^ 2) := by rw [G]; /-> ⊢ rexp (-t ^ 2 * nsq x) = rexp (-nsq x * t ^ 2) -/ ring_nf
lemma sr_add {a b} (h : a ≤ b) {x} (k : x ≠ 0) : sr a x = ker a b x + sr b x := by
  have := integrable_exp_neg_mul_sq (nsq_pos k)
  --> this : Integrable (fun x_1 => rexp (-nsq x * x_1 ^ 2)) volume
  simp only [sr, ker, G_t]
  --> ⊢ ∫ (t : ℝ) in Set.Ioi a, rexp (-nsq x * t ^ 2) = (∫ (t : ℝ) in Set.Ioc a b, rexp (-nsq x * t ^ 2)) + ∫ (t : ℝ) in Set.Ioi b, rexp (-nsq x * t ^ 2)
  rw [← setIntegral_union (by simp) measurableSet_Ioi this.integrableOn this.integrableOn, Set.Ioc_union_Ioi_eq_Ioi h]
lemma sr_zero (x) : sr 0 x = √π / 2 * (1 / √(nsq x)) := by
  simp only [sr, G_t, integral_gaussian_Ioi, sqrt_div pi_pos.le]; /-> ⊢ √π / √(nsq x) / 2 = √π / 2 * (1 / √(nsq x)) -/ ring
lemma int_Gt {t : ℝ} (h : 0 < t) : ∫ x : V3, G (t ^ 2) x = √π ^ 3 / t ^ 3 := by simp [int_G, sqrt_div pi_pos.le, h.le, div_pow]
lemma int_cube {a : ℝ} (h : 0 < a) (c : ℝ) : IntegrableOn (fun t => c / t ^ 3) (Set.Ioi a) ∧ ∫ t in Set.Ioi a, c / t ^ 3 = c / (2 * a ^ 2) := by
  have e (t : ℝ) : c / t ^ 3 = c * t ^ (-3 : ℝ) := by norm_num; rfl
  simp only [e]
  refine ⟨(integrableOn_Ioi_rpow_of_lt (by norm_num) h).const_mul c, ?_⟩
  rw [integral_const_mul, integral_Ioi_rpow_of_lt (by norm_num) h]; norm_num; field_simp
lemma sr_int {a} (h : 0 < a) : Integrable (sr a) ∧ ∫ x, sr a x = √π ^ 3 / (2 * a ^ 2) := by
  have e : Set.EqOn _ _ (Set.Ioi a) := fun t ht => int_Gt (h.trans ht)
  --> e : Set.EqOn (fun t => ∫ (x : V3), G (t ^ 2) x) (fun t => √π ^ 3 / t ^ 3) (Set.Ioi a)
  have i : Integrable (fun p : V3 × ℝ => G (p.2 ^ 2) p.1) (volume.prod (volume.restrict (Set.Ioi a))) := by
    refine (integrable_prod_iff' (by fun_prop)).2 ⟨ae_restrict_of_forall_mem measurableSet_Ioi fun t ht => G_int (pow_pos (h.trans ht) 2), ?_⟩
    --> ⊢ Integrable (fun y => ∫ (x : V3), ‖G ((x, y).2 ^ 2) (x, y).1‖) (volume.restrict (Set.Ioi a))
    simp only [norm_eq_abs, G_abs]; /-> ⊢ Integrable (fun y => ∫ (x : V3), G (y ^ 2) x) (volume.restrict (Set.Ioi a)) -/ exact (int_cube h _).1.congr_fun e.symm measurableSet_Ioi
  exact ⟨i.integral_prod_left, (integral_integral_swap i).trans ((setIntegral_congr_fun measurableSet_Ioi e).trans (int_cube h _).2)⟩
lemma ker_int {a b} (h : 0 < a) (k : a ≤ b) : Integrable (ker a b) ∧ ∫ x, ker a b x = √π ^ 3 / (2 * a ^ 2) - √π ^ 3 / (2 * b ^ 2) := by
  have e : ker a b =ᵐ[volume] fun x => sr a x - sr b x := (Measure.ae_ne _ 0).mono fun x hx => by simp [sr_add k hx]
  have u := sr_int h; have v := sr_int (h.trans_le k)
  --> u : Integrable (sr a) volume ∧ ∫ (x : V3), sr a x = √π ^ 3 / (2 * a ^ 2)
  --> v : Integrable (sr b) volume ∧ ∫ (x : V3), sr b x = √π ^ 3 / (2 * b ^ 2)
  exact ⟨(u.1.sub v.1).congr e.symm, by rw [integral_congr_ae e, integral_sub u.1 v.1, u.2, v.2]⟩
lemma bg_le (h : Integrable f) (n x) : |bg f n x| ≤ ∫ y, |f y| :=
  abs_integral_le_integral_abs.trans ((setIntegral_le_integral (h.abs.comp_sub_left x) (.of_forall fun _ => abs_nonneg _)).trans (integral_sub_left_eq_self (fun y => |f y|) _ x).le)
lemma bg_le' (h : Integrable f) (p : ∀ x, 0 ≤ f x) (n x) : bg f n x ≤ ∫ y, f y := by
  simpa [abs_of_nonneg (p _)] using le_of_abs_le (bg_le h n x)
open Pointwise in
lemma bb_lim (h : Integrable f) (m : Measurable f) : Tendsto (fun n : ℕ => bb f n / n ^ 3) atTop (𝓝 (∫ y, f y)) := by
  have : Tendsto (fun n : ℕ => ∫ z in Box 1, bg f n ((n:ℝ) • z)) atTop (𝓝 (∫ z in Box 1, ∫ y, f y)) := by
    refine tendsto_integral_of_dominated_convergence _ (fun n => ((bg_meas m n).comp (by fun_prop)).aestronglyMeasurable) (integrable_const _) (fun n => .of_forall fun _ => bg_le h _ _) ?_
    --> ⊢ ∀ᵐ (a : V3) ∂volume.restrict (Box 1), Tendsto (fun n => bg f n (↑n • a)) atTop (𝓝 (∫ (y : V3), f y))
    rw [Box, volume_pi, ← Measure.restrict_congr_set Measure.univ_pi_Ioo_ae_eq_Icc]
    --> ⊢ ∀ᵐ (a : V3) ∂(Measure.pi fun x => volume).restrict (Set.univ.pi fun i => Set.Ioo (0 i) ↑1), Tendsto (fun n => bg f n (↑n • a)) atTop (𝓝 (∫ (y : V3), f y ∂Measure.pi fun x => volume))
    refine ae_restrict_of_forall_mem (.univ_pi fun _ => measurableSet_Ioo) fun z hz => ?_
    --> z : Fin 3 → ℝ;  hz : z ∈ Set.univ.pi fun x => Set.Ioo (0 x) ↑1
    --> ⊢ Tendsto (fun n => bg f n (↑n • z)) atTop (𝓝 (∫ (y : V3), f y ∂Measure.pi fun x => volume))
    have e (n x) : bg f n x = ∫ y, ((x - ·) ⁻¹' Box n).indicator f y := by
      rw [bg, Box, ← integral_indicator measurableSet_Icc, ← integral_sub_left_eq_self _ _ x]; congr! 2
      --> ⊢ (Set.Icc 0 fun x => ↑n).indicator (fun y => f (x - y)) (x - x✝) = ((fun x_1 => x - x_1) ⁻¹' Set.Icc 0 fun x => ↑n).indicator f x✝
      rw [← Set.indicator_comp_right (x - ·)]; /-> ⊢ … ((fun y => f (x - y)) ∘ fun x_1 => x - x_1) x✝ = ((fun x_1 => x - x_1) ⁻¹' Set.Icc 0 fun x => ↑n).indicator f x✝ -/ simp only [Function.comp_def, sub_sub_cancel]
    simp only [e]
    --> ⊢ Tendsto (fun n => ∫ (y : V3), ((fun x => ↑n • z - x) ⁻¹' Box n).indicator f y) atTop …
    refine tendsto_integral_of_dominated_convergence _ (fun n => h.1.indicator (measurableSet_Icc.preimage (by fun_prop))) h.norm (fun n => .of_forall fun _ => norm_indicator_le_norm_self _ _) (.of_forall fun y => tendsto_nhds_of_eventually_eq ?_)
    --> y : V3  ⊢ ∀ᶠ (x' : ℕ) in atTop, ((fun x => ↑x' • z - x) ⁻¹' Box x').indicator f y = f y
    simp at hz
    --> hz : ∀ (i : Fin 3), 0 < z i ∧ z i < 1
    filter_upwards [eventually_all.2 fun a => (tendsto_natCast_atTop_atTop.atTop_mul_const (hz a).1).eventually_ge_atTop (y a), eventually_all.2 fun a => (tendsto_natCast_atTop_atTop.atTop_mul_const (sub_pos.2 (hz a).2)).eventually_ge_atTop (-y a)] with n h1 h2
    --> n : ℕ;  h1 : ∀ (i : Fin 3), y i ≤ ↑n * z i;  h2 : ∀ (i : Fin 3), -y i ≤ ↑n * (1 - z i)
    --> ⊢ ((fun x => ↑n • z - x) ⁻¹' Box n).indicator f y = f y
    apply Set.indicator_of_mem; /-> ⊢ y ∈ (fun x => ↑n • z - x) ⁻¹' Box n -/ refine ⟨fun a => ?_, fun a => ?_⟩ <;> simp <;> linarith [h1 a, h2 a]
  rw [show ∫ z in Box 1, ∫ y, f y = ∫ y, f y by simp [Box, Measure.real, volume_Icc_pi]] at this
  --> this : Tendsto (fun n => ∫ (z : V3) in Box 1, bg f n (↑n • z)) atTop (𝓝 (∫ (y : V3), f y))
  refine this.congr' ((eventually_gt_atTop 0).mono fun n hn => ?_)
  --> n : ℕ;  hn : 0 < n  ⊢ ∫ (z : V3) in Box 1, bg f n (↑n • z) = (fun n => bb f n / ↑n ^ 3) n
  have p : (0:ℝ) < n := by positivity
  have : (n:ℝ) • Box 1 = Box n := by
    ext x; /-> x : V3  ⊢ x ∈ ↑n • Box 1 ↔ x ∈ Box n -/ simp [Set.mem_smul_set_iff_inv_smul_mem₀ p.ne', Box, Pi.le_def, inv_mul_le_iff₀ p, hn]
  simp [Measure.setIntegral_comp_smul_of_pos _ _ _ p, this, bb, div_eq_inv_mul]
lemma bb_ev (h : Integrable f) (m : Measurable f) {δ : ℝ} (hδ : 0 < δ) : ∀ᶠ n : ℕ in atTop, |bb f n - n ^ 3 * ∫ y, f y| ≤ δ * n ^ 3 := by
  filter_upwards [(bb_lim h m).eventually (eventually_abs_sub_lt _ hδ), eventually_gt_atTop 0] with n h hn
  --> n : ℕ;  h : |bb f n / ↑n ^ 3 - ∫ (y : V3), f y| < δ;  hn : 0 < n
  have p : (0:ℝ) < n ^ 3 := by positivity
  rw [div_sub' p.ne', abs_div, abs_of_pos p, div_lt_iff₀ p] at h; /-> h : |bb f n - ↑n ^ 3 * ∫ (y : V3), f y| < δ * ↑n ^ 3 -/ exact h.le
lemma U_ge (h : Integrable f) (m : Measurable f) (p : ∀ x, 0 ≤ f x) {δ : ℝ} (hδ : 0 < δ) : ∀ᶠ n : ℕ in atTop, ∀ x : Cfg (n ^ 3),
    SS (fun i j => f (ps i x - ps j x)) - n ^ 3 * ((∫ y, f y) + δ) ≤ U f n x := by
  filter_upwards [bb_ev h m hδ] with n k x
  --> n : ℕ;  k : |bb f n - ↑n ^ 3 * ∫ (y : V3), f y| ≤ δ * ↑n ^ 3;  x : Cfg (n ^ 3)
  have := Finset.sum_le_sum (s := .univ) fun i _ => bg_le' h p n (ps i x)
  --> this : ∑ i, bg f n (ps i x) ≤ ∑ i, ∫ (y : V3), f y
  simp at this; unfold U; /-> this : ∑ i, bg f n (ps i x) ≤ ↑n ^ 3 * ∫ (y : V3), f y  ⊢ … ≤ (SS fun i j => f (ps i x - ps j x)) - 2 * ∑ i, bg f n (ps i x) + bb f n -/ linarith [(abs_le.1 k).1]
def Okf (f : V3 → ℝ) := Measurable f ∧ ∀ n, Bd (bg f n) ∧ ∀ x, IntegrableOn (fun y => f (x - y)) (Box n)
lemma okf_ker (a b) : Okf (ker a b) := ⟨by fun_prop, fun n => ⟨bg_bd (ker_bd a b) n, fun x => ((ker_bd a b).comp _).int (by fun_prop)⟩⟩
lemma okf_sr {a} (h : 0 < a) : Okf (sr a) := ⟨by fun_prop, fun n => ⟨⟨_, bg_le (sr_int h).1 n⟩, fun x => ((sr_int h).1.comp_sub_left x).integrableOn⟩⟩
lemma U_add (h : Okf f) (k : Okf g) (n) (x : Cfg N) : U (fun y => f y + g y) n x = U f n x + U g n x := by
  have e (x) : bg (fun y => f y + g y) n x = bg f n x + bg g n x := integral_add ((h.2 n).2 x) ((k.2 n).2 x)
  simp only [U, SS, bb, e, Finset.sum_add_distrib]
  rw [integral_add ((h.2 n).1.int (bg_meas h.1 n)) ((k.2 n).1.int (bg_meas k.1 n))]; ring
lemma Bd.sum {α κ : Type} (s : Finset κ) {f : κ → α → ℝ} (h : ∀ k, Bd (f k)) : Bd fun x => ∑ k ∈ s, f k x := by
  rw [← Finset.sum_fn]; /-> ⊢ Bd (∑ c ∈ s, f c) -/ exact Finset.sum_induction _ Bd (fun _ _ => .add) (.const 0) fun k _ => h k
lemma Bd.sub {α} {f g : α → ℝ} (h : Bd f) (k : Bd g) : Bd fun x => f x - g x := h.add (g := fun x => -g x) (by simpa [Bd] using k)
lemma U_bd (h : Bd f) (n) : Bd (U (N := N) f n) :=
  .add (.sub (.sum _ fun _ => .sum _ fun _ => h.comp _) (.mul (.const 2) (.sum _ fun _ => (bg_bd h n).comp _))) (.const _)
@[fun_prop] lemma U_meas (h : Measurable f) (n) : Measurable (U (N := N) f n) := by unfold U SS; /-> ⊢ Measurable fun x => ∑ i, ∑ j ∈ Finset.univ.erase i, (fun i j => f (ps i x - ps j x)) i j - 2 * ∑ i, bg f n (ps i x) + bb f n -/ fun_prop
lemma uc_sum {κ : Type} (s : Finset κ) {f : κ → Cfg N → ℝ} (h : ∀ k, UniformContinuous (f k)) : UniformContinuous fun x => ∑ k ∈ s, f k x := by
  rw [← Finset.sum_fn]; /-> ⊢ UniformContinuous (∑ c ∈ s, f c) -/ exact Finset.sum_induction _ UniformContinuous (fun _ _ => .add) uniformContinuous_const fun k _ => h k
lemma ker_uc (b) : UniformContinuous (ker 0 b) := by
  refine (ker_cont _ _).uniformContinuous_of_tendsto_cocompact (x := ∫ t in Set.Ioc 0 b, (0:ℝ)) ?_
  --> ⊢ Tendsto (ker 0 b) (cocompact V3) (𝓝 (∫ (t : ℝ) in Set.Ioc 0 b, 0))
  refine Tendsto.comp (g := fun u => ∫ t in Set.Ioc 0 b, exp (-t ^ 2 * u)) (f := nsq) (y := atTop) ?_ ?_
  --> ⊢ Tendsto (fun u => ∫ (t : ℝ) in Set.Ioc 0 b, rexp (-t ^ 2 * u)) atTop (𝓝 (∫ (t : ℝ) in Set.Ioc 0 b, 0))
  · refine tendsto_integral_filter_of_dominated_convergence (fun _ => 1) (.of_forall fun _ => by fun_prop) ((eventually_ge_atTop 0).mono fun u h => .of_forall fun t => by simp; positivity) (integrable_const _) (ae_restrict_of_forall_mem measurableSet_Ioc fun t h => ?_)
    --> t : ℝ;  h : t ∈ Set.Ioc 0 b  ⊢ Tendsto (fun n => rexp (-t ^ 2 * n)) atTop (𝓝 0)
    exact tendsto_exp_atBot.comp (tendsto_id.const_mul_atTop_of_neg (by simpa using pow_pos h.1 2))
  --> ⊢ Tendsto nsq (cocompact V3) atTop
  refine tendsto_atTop_mono (fun x => ?_) ((tendsto_pow_atTop two_ne_zero).comp tendsto_norm_cocompact_atTop)
  --> x : Fin 3 → ℝ  ⊢ ((fun x => x ^ 2) ∘ Norm.norm) x ≤ nsq x
  exact (le_sqrt (norm_nonneg x) (nsq_nn x)).1 ((pi_norm_le_iff_of_nonempty _).2 fun a => abs_le_sqrt (le_nsq x a))
lemma U_uc (b n) : UniformContinuous (U (N := N) (ker 0 b) n) := by
  have p (i : Fin N) : UniformContinuous (ps i) := uniformContinuous_pi.2 fun _ => Pi.uniformContinuous_proj _ _
  have : UniformContinuous (bg (ker 0 b) n) := Metric.uniformContinuous_iff.2 fun ε hε => by
    --> ε : ℝ;  hε : ε > 0
    --> ⊢ ∃ δ > 0, ∀ ⦃a b_1 : V3⦄, dist a b_1 < δ → dist (bg (ker 0 b) n a) (bg (ker 0 b) n b_1) < ε
    obtain ⟨η, hη, l⟩ := exists_pos_mul_lt hε ((volume.restrict (Box n)).real .univ)
    --> η : ℝ;  hη : 0 < η;  l : (volume.restrict (Box n)).real Set.univ * η < ε
    obtain ⟨δ, hδ, h⟩ := Metric.uniformContinuous_iff.1 (ker_uc b) η hη
    --> δ : ℝ;  hδ : δ > 0;  h : ∀ ⦃a b_1 : V3⦄, dist a b_1 < δ → dist (ker 0 b a) (ker 0 b b_1) < η
    refine ⟨δ, hδ, fun x y k => lt_of_le_of_lt ?_ l⟩
    --> x y : V3;  k : dist x y < δ
    --> ⊢ dist (bg (ker 0 b) n x) (bg (ker 0 b) n y) ≤ (volume.restrict (Box n)).real Set.univ * η
    rw [dist_eq_norm, bg, bg, ← integral_sub (((okf_ker 0 b).2 n).2 x) (((okf_ker 0 b).2 n).2 y), mul_comm]
    --> ⊢ ‖∫ (a : V3) in Box n, ker 0 b (x - a) - ker 0 b (y - a) ∂volume‖ ≤ η * (volume.restrict (Box n)).real Set.univ
    exact norm_integral_le_of_norm_le_const (.of_forall fun z => (h (by simpa using k)).le)
  exact ((uc_sum _ fun i => uc_sum _ fun j => (ker_uc b).comp ((p i).sub (p j))).sub (uniformContinuous_const_mul.comp (uc_sum _ fun i => this.comp (p i)))).add uniformContinuous_const
end Wig
end

/-! ## Four -/
open MeasureTheory Filter Topology Real
noncomputable section
namespace Wig
variable {N n : ℕ} {f g q q' : V3 → ℝ} {θ : ℝ}
lemma PG.add (h : PG f) (k : PG g) : PG fun x => f x + g x := by
  obtain ⟨s, hs, u, hu, rfl⟩ := h; obtain ⟨t, ht, v, hv, rfl⟩ := k
  --> s : ℝ;  hs : s > 0;  u : (Fin 3 → ℝ) → ℝ;  hu : Temp u;  t : ℝ;  ht : t > 0;  v : (Fin 3 → ℝ) → ℝ
  --> hv : Temp v  ⊢ PG fun x => (fun x => u x * G s x) x + (fun x => v x * G t x) x
  exact ⟨min s t, by positivity, _, (hu.mul (temp_G (sub_nonneg.2 (min_le_left s t)))).add (hv.mul (temp_G (sub_nonneg.2 (min_le_right s t)))), by simp [add_mul, mul_assoc, G_mul]⟩
lemma PG.zero : PG fun _ : V3 => 0 := ⟨1, one_pos, _, .const 0, by simp⟩
def gam (s : ℝ) (k : V3) := (2 * √π * √s)⁻¹ ^ 3 * G (1 / (4 * s)) k
lemma gam_nn (s k) : 0 ≤ gam s k := by unfold gam G; /-> ⊢ 0 ≤ (2 * √π * √s)⁻¹ ^ 3 * rexp (-(1 / (4 * s)) * nsq k) -/ positivity
def RW (f q : V3 → ℝ) (θ : ℝ) := Integrable q ∧ ∀ x, f x = ∫ k, cos (k ⬝ᵥ x + θ) * q k
def Rp (f q : V3 → ℝ) (θ : ℝ) := PG f ∧ PG q ∧ ∀ x, f x = ∫ k, cos (k ⬝ᵥ x + θ) * q k
lemma Rp.w (h : Rp f q θ) : RW f q θ := ⟨h.2.1.int, h.2.2⟩
lemma cos_int {α} [MeasurableSpace α] {μ : Measure α} {q u : α → ℝ} (h : Integrable q μ) (m : Measurable u) : Integrable (fun k => cos (u k) * q k) μ :=
  h.bdd_mul m.cos.aestronglyMeasurable (.of_forall fun _ => abs_cos_le_one _)
lemma rp_G {s} (hs : 0 < s) : Rp (G s) (gam s) 0 := by
  refine ⟨pg_G hs, (pg_G (by positivity)).mul (.const _), fun x => ?_⟩
  --> x : V3  ⊢ G s x = ∫ (k : Fin 3 → ℝ), cos (k ⬝ᵥ x + 0) * gam s k
  have p : 0 < ((1 / (4 * s) : ℝ) : ℂ).re := by rw [Complex.ofReal_re]; /-> ⊢ 0 < 1 / (4 * s) -/ positivity
  have e := integral_re (GaussianFourier.integrable_cexp_neg_mul_sum_add p fun a => x a * Complex.I)
  --> e : ∫ (x_1 : Fin 3 → ℝ), RCLike.re (Complex.exp (-↑(1 / (4 * s)) * ∑ i, ↑(x_1 i) ^ 2 + ∑ i, ↑(x i) * Complex.I * ↑(x_1 i))) = RCLike.re (∫ (x_1 : Fin 3 → ℝ), Complex.exp (-↑(1 / (4 * s)) * ∑ i, ↑(x_1 i) ^ 2 + ∑ i, ↑(x i) * Complex.I * ↑(x_1 i)))
  rw [GaussianFourier.integral_cexp_neg_mul_sum_add p] at e
  --> e : … = RCLike.re ((↑π / ↑(1 / (4 * s))) ^ (↑(Fintype.card (Fin 3)) / 2) * Complex.exp ((∑ i, (↑(x i) * Complex.I) ^ 2) / (4 * ↑(1 / (4 * s)))))
  have e1 : ((π:ℂ) / (1 / (4 * s) : ℝ)) ^ (Fintype.card (Fin 3) / 2 : ℂ) = ((2 * √π * √s) ^ 3 : ℝ) := by
    rw [show (Fintype.card (Fin 3) / 2 : ℂ) = (3 / 2 : ℝ) by simp, ← Complex.ofReal_div, ← Complex.ofReal_cpow (by positivity), rpow_div_two_eq_sqrt _ (by positivity), rpow_ofNat]
    --> ⊢ ↑(√(π / (1 / (4 * s))) ^ 3) = ↑((2 * √π * √s) ^ 3)
    congr 2; norm_num [pi_pos.le, hs.le, div_eq_mul_inv]; /-> ⊢ √π * (2 * √s) = 2 * √π * √s -/ ring
  have e2 : (∑ a, (x a * Complex.I) ^ 2) / (4 * (1 / (4 * s) : ℝ)) = (-s * nsq x : ℝ) := by simp [nsq, mul_pow]; /-> ⊢ (-∑ x_1, ↑(x x_1) ^ 2) / (4 * ((↑s)⁻¹ * 4⁻¹)) = -(↑s * ∑ x_1, ↑(x x_1) ^ 2) -/ field_simp
  rw [e1, e2, ← Complex.ofReal_exp, ← Complex.ofReal_mul] at e
  --> e : … = RCLike.re ↑((2 * √π * √s) ^ 3 * rexp (-s * nsq x))
  simp only [RCLike.re_to_complex, Complex.ofReal_re, ← Complex.ofReal_pow, ← Complex.ofReal_sum, ← Complex.ofReal_neg, ← Complex.ofReal_mul, Complex.exp_re, Complex.add_re, Complex.add_im, Complex.ofReal_im] at e
  --> e : ∫ (x_1 : Fin 3 → ℝ), rexp (-(1 / (4 * s)) * ∑ i, x_1 i ^ 2 + (∑ i, ↑(x i) * Complex.I * ↑(x_1 i)).re) * cos (0 + (∑ i, ↑(x i) * Complex.I * ↑(x_1 i)).im) = (2 * √π * √s) ^ 3 * rexp (-s * nsq x)
  simp only [gam, mul_left_comm (cos _), integral_const_mul]
  --> ⊢ G s x = (2 * √π * √s)⁻¹ ^ 3 * ∫ (a : Fin 3 → ℝ), cos (a ⬝ᵥ x + 0) * G (1 / (4 * s)) a
  rw [inv_pow, eq_inv_mul_iff_mul_eq₀ (by positivity), G, ← e]
  --> ⊢ ∫ (x_1 : Fin 3 → ℝ), rexp (-(1 / (4 * s)) * ∑ i, x_1 i ^ 2 + (∑ i, ↑(x i) * Complex.I * ↑(x_1 i)).re) * cos (0 + (∑ i, ↑(x i) * Complex.I * ↑(x_1 i)).im) = …
  simp [G, nsq, dotProduct, mul_comm]
lemma Rp.add (h : Rp f q θ) (k : Rp g q' θ) : Rp (fun x => f x + g x) (fun x => q x + q' x) θ := ⟨h.1.add k.1, h.2.1.add k.2.1, fun x => by
  --> ⊢ (fun x => f x + g x) x = ∫ (k : Fin 3 → ℝ), cos (k ⬝ᵥ x + θ) * (fun x => q x + q' x) k
  simp only [mul_add]; /-> ⊢ f x + g x = ∫ (k : Fin 3 → ℝ), cos (k ⬝ᵥ x + θ) * q k + cos (k ⬝ᵥ x + θ) * q' k -/ rw [integral_add (cos_int h.w.1 (by fun_prop)) (cos_int k.w.1 (by fun_prop)), h.2.2, k.2.2]⟩
lemma Rp.cm (h : Rp f q θ) (c : ℝ) : Rp (fun x => c * f x) (fun x => c * q x) θ := ⟨h.1.mul (.const c), h.2.1.mul (.const c), fun x => by
  --> ⊢ (fun x => c * f x) x = ∫ (k : Fin 3 → ℝ), cos (k ⬝ᵥ x + θ) * (fun x => c * q x) k
  simp only [mul_left_comm _ c, integral_const_mul, h.2.2]⟩
lemma Rp.sum {κ : Type} (s : Finset κ) {f q : κ → V3 → ℝ} (h : ∀ k ∈ s, Rp (f k) (q k) θ) : Rp (fun x => ∑ k ∈ s, f k x) (fun x => ∑ k ∈ s, q k x) θ := by
  induction s using Finset.cons_induction with
  --> h : ∀ k ∈ ∅, Rp (f k) (q k) θ  ⊢ Rp (fun x => ∑ k ∈ ∅, f k x) (fun x => ∑ k ∈ ∅, q k x) θ
  | empty => exact ⟨.zero, .zero, by simp⟩
  --> a : κ;  h✝ : a ∉ s
  --> ih : (∀ k ∈ s, Rp (f k) (q k) θ) → Rp (fun x => ∑ k ∈ s, f k x) (fun x => ∑ k ∈ s, q k x) θ
  --> h : ∀ k ∈ Finset.cons a s h✝, Rp (f k) (q k) θ
  --> ⊢ Rp (fun x => ∑ k ∈ Finset.cons a s h✝, f k x) (fun x => ∑ k ∈ Finset.cons a s h✝, q k x) θ
  | cons a s _ ih => simp only [Finset.sum_cons]; /-> ⊢ Rp (fun x => f a x + ∑ k ∈ s, f k x) (fun x => q a x + ∑ k ∈ s, q k x) θ -/ exact (h a (by simp)).add (ih fun k hk => h k (by simp [hk]))
lemma Rp.d (h : Rp f q θ) (a) : Rp (pd a f) (fun k => k a * q k) (θ + π / 2) := by
  have p := h.2.1.mul (.co a)
  --> p : PG fun x => x a * q x
  refine ⟨h.1.d a, p, fun x => ((h.1.temp.df x).hasFDerivAt.hasLineDerivAt _).unique ?_⟩
  --> x : V3
  --> ⊢ HasLineDerivAt ℝ f (∫ (k : Fin 3 → ℝ), cos (k ⬝ᵥ x + (θ + π / 2)) * (fun k => k a * q k) k) x (Pi.single a 1)
  have c := h.2.1.temp.c
  --> c : Continuous q
  have := (hasDerivAt_integral_of_dominated_loc_of_deriv_le (F := fun t k => cos (k ⬝ᵥ x + t * k a + θ) * q k) (F' := fun t k => cos (k ⬝ᵥ x + t * k a + (θ + π / 2)) * (k a * q k)) (x₀ := 0) univ_mem
    (.of_forall fun _ => by fun_prop) (cos_int h.w.1 (by fun_prop)) (by fun_prop) (.of_forall fun k t _ => amul (abs_cos_le_one _) le_rfl) (p.int.abs.const_mul 1) (.of_forall fun k t _ =>
      ((((hasDerivAt_mul_const (k a)).const_add _).add_const θ).cos.mul_const (q k)).congr_deriv (by rw [← add_assoc, cos_add_pi_div_two]; ring))).2
  --> this : HasDerivAt (fun n => ∫ (a_1 : Fin 3 → ℝ), cos (a_1 ⬝ᵥ x + n * a_1 a + θ) * q a_1) (∫ (a_1 : Fin 3 → ℝ), cos (a_1 ⬝ᵥ x + 0 * a_1 a + (θ + π / 2)) * (a_1 a * q a_1)) 0
  simpa [HasLineDerivAt, h.2.2] using this
def qk (a b : ℝ) (k : V3) := ∫ t in Set.Ioc a b, gam (t ^ 2) k
lemma rw_ker {a} (h : 0 ≤ a) (b) : RW (ker a b) (qk a b) 0 := by
  have r : ∀ᵐ t ∂volume.restrict (Set.Ioc a b), _ := ae_restrict_of_forall_mem measurableSet_Ioc fun t ht => rp_G (pow_pos (h.trans_lt ht.1) 2)
  --> r : ∀ᵐ (t : ℝ) ∂volume.restrict (Set.Ioc a b), Rp (G (t ^ 2)) (gam (t ^ 2)) 0
  have i : Integrable (fun p : V3 × ℝ => gam (p.2 ^ 2) p.1) (volume.prod (volume.restrict (Set.Ioc a b))) := by
    refine (integrable_prod_iff' (Measurable.aestronglyMeasurable (by unfold gam; fun_prop))).2 ⟨r.mono fun _ h => h.w.1, (integrable_const 1).congr (r.mono fun t h => ?_)⟩
    --> t : ℝ;  h : Rp (G (t ^ 2)) (gam (t ^ 2)) 0
    --> ⊢ (fun x => 1) t = (fun y => ∫ (x : V3), ‖gam ((x, y).2 ^ 2) (x, y).1‖) t
    simpa [abs_of_nonneg (gam_nn _ _), G] using h.2.2 0
  refine ⟨i.integral_prod_left, fun x => ?_⟩
  --> x : V3  ⊢ ker a b x = ∫ (k : Fin 3 → ℝ), cos (k ⬝ᵥ x + 0) * qk a b k
  simp only [qk, ← integral_const_mul]
  --> ⊢ ker a b x = ∫ (k : Fin 3 → ℝ), ∫ (a : ℝ) in Set.Ioc a b, cos (k ⬝ᵥ x + 0) * gam (a ^ 2) k
  rw [integral_integral_swap (cos_int i (by fun_prop))]
  --> ⊢ ker a b x = ∫ (y : ℝ) in Set.Ioc a b, ∫ (x_1 : Fin 3 → ℝ), cos (x_1 ⬝ᵥ x + 0) * gam (y ^ 2) x_1
  exact integral_congr_ae (r.mono fun _ h => h.2.2 x)
def FI (v : ℝ) (H : V3 → ℝ) := Integrable H ∧ v = ∫ k, H k
lemma FI.add {u v} (h : FI u f) (k : FI v g) : FI (u + v) fun x => f x + g x := ⟨h.1.add k.1, by rw [integral_add h.1 k.1, h.2, k.2]⟩
lemma FI.cm {u} (h : FI u f) (c : ℝ) : FI (c * u) fun x => c * f x := ⟨h.1.const_mul c, by rw [integral_const_mul, h.2]⟩
lemma FI.sum {κ : Type} (s : Finset κ) {u : κ → ℝ} {f : κ → V3 → ℝ} (h : ∀ k, FI (u k) (f k)) : FI (∑ k ∈ s, u k) fun x => ∑ k ∈ s, f k x :=
  ⟨integrable_finset_sum _ fun k _ => (h k).1, by rw [integral_finset_sum _ fun k _ => (h k).1]; /-> ⊢ ∑ k ∈ s, u k = ∑ i ∈ s, ∫ (a : V3), f i a -/ simp only [(h _).2]⟩
lemma FI.nn {u} (h : FI u f) (p : ∀ k, 0 ≤ f k) : 0 ≤ u := h.2 ▸ integral_nonneg p
def cs (μ : Measure V3) (k : V3) := ∫ y, cos (k ⬝ᵥ y) ∂μ
def sn (μ : Measure V3) (k : V3) := ∫ y, sin (k ⬝ᵥ y) ∂μ
def trg (θ c s c' s' : ℝ) := cos θ * (c * c' + s * s') - sin θ * (s * c' - c * s')
lemma RW.fi (h : RW f q θ) (μ ν : Measure V3) [IsFiniteMeasure μ] [IsFiniteMeasure ν] :
    FI (∫ y, ∫ z, f (y - z) ∂ν ∂μ) fun k => trg θ (cs μ k) (sn μ k) (cs ν k) (sn ν k) * q k := by
  have i : Integrable (fun p : (V3 × V3) × V3 => cos (p.2 ⬝ᵥ (p.1.1 - p.1.2) + θ) * q p.2) ((μ.prod ν).prod volume) := cos_int (h.1.comp_snd _) (by fun_prop)
  have l (μ : Measure V3) [IsFiniteMeasure μ] (a b k) : ∫ y, a * cos (k ⬝ᵥ y) + b * sin (k ⬝ᵥ y) ∂μ = a * cs μ k + b * sn μ k := by
    rw [integral_add ((Bd.int ⟨1, fun _ => abs_cos_le_one _⟩ (by fun_prop)).const_mul a) ((Bd.int ⟨1, fun _ => abs_sin_le_one _⟩ (by fun_prop)).const_mul b)]
    --> ⊢ ∫ (a_1 : V3), a * cos (k ⬝ᵥ a_1) ∂μ + ∫ (a : V3), b * sin (k ⬝ᵥ a) ∂μ = a * cs μ k + b * sn μ k
    simp only [integral_const_mul, cs, sn]
  have e (k) : trg θ (cs μ k) (sn μ k) (cs ν k) (sn ν k) = ∫ p, cos (k ⬝ᵥ (p.1 - p.2) + θ) ∂μ.prod ν := by
    rw [integral_prod _ (Bd.int ⟨1, fun _ => abs_cos_le_one _⟩ (by fun_prop))]
    --> ⊢ trg θ (cs μ k) (sn μ k) (cs ν k) (sn ν k) = ∫ (x : V3), ∫ (y : V3), cos (k ⬝ᵥ ((x, y).1 - (x, y).2) + θ) ∂ν ∂μ
    simp only [dotProduct_sub, sub_add_eq_add_sub, cos_sub, l]
    --> ⊢ … = ∫ (x : V3), cos (k ⬝ᵥ x + θ) * cs ν k + sin (k ⬝ᵥ x + θ) * sn ν k ∂μ
    convert (l μ (cos θ * cs ν k + sin θ * sn ν k) (cos θ * sn ν k - sin θ * cs ν k) k).symm using 1
    --> ⊢ … = (cos θ * cs ν k + sin θ * sn ν k) * cs μ k + (cos θ * sn ν k - sin θ * cs ν k) * sn μ k
    · unfold trg; /-> ⊢ cos θ * (cs μ k * cs ν k + sn μ k * sn ν k) - sin θ * (sn μ k * cs ν k - cs μ k * sn ν k) = … -/ ring
    --> ⊢ … = ∫ (y : V3), (cos θ * cs ν k + sin θ * sn ν k) * cos (k ⬝ᵥ y) + (cos θ * sn ν k - sin θ * cs ν k) * sin (k ⬝ᵥ y) ∂μ
    congr! 2; rw [cos_add, sin_add]; /-> ⊢ (cos (k ⬝ᵥ x✝) * cos θ - sin (k ⬝ᵥ x✝) * sin θ) * cs ν k + (sin (k ⬝ᵥ x✝) * cos θ + cos (k ⬝ᵥ x✝) * sin θ) * sn ν k = (cos θ * cs ν k + sin θ * sn ν k) * cos (k ⬝ᵥ x✝) + (cos θ * sn ν k - sin θ * cs ν k) * sin (k ⬝ᵥ x✝) -/ ring
  simp only [e, ← integral_mul_const, h.2]
  --> ⊢ FI (∫ (y : V3), ∫ (z : V3), ∫ (k : Fin 3 → ℝ), cos (k ⬝ᵥ (y - z) + θ) * q k ∂ν ∂μ) fun k => ∫ (a : V3 × V3), cos (k ⬝ᵥ (a.1 - a.2) + θ) * q k ∂μ.prod ν
  exact ⟨i.integral_prod_right, (integral_prod _ i.integral_prod_left).symm.trans (integral_integral_swap i)⟩
def ms (n : ℕ) (x : Cfg N) : Option (Fin N) → Measure V3
  | none => volume.restrict (Box n)
  | some i => .dirac (ps i x)
instance (x : Cfg N) (l) : IsFiniteMeasure (ms n x l) := by cases l <;> unfold ms <;> infer_instance
def Q2 (n : ℕ) (x : Cfg N) (f : V3 → ℝ) (a b : Option (Fin N) → ℝ) := ∑ l, ∑ l', a l * b l' * ∫ y, ∫ z, f (y - z) ∂ms n x l' ∂ms n x l
lemma Q2_eq (x : Cfg N) (a b) : Q2 n x f a b = ∑ i, ∑ j, a (some i) * b (some j) * f (ps i x - ps j x) + ∑ i, a (some i) * b none * bg f n (ps i x)
    + ∑ i, a none * b (some i) * bg (fun y => f (-y)) n (ps i x) + a none * b none * bb f n := by
  simp only [Q2, Fintype.sum_option, ms, integral_dirac, bb, bg, neg_sub, Finset.sum_add_distrib]; ring
lemma RW.q2 (h : RW f q θ) (n) (x : Cfg N) (a b) : FI (Q2 n x f a b) fun k => ∑ l, ∑ l', a l * b l' * (trg θ (cs (ms n x l) k) (sn (ms n x l) k) (cs (ms n x l') k) (sn (ms n x l') k) * q k) :=
  .sum _ fun _ => .sum _ fun _ => (h.fi _ _).cm _
def CS (n : ℕ) (x : Cfg N) (u : Measure V3 → V3 → ℝ) (a : Option (Fin N) → ℝ) (k : V3) := ∑ l, a l * u (ms n x l) k
lemma RW.q0 (h : RW f q 0) (n) (x : Cfg N) (a b) : FI (Q2 n x f a b) fun k => (CS n x cs a k * CS n x cs b k + CS n x sn a k * CS n x sn b k) * q k := by
  convert h.q2 n x a b using 2
  --> x✝ : V3
  --> ⊢ (CS n x cs a x✝ * CS n x cs b x✝ + CS n x sn a x✝ * CS n x sn b x✝) * q x✝ = ∑ l, ∑ l', a l * b l' * (trg 0 (cs (ms n x l) x✝) (sn (ms n x l) x✝) (cs (ms n x l') x✝) (sn (ms n x l') x✝) * q x✝)
  simp only [CS, Finset.sum_mul_sum]; simp only [← Finset.sum_add_distrib, Finset.sum_mul, trg, cos_zero, sin_zero]; congr! 2; ring
def sg (l : Option (Fin N)) : ℝ := l.elim (-1) fun _ => 1
def DD (f : V3 → ℝ) (n : ℕ) (x : Cfg N) := Q2 n x f sg sg
@[simp] lemma G_neg (s) (x : V3) : G s (-x) = G s x := by simp [G, nsq]
lemma DD_eq {a b} (h : a ≤ b) (x : Cfg N) : U (ker a b) n x = DD (ker a b) n x - N * (b - a) := by
  have e : (fun y => ker a b (-y)) = ker a b := by ext; /-> x✝ : V3  ⊢ ker a b (-x✝) = ker a b x✝ -/ simp [ker]
  have e0 : ker a b 0 = b - a := by simp [ker, G, h]
  simp [DD, Q2_eq, U, SS_eq, sg, e, e0]; /-> ⊢ ∑ i, ∑ j, ker a b (ps i x - ps j x) - (↑N * b - ↑N * a) - 2 * ∑ i, bg (ker a b) n (ps i x) + bb (ker a b) n = ∑ i, ∑ j, ker a b (ps i x - ps j x) + -∑ i, bg (ker a b) n (ps i x) + -∑ i, bg (ker a b) n (ps i x) + bb (ker a b) n - ↑N * (b - a) -/ ring
lemma DD_nn (b n) (x : Cfg N) : 0 ≤ DD (ker 0 b) n x := ((rw_ker le_rfl b).q0 n x sg sg).nn fun _ =>
  mul_nonneg (add_nonneg (mul_self_nonneg _) (mul_self_nonneg _)) (integral_nonneg fun _ => gam_nn _ _)
lemma qk_eq {b} (hb : 0 < b) {k : V3} (hk : k ≠ 0) : qk 0 b k = 2 * b ^ 3 / nsq k * gam (b ^ 2) k := by
  have p := nsq_pos hk
  --> p : 0 < nsq k
  let F (t : ℝ) := 2 / nsq k * (2 * √π)⁻¹ ^ 3 * expNegInvGlue (4 * t ^ 2 / nsq k)
  have e (t : ℝ) (h : 0 < t) : F t = 2 / nsq k * (2 * √π)⁻¹ ^ 3 * exp (-(nsq k / (4 * t ^ 2))) := by
    simp only [F, expNegInvGlue]; /-> ⊢ (2 / nsq k * (2 * √π)⁻¹ ^ 3 * if 4 * t ^ 2 / nsq k ≤ 0 then 0 else rexp (-(4 * t ^ 2 / nsq k)⁻¹)) = … -/ rw [if_neg (not_le.2 (by positivity)), inv_div]
  have c : Continuous F := continuous_const.mul ((expNegInvGlue.contDiff (n := 0)).continuous.comp (by fun_prop))
  have d (t) (h : t ∈ Set.Ioo 0 b) : HasDerivAt F (gam (t ^ 2) k) t := by
    have h := h.1
    --> h : 0 < t
    refine (((((hasDerivAt_const t (nsq k)).fun_div ((hasDerivAt_pow 2 t).const_mul 4) (by positivity)).fun_neg.exp).const_mul _).congr_of_eventuallyEq ((lt_mem_nhds h).mono e)).congr_deriv ?_
    --> ⊢ 2 / nsq k * (2 * √π)⁻¹ ^ 3 * (rexp (-(nsq k / (4 * t ^ 2))) * -((0 * (4 * t ^ 2) - nsq k * (4 * (↑2 * t ^ (2 - 1)))) / (4 * t ^ 2) ^ 2)) = gam (t ^ 2) k
    simp [gam, G, h.le]; field_simp; /-> ⊢ 2 ^ 2 = 4 -/ ring
  rw [qk, ← intervalIntegral.integral_of_le hb.le, intervalIntegral.integral_eq_sub_of_hasDerivAt_of_le hb.le c.continuousOn d ((intervalIntegrable_iff_integrableOn_Ioc_of_le hb.le).2 (intervalIntegral.integrableOn_deriv_of_nonneg c.continuousOn d fun _ _ => gam_nn _ _)), e b hb]
  --> ⊢ 2 / nsq k * (2 * √π)⁻¹ ^ 3 * rexp (-(nsq k / (4 * b ^ 2))) - F 0 = 2 * b ^ 3 / nsq k * gam (b ^ 2) k
  simp [F, gam, G, hb.le]; /-> ⊢ 2 / nsq k * ((√π)⁻¹ * 2⁻¹) ^ 3 * rexp (-(nsq k / (4 * b ^ 2))) = 2 * b ^ 3 / nsq k * ((b⁻¹ * ((√π)⁻¹ * 2⁻¹)) ^ 3 * rexp (-((b ^ 2)⁻¹ * 4⁻¹ * nsq k))) -/ field_simp
def out (f : V3 → ℝ) (n : ℕ) (x : V3) := (∫ y, f y) - bg f n x
lemma out_eq (h : Integrable f) (n x) : out f n x = ∫ y in (Box n)ᶜ, f (x - y) := by
  rw [setIntegral_compl (s := Box n) measurableSet_Icc (h.comp_sub_left x), integral_sub_left_eq_self]; /-> ⊢ out f n x = ∫ (x : V3), f x ∂volume - ∫ (x_1 : V3) in Box n, f (x - x_1) ∂volume -/ rfl
lemma conf0 {b δ : ℝ} (hb : 0 < b) (hδ : 0 < δ) : ∀ᶠ n : ℕ in atTop, ∀ x : Cfg (n ^ 3), ∑ i, out (G (b ^ 2)) n (ps i x) ≤ δ * (n ^ 3 + DD (ker 0 b) n x) := by
  have r := rp_G (pow_pos hb 2)
  --> r : Rp (G (b ^ 2)) (gam (b ^ 2)) 0
  obtain ⟨f, r2, z⟩ : ∃ f, Rp f (fun k => nsq k / (4 * δ * b ^ 3) * gam (b ^ 2) k) 0 ∧ ∫ x, f x = 0 := by
    have t := (Rp.sum .univ fun a _ => (r.d a).d a).cm (-1 / (4 * δ * b ^ 3))
    --> t : Rp (fun x => -1 / (4 * δ * b ^ 3) * ∑ k, pd k (pd k (G (b ^ 2))) x) (fun x => -1 / (4 * δ * b ^ 3) * ∑ k, x k * (x k * gam (b ^ 2) x)) (0 + π / 2 + π / 2)
    refine ⟨_, ⟨t.1, r.2.1.mul (temp_nsq.mul (.const _)), fun x => (t.2.2 x).trans ?_⟩, ?_⟩
    --> x : V3
    --> ⊢ ∫ (k : Fin 3 → ℝ), cos (k ⬝ᵥ x + (0 + π / 2 + π / 2)) * (fun x => -1 / (4 * δ * b ^ 3) * ∑ k, x k * (x k * gam (b ^ 2) x)) k = ∫ (k : Fin 3 → ℝ), cos (k ⬝ᵥ x + 0) * … k
    · congr! 2; simp [nsq, Fin.sum_univ_three]; /-> x✝ : Fin 3 → ℝ  ⊢ -(cos (x✝ ⬝ᵥ x) * (-1 / (4 * δ * b ^ 3) * (x✝ 0 * (x✝ 0 * gam (b ^ 2) x✝) + x✝ 1 * (x✝ 1 * gam (b ^ 2) x✝) + x✝ 2 * (x✝ 2 * gam (b ^ 2) x✝)))) = cos (x✝ ⬝ᵥ x) * ((x✝ 0 ^ 2 + x✝ 1 ^ 2 + x✝ 2 ^ 2) / (4 * δ * b ^ 3) * gam (b ^ 2) x✝) -/ ring
    --> ⊢ ∫ (x : V3), -1 / (4 * δ * b ^ 3) * ∑ k, pd k (pd k (G (b ^ 2))) x = 0
    rw [integral_const_mul, integral_finset_sum _ fun a _ => ((r.1.d a).d a).int]; /-> ⊢ -1 / (4 * δ * b ^ 3) * ∑ i, ∫ (a : Fin 3 → ℝ), pd i (pd i (G (b ^ 2))) a = 0 -/ simp [(r.1.d _).int_pd]
  filter_upwards [bb_ev r.1.int r.1.temp.c.measurable (half_pos hδ), bb_ev r2.1.int r2.1.temp.c.measurable hδ] with n h1 h2 x
  --> n : ℕ;  h1 : |bb (G (b ^ 2)) n - ↑n ^ 3 * ∫ (y : V3), G (b ^ 2) y| ≤ δ / 2 * ↑n ^ 3
  --> h2 : |bb f n - ↑n ^ 3 * ∫ (y : V3), f y| ≤ δ * ↑n ^ 3;  x : Cfg (n ^ 3)
  let e (l : Option (Fin (n ^ 3))) : ℝ := l.elim 1 fun _ => 0
  have F := ((((rw_ker le_rfl b).q0 n x sg sg).cm (2 * δ)).add ((r.w.q0 n x sg e).cm 2)).add (r2.w.q0 n x e e)
  --> F : FI (2 * δ * Q2 n x (ker 0 b) sg sg + 2 * Q2 n x (G (b ^ 2)) sg e + Q2 n x f e e) fun x_1 => 2 * δ * ((CS n x cs sg x_1 * CS n x cs sg x_1 + CS n x sn sg x_1 * CS n x sn sg x_1) * qk 0 b x_1) + 2 * ((CS n x cs sg x_1 * CS n x cs e x_1 + CS n x sn sg x_1 * CS n x sn e x_1) * gam (b ^ 2) x_1) + (CS n x cs e x_1 * CS n x cs e x_1 + CS n x sn e x_1 * CS n x sn e x_1) * (nsq x_1 / (4 * δ * b ^ 3) * gam (b ^ 2) x_1)
  have := le_of_le_of_eq (integral_nonneg_of_ae ((Measure.ae_ne _ 0).mono fun k hk => by
    --> k : V3;  hk : k ≠ 0
    --> ⊢ 0 k ≤ 2 * δ * ((CS n x cs sg k * CS n x cs sg k + CS n x sn sg k * CS n x sn sg k) * qk 0 b k) + 2 * ((CS n x cs sg k * CS n x cs e k + CS n x sn sg k * CS n x sn e k) * gam (b ^ 2) k) + (CS n x cs e k * CS n x cs e k + CS n x sn e k * CS n x sn e k) * (nsq k / (4 * δ * b ^ 3) * gam (b ^ 2) k)
    have p := nsq_pos hk
    --> p : 0 < nsq k
    have := gam_nn (b ^ 2) k
    --> this : 0 ≤ gam (b ^ 2) k
    have : 0 ≤ gam (b ^ 2) k / (4 * δ * b ^ 3 * nsq k) * ((4 * δ * b ^ 3 * CS n x cs sg k + nsq k * CS n x cs e k) ^ 2 + (4 * δ * b ^ 3 * CS n x sn sg k + nsq k * CS n x sn e k) ^ 2) := by positivity
    refine this.trans_eq ?_
    --> ⊢ gam (b ^ 2) k / (4 * δ * b ^ 3 * nsq k) * ((4 * δ * b ^ 3 * CS n x cs sg k + nsq k * CS n x cs e k) ^ 2 + (4 * δ * b ^ 3 * CS n x sn sg k + nsq k * CS n x sn e k) ^ 2) = …
    simp only [qk_eq hb hk]; field_simp; ring)) F.2.symm
  --> this : 0 ≤ 2 * δ * Q2 n x (ker 0 b) sg sg + 2 * Q2 n x (G (b ^ 2)) sg e + Q2 n x f e e
  rw [← DD] at this
  --> this : 0 ≤ 2 * δ * DD (ker 0 b) n x + 2 * Q2 n x (G (b ^ 2)) sg e + Q2 n x f e e
  simp [Q2_eq, sg, e] at this
  --> this : 0 ≤ 2 * δ * DD (ker 0 b) n x + 2 * (∑ x_1, bg (G (b ^ 2)) n (ps x_1 x) + -bb (G (b ^ 2)) n) + bb f n
  rw [z] at h2
  --> h2 : |bb f n - ↑n ^ 3 * 0| ≤ δ * ↑n ^ 3
  simp [out]; /-> ⊢ ↑n ^ 3 * ∫ (y : V3), G (b ^ 2) y ≤ δ * (↑n ^ 3 + DD (ker 0 b) n x) + ∑ x_1, bg (G (b ^ 2)) n (ps x_1 x) -/ linarith [(abs_le.1 h1).1, (abs_le.1 h2).2]
lemma conf1 {b δ : ℝ} (hb : 0 < b) (hδ : 0 < δ) (h : Integrable f) : ∀ᶠ n : ℕ in atTop, ∀ x : Cfg (n ^ 3), ∑ i, |out f n (ps i x)| ≤ δ * (n ^ 3 + DD (ker 0 b) n x) := by
  have iG := G_int (ι := Fin 3) (pow_pos hb 2)
  --> iG : Integrable (G (b ^ 2)) volume
  have i (C : ℝ) : Integrable fun y => max (|f y| - C * G (b ^ 2) y) 0 := (h.abs.sub (iG.const_mul C)).pos_part
  have t := tendsto_integral_filter_of_dominated_convergence (l := atTop) (f := fun _ => 0) _ (.of_forall fun C => (i C).1) ((eventually_ge_atTop 0).mono fun C hC => .of_forall fun y => by
    --> C : ℝ;  hC : 0 ≤ C;  y : V3  ⊢ ‖max (|f y| - C * G (b ^ 2) y) 0‖ ≤ |f y|
    rw [norm_of_nonneg (le_max_right _ _)]; simp [G]; positivity) h.abs (.of_forall fun y => tendsto_nhds_of_eventually_eq (((tendsto_id.atTop_mul_const (G_pos (b ^ 2) y)).eventually_ge_atTop |f y|).mono fun C h => by simpa using h))
  --> t : Tendsto (fun n => ∫ (a : V3), max (|f a| - n * G (b ^ 2) a) 0) atTop (𝓝 (∫ (a : V3), 0))
  obtain ⟨C, hC, l⟩ := ((eventually_gt_atTop 0).and (t.eventually_lt_const (u := δ / 2) (by simpa))).exists
  --> C : ℝ;  hC : 0 < C;  l : ∫ (a : V3), max (|f a| - C * G (b ^ 2) a) 0 < δ / 2
  filter_upwards [conf0 hb (div_pos (half_pos hδ) hC)] with n k x
  --> n : ℕ
  --> k : ∀ (x : Cfg (n ^ 3)), ∑ i, out (G (b ^ 2)) n (ps i x) ≤ δ / 2 / C * (↑n ^ 3 + DD (ker 0 b) n x)
  --> x : Cfg (n ^ 3)
  have (x : V3) : |out f n x| ≤ C * out (G (b ^ 2)) n x + δ / 2 := by
    grw [← l, ← integral_sub_left_eq_self _ _ x, ← setIntegral_le_integral (s := (Box n)ᶜ) ((i C).comp_sub_left x) (.of_forall fun _ => le_max_right _ _)]
    --> ⊢ |out f n x| ≤ C * out (G (b ^ 2)) n x + ∫ (x_1 : V3) in (Box n)ᶜ, max (|f (x - x_1)| - C * G (b ^ 2) (x - x_1)) 0
    have u := ((iG.const_mul C).comp_sub_left x).restrict (s := (Box n)ᶜ)
    --> u : Integrable (fun t => C * G (b ^ 2) (x - t)) (volume.restrict (Box n)ᶜ)
    have v := ((i C).comp_sub_left x).restrict (s := (Box n)ᶜ)
    --> v : Integrable (fun t => max (|f (x - t)| - C * G (b ^ 2) (x - t)) 0) (volume.restrict (Box n)ᶜ)
    rw [out_eq h, out_eq iG, ← integral_const_mul, ← integral_add u v, ← norm_eq_abs]
    --> ⊢ ‖∫ (y : V3) in (Box n)ᶜ, f (x - y)‖ ≤ ∫ (a : Fin 3 → ℝ) in (Box n)ᶜ, C * G (b ^ 2) (x - a) + max (|f (x - a)| - C * G (b ^ 2) (x - a)) 0
    exact norm_integral_le_of_norm_le (u.add v) (.of_forall fun y => sub_le_iff_le_add'.1 (le_max_left _ _))
  grw [Finset.sum_le_sum fun i _ => this _, Finset.sum_add_distrib, ← Finset.mul_sum, k]
  --> ⊢ C * (δ / 2 / C * (↑n ^ 3 + DD (ker 0 b) n x)) + ∑ x, δ / 2 ≤ δ * (↑n ^ 3 + DD (ker 0 b) n x)
  simp; field_simp; /-> ⊢ ↑n ^ 3 + DD (ker 0 b) n x + ↑n ^ 3 ≤ 2 * (↑n ^ 3 + DD (ker 0 b) n x) -/ linarith [DD_nn b n x]
/-- negligible errors -/
def Sm (b : ℝ) (W : (ℕ → ℝ) → ℝ) (F : (n : ℕ) → Cfg (n ^ 3) → (Fin (n ^ 3) → ℕ → ℝ) → ℝ) :=
  ∀ δ > 0, ∀ᶠ n : ℕ in atTop, ∀ x e, F n x e ≤ δ * (n ^ 3 + DD (ker 0 b) n x + ∑ i, W (e i))
variable {b : ℝ} {W : (ℕ → ℝ) → ℝ}
lemma Sm.add {F H} (h : Sm b W F) (k : Sm b W H) : Sm b W fun n x e => F n x e + H n x e := fun δ hδ => by
  --> ⊢ ∀ᶠ (n : ℕ) in atTop, ∀ (x : Cfg (n ^ 3)) (e : Fin (n ^ 3) → ℕ → ℝ), (fun n x e => F n x e + H n x e) n x e ≤ δ * (↑n ^ 3 + DD (ker 0 b) n x + ∑ i, W (e i))
  filter_upwards [h _ (half_pos hδ), k _ (half_pos hδ)] with n h k x e; /-> n : ℕ;  h : ∀ (x : Cfg (n ^ 3)) (e : Fin (n ^ 3) → ℕ → ℝ), F n x e ≤ δ / 2 * (↑n ^ 3 + DD (ker 0 b) n x + ∑ i, W (e i));  k : ∀ (x : Cfg (n ^ 3)) (e : Fin (n ^ 3) → ℕ → ℝ), H n x e ≤ δ / 2 * (↑n ^ 3 + DD (ker 0 b) n x + ∑ i, W (e i));  x : Cfg (n ^ 3);  e : Fin (n ^ 3) → ℕ → ℝ  ⊢ F n x e + H n x e ≤ δ * (↑n ^ 3 + DD (ker 0 b) n x + ∑ i, W (e i)) -/ linarith [h x e, k x e]
lemma Sm.of (w : ∀ m, 0 ≤ W m) {F : ℕ → ℝ} (h : ∀ δ > 0, ∀ᶠ n : ℕ in atTop, F n ≤ δ * n ^ 3) : Sm b W fun n _ _ => F n := fun δ hδ => by
  --> ⊢ ∀ᶠ (n : ℕ) in atTop, ∀ (x : Cfg (n ^ 3)) (e : Fin (n ^ 3) → ℕ → ℝ), (fun n x x_1 => F n) n x e ≤ δ * (↑n ^ 3 + DD (ker 0 b) n x + ∑ i, W (e i))
  filter_upwards [h δ hδ] with n h x e
  --> n : ℕ;  h : F n ≤ δ * ↑n ^ 3;  x : Cfg (n ^ 3);  e : Fin (n ^ 3) → ℕ → ℝ
  --> ⊢ F n ≤ δ * (↑n ^ 3 + DD (ker 0 b) n x + ∑ i, W (e i))
  grw [← DD_nn, ← Finset.sum_nonneg fun _ _ => w _]; /-> ⊢ F n ≤ δ * (↑n ^ 3 + 0 + 0) -/ simpa
lemma Sm.sum (w : ∀ m, 0 ≤ W m) {κ : Type} (s : Finset κ) {F : κ → _} (h : ∀ k ∈ s, Sm b W (F k)) : Sm b W fun n x e => ∑ k ∈ s, F k n x e := by
  simp only [← Finset.sum_apply]; /-> ⊢ Sm b W fun n x e => (∑ c ∈ s, F c) n x e -/ exact Finset.sum_induction _ (Sm b W) (fun _ _ => .add) (.of w (F := fun _ => 0) fun _ _ => .of_forall fun _ => by positivity) h
lemma sm_out (hb : 0 < b) (w : ∀ m, 0 ≤ W m) (h : Integrable f) {a : _ → ℝ} (ha : ∀ m, a m ^ 2 ≤ W m) (c : ℝ) : Sm b W fun n x e => ∑ i, c * a (e i) * out f n (ps i x) := fun δ hδ => by
  --> ⊢ ∀ᶠ (n : ℕ) in atTop, ∀ (x : Cfg (n ^ 3)) (e : Fin (n ^ 3) → ℕ → ℝ), (fun n x e => ∑ i, c * a (e i) * out f n (ps i x)) n x e ≤ δ * (↑n ^ 3 + DD (ker 0 b) n x + ∑ i, W (e i))
  obtain ⟨η, hη, l⟩ := exists_pos_mul_lt hδ (c ^ 2 * (2 * ∫ y, |f y|) / δ)
  --> η : ℝ;  hη : 0 < η;  l : c ^ 2 * (2 * ∫ (y : V3), |f y|) / δ * η < δ
  filter_upwards [conf1 hb hη h] with n k x e
  --> n : ℕ;  k : ∀ (x : Cfg (n ^ 3)), ∑ i, |out f n (ps i x)| ≤ η * (↑n ^ 3 + DD (ker 0 b) n x)
  --> x : Cfg (n ^ 3);  e : Fin (n ^ 3) → ℕ → ℝ
  --> ⊢ ∑ i, c * a (e i) * out f n (ps i x) ≤ δ * (↑n ^ 3 + DD (ker 0 b) n x + ∑ i, W (e i))
  have (m : ℕ → ℝ) (y : V3) : c * a m * out f n y ≤ c ^ 2 * (2 * ∫ y, |f y|) / δ * |out f n y| + δ * W m := by
    have : |out f n y| ≤ 2 * ∫ y, |f y| := by grw [out, abs_sub, bg_le h, abs_integral_le_integral_abs]; /-> ⊢ (∫ (a : V3), |f a|) + ∫ (y : V3), |f y| ≤ 2 * ∫ (y : V3), |f y| -/ linarith
    grw [← this, ← ha]; field_simp; rw [sq_abs]; /-> ⊢ c * a m * out f n y * δ ≤ c ^ 2 * out f n y ^ 2 + a m ^ 2 * δ ^ 2 -/ nlinarith [sq_nonneg (c * out f n y - δ * a m), sq_nonneg (c * out f n y + δ * a m)]
  have := DD_nn b n x
  --> this : 0 ≤ DD (ker 0 b) n x
  grw [Finset.sum_le_sum fun i _ => ‹∀ m y, c * a m * out f n y ≤ _› _ _, Finset.sum_add_distrib, ← Finset.mul_sum, ← Finset.mul_sum, k, ← mul_assoc _ η, l]; /-> ⊢ δ * (↑n ^ 3 + DD (ker 0 b) n x) + δ * ∑ i, W (e i) ≤ δ * (↑n ^ 3 + DD (ker 0 b) n x + ∑ i, W (e i)) -/ linarith
def mk0 (e : Fin N → ℕ → ℝ) (l : Option (Fin N)) : ℕ → ℝ := l.elim 0 e
lemma sm_q2 (hb : 0 < b) (w : ∀ m, 0 ≤ W m) (h : PG f) {u v : _ → ℝ} (hu : ∀ m, u m ^ 2 ≤ W m) (hv : ∀ m, v m ^ 2 ≤ W m) (c : ℝ) : Sm b W fun n x e =>
    c * Q2 n x f (fun l => sg l * u (mk0 e l)) (fun l => sg l * v (mk0 e l)) - ∑ i, (∑ j, c * u (e i) * v (e j) * f (ps i x - ps j x) - c * (u (e i) * v 0 + u 0 * v (e i) - u 0 * v 0) * ∫ y, f y) := by
  have s3 : Sm b W fun n _ _ => c * u 0 * v 0 * (bb f n - n ^ 3 * ∫ y, f y) := .of w fun δ hδ => by
    --> δ : ℝ;  hδ : δ > 0
    --> ⊢ ∀ᶠ (n : ℕ) in atTop, c * u 0 * v 0 * (bb f n - ↑n ^ 3 * ∫ (y : V3), f y) ≤ δ * ↑n ^ 3
    obtain ⟨η, hη, l⟩ := exists_pos_mul_lt hδ |c * u 0 * v 0|
    --> η : ℝ;  hη : 0 < η;  l : |c * u 0 * v 0| * η < δ
    filter_upwards [bb_ev h.int h.temp.c.measurable hη] with n k
    --> n : ℕ;  k : |bb f n - ↑n ^ 3 * ∫ (y : V3), f y| ≤ η * ↑n ^ 3
    grw [← l, mul_assoc _ η]; /-> ⊢ c * u 0 * v 0 * (bb f n - ↑n ^ 3 * ∫ (y : V3), f y) ≤ |c * u 0 * v 0| * (η * ↑n ^ 3) -/ exact le_of_abs_le (amul le_rfl k)
  --> s3 : Sm b W fun n x x_1 => c * u 0 * v 0 * (bb f n - ↑n ^ 3 * ∫ (y : V3), f y)
  convert ((sm_out hb w h.int hu (c * v 0)).add (sm_out hb w h.int.comp_neg hv (c * u 0))).add s3 using 4 with n x e
  --> n : ℕ;  x : Cfg (n ^ 3);  e : Fin (n ^ 3) → ℕ → ℝ
  --> ⊢ … = ∑ i, c * v 0 * u (e i) * out f n (ps i x) + ∑ i, c * u 0 * v (e i) * out (fun t => f (-t)) n (ps i x) + c * u 0 * v 0 * (bb f n - ↑n ^ 3 * ∫ (y : V3), f y)
  have : c * u 0 * v 0 * (bb f n - n ^ 3 * ∫ y, f y) = c * u 0 * v 0 * bb f n - ∑ i : Fin (n ^ 3), c * u 0 * v 0 * ∫ y, f y := by simp; /-> ⊢ … = c * u 0 * v 0 * bb f n - ↑n ^ 3 * (c * u 0 * v 0 * ∫ (y : V3), f y) -/ ring
  rw [this]
  --> ⊢ … = … + (c * u 0 * v 0 * bb f n - ∑ i, c * u 0 * v 0 * ∫ (y : V3), f y)
  simp only [Q2_eq, out, integral_neg_eq_self f, sg, mk0, Option.elim, one_mul, mul_add c, Finset.mul_sum, ← mul_assoc, ← Finset.sum_add_distrib]
  --> ⊢ ∑ x_1, (∑ x_2, c * u (e x_1) * v (e x_2) * f (ps x_1 x - ps x_2 x) + c * u (e x_1) * -1 * v 0 * bg f n (ps x_1 x) + c * -1 * u 0 * v (e x_1) * bg (fun y => f (-y)) n (ps x_1 x)) + c * -1 * u 0 * -1 * v 0 * bb f n - … = ∑ x_1, (c * v 0 * u (e x_1) * ((∫ (y : V3), f y) - bg f n (ps x_1 x)) + c * u 0 * v (e x_1) * (∫ (y : V3), f y ∂volume - bg (fun t => f (-t)) n (ps x_1 x))) + …
  rw [add_sub_right_comm, ← add_comm_sub, ← Finset.sum_sub_distrib, ← Finset.sum_sub_distrib]
  --> ⊢ ∑ x_1, (… + … - (∑ j, c * u (e x_1) * v (e j) * f (ps x_1 x - ps j x) - c * (u (e x_1) * v 0 + u 0 * v (e x_1) - u 0 * v 0) * ∫ (y : V3), f y)) + c * -1 * u 0 * -1 * v 0 * bb f n = ∑ x_1, (… + … - c * u 0 * v 0 * ∫ (y : V3), f y) + c * u 0 * v 0 * bb f n
  congr 1 <;> [congr! 1; skip] <;> ring
end Wig
end

/-! ## Boch -/
open MeasureTheory Filter Topology Real
noncomputable section
namespace Wig
variable {N : ℕ} {f g h f' g' : Cfg N → ℝ} (S : State (Fin N × Fin 3))
@[fun_prop] def Ok (f : Cfg N → ℝ) := Measurable f ∧ EB f
lemma Temp.ok (h : Temp f) : Ok f := ⟨h.c.measurable, h.eb⟩
lemma Bd.ok (h : Bd f) (m : Measurable f) : Ok f := ⟨m, h.eb⟩
@[fun_prop] lemma Ok.const (c : ℝ) : Ok fun _ : Cfg N => c := (Temp.const c).ok
@[fun_prop] lemma Ok.add (h : Ok f) (k : Ok g) : Ok fun x => f x + g x := ⟨h.1.add k.1, h.2.add k.2⟩
@[fun_prop] lemma Ok.mul (h : Ok f) (k : Ok g) : Ok fun x => f x * g x := ⟨h.1.mul k.1, h.2.mul k.2⟩
@[fun_prop] lemma Ok.neg (h : Ok f) : Ok fun x => -f x := by simpa using (Ok.const (-1)).mul h
@[fun_prop] lemma Ok.sub (h : Ok f) (k : Ok g) : Ok fun x => f x - g x := h.add k.neg
@[fun_prop] lemma Ok.pow (h : Ok f) (n : ℕ) : Ok fun x => f x ^ n := by
  induction n with
  --> ⊢ Ok fun x => f x ^ 0
  | zero => exact .const 1
  --> ih : Ok fun x => f x ^ n  ⊢ Ok fun x => f x ^ (n + 1)
  | succ n ih => exact ih.mul h
@[fun_prop] lemma Ok.sum {κ : Type} (s : Finset κ) {f : κ → Cfg N → ℝ} (h : ∀ k, Ok (f k)) : Ok fun x => ∑ k ∈ s, f k x := by
  rw [← Finset.sum_fn]; /-> ⊢ Ok (∑ c ∈ s, f c) -/ exact Finset.sum_induction _ Ok (fun _ _ => .add) (.const 0) fun k _ => h k
attribute [fun_prop] Temp.ok
@[fun_prop] lemma temp_L : Temp S.L := S.t
macro "fp" : tactic => `(tactic| (intros; first | fun_prop | exact Temp.df (by fun_prop)))
lemma Ok.int (h : Ok f) : Integrable fun x => f x * exp (2 * S.L x) := by
  obtain ⟨s, hs, C, l⟩ := S.pg.le h.2
  --> s : ℝ;  hs : s > 0;  C : ℝ;  l : ∀ (x : Fin N × Fin 3 → ℝ), |f x * rexp (2 * S.L x)| ≤ |C| * G s x
  exact ((G_int hs).const_mul _).mono' (h.1.mul S.pg.temp.c.measurable).aestronglyMeasurable (.of_forall l)
lemma av_add (h : Ok f) (k : Ok g) : S.av (fun x => f x + g x) = S.av f + S.av g := by simp only [State.av, add_mul, integral_add (h.int S) (k.int S)]
lemma av_sub (h : Ok f) (k : Ok g) : S.av (fun x => f x - g x) = S.av f - S.av g := by simp only [State.av, sub_mul, integral_sub (h.int S) (k.int S)]
lemma av_cm (c : ℝ) : S.av (fun x => c * f x) = c * S.av f := by simp only [State.av, mul_assoc, integral_const_mul]
lemma av_const (c : ℝ) : S.av (fun _ => c) = c := by simp [State.av, integral_const_mul, S.one]
lemma av_sum {κ : Type} (s : Finset κ) {f : κ → Cfg N → ℝ} (h : ∀ k, Ok (f k)) : S.av (fun x => ∑ k ∈ s, f k x) = ∑ k ∈ s, S.av (f k) := by
  simp only [State.av, Finset.sum_mul, integral_finset_sum _ fun k _ => (h k).int S]
lemma av_le (l : ∀ x, f x ≤ g x) (h : Ok f := by fp) (k : Ok g := by fp) : S.av f ≤ S.av g := integral_mono (h.int S) (k.int S) fun x => mul_le_mul_of_nonneg_right (l x) (exp_pos _).le
macro "avs" l:(Lean.Parser.Tactic.location)? : tactic => `(tactic| simp (disch := fp) only [av_add, av_sub, av_cm, av_const, av_sum] $[$l]?)
def P1 (a) := pd a S.L
def P2 (a b) := pd a (P1 S b)
@[fun_prop] lemma temp_P1 (a) : Temp (P1 S a) := S.t.d a
@[fun_prop] lemma temp_P2 (a b) : Temp (P2 S a b) := (S.t.d b).d a
lemma P2_comm (a b) : P2 S a b = P2 S b a := pd_comm S.t
lemma pd_P1 (a b) : pd a (P1 S b) = P2 S a b := rfl
def Dv (a) (f : Cfg N → ℝ) (x) := pd a f x + 2 * P1 S a x * f x
@[fun_prop] lemma Temp.dv (h : Temp f) (a) : Temp (Dv S a f) := by unfold Dv; /-> ⊢ Temp fun x => pd a f x + 2 * P1 S a x * f x -/ fp
lemma av_dv (h : Temp f) (a) : S.av (Dv S a f) = 0 := by
  rw [← (S.pg.mul h).int_pd a, pd_mul h.df S.pg.temp.df, pd_exp (S.t.df.const_mul 2), pd_cmul 2 S.t.df]
  --> ⊢ S.av (Dv S a f) = ∫ (x : Fin N × Fin 3 → ℝ), (fun x => pd a f x * rexp (2 * S.L x) + f x * (fun x => rexp (2 * S.L x) * (fun x => 2 * pd a S.L x) x) x) x
  simp only [State.av, Dv, P1]; congr! 2; /-> x✝ : Fin N × Fin 3 → ℝ  ⊢ (pd a f x✝ + 2 * pd a S.L x✝ * f x✝) * rexp (2 * S.L x✝) = pd a f x✝ * rexp (2 * S.L x✝) + f x✝ * (rexp (2 * S.L x✝) * (2 * pd a S.L x✝)) -/ ring
lemma av_ibp (h : Temp f) (k : Temp g) (a) : S.av (fun x => f x * Dv S a g x) = -S.av fun x => pd a f x * g x := by
  rw [eq_neg_iff_add_eq_zero, ← av_add S (by fp) (by fp), ← av_dv S (h.mul k) a]
  --> ⊢ (S.av fun x => f x * Dv S a g x + pd a f x * g x) = S.av (Dv S a fun x => f x * g x)
  congr! 2; simp only [Dv, pd_mul h.df k.df]; /-> x✝ : Fin N × Fin 3 → ℝ  ⊢ f x✝ * (pd a g x✝ + 2 * P1 S a x✝ * g x✝) + pd a f x✝ * g x✝ = pd a f x✝ * g x✝ + f x✝ * pd a g x✝ + 2 * P1 S a x✝ * (f x✝ * g x✝) -/ ring
def D2 (i : Fin N) (h : Cfg N → ℝ) (x) := ∑ a, Dv S (i, a) (Dv S (i, a) h) x
@[fun_prop] lemma Temp.d2 (k : Temp h) (i) : Temp (D2 S i h) := by unfold D2; /-> ⊢ Temp fun x => ∑ a, Dv S (i, a) (Dv S (i, a) h) x -/ fp
lemma av_D2 (t : Temp f) (k : Temp h) (i) : S.av (fun x => f x * D2 S i h x) = S.av fun x => (∑ a, pd (i, a) (pd (i, a) f) x) * h x := by
  simp (disch := fp) only [D2, Finset.mul_sum, Finset.sum_mul, av_sum, av_ibp, neg_neg]
def WL (i : Fin N) (f g : Cfg N → ℝ) := Ok f ∧ Ok g ∧ ∀ h, Temp h → S.av (fun x => f x * D2 S i h x) = S.av fun x => g x * h x
variable {S} {i j : Fin N}
lemma WL.const (c : ℝ) : WL S i (fun _ => c) fun _ => 0 := ⟨by fp, by fp, fun h k => by simp [av_D2 S (.const c) k]⟩
lemma WL.add : WL S i f g → WL S i f' g' → WL S i (fun x => f x + f' x) fun x => g x + g' x := fun ⟨_, _, u⟩ ⟨_, _, v⟩ =>
  ⟨by fp, by fp, fun h k => by simp only [add_mul]; avs; /-> ⊢ ((S.av fun x => f x * D2 S i h x) + S.av fun x => f' x * D2 S i h x) = (S.av fun x => g x * h x) + S.av fun x => g' x * h x -/ rw [u h k, v h k]⟩
lemma WL.cm (c : ℝ) : WL S i f g → WL S i (fun x => c * f x) fun x => c * g x := fun ⟨_, _, u⟩ =>
  ⟨by fp, by fp, fun h k => by simp only [mul_assoc, av_cm, u h k]⟩
lemma WL.sum {κ : Type} (s : Finset κ) {f g : κ → Cfg N → ℝ} (h : ∀ k, WL S i (f k) (g k)) : WL S i (fun x => ∑ k ∈ s, f k x) fun x => ∑ k ∈ s, g k x := by
  induction s using Finset.cons_induction with
  --> ⊢ WL S i (fun x => ∑ k ∈ ∅, f k x) fun x => ∑ k ∈ ∅, g k x
  | empty => exact .const 0
  --> a : κ;  h✝ : a ∉ s;  ih : WL S i (fun x => ∑ k ∈ s, f k x) fun x => ∑ k ∈ s, g k x
  --> ⊢ WL S i (fun x => ∑ k ∈ Finset.cons a s h✝, f k x) fun x => ∑ k ∈ Finset.cons a s h✝, g k x
  | cons a s _ ih => simp only [Finset.sum_cons]; /-> ⊢ WL S i (fun x => f a x + ∑ k ∈ s, f k x) fun x => g a x + ∑ k ∈ s, g k x -/ exact (h a).add ih
lemma av_fub {β : Type} [MeasurableSpace β] {μ : Measure β} [IsFiniteMeasure μ] {F : Cfg N → β → ℝ} {C} (m : Measurable fun p : _ × β => F p.1 p.2) (b : ∀ᵐ y ∂μ, ∀ x, |F x y| ≤ C) (k : Temp h) :
    S.av (fun x => (∫ y, F x y ∂μ) * h x) = ∫ y, S.av (fun x => F x y * h x) ∂μ := by
  simp only [State.av, mul_assoc, ← integral_mul_const]
  --> ⊢ ∫ (x : Fin N × Fin 3 → ℝ), ∫ (a : β), F x a * (h x * rexp (2 * S.L x)) ∂μ = ∫ (y : β), ∫ (x : Fin N × Fin 3 → ℝ), F x y * (h x * rexp (2 * S.L x)) ∂μ
  exact integral_integral_swap (((k.ok.int S).comp_fst μ).bdd_mul m.aestronglyMeasurable ((Measure.quasiMeasurePreserving_snd.ae b).mono fun _ h => h _))
lemma WL.int {β : Type} [MeasurableSpace β] (μ : Measure β) [IsFiniteMeasure μ] {F H : Cfg N → β → ℝ} (w : ∀ y, WL S i (fun x => F x y) (fun x => H x y)) {C D} (m : Measurable fun p : _ × β => F p.1 p.2) (m' : Measurable fun p : _ × β => H p.1 p.2)
    (b : ∀ᵐ y ∂μ, ∀ x, |F x y| ≤ C) (b' : ∀ᵐ y ∂μ, ∀ x, |H x y| ≤ D) : WL S i (fun x => ∫ y, F x y ∂μ) fun x => ∫ y, H x y ∂μ :=
  ⟨(bd_int b).ok (meas_int m), (bd_int b').ok (meas_int m'), fun h k => by simp only [av_fub m b (k.d2 S i), av_fub m' b' k, (w _).2.2 h k]⟩
def Aff (T : Cfg N → V3) (w : Fin N → ℝ) := ContDiff ℝ (⊤:ℕ∞) T ∧ ∀ x a (t : ℝ), T (x + t • Pi.single a 1) = T x + t • w a.1 • Pi.single a.2 1
def dl (i k : Fin N) : ℝ := if i = k then 1 else 0
lemma ps_aff (i : Fin N) (x a) (t : ℝ) : ps i (x + t • Pi.single a 1) = ps i x + t • dl i a.1 • Pi.single a.2 1 := by
  ext b; /-> b : Fin 3  ⊢ ps i (x + t • Pi.single a 1) b = (ps i x + t • dl i a.1 • Pi.single a.2 1) b -/ by_cases h : i = a.1 <;> simp [ps, dl, Pi.single_apply, Prod.ext_iff, h]
lemma aff1 (i : Fin N) (y) : Aff (fun x => ps i x - y) (dl i) := ⟨by unfold ps; fun_prop, fun x a t => by simp only [ps_aff]; /-> ⊢ ps i x + t • dl i a.1 • Pi.single a.2 1 - y = ps i x - y + t • dl i a.1 • Pi.single a.2 1 -/ module⟩
lemma aff2 (i j : Fin N) : Aff (fun x => ps i x - ps j x) (fun k => dl i k - dl j k) := ⟨by unfold ps; fun_prop, fun x a t => by simp only [ps_aff]; /-> ⊢ ps i x + t • dl i a.1 • Pi.single a.2 1 - (ps j x + t • dl j a.1 • Pi.single a.2 1) = ps i x - ps j x + t • (dl i a.1 - dl j a.1) • Pi.single a.2 1 -/ module⟩
variable {T : Cfg N → V3} {w : Fin N → ℝ} {u : V3 → ℝ}
lemma Aff.d (h : Aff T w) (k : Temp u) (a) : pd a (fun x => u (T x)) = fun x => w a.1 * pd a.2 u (T x) := by
  ext x; refine ((k.df.comp (h.1.differentiable (by simp)) x).hasFDerivAt.hasLineDerivAt _).unique ?_
  --> x : Fin N × Fin 3 → ℝ  ⊢ HasLineDerivAt ℝ (u ∘ T) (w a.1 * pd a.2 u (T x)) x (Pi.single a 1)
  have := (k.df (T x)).hasFDerivAt.hasLineDerivAt (w a.1 • Pi.single a.2 1)
  --> this : HasLineDerivAt ℝ u ((fderiv ℝ u (T x)) (w a.1 • Pi.single a.2 1)) (T x) (w a.1 • Pi.single a.2 1)
  rw [map_smul] at this; /-> this : HasLineDerivAt ℝ u (w a.1 • (fderiv ℝ u (T x)) (Pi.single a.2 1)) (T x) (w a.1 • Pi.single a.2 1) -/ simpa [HasLineDerivAt, h.2, pd] using this
lemma Aff.temp (h : Aff T w) (k : PG u) : Temp fun x => u (T x) := ⟨k.temp.1.comp h.1, fun n => by
  --> ⊢ Tn n fun x => u (T x)
  induction n generalizing u with
  --> ⊢ Tn 0 fun x => u (T x)
  | zero => trivial
  --> ih : ∀ {u : V3 → ℝ}, PG u → Tn n fun x => u (T x)  ⊢ Tn (n + 1) fun x => u (T x)
  | succ n ih => exact ⟨k.temp.df.comp (h.1.differentiable (by simp)), (k.bd.comp T).eb, fun a => by rw [h.d k.temp]; /-> a : Fin N × Fin 3  ⊢ Tn n fun x => w a.1 * pd a.2 u (T x) -/ exact ((Temp.const _).2 n).mul (ih (k.d _))⟩⟩
lemma Aff.wl (h : Aff T w) {A} (hA : 0 < A) : WL S i (fun x => ker 0 A (T x)) fun x => -2 * A ^ 3 * (w i ^ 2 * G (A ^ 2) (T x)) := by
  have c := h.1.continuous
  --> c : Continuous T
  have l (t : ℝ) : WL S i (fun x => G (t ^ 2) (T x)) fun x => w i ^ 2 * (t ^ 2 * ((4 * t ^ 2 * nsq (T x) - 6) * G (t ^ 2) (T x))) := by
    by_cases z : t = 0
    --> z : t = 0
    · simpa [z, G] using .const 1
    --> z : ¬t = 0
    have p : PG (G (t ^ 2) : V3 → ℝ) := pg_G (by positivity)
    have k := h.temp p
    --> k : Temp fun x => G (t ^ 2) (T x)
    have e (x) : w i ^ 2 * (t ^ 2 * ((4 * t ^ 2 * nsq (T x) - 6) * G (t ^ 2) (T x))) = ∑ a, pd (i, a) (pd (i, a) fun x => G (t ^ 2) (T x)) x := by
      simp only [h.d p.temp, pd_cmul _ (h.temp (p.d _)).df, h.d (p.d _).temp]
      --> ⊢ … = ∑ x_1, w i * (w i * pd x_1 (pd x_1 (G (t ^ 2))) (T x))
      simp (disch := fun_prop) only [pd_G, pd_mul, pd_co, pd_const]; simp [nsq, Fin.sum_univ_three]; ring
    simp only [e]; /-> ⊢ WL S i (fun x => G (t ^ 2) (T x)) fun x => ∑ a, pd (i, a) (pd (i, a) fun x => G (t ^ 2) (T x)) x -/ exact ⟨k.ok, .sum _ fun a => ((k.d _).d _).ok, fun _ t => av_D2 S k t i⟩
  have := WL.int (volume.restrict (Set.Ioc 0 A)) l (D := |w i ^ 2| * (A ^ 2 * 6)) (by fun_prop) (by fun_prop) (.of_forall fun _ _ => G_le' _ _) (ae_restrict_of_forall_mem measurableSet_Ioc fun t ht x =>
    amul le_rfl (amul (by rw [abs_sq]; nlinarith [ht.1, ht.2]) (by
      --> t : ℝ;  ht : t ∈ Set.Ioc 0 A;  x : Cfg N  ⊢ |(4 * t ^ 2 * nsq (T x) - 6) * G (t ^ 2) (T x)| ≤ 6
      have := add_one_le_exp (t ^ 2 * nsq (T x))
      --> this : t ^ 2 * nsq (T x) + 1 ≤ rexp (t ^ 2 * nsq (T x))
      have := mul_nonneg (sq_nonneg t) (nsq_nn (T x))
      --> this : 0 ≤ t ^ 2 * nsq (T x)
      rw [abs_mul, G_abs, G, neg_mul, exp_neg, mul_inv_le_iff₀ (exp_pos _), abs_le]; /-> ⊢ -(6 * rexp (t ^ 2 * nsq (T x))) ≤ 4 * t ^ 2 * nsq (T x) - 6 ∧ 4 * t ^ 2 * nsq (T x) - 6 ≤ 6 * rexp (t ^ 2 * nsq (T x)) -/ constructor <;> linarith)))
  --> this : WL S i (fun x => ∫ (y : ℝ) in Set.Ioc 0 A, G (y ^ 2) (T x)) fun x => ∫ (y : ℝ) in Set.Ioc 0 A, w i ^ 2 * (y ^ 2 * ((4 * y ^ 2 * nsq (T x) - 6) * G (y ^ 2) (T x)))
  unfold ker; convert this using 2 with x
  --> x : Cfg N
  --> ⊢ … = ∫ (y : ℝ) in Set.Ioc 0 A, w i ^ 2 * (y ^ 2 * ((4 * y ^ 2 * nsq (T x) - 6) * G (y ^ 2) (T x)))
  rw [← intervalIntegral.integral_of_le hA.le, intervalIntegral.integral_eq_sub_of_hasDerivAt (f := fun t => -2 * t ^ 3 * (w i ^ 2 * G (t ^ 2) (T x))) (fun t _ =>
    (((hasDerivAt_pow 3 t).const_mul (-2)).fun_mul (((hasDerivAt_pow 2 t).fun_neg.mul_const (nsq (T x))).exp.const_mul (w i ^ 2))).congr_deriv (by simp [G]; ring)) (Continuous.intervalIntegrable (by fun_prop) _ _)]
  --> ⊢ … = -2 * A ^ 3 * (w i ^ 2 * G (A ^ 2) (T x)) - -2 * 0 ^ 3 * (w i ^ 2 * G (0 ^ 2) (T x))
  simp
lemma wl_U {A} (hA : 0 < A) (n) : ∃ g, WL S i (U (ker 0 A) n) g ∧ ∀ x, g x ≤ 4 * √π ^ 3 - 4 * A ^ 3 * ∑ j ∈ Finset.univ.erase i, G (A ^ 2) (ps i x - ps j x) := by
  have l (k : Fin N) := WL.int (S := S) (i := i) (volume.restrict (Box n)) (fun y => (aff1 k y).wl hA) (by fun_prop) (by fun_prop) (.of_forall fun _ _ => (ker_bd 0 A).choose_spec _) (.of_forall fun _ _ => amul le_rfl (amul le_rfl (G_le' _ _)))
  --> l : ∀ (k : Fin N), WL S i (fun x => ∫ (y : V3) in Box n, ker 0 A (ps k x - y)) fun x => ∫ (y : V3) in Box n, -2 * A ^ 3 * (dl k i ^ 2 * G (A ^ 2) (ps k x - y))
  have := ((WL.sum .univ fun k => WL.sum (Finset.univ.erase k) fun j => (aff2 k j).wl hA).add ((WL.sum .univ l).cm (-2))).add (.const (bb (ker 0 A) n))
  --> this : WL S i (fun x => (∑ k, ∑ k_1 ∈ Finset.univ.erase k, ker 0 A (ps k x - ps k_1 x) + -2 * ∑ k, ∫ (y : V3) in Box n, ker 0 A (ps k x - y)) + bb (ker 0 A) n) fun x => (∑ k, ∑ k_1 ∈ Finset.univ.erase k, -2 * A ^ 3 * ((dl k i - dl k_1 i) ^ 2 * G (A ^ 2) (ps k x - ps k_1 x)) + -2 * ∑ k, ∫ (y : V3) in Box n, -2 * A ^ 3 * (dl k i ^ 2 * G (A ^ 2) (ps k x - y))) + 0
  refine ⟨_, (congrArg (WL S i · _) (funext fun x => by simp only [U, SS, bg]; ring)).mp this, fun x => ?_⟩
  --> x : Cfg N
  --> ⊢ (∑ k, ∑ k_1 ∈ Finset.univ.erase k, -2 * A ^ 3 * ((dl k i - dl k_1 i) ^ 2 * G (A ^ 2) (ps k x - ps k_1 x)) + -2 * ∑ k, ∫ (y : V3) in Box n, -2 * A ^ 3 * (dl k i ^ 2 * G (A ^ 2) (ps k x - y))) + 0 ≤ …
  have e (k j) (y : ℝ) : (dl k i - dl j i) ^ 2 * y = (if k = i then y else 0) + (if j = i then y else 0) - if k = i then if j = i then 2 * y else 0 else 0 := by unfold dl; /-> ⊢ ((if k = i then 1 else 0) - if j = i then 1 else 0) ^ 2 * y = … -/ split_ifs <;> ring
  have b := bg_le' (G_int (pow_pos hA 2)) (fun _ => (G_pos _ _).le) n (ps i x)
  --> b : bg (G (A ^ 2)) n (ps i x) ≤ ∫ (y : V3), G (A ^ 2) y
  rw [int_Gt hA, le_div_iff₀ (by positivity), bg] at b
  --> b : (∫ (y : V3) in Box n, G (A ^ 2) (ps i x - y)) * A ^ 3 ≤ √π ^ 3
  have s (k) : G (A ^ 2) (ps k x - ps i x) = G (A ^ 2) (ps i x - ps k x) := by rw [G, nsq_comm, G]
  simp only [integral_const_mul, ← Finset.mul_sum, e, Finset.sum_erase_eq_sub (Finset.mem_univ _)]
  simp [dl, Finset.sum_add_distrib, s, ← Finset.mul_sum]; /-> ⊢ -(2 * A ^ 3 * (∑ x_1, G (A ^ 2) (ps i x - ps x_1 x) + ∑ x_1, G (A ^ 2) (ps i x - ps x_1 x) - 2 * G (A ^ 2) 0)) + 2 * A ^ 3 * (G (A ^ 2) 0 + G (A ^ 2) 0 - 2 * G (A ^ 2) 0) + 2 * (2 * A ^ 3 * ∫ (a : V3) in Box n, G (A ^ 2) (ps i x - a)) ≤ 4 * √π ^ 3 - 4 * A ^ 3 * (∑ x_1, G (A ^ 2) (ps i x - ps x_1 x) - G (A ^ 2) 0) -/ linarith
variable (S)
def tau (i : Fin N) (x) := ∑ a, P2 S (i, a) (i, a) x
def row (i : Fin N) (x) := ∑ a, ∑ b, P2 S (i, a) b x ^ 2
def LL (h : Cfg N → ℝ) (x) := ∑ b, Dv S b (pd b h) x
@[fun_prop] lemma temp_tau (i) : Temp (tau S i) := by unfold tau; /-> ⊢ Temp fun x => ∑ a, P2 S (i, a) (i, a) x -/ fp
@[fun_prop] lemma temp_row (i) : Temp (row S i) := by unfold row; /-> ⊢ Temp fun x => ∑ a, ∑ b, P2 S (i, a) b x ^ 2 -/ fp
@[fun_prop] lemma temp_LL (k : Temp h) : Temp (LL S h) := by unfold LL; /-> ⊢ Temp fun x => ∑ b, Dv S b (pd b h) x -/ fp
@[fun_prop] lemma ok_G (A : ℝ) (i j : Fin N) : Ok fun x => G (A ^ 2) (ps i x - ps j x) := (bd_G _ _).ok (by fun_prop)
@[fun_prop] lemma ok_U (a b n) : Ok (U (N := N) (ker a b) n) := (U_bd (ker_bd a b) n).ok (by fun_prop)
@[fun_prop] lemma ok_res (ν) (k : Ok f) : Ok (S.res ν f) := by unfold State.res; /-> ⊢ Ok fun x => f x - ν * ∑ a, (pd a (pd a S.L) x + pd a S.L x * pd a S.L x) -/ fp
lemma bochner_id (k : Temp h) (i) : S.av (fun x => (∑ b, (P2 S b b x + P1 S b x * P1 S b x)) * D2 S i h x) = S.av (fun x => tau S i x * LL S h x) + 2 * S.av fun x => row S i x * h x := by
  simp (disch := fp) only [D2, tau, LL, row, Finset.sum_mul, av_sum]
  --> ⊢ (∑ k, S.av fun x => (P2 S k k x + P1 S k x * P1 S k x) * ∑ a, Dv S (i, a) (Dv S (i, a) h) x) = (∑ k, S.av fun x => P2 S (i, k) (i, k) x * ∑ b, Dv S b (pd b h) x) + 2 * ∑ x, ∑ k, S.av fun x_1 => P2 S (i, x) k x_1 ^ 2 * h x_1
  simp (disch := fp) only [Finset.mul_sum, av_sum, ← Finset.sum_add_distrib]
  --> ⊢ (∑ x, ∑ k, S.av fun x_1 => (P2 S x x x_1 + P1 S x x_1 * P1 S x x_1) * Dv S (i, k) (Dv S (i, k) h) x_1) = ∑ x, ∑ x_1, ((S.av fun x_2 => P2 S (i, x) (i, x) x_2 * Dv S x_1 (pd x_1 h) x_2) + 2 * S.av fun x_2 => P2 S (i, x) x_1 x_2 ^ 2 * h x_2)
  rw [Finset.sum_comm]; congr! 2 with a - b -
  --> a : Fin 3;  b : Fin N × Fin 3
  --> ⊢ (S.av fun x => (P2 S b b x + P1 S b x * P1 S b x) * Dv S (i, a) (Dv S (i, a) h) x) = (S.av fun x => P2 S (i, a) (i, a) x * Dv S b (pd b h) x) + 2 * S.av fun x => P2 S (i, a) b x ^ 2 * h x
  generalize (i, a) = a
  --> a : Fin N × Fin 3
  --> ⊢ (S.av fun x => (P2 S b b x + P1 S b x * P1 S b x) * Dv S a (Dv S a h) x) = (S.av fun x => P2 S a a x * Dv S b (pd b h) x) + 2 * S.av fun x => P2 S a b x ^ 2 * h x
  have e1 : pd a (P2 S a b) = pd b (P2 S a a) := by rw [P2_comm]; /-> ⊢ pd a (P2 S b a) = pd b (P2 S a a) -/ exact pd_comm (by fp)
  have e2 : pd a (pd a (P2 S b b)) = pd b (pd b (P2 S a a)) := by rw [← e1, pd_comm (temp_P2 S a b), P2, pd_comm (temp_P1 S b)]; /-> ⊢ pd a (pd b (pd a (P1 S b))) = pd a (pd b (P2 S a b)) -/ rfl
  have := av_ibp S k ((temp_P2 S a a).d b) b
  --> this : (S.av fun x => h x * Dv S b (pd b (P2 S a a)) x) = -S.av fun x => pd b h x * pd b (P2 S a a) x
  simp (disch := fp) only [av_ibp, neg_neg]
  --> ⊢ (S.av fun x => pd a (pd a fun x => P2 S b b x + P1 S b x * P1 S b x) x * h x) = (-S.av fun x => pd b (P2 S a a) x * pd b h x) + …
  simp only [mul_comm _ (pd b h _)]
  --> ⊢ … = (-S.av fun x => pd b h x * pd b (P2 S a a) x) + …
  rw [← this, ← av_cm, ← av_add S (by fp) (by fp)]
  --> ⊢ … = S.av fun x => h x * Dv S b (pd b (P2 S a a)) x + 2 * (P2 S a b x ^ 2 * h x)
  simp (disch := exact Temp.df (by fun_prop)) only [pd_add, pd_mul, pd_P1, e1, e2, Dv]
  --> ⊢ (S.av fun x => (pd b (pd b (P2 S a a)) x + (pd b (P2 S a a) x * P1 S b x + P2 S a b x * P2 S a b x + (P2 S a b x * P2 S a b x + P1 S b x * pd b (P2 S a a) x))) * h x) = S.av fun x => h x * (pd b (pd b (P2 S a a)) x + 2 * P1 S b x * pd b (P2 S a a) x) + 2 * (P2 S a b x ^ 2 * h x)
  congr! 2; /-> x✝ : Fin N × Fin 3 → ℝ  ⊢ (pd b (pd b (P2 S a a)) x✝ + (pd b (P2 S a a) x✝ * P1 S b x✝ + P2 S a b x✝ * P2 S a b x✝ + (P2 S a b x✝ * P2 S a b x✝ + P1 S b x✝ * pd b (P2 S a a) x✝))) * h x✝ = h x✝ * (pd b (pd b (P2 S a a)) x✝ + 2 * P1 S b x✝ * pd b (P2 S a a) x✝) + 2 * (P2 S a b x✝ ^ 2 * h x✝) -/ ring
def Bo (ν A : ℝ) (i) (h : Cfg N → ℝ) (x) := tau S i x * LL S h x + 2 * (row S i x * h x) - ν⁻¹ * ((4 * √π ^ 3 - 4 * A ^ 3 * ∑ j ∈ Finset.univ.erase i, G (A ^ 2) (ps i x - ps j x)) * h x)
@[fun_prop] lemma ok_Bo (ν A i) (k : Temp h) : Ok (Bo S ν A i h) := by unfold Bo; /-> ⊢ Ok fun x => tau S i x * LL S h x + 2 * (row S i x * h x) - ν⁻¹ * ((4 * √π ^ 3 - 4 * A ^ 3 * ∑ j ∈ Finset.univ.erase i, G (A ^ 2) (ps i x - ps j x)) * h x) -/ fp
lemma bochner {ν A} (hν : 0 < ν) (hA : 0 < A) (n E) (k : Temp h) (p : ∀ x, 0 ≤ h x) (i) :
    S.av (Bo S ν A i h) ≤ -ν⁻¹ * S.av fun x => S.res ν (fun x => U (ker 0 A) n x - E) x * D2 S i h x := by
  obtain ⟨g, ⟨_, _, w⟩, l⟩ := wl_U (S := S) (i := i) hA n
  --> g : Cfg N → ℝ
  --> l : ∀ (x : Cfg N), g x ≤ 4 * √π ^ 3 - 4 * A ^ 3 * ∑ j ∈ Finset.univ.erase i, G (A ^ 2) (ps i x - ps j x)
  --> left✝¹ : Ok (U (ker 0 A) n);  left✝ : Ok g
  --> w : ∀ (h : (Fin N × Fin 3 → ℝ) → ℝ), Temp h → (S.av fun x => U (ker 0 A) n x * D2 S i h x) = S.av fun x => g x * h x
  have l := av_le S fun x => mul_le_mul_of_nonneg_right (l x) (p x)
  --> l : (S.av fun x => g x * h x) ≤ S.av fun x => (4 * √π ^ 3 - …) * h x
  have e (x) : S.res ν (fun x => U (ker 0 A) n x - E) x * D2 S i h x = U (ker 0 A) n x * D2 S i h x - E * D2 S i h x - ν * ((∑ b, (P2 S b b x + P1 S b x * P1 S b x)) * D2 S i h x) := by
    simp only [State.res, P2, P1]; /-> ⊢ (U (ker 0 A) n x - E - ν * ∑ a, (pd a (pd a S.L) x + pd a S.L x * pd a S.L x)) * D2 S i h x = … - ν * ((∑ a, (pd a (pd a S.L) x + pd a S.L x * pd a S.L x)) * D2 S i h x) -/ ring
  have z := (WL.const (S := S) (i := i) E).2.2 h k
  --> z : (S.av fun x => (fun x => E) x * D2 S i h x) = S.av fun x => (fun x => 0) x * h x
  simp only [e]; unfold Bo; avs at z ⊢
  --> z : E * S.av (D2 S i h) = 0 * S.av h
  --> ⊢ (((S.av fun x => tau S i x * LL S h x) + 2 * S.av fun x => row S i x * h x) - ν⁻¹ * S.av fun x => (4 * √π ^ 3 - 4 * A ^ 3 * ∑ j ∈ Finset.univ.erase i, G (A ^ 2) (ps i x - ps j x)) * h x) ≤ -ν⁻¹ * ((S.av fun x => U (ker 0 A) n x * D2 S i h x) - E * S.av (D2 S i h) - ν * S.av fun x => (∑ b, (P2 S b b x + P1 S b x * P1 S b x)) * D2 S i h x)
  grw [← l, bochner_id S k, w h k, z]; field_simp; /-> ⊢ (… * ν - S.av fun x => g x * h x) ≤ -((S.av fun x => g x * h x) - 0 * S.av h - ((S.av fun x => tau S i x * LL S h x) + 2 * S.av fun x => row S i x * h x) * ν) -/ linarith
def Wm (i : Fin N) (x) := 1 + ∑ a, (P1 S (i, a) x ^ 4 + ∑ b, P2 S (i, a) (i, b) x ^ 2)
@[fun_prop] lemma temp_Wm (i) : Temp (Wm S i) := by unfold Wm; /-> ⊢ Temp fun x => 1 + ∑ a, (P1 S (i, a) x ^ 4 + ∑ b, P2 S (i, a) (i, b) x ^ 2) -/ fp
lemma Wm_le (i) : S.av (Wm S i) ≤ 1 + 4 * S.av (row S i) := by
  unfold Wm row; rw [av_add S (by fp) (by fp), av_const, av_sum S _ (by fp), av_sum S _ (by fp), Finset.mul_sum]; gcongr with a
  --> a : Fin 3;  a✝ : a ∈ Finset.univ
  --> ⊢ (S.av fun x => P1 S (i, a) x ^ 4 + ∑ b, P2 S (i, a) (i, b) x ^ 2) ≤ 4 * S.av fun x => ∑ b, P2 S (i, a) b x ^ 2
  rw [← add_zero (4 * _), ← av_dv S (f := fun x => P1 S (i, a) x * P1 S (i, a) x * P1 S (i, a) x) (by fp) (i, a), ← av_cm, ← av_add S (by fp) (by fp)]
  --> ⊢ … ≤ S.av fun x => 4 * ∑ b, P2 S (i, a) b x ^ 2 + Dv S (i, a) (fun x => P1 S (i, a) x * P1 S (i, a) x * P1 S (i, a) x) x
  refine av_le S fun x => ?_
  --> x : Cfg N
  --> ⊢ P1 S (i, a) x ^ 4 + ∑ b, P2 S (i, a) (i, b) x ^ 2 ≤ 4 * ∑ b, P2 S (i, a) b x ^ 2 + Dv S (i, a) (fun x => P1 S (i, a) x * P1 S (i, a) x * P1 S (i, a) x) x
  simp (disch := fp) only [Dv, pd_mul, pd_P1, Fintype.sum_prod_type]
  --> ⊢ … ≤ 4 * ∑ x_1, ∑ y, P2 S (i, a) (x_1, y) x ^ 2 + ((P2 S (i, a) (i, a) x * P1 S (i, a) x + P1 S (i, a) x * P2 S (i, a) (i, a) x) * P1 S (i, a) x + P1 S (i, a) x * P1 S (i, a) x * P2 S (i, a) (i, a) x + 2 * P1 S (i, a) x * (P1 S (i, a) x * P1 S (i, a) x * P1 S (i, a) x))
  have := Finset.single_le_sum (f := fun j => ∑ b, P2 S (i, a) (j, b) x ^ 2) (fun _ _ => by positivity) (Finset.mem_univ i)
  --> this : ∑ b, P2 S (i, a) (i, b) x ^ 2 ≤ ∑ x_1, ∑ b, P2 S (i, a) (x_1, b) x ^ 2
  have := Finset.single_le_sum (f := fun b => P2 S (i, a) (i, b) x ^ 2) (fun _ _ => by positivity) (Finset.mem_univ a)
  --> this : P2 S (i, a) (i, a) x ^ 2 ≤ ∑ x_1, P2 S (i, a) (i, x_1) x ^ 2
  linarith [sq_nonneg (2 * P1 S (i, a) x ^ 2 + 3 * P2 S (i, a) (i, a) x), sq_nonneg (P2 S (i, a) (i, a) x)]
lemma le_Wm (i a b x) : 1 + P1 S (i, a) x ^ 4 + P2 S (i, a) (i, b) x ^ 2 ≤ Wm S i x := by
  grw [Wm, ← Finset.single_le_sum (fun _ _ => by positivity) (Finset.mem_univ a), ← Finset.single_le_sum (fun _ _ => by positivity) (Finset.mem_univ b), add_assoc]
def B2 (h : Cfg N → ℝ) := Temp h ∧ (∀ x, 0 ≤ h x) ∧ Bd h ∧ ∀ a, Bd (pd a h) ∧ Bd (pd a (pd a h))
lemma B2.const {c : ℝ} (h : 0 ≤ c) : B2 fun _ : Cfg N => c := ⟨.const c, fun _ => h, by simp [Bd.const]⟩
lemma Aff.b2 (h : Aff T w) (k : PG u) (p : ∀ x, 0 ≤ u x) : B2 fun x => u (T x) := ⟨h.temp k, fun _ => p _, k.bd.comp _, fun a => by
  --> ⊢ Bd (pd a fun x => u (T x)) ∧ Bd (pd a (pd a fun x => u (T x)))
  simp only [h.d k.temp, pd_cmul _ (h.temp (k.d _)).df, h.d (k.d _).temp]
  --> ⊢ (Bd fun x => w a.1 * pd a.2 u (T x)) ∧ Bd fun x => w a.1 * (w a.1 * pd a.2 (pd a.2 u) (T x))
  exact ⟨.mul (.const _) ((k.d _).bd.comp _), .mul (.const _) (.mul (.const _) (((k.d _).d _).bd.comp _))⟩⟩
lemma B2.le (k : B2 h) (i) : ∃ C : ℝ, ∀ S x, D2 S i h x ^ 2 ≤ C ^ 2 * Wm S i x := by
  have s (S x) : 0 < Wm S i x := by unfold Wm; /-> ⊢ 0 < 1 + ∑ a, (P1 S (i, a) x ^ 4 + ∑ b, P2 S (i, a) (i, b) x ^ 2) -/ positivity
  have b (F : State _ × Cfg N → ℝ) (h : ∀ S x, F (S, x) ^ 2 ≤ Wm S i x) : Bd fun p => F p / √(Wm p.1 i p.2) := ⟨1, fun p => by
    --> k : B2 h✝;  F : State (Fin N × Fin 3) × Cfg N → ℝ
    --> h : ∀ (S : State (Fin N × Fin 3)) (x : Cfg N), F (S, x) ^ 2 ≤ Wm S i x
    --> p : State (Fin N × Fin 3) × Cfg N  ⊢ |(fun p => F p / √(Wm p.1 i p.2)) p| ≤ 1
    rw [abs_div]; /-> ⊢ |F p| / |√(Wm p.1 i p.2)| ≤ 1 -/ exact div_le_one_of_le₀ ((abs_le_sqrt (h _ _)).trans (le_abs_self _)) (abs_nonneg _)⟩
  obtain ⟨C, hC⟩ := Bd.sum .univ fun a : Fin 3 =>
    have z (S x) := And.intro (le_Wm S i a a x) (And.intro (sq_nonneg (P2 S (i, a) (i, a) x)) (And.intro (sq_nonneg (P1 S (i, a) x ^ 2)) (sq_nonneg (P1 S (i, a) x ^ 2 - 1))))
    ((((k.2.2.2 (i, a)).2.comp Prod.snd).mul (b (fun _ => 1) fun S x => by obtain ⟨_, _, _, _⟩ := z S x; linarith)).add
    ((Bd.const 4).mul ((((k.2.2.2 (i, a)).1.comp Prod.snd).mul (b (fun p => P1 p.1 (i, a) p.2) fun S x => by obtain ⟨_, _, _, _⟩ := z S x; linarith)).add
    ((k.2.2.1.comp Prod.snd).mul ((b (fun p => P1 p.1 (i, a) p.2 ^ 2) fun S x => by obtain ⟨_, _, _, _⟩ := z S x; linarith).add (b (fun p => P2 p.1 (i, a) (i, a) p.2 / 2) fun S x => by obtain ⟨_, _, _, _⟩ := z S x; linarith))))))
  --> C : ℝ
  --> hC : ∀ (x : State (Fin N × Fin 3) × (Fin N × Fin 3 → ℝ)), |(fun x => ∑ k, (pd (i, k) (pd (i, k) h) x.2 * (1 / √(Wm x.1 i x.2)) + 4 * (pd (i, k) h x.2 * (P1 x.1 (i, k) x.2 / √(Wm x.1 i x.2)) + h x.2 * (P1 x.1 (i, k) x.2 ^ 2 / √(Wm x.1 i x.2) + P2 x.1 (i, k) (i, k) x.2 / 2 / √(Wm x.1 i x.2))))) x| ≤ C
  refine ⟨C, fun S x => ?_⟩
  --> S : State (Fin N × Fin 3);  x : Fin N × Fin 3 → ℝ
  rw [← div_le_iff₀ (s S x), ← sq_sqrt (s S x).le, ← div_pow, sq_le_sq, D2, Finset.sum_div]
  --> ⊢ |∑ i_1, Dv S (i, i_1) (Dv S (i, i_1) h) x / √(Wm S i x)| ≤ |C|
  refine le_trans (le_of_eq ?_) ((hC (S, x)).trans (le_abs_self _))
  --> ⊢ … = |(fun x => ∑ k, (pd (i, k) (pd (i, k) h) x.2 * (1 / √(Wm x.1 i x.2)) + 4 * (pd (i, k) h x.2 * (P1 x.1 (i, k) x.2 / √(Wm x.1 i x.2)) + h x.2 * (P1 x.1 (i, k) x.2 ^ 2 / √(Wm x.1 i x.2) + P2 x.1 (i, k) (i, k) x.2 / 2 / √(Wm x.1 i x.2))))) (S, x)|
  have := k.1
  --> this : Temp h
  congr! 2; unfold Dv; simp (disch := exact Temp.df (by fun_prop)) only [pd_add, pd_mul, pd_const, pd_P1]; ring
theorem good {ν A ν' E'} (hν : 0 < ν) (hA : 0 < A) (n) (H : ∀ f : Cfg N → ℝ, Test f → E' * ∫ x, f x ^ 2 ≤ En ν' (U (ker 0 A) n) f) :
    ∃ E, (∀ f : Cfg N → ℝ, Test f → E * ∫ x, f x ^ 2 ≤ En ν (U (ker 0 A) n) f) ∧ ∃ l : Filter (State (Fin N × Fin 3)), l.NeBot ∧
    (∀ᶠ S in l, S.en ν (U (ker 0 A) n) ≤ E + 1 ∧ E' - 1 ≤ S.en ν' (U (ker 0 A) n) ∧ ∀ i, S.av (Wm S i) ≤ 4 + 16 * √π ^ 3 * ν⁻¹) ∧
    ∀ i h, B2 h → ∀ δ > 0, ∀ᶠ S in l, S.av (Bo S ν A i h) ≤ δ := by
  obtain ⟨E, h1, h2⟩ := ground hν (U_uc A n) (U_bd (ker_bd _ _) n) H
  --> E : ℝ
  --> h1 : ∀ (f : (Fin N × Fin 3 → ℝ) → ℝ), Test f → E * ∫ (x : Fin N × Fin 3 → ℝ), f x ^ 2 ≤ En ν (U (ker 0 A) n) f
  --> h2 : ∀ ε > 0, ∃ S, (S.av fun x => S.res ν (fun x => U (ker 0 A) n x - E) x ^ 2) ≤ 25 * ε ^ 2 ∧ E' - 1 ≤ S.en ν' (U (ker 0 A) n)
  choose S s1 s2 using fun k : ℕ => h2 (1 / (k + 1)) (by positivity)
  --> S : ℕ → State (Fin N × Fin 3)
  --> s1 : ∀ (k : ℕ), ((S k).av fun x => (S k).res ν (fun x => U (ker 0 A) n x - E) x ^ 2) ≤ 25 * (1 / (↑k + 1)) ^ 2
  --> s2 : ∀ (k : ℕ), E' - 1 ≤ (S k).en ν' (U (ker 0 A) n)
  have t (c : ℝ) {δ : ℝ} (hδ : 0 < δ) : ∀ᶠ k in atTop, c ^ 2 * (S k).av (fun x => (S k).res ν (fun x => U (ker 0 A) n x - E) x ^ 2) ≤ δ :=
    ((((tendsto_one_div_add_atTop_nhds_zero_nat.pow 2).const_mul 25).const_mul (c ^ 2)).eventually_le_const (u := δ) (by simpa)).mono fun k h => by grw [s1, h]
  have b (i h) (k : B2 h) {δ : ℝ} (hδ : 0 < δ) : ∀ᶠ k in atTop, (S k).av (Bo (S k) ν A i h) ≤ δ + δ * (S k).av (Wm (S k) i) := by
    obtain ⟨C, hC⟩ := k.le i
    --> C : ℝ;  hC : ∀ (S : State (Fin N × Fin 3)) (x : Fin N × Fin 3 → ℝ), D2 S i h x ^ 2 ≤ C ^ 2 * Wm S i x
    obtain ⟨η, hη, l⟩ := (((by fun_prop : Continuous fun η : ℝ => η ^ 2 * C ^ 2).tendsto 0).eventually_le_const (u := δ) (by simpa)).exists_gt
    --> η : ℝ;  hη : 0 < η;  l : η ^ 2 * C ^ 2 ≤ δ
    filter_upwards [t (ν⁻¹ / (2 * η)) hδ] with m hm
    --> m : ℕ
    --> hm : ((ν⁻¹ / (2 * η)) ^ 2 * (S m).av fun x => (S m).res ν (fun x => U (ker 0 A) n x - E) x ^ 2) ≤ δ
    --> ⊢ (S m).av (Bo (S m) ν A i h) ≤ δ + δ * (S m).av (Wm (S m) i)
    have := k.1
    --> this : Temp h
    grw [bochner _ hν hA n E k.1 k.2.1]; nth_grw 1 [← hm]
    --> ⊢ (-ν⁻¹ * (S m).av fun x => (S m).res ν (fun x => U (ker 0 A) n x - E) x * D2 (S m) i h x) ≤ ((ν⁻¹ / (2 * η)) ^ 2 * (S m).av fun x => (S m).res ν (fun x => U (ker 0 A) n x - E) x ^ 2) + δ * (S m).av (Wm (S m) i)
    rw [← av_cm, ← av_cm, ← av_cm, ← av_add _ (by fp) (by fp)]
    --> ⊢ ((S m).av fun x => -ν⁻¹ * (… * D2 (S m) i h x)) ≤ (S m).av fun x => (ν⁻¹ / (2 * η)) ^ 2 * … + δ * Wm (S m) i x
    refine av_le _ fun x => ?_
    --> x : Cfg N
    --> ⊢ -ν⁻¹ * ((S m).res ν (fun x => U (ker 0 A) n x - E) x * D2 (S m) i h x) ≤ (ν⁻¹ / (2 * η)) ^ 2 * (S m).res ν (fun x => U (ker 0 A) n x - E) x ^ 2 + δ * Wm (S m) i x
    have : 0 ≤ Wm (S m) i x := by unfold Wm; /-> ⊢ 0 ≤ 1 + ∑ a, (P1 (S m) (i, a) x ^ 4 + ∑ b, P2 (S m) (i, a) (i, b) x ^ 2) -/ positivity
    grw [← l, mul_assoc (η ^ 2), ← hC]
    --> ⊢ … ≤ … + η ^ 2 * D2 (S m) i h x ^ 2
    generalize (S m).res ν _ x = r
    --> r : ℝ  ⊢ -ν⁻¹ * (r * D2 (S m) i h x) ≤ (ν⁻¹ / (2 * η)) ^ 2 * r ^ 2 + η ^ 2 * D2 (S m) i h x ^ 2
    field_simp; /-> ⊢ -(ν * r * D2 (S m) i h x * 2 ^ 2 * η ^ 2) ≤ r ^ 2 + ν ^ 2 * D2 (S m) i h x ^ 2 * 2 ^ 2 * η ^ 4 -/ linarith [sq_nonneg (r + 2 * ν * η ^ 2 * D2 (S m) i h x)]
  have w (i) : ∀ᶠ k in atTop, (S k).av (Wm (S k) i) ≤ 4 + 16 * √π ^ 3 * ν⁻¹ := by
    filter_upwards [b i _ (.const zero_le_one) (δ := 1 / 4) (by norm_num)] with k h
    --> k : ℕ;  h : (S k).av (Bo (S k) ν A i fun x => 1) ≤ 1 / 4 + 1 / 4 * (S k).av (Wm (S k) i)
    have := av_le (S k) (f := fun x => 2 * row (S k) i x - ν⁻¹ * (4 * √π ^ 3)) (g := Bo (S k) ν A i fun _ => 1) fun x => by
      --> x : Cfg N  ⊢ 2 * row (S k) i x - ν⁻¹ * (4 * √π ^ 3) ≤ Bo (S k) ν A i (fun x => 1) x
      unfold Bo; grw [← Finset.sum_nonneg fun _ _ => (G_pos _ _).le]; /-> ⊢ … ≤ tau (S k) i x * LL (S k) (fun x => 1) x + 2 * (row (S k) i x * (fun x => 1) x) - ν⁻¹ * ((4 * √π ^ 3 - 4 * A ^ 3 * 0) * (fun x => 1) x) -/ simp [LL, Dv]
    --> this : ((S k).av fun x => 2 * row (S k) i x - ν⁻¹ * (4 * √π ^ 3)) ≤ (S k).av (Bo (S k) ν A i fun x => 1)
    avs at this; /-> this : 2 * (S k).av (row (S k) i) - ν⁻¹ * (4 * √π ^ 3) ≤ (S k).av (Bo (S k) ν A i fun x => 1) -/ linarith [Wm_le (S k) i]
  refine ⟨E, h1, atTop.map S, inferInstance, ?_, fun i h k δ hδ => ?_⟩ <;> rw [eventually_map]
  --> ⊢ ∀ᶠ (a : ℕ) in atTop, (S a).en ν (U (ker 0 A) n) ≤ E + 1 ∧ E' - 1 ≤ (S a).en ν' (U (ker 0 A) n) ∧ ∀ (i : Fin N), (S a).av (Wm (S a) i) ≤ 4 + 16 * √π ^ 3 * ν⁻¹
  · filter_upwards [eventually_all.2 w, t 1 one_pos] with k w h
    --> k : ℕ;  w : ∀ (i : Fin N), (S k).av (Wm (S k) i) ≤ 4 + 16 * √π ^ 3 * ν⁻¹
    --> h : (1 ^ 2 * (S k).av fun x => (S k).res ν (fun x => U (ker 0 A) n x - E) x ^ 2) ≤ 1
    --> ⊢ (S k).en ν (U (ker 0 A) n) ≤ E + 1 ∧ E' - 1 ≤ (S k).en ν' (U (ker 0 A) n) ∧ ∀ (i : Fin N), (S k).av (Wm (S k) i) ≤ 4 + 16 * √π ^ 3 * ν⁻¹
    refine ⟨?_, s2 k, w⟩
    --> ⊢ (S k).en ν (U (ker 0 A) n) ≤ E + 1
    have := av_le (S k) (f := fun x => 2 * (ν * ∑ a, (P1 (S k) a x ^ 2 - Dv (S k) a (P1 (S k) a) x) + U (ker 0 A) n x - E)) (g := fun x => (S k).res ν (fun x => U (ker 0 A) n x - E) x ^ 2 + 1 ^ 2) fun x => by
      --> x : Cfg N
      --> ⊢ 2 * (ν * ∑ a, (P1 (S k) a x ^ 2 - Dv (S k) a (P1 (S k) a) x) + U (ker 0 A) n x - E) ≤ (S k).res ν (fun x => U (ker 0 A) n x - E) x ^ 2 + 1 ^ 2
      grw [← two_mul_le_add_sq]; simp only [State.res, Dv, P1, Finset.sum_add_distrib, Finset.sum_sub_distrib, sq, mul_assoc, ← Finset.mul_sum]; /-> ⊢ 2 * (ν * (∑ x_1, pd x_1 (S k).L x * pd x_1 (S k).L x - (∑ x_1, pd x_1 (pd x_1 (S k).L) x + 2 * ∑ i, pd i (S k).L x * pd i (S k).L x)) + U (ker 0 A) n x - E) ≤ 2 * ((U (ker 0 A) n x - E - ν * (∑ x_1, pd x_1 (pd x_1 (S k).L) x + ∑ x_1, pd x_1 (S k).L x * pd x_1 (S k).L x)) * 1) -/ linarith
    --> this : ((S k).av fun x => 2 * (ν * ∑ a, (P1 (S k) a x ^ 2 - Dv (S k) a (P1 (S k) a) x) + U (ker 0 A) n x - E)) ≤ (S k).av fun x => (S k).res ν (fun x => U (ker 0 A) n x - E) x ^ 2 + 1 ^ 2
    avs at this; simp only [av_dv _ (temp_P1 _ _), sub_zero] at this
    --> this : 2 * ((ν * ∑ x, (S k).av fun x_1 => P1 (S k) x x_1 ^ 2) + (S k).av (U (ker 0 A) n) - E) ≤ ((S k).av fun x => …) + 1 ^ 2
    simp only [State.en, P1] at this ⊢; /-> this : 2 * ((ν * ∑ x, (S k).av fun x_1 => pd x (S k).L x_1 ^ 2) + (S k).av (U (ker 0 A) n) - E) ≤ …  ⊢ (ν * ∑ a, (S k).av fun x => pd a (S k).L x ^ 2) + (S k).av (U (ker 0 A) n) ≤ E + 1 -/ linarith
  --> i : Fin N;  h : Cfg N → ℝ;  k : B2 h;  δ : ℝ;  hδ : δ > 0
  --> ⊢ ∀ᶠ (a : ℕ) in atTop, (S a).av (Bo (S a) ν A i h) ≤ δ
  obtain ⟨η, hη, l⟩ := exists_pos_mul_lt hδ (5 + 16 * √π ^ 3 * ν⁻¹)
  --> η : ℝ;  hη : 0 < η;  l : (5 + 16 * √π ^ 3 * ν⁻¹) * η < δ
  filter_upwards [w i, b i h k hη] with k w b
  --> k : ℕ;  w : (S k).av (Wm (S k) i) ≤ 4 + 16 * √π ^ 3 * ν⁻¹
  --> b : (S k).av (Bo (S k) ν A i h) ≤ η + η * (S k).av (Wm (S k) i)  ⊢ (S k).av (Bo (S k) ν A i h) ≤ δ
  grw [b, w]; /-> ⊢ η + η * (4 + 16 * √π ^ 3 * ν⁻¹) ≤ δ -/ linarith
end Wig
end

/-! ## Data -/
noncomputable section
namespace Wig
abbrev Pol := List (Int × List ℕ)
abbrev Tm := Int × List ℕ × List ℕ × List (Fin 3) × ℕ
def mi (v : ℕ) : List (Fin 6) := (cond (Nat.ble 45 v) (cond (Nat.ble 68 v) (cond (Nat.ble 79 v) (cond (Nat.ble 85 v) (cond (Nat.ble 88 v) (cond (Nat.ble 89 v) (cond (Nat.ble 90 v) [] [5, 5, 5]) [4, 5, 5]) (cond (Nat.ble 86 v) (cond (Nat.ble 87 v) [4, 4, 5] [4, 4, 4]) [3, 5, 5])) (cond (Nat.ble 82 v) (cond (Nat.ble 83 v) (cond (Nat.ble 84 v) [3, 4, 5] [3, 4, 4]) [3, 3, 5]) (cond (Nat.ble 80 v) (cond (Nat.ble 81 v) [3, 3, 4] [3, 3, 3]) [2, 5, 5]))) (cond (Nat.ble 73 v) (cond (Nat.ble 76 v) (cond (Nat.ble 77 v) (cond (Nat.ble 78 v) [2, 4, 5] [2, 4, 4]) [2, 3, 5]) (cond (Nat.ble 74 v) (cond (Nat.ble 75 v) [2, 3, 4] [2, 3, 3]) [2, 2, 5])) (cond (Nat.ble 70 v) (cond (Nat.ble 71 v) (cond (Nat.ble 72 v) [2, 2, 4] [2, 2, 3]) [2, 2, 2]) (cond (Nat.ble 69 v) [1, 5, 5] [1, 4, 5])))) (cond (Nat.ble 56 v) (cond (Nat.ble 62 v) (cond (Nat.ble 65 v) (cond (Nat.ble 66 v) (cond (Nat.ble 67 v) [1, 4, 4] [1, 3, 5]) [1, 3, 4]) (cond (Nat.ble 63 v) (cond (Nat.ble 64 v) [1, 3, 3] [1, 2, 5]) [1, 2, 4])) (cond (Nat.ble 59 v) (cond (Nat.ble 60 v) (cond (Nat.ble 61 v) [1, 2, 3] [1, 2, 2]) [1, 1, 5]) (cond (Nat.ble 57 v) (cond (Nat.ble 58 v) [1, 1, 4] [1, 1, 3]) [1, 1, 2]))) (cond (Nat.ble 50 v) (cond (Nat.ble 53 v) (cond (Nat.ble 54 v) (cond (Nat.ble 55 v) [1, 1, 1] [0, 5, 5]) [0, 4, 5]) (cond (Nat.ble 51 v) (cond (Nat.ble 52 v) [0, 4, 4] [0, 3, 5]) [0, 3, 4])) (cond (Nat.ble 47 v) (cond (Nat.ble 48 v) (cond (Nat.ble 49 v) [0, 3, 3] [0, 2, 5]) [0, 2, 4]) (cond (Nat.ble 46 v) [0, 2, 3] [0, 2, 2]))))) (cond (Nat.ble 22 v) (cond (Nat.ble 33 v) (cond (Nat.ble 39 v) (cond (Nat.ble 42 v) (cond (Nat.ble 43 v) (cond (Nat.ble 44 v) [0, 1, 5] [0, 1, 4]) [0, 1, 3]) (cond (Nat.ble 40 v) (cond (Nat.ble 41 v) [0, 1, 2] [0, 1, 1]) [0, 0, 5])) (cond (Nat.ble 36 v) (cond (Nat.ble 37 v) (cond (Nat.ble 38 v) [0, 0, 4] [0, 0, 3]) [0, 0, 2]) (cond (Nat.ble 34 v) (cond (Nat.ble 35 v) [0, 0, 1] [0, 0, 0]) [2, 5]))) (cond (Nat.ble 27 v) (cond (Nat.ble 30 v) (cond (Nat.ble 31 v) (cond (Nat.ble 32 v) [2, 4] [2, 3]) [1, 5]) (cond (Nat.ble 28 v) (cond (Nat.ble 29 v) [1, 4] [1, 3]) [0, 5])) (cond (Nat.ble 24 v) (cond (Nat.ble 25 v) (cond (Nat.ble 26 v) [0, 4] [0, 3]) []) (cond (Nat.ble 23 v) [] [5, 5])))) (cond (Nat.ble 11 v) (cond (Nat.ble 16 v) (cond (Nat.ble 19 v) (cond (Nat.ble 20 v) (cond (Nat.ble 21 v) [4, 5] [4, 4]) [3, 5]) (cond (Nat.ble 17 v) (cond (Nat.ble 18 v) [3, 4] [3, 3]) [5])) (cond (Nat.ble 13 v) (cond (Nat.ble 14 v) (cond (Nat.ble 15 v) [4] [3]) []) (cond (Nat.ble 12 v) [] [2, 2]))) (cond (Nat.ble 5 v) (cond (Nat.ble 8 v) (cond (Nat.ble 9 v) (cond (Nat.ble 10 v) [1, 2] [1, 1]) [0, 2]) (cond (Nat.ble 6 v) (cond (Nat.ble 7 v) [0, 1] [0, 0]) [2])) (cond (Nat.ble 2 v) (cond (Nat.ble 3 v) (cond (Nat.ble 4 v) [1] [0]) []) [])))))
def nx0 (v : ℕ) : ℕ := (cond (Nat.ble 17 v) (cond (Nat.ble 25 v) (cond (Nat.ble 29 v) (cond (Nat.ble 31 v) (cond (Nat.ble 32 v) (cond (Nat.ble 33 v) 48 47) 46) (cond (Nat.ble 30 v) 44 43)) (cond (Nat.ble 27 v) (cond (Nat.ble 28 v) 42 39) (cond (Nat.ble 26 v) 38 37))) (cond (Nat.ble 21 v) (cond (Nat.ble 23 v) 12 (cond (Nat.ble 22 v) 54 53)) (cond (Nat.ble 19 v) (cond (Nat.ble 20 v) 52 51) (cond (Nat.ble 18 v) 50 49)))) (cond (Nat.ble 8 v) (cond (Nat.ble 12 v) (cond (Nat.ble 14 v) (cond (Nat.ble 15 v) (cond (Nat.ble 16 v) 27 26) 25) 12) (cond (Nat.ble 10 v) (cond (Nat.ble 11 v) 45 41) (cond (Nat.ble 9 v) 40 36))) (cond (Nat.ble 4 v) (cond (Nat.ble 6 v) (cond (Nat.ble 7 v) 35 34) (cond (Nat.ble 5 v) 8 7)) (cond (Nat.ble 2 v) (cond (Nat.ble 3 v) 6 12) 12))))
def nx1 (v : ℕ) : ℕ := (cond (Nat.ble 17 v) (cond (Nat.ble 25 v) (cond (Nat.ble 29 v) (cond (Nat.ble 31 v) (cond (Nat.ble 32 v) (cond (Nat.ble 33 v) 63 62) 61) (cond (Nat.ble 30 v) 59 58)) (cond (Nat.ble 27 v) (cond (Nat.ble 28 v) 57 44) (cond (Nat.ble 26 v) 43 42))) (cond (Nat.ble 21 v) (cond (Nat.ble 23 v) 12 (cond (Nat.ble 22 v) 69 68)) (cond (Nat.ble 19 v) (cond (Nat.ble 20 v) 67 66) (cond (Nat.ble 18 v) 65 64)))) (cond (Nat.ble 8 v) (cond (Nat.ble 12 v) (cond (Nat.ble 14 v) (cond (Nat.ble 15 v) (cond (Nat.ble 16 v) 30 29) 28) 12) (cond (Nat.ble 10 v) (cond (Nat.ble 11 v) 60 56) (cond (Nat.ble 9 v) 55 41))) (cond (Nat.ble 4 v) (cond (Nat.ble 6 v) (cond (Nat.ble 7 v) 40 35) (cond (Nat.ble 5 v) 10 9)) (cond (Nat.ble 2 v) (cond (Nat.ble 3 v) 7 12) 12))))
def nx2 (v : ℕ) : ℕ := (cond (Nat.ble 17 v) (cond (Nat.ble 25 v) (cond (Nat.ble 29 v) (cond (Nat.ble 31 v) (cond (Nat.ble 32 v) (cond (Nat.ble 33 v) 73 72) 71) (cond (Nat.ble 30 v) 63 62)) (cond (Nat.ble 27 v) (cond (Nat.ble 28 v) 61 48) (cond (Nat.ble 26 v) 47 46))) (cond (Nat.ble 21 v) (cond (Nat.ble 23 v) 12 (cond (Nat.ble 22 v) 79 78)) (cond (Nat.ble 19 v) (cond (Nat.ble 20 v) 77 76) (cond (Nat.ble 18 v) 75 74)))) (cond (Nat.ble 8 v) (cond (Nat.ble 12 v) (cond (Nat.ble 14 v) (cond (Nat.ble 15 v) (cond (Nat.ble 16 v) 33 32) 31) 12) (cond (Nat.ble 10 v) (cond (Nat.ble 11 v) 70 60) (cond (Nat.ble 9 v) 56 45))) (cond (Nat.ble 4 v) (cond (Nat.ble 6 v) (cond (Nat.ble 7 v) 41 36) (cond (Nat.ble 5 v) 11 10)) (cond (Nat.ble 2 v) (cond (Nat.ble 3 v) 8 12) 12))))
def nx3 (v : ℕ) : ℕ := (cond (Nat.ble 17 v) (cond (Nat.ble 25 v) (cond (Nat.ble 29 v) (cond (Nat.ble 31 v) (cond (Nat.ble 32 v) (cond (Nat.ble 33 v) 76 75) 74) (cond (Nat.ble 30 v) 66 65)) (cond (Nat.ble 27 v) (cond (Nat.ble 28 v) 64 51) (cond (Nat.ble 26 v) 50 49))) (cond (Nat.ble 21 v) (cond (Nat.ble 23 v) 12 (cond (Nat.ble 22 v) 85 84)) (cond (Nat.ble 19 v) (cond (Nat.ble 20 v) 83 82) (cond (Nat.ble 18 v) 81 80)))) (cond (Nat.ble 8 v) (cond (Nat.ble 12 v) (cond (Nat.ble 14 v) (cond (Nat.ble 15 v) (cond (Nat.ble 16 v) 19 18) 17) 12) (cond (Nat.ble 10 v) (cond (Nat.ble 11 v) 71 61) (cond (Nat.ble 9 v) 57 46))) (cond (Nat.ble 4 v) (cond (Nat.ble 6 v) (cond (Nat.ble 7 v) 42 37) (cond (Nat.ble 5 v) 31 28)) (cond (Nat.ble 2 v) (cond (Nat.ble 3 v) 25 12) 12))))
def nx4 (v : ℕ) : ℕ := (cond (Nat.ble 17 v) (cond (Nat.ble 25 v) (cond (Nat.ble 29 v) (cond (Nat.ble 31 v) (cond (Nat.ble 32 v) (cond (Nat.ble 33 v) 78 77) 75) (cond (Nat.ble 30 v) 68 67)) (cond (Nat.ble 27 v) (cond (Nat.ble 28 v) 65 53) (cond (Nat.ble 26 v) 52 50))) (cond (Nat.ble 21 v) (cond (Nat.ble 23 v) 12 (cond (Nat.ble 22 v) 88 87)) (cond (Nat.ble 19 v) (cond (Nat.ble 20 v) 86 84) (cond (Nat.ble 18 v) 83 81)))) (cond (Nat.ble 8 v) (cond (Nat.ble 12 v) (cond (Nat.ble 14 v) (cond (Nat.ble 15 v) (cond (Nat.ble 16 v) 21 20) 18) 12) (cond (Nat.ble 10 v) (cond (Nat.ble 11 v) 72 62) (cond (Nat.ble 9 v) 58 47))) (cond (Nat.ble 4 v) (cond (Nat.ble 6 v) (cond (Nat.ble 7 v) 43 38) (cond (Nat.ble 5 v) 32 29)) (cond (Nat.ble 2 v) (cond (Nat.ble 3 v) 26 12) 12))))
def nx5 (v : ℕ) : ℕ := (cond (Nat.ble 17 v) (cond (Nat.ble 25 v) (cond (Nat.ble 29 v) (cond (Nat.ble 31 v) (cond (Nat.ble 32 v) (cond (Nat.ble 33 v) 79 78) 76) (cond (Nat.ble 30 v) 69 68)) (cond (Nat.ble 27 v) (cond (Nat.ble 28 v) 66 54) (cond (Nat.ble 26 v) 53 51))) (cond (Nat.ble 21 v) (cond (Nat.ble 23 v) 12 (cond (Nat.ble 22 v) 89 88)) (cond (Nat.ble 19 v) (cond (Nat.ble 20 v) 87 85) (cond (Nat.ble 18 v) 84 82)))) (cond (Nat.ble 8 v) (cond (Nat.ble 12 v) (cond (Nat.ble 14 v) (cond (Nat.ble 15 v) (cond (Nat.ble 16 v) 22 21) 19) 12) (cond (Nat.ble 10 v) (cond (Nat.ble 11 v) 73 63) (cond (Nat.ble 9 v) 59 48))) (cond (Nat.ble 4 v) (cond (Nat.ble 6 v) (cond (Nat.ble 7 v) 44 39) (cond (Nat.ble 5 v) 33 30)) (cond (Nat.ble 2 v) (cond (Nat.ble 3 v) 27 12) 12))))
def nx (a v : ℕ) : ℕ := match a with | 0 => nx0 v | 1 => nx1 v | 2 => nx2 v | 3 => nx3 v | 4 => nx4 v | _ => nx5 v
def rot0 (c s : ℝ) (e : ℕ → ℝ) : ℕ → ℝ
  | 0 => 1 * e 0 * c + -1 * e 2 * s
  | 1 => 1 * e 1
  | 2 => 1 * e 2 * c + 1 * e 0 * s
  | 3 => 1 * e 3 * c + -1 * e 5 * s
  | 4 => 1 * e 4
  | 5 => 1 * e 5 * c + 1 * e 3 * s
  | 6 => 1 * e 6 * c * c + -2 * e 8 * c * s + 1 * e 11 * s * s
  | 7 => 1 * e 7 * c + -1 * e 10 * s
  | 8 => 1 * e 8 * c * c + 1 * e 6 * c * s + -1 * e 11 * c * s + -1 * e 8 * s * s
  | 9 => 1 * e 9
  | 10 => 1 * e 10 * c + 1 * e 7 * s
  | 11 => 1 * e 11 * c * c + 2 * e 8 * c * s + 1 * e 6 * s * s
  | 12 => 1 * e 12
  | 13 => 1 * e 13
  | 14 => 1 * e 14 * c + -1 * e 16 * s
  | 15 => 1 * e 15
  | 16 => 1 * e 16 * c + 1 * e 14 * s
  | 17 => 1 * e 17 * c * c + -2 * e 19 * c * s + 1 * e 22 * s * s
  | 18 => 1 * e 18 * c + -1 * e 21 * s
  | 19 => 1 * e 19 * c * c + 1 * e 17 * c * s + -1 * e 22 * c * s + -1 * e 19 * s * s
  | 20 => 1 * e 20
  | 21 => 1 * e 21 * c + 1 * e 18 * s
  | 22 => 1 * e 22 * c * c + 2 * e 19 * c * s + 1 * e 17 * s * s
  | 23 => 1 * e 23
  | 24 => 1 * e 24
  | 25 => 1 * e 25 * c * c + -1 * e 27 * c * s + -1 * e 31 * c * s + 1 * e 33 * s * s
  | 26 => 1 * e 26 * c + -1 * e 32 * s
  | 27 => 1 * e 27 * c * c + 1 * e 25 * c * s + -1 * e 33 * c * s + -1 * e 31 * s * s
  | 28 => 1 * e 28 * c + -1 * e 30 * s
  | 29 => 1 * e 29
  | 30 => 1 * e 30 * c + 1 * e 28 * s
  | 31 => 1 * e 31 * c * c + -1 * e 33 * c * s + 1 * e 25 * c * s + -1 * e 27 * s * s
  | 32 => 1 * e 32 * c + 1 * e 26 * s
  | 33 => 1 * e 33 * c * c + 1 * e 31 * c * s + 1 * e 27 * c * s + 1 * e 25 * s * s
  | v + 34 => e (v + 34)
def lie0 (v : ℕ) : Pol := (cond (Nat.ble 17 v) (cond (Nat.ble 26 v) (cond (Nat.ble 30 v) (cond (Nat.ble 32 v) (cond (Nat.ble 33 v) (cond (Nat.ble 34 v) [] [(.ofNat 1,[31]),(.ofNat 1,[27])]) [(.ofNat 1,[26])]) (cond (Nat.ble 31 v) [(.negSucc 0,[33]),(.ofNat 1,[25])] [(.ofNat 1,[28])])) (cond (Nat.ble 28 v) (cond (Nat.ble 29 v) [] [(.negSucc 0,[30])]) (cond (Nat.ble 27 v) [(.ofNat 1,[25]),(.negSucc 0,[33])] [(.negSucc 0,[32])]))) (cond (Nat.ble 21 v) (cond (Nat.ble 23 v) (cond (Nat.ble 24 v) (cond (Nat.ble 25 v) [(.negSucc 0,[27]),(.negSucc 0,[31])] []) []) (cond (Nat.ble 22 v) [(.ofNat 2,[19])] [(.ofNat 1,[18])])) (cond (Nat.ble 19 v) (cond (Nat.ble 20 v) [] [(.ofNat 1,[17]),(.negSucc 0,[22])]) (cond (Nat.ble 18 v) [(.negSucc 0,[21])] [(.negSucc 1,[19])])))) (cond (Nat.ble 8 v) (cond (Nat.ble 12 v) (cond (Nat.ble 14 v) (cond (Nat.ble 15 v) (cond (Nat.ble 16 v) [(.ofNat 1,[14])] []) [(.negSucc 0,[16])]) []) (cond (Nat.ble 10 v) (cond (Nat.ble 11 v) [(.ofNat 2,[8])] [(.ofNat 1,[7])]) (cond (Nat.ble 9 v) [] [(.ofNat 1,[6]),(.negSucc 0,[11])]))) (cond (Nat.ble 4 v) (cond (Nat.ble 6 v) (cond (Nat.ble 7 v) [(.negSucc 0,[10])] [(.negSucc 1,[8])]) (cond (Nat.ble 5 v) [(.ofNat 1,[3])] [])) (cond (Nat.ble 2 v) (cond (Nat.ble 3 v) [(.negSucc 0,[5])] [(.ofNat 1,[0])]) (cond (Nat.ble 1 v) [] [(.negSucc 0,[2])])))))
def rot1 (c s : ℝ) (e : ℕ → ℝ) : ℕ → ℝ
  | 0 => 1 * e 0
  | 1 => 1 * e 1 * c + -1 * e 2 * s
  | 2 => 1 * e 2 * c + 1 * e 1 * s
  | 3 => 1 * e 3
  | 4 => 1 * e 4 * c + -1 * e 5 * s
  | 5 => 1 * e 5 * c + 1 * e 4 * s
  | 6 => 1 * e 6
  | 7 => 1 * e 7 * c + -1 * e 8 * s
  | 8 => 1 * e 8 * c + 1 * e 7 * s
  | 9 => 1 * e 9 * c * c + -2 * e 10 * c * s + 1 * e 11 * s * s
  | 10 => 1 * e 10 * c * c + 1 * e 9 * c * s + -1 * e 11 * c * s + -1 * e 10 * s * s
  | 11 => 1 * e 11 * c * c + 2 * e 10 * c * s + 1 * e 9 * s * s
  | 12 => 1 * e 12
  | 13 => 1 * e 13
  | 14 => 1 * e 14
  | 15 => 1 * e 15 * c + -1 * e 16 * s
  | 16 => 1 * e 16 * c + 1 * e 15 * s
  | 17 => 1 * e 17
  | 18 => 1 * e 18 * c + -1 * e 19 * s
  | 19 => 1 * e 19 * c + 1 * e 18 * s
  | 20 => 1 * e 20 * c * c + -2 * e 21 * c * s + 1 * e 22 * s * s
  | 21 => 1 * e 21 * c * c + 1 * e 20 * c * s + -1 * e 22 * c * s + -1 * e 21 * s * s
  | 22 => 1 * e 22 * c * c + 2 * e 21 * c * s + 1 * e 20 * s * s
  | 23 => 1 * e 23
  | 24 => 1 * e 24
  | 25 => 1 * e 25
  | 26 => 1 * e 26 * c + -1 * e 27 * s
  | 27 => 1 * e 27 * c + 1 * e 26 * s
  | 28 => 1 * e 28 * c + -1 * e 31 * s
  | 29 => 1 * e 29 * c * c + -1 * e 30 * c * s + -1 * e 32 * c * s + 1 * e 33 * s * s
  | 30 => 1 * e 30 * c * c + 1 * e 29 * c * s + -1 * e 33 * c * s + -1 * e 32 * s * s
  | 31 => 1 * e 31 * c + 1 * e 28 * s
  | 32 => 1 * e 32 * c * c + -1 * e 33 * c * s + 1 * e 29 * c * s + -1 * e 30 * s * s
  | 33 => 1 * e 33 * c * c + 1 * e 32 * c * s + 1 * e 30 * c * s + 1 * e 29 * s * s
  | v + 34 => e (v + 34)
def lie1 (v : ℕ) : Pol := (cond (Nat.ble 17 v) (cond (Nat.ble 26 v) (cond (Nat.ble 30 v) (cond (Nat.ble 32 v) (cond (Nat.ble 33 v) (cond (Nat.ble 34 v) [] [(.ofNat 1,[32]),(.ofNat 1,[30])]) [(.negSucc 0,[33]),(.ofNat 1,[29])]) (cond (Nat.ble 31 v) [(.ofNat 1,[28])] [(.ofNat 1,[29]),(.negSucc 0,[33])])) (cond (Nat.ble 28 v) (cond (Nat.ble 29 v) [(.negSucc 0,[30]),(.negSucc 0,[32])] [(.negSucc 0,[31])]) (cond (Nat.ble 27 v) [(.ofNat 1,[26])] [(.negSucc 0,[27])]))) (cond (Nat.ble 21 v) (cond (Nat.ble 23 v) [] (cond (Nat.ble 22 v) [(.ofNat 2,[21])] [(.ofNat 1,[20]),(.negSucc 0,[22])])) (cond (Nat.ble 19 v) (cond (Nat.ble 20 v) [(.negSucc 1,[21])] [(.ofNat 1,[18])]) (cond (Nat.ble 18 v) [(.negSucc 0,[19])] [])))) (cond (Nat.ble 8 v) (cond (Nat.ble 12 v) (cond (Nat.ble 14 v) (cond (Nat.ble 15 v) (cond (Nat.ble 16 v) [(.ofNat 1,[15])] [(.negSucc 0,[16])]) []) []) (cond (Nat.ble 10 v) (cond (Nat.ble 11 v) [(.ofNat 2,[10])] [(.ofNat 1,[9]),(.negSucc 0,[11])]) (cond (Nat.ble 9 v) [(.negSucc 1,[10])] [(.ofNat 1,[7])]))) (cond (Nat.ble 4 v) (cond (Nat.ble 6 v) (cond (Nat.ble 7 v) [(.negSucc 0,[8])] []) (cond (Nat.ble 5 v) [(.ofNat 1,[4])] [(.negSucc 0,[5])])) (cond (Nat.ble 2 v) (cond (Nat.ble 3 v) [] [(.ofNat 1,[1])]) (cond (Nat.ble 1 v) [(.negSucc 0,[2])] [])))))
def fe0 : List (List Pol) := [[[(.ofNat 1,[])]],[[(.ofNat 1,[5]),(.negSucc 0,[16])]],[[(.ofNat 1,[11]),(.ofNat 1,[22])]],[[(.ofNat 1,[6]),(.ofNat 1,[9]),(.ofNat 1,[17]),(.ofNat 1,[20])]],[[(.ofNat 1,[5, 5]),(.ofNat 1,[16, 16])]],[[(.ofNat 1,[3, 3]),(.ofNat 1,[4, 4]),(.ofNat 1,[14, 14]),(.ofNat 1,[15, 15])]],[[(.ofNat 1,[33])]],[[(.ofNat 1,[25]),(.ofNat 1,[29])]],[[(.ofNat 1,[5, 16])]],[[(.ofNat 1,[3, 14]),(.ofNat 1,[4, 15])]]]
def fe1 : List (List Pol) := [[[(.ofNat 1,[5]),(.ofNat 1,[16])]],[[(.ofNat 1,[11]),(.negSucc 0,[22])]],[[(.ofNat 1,[6]),(.ofNat 1,[9]),(.negSucc 0,[17]),(.negSucc 0,[20])]],[[(.ofNat 1,[5, 5]),(.negSucc 0,[16, 16])]],[[(.ofNat 1,[3, 3]),(.ofNat 1,[4, 4]),(.negSucc 0,[14, 14]),(.negSucc 0,[15, 15])]]]
def fe2 : List (List Pol) := [[[(.ofNat 1,[3]),(.negSucc 0,[14])],[(.ofNat 1,[4]),(.negSucc 0,[15])]],[[(.ofNat 1,[8]),(.ofNat 1,[19])],[(.ofNat 1,[10]),(.ofNat 1,[21])]],[[(.ofNat 1,[3, 5]),(.ofNat 1,[14, 16])],[(.ofNat 1,[4, 5]),(.ofNat 1,[15, 16])]],[[(.ofNat 1,[27]),(.ofNat 1,[31])],[(.ofNat 1,[30]),(.ofNat 1,[32])]],[[(.ofNat 1,[3, 16]),(.ofNat 1,[5, 14])],[(.ofNat 1,[4, 16]),(.ofNat 1,[5, 15])]]]
def fe3 : List (List Pol) := [[[(.ofNat 1,[3]),(.ofNat 1,[14])],[(.ofNat 1,[4]),(.ofNat 1,[15])]],[[(.ofNat 1,[8]),(.negSucc 0,[19])],[(.ofNat 1,[10]),(.negSucc 0,[21])]],[[(.ofNat 1,[3, 5]),(.negSucc 0,[14, 16])],[(.ofNat 1,[4, 5]),(.negSucc 0,[15, 16])]],[[(.ofNat 1,[27]),(.negSucc 0,[31])],[(.ofNat 1,[30]),(.negSucc 0,[32])]],[[(.ofNat 1,[3, 16]),(.negSucc 0,[5, 14])],[(.ofNat 1,[4, 16]),(.negSucc 0,[5, 15])]]]
def fe4 : List (List Pol) := [[[(.ofNat 1,[6]),(.negSucc 0,[9]),(.ofNat 1,[17]),(.negSucc 0,[20])],[(.ofNat 2,[7]),(.ofNat 2,[18])]],[[(.ofNat 1,[3, 3]),(.negSucc 0,[4, 4]),(.ofNat 1,[14, 14]),(.negSucc 0,[15, 15])],[(.ofNat 2,[3, 4]),(.ofNat 2,[14, 15])]],[[(.ofNat 1,[25]),(.negSucc 0,[29])],[(.ofNat 1,[26]),(.ofNat 1,[28])]],[[(.ofNat 1,[3, 14]),(.negSucc 0,[4, 15])],[(.ofNat 1,[3, 15]),(.ofNat 1,[4, 14])]]]
def fe5 : List (List Pol) := [[[(.ofNat 1,[6]),(.negSucc 0,[9]),(.negSucc 0,[17]),(.ofNat 1,[20])],[(.ofNat 2,[7]),(.negSucc 1,[18])]],[[(.ofNat 1,[3, 3]),(.negSucc 0,[4, 4]),(.negSucc 0,[14, 14]),(.ofNat 1,[15, 15])],[(.ofNat 2,[3, 4]),(.negSucc 1,[14, 15])]]]
def fe6 : List (List Pol) := [[[(.ofNat 1,[26]),(.negSucc 0,[28])]],[[(.ofNat 1,[3, 15]),(.negSucc 0,[4, 14])]]]
def fe7 : List (List Pol) := [[]]
def fe8 : List (List Pol) := [[]]
def fe9 : List (List Pol) := [[]]
def fe10 : List (List Pol) := [[[(.ofNat 1,[12])],[(.ofNat 1,[13])]],[[(.negSucc 0,[5, 13])],[(.ofNat 1,[5, 12])]],[[(.ofNat 1,[11, 12])],[(.ofNat 1,[11, 13])]],[[(.ofNat 1,[6, 12]),(.ofNat 1,[9, 12])],[(.ofNat 1,[6, 13]),(.ofNat 1,[9, 13])]],[[(.ofNat 1,[5, 5, 12])],[(.ofNat 1,[5, 5, 13])]],[[(.ofNat 1,[3, 3, 12]),(.ofNat 1,[4, 4, 12])],[(.ofNat 1,[3, 3, 13]),(.ofNat 1,[4, 4, 13])]]]
def fe11 : List (List Pol) := [[[(.negSucc 0,[3, 13])],[(.ofNat 1,[3, 12])],[(.negSucc 0,[4, 13])],[(.ofNat 1,[4, 12])]],[[(.ofNat 1,[8, 12])],[(.ofNat 1,[8, 13])],[(.ofNat 1,[10, 12])],[(.ofNat 1,[10, 13])]],[[(.ofNat 1,[3, 5, 12])],[(.ofNat 1,[3, 5, 13])],[(.ofNat 1,[4, 5, 12])],[(.ofNat 1,[4, 5, 13])]]]
def fe12 : List (List Pol) := [[[(.ofNat 1,[6, 12]),(.negSucc 0,[9, 12])],[(.ofNat 1,[6, 13]),(.negSucc 0,[9, 13])],[(.ofNat 2,[7, 12])],[(.ofNat 2,[7, 13])]],[[(.ofNat 1,[3, 3, 12]),(.negSucc 0,[4, 4, 12])],[(.ofNat 1,[3, 3, 13]),(.negSucc 0,[4, 4, 13])],[(.ofNat 2,[3, 4, 12])],[(.ofNat 2,[3, 4, 13])]]]
def fe13 : List (List Pol) := [[[(.ofNat 1,[])]],[[(.ofNat 1,[5])]],[[(.ofNat 1,[11])]],[[(.ofNat 1,[6]),(.ofNat 1,[9])]],[[(.ofNat 1,[5, 5])]],[[(.ofNat 1,[3, 3]),(.ofNat 1,[4, 4])]]]
def fe14 : List (List Pol) := [[[(.ofNat 1,[3])],[(.ofNat 1,[4])]],[[(.ofNat 1,[8])],[(.ofNat 1,[10])]],[[(.ofNat 1,[3, 5])],[(.ofNat 1,[4, 5])]]]
def fe15 : List (List Pol) := [[[(.ofNat 1,[6]),(.negSucc 0,[9])],[(.ofNat 2,[7])]],[[(.ofNat 1,[3, 3]),(.negSucc 0,[4, 4])],[(.ofNat 2,[3, 4])]]]
def feat := [fe0,fe1,fe2,fe3,fe4,fe5,fe6,fe7,fe8,fe9,fe10,fe11,fe12,fe13,fe14,fe15]
def ft0 : List Tm := [(.ofNat 1,[],[],[],0)]
def ft1 : List Tm := [(.ofNat 1,[],[6],[],1),(.ofNat 1,[],[9],[],1),(.ofNat 1,[],[11],[],1),(.ofNat 1,[6],[],[],1),(.ofNat 1,[9],[],[],1),(.ofNat 1,[11],[],[],1)]
def ft2 : List Tm := [(.ofNat 1,[],[3, 3],[],2),(.ofNat 1,[],[4, 4],[],2),(.ofNat 1,[],[5, 5],[],2),(.ofNat 1,[3, 3],[],[],2),(.ofNat 1,[4, 4],[],[],2),(.ofNat 1,[5, 5],[],[],2)]
def ft3 : List Tm := [(.ofNat 1,[3],[3],[],3),(.ofNat 1,[4],[4],[],3),(.ofNat 1,[5],[5],[],3)]
def ft4 : List Tm := [(.ofNat 1,[6],[6],[],4),(.ofNat 1,[6],[9],[],4),(.ofNat 1,[6],[11],[],4),(.ofNat 1,[9],[6],[],4),(.ofNat 1,[9],[9],[],4),(.ofNat 1,[9],[11],[],4),(.ofNat 1,[11],[6],[],4),(.ofNat 1,[11],[9],[],4),(.ofNat 1,[11],[11],[],4)]
def ft5 : List Tm := [(.ofNat 1,[6],[6],[],5),(.ofNat 2,[7],[7],[],5),(.ofNat 2,[8],[8],[],5),(.ofNat 1,[9],[9],[],5),(.ofNat 2,[10],[10],[],5),(.ofNat 1,[11],[11],[],5)]
def ft6 : List Tm := [(.ofNat 1,[6],[3, 3],[],6),(.ofNat 1,[6],[4, 4],[],6),(.ofNat 1,[6],[5, 5],[],6),(.ofNat 1,[9],[3, 3],[],6),(.ofNat 1,[9],[4, 4],[],6),(.ofNat 1,[9],[5, 5],[],6),(.ofNat 1,[11],[3, 3],[],6),(.ofNat 1,[11],[4, 4],[],6),(.ofNat 1,[11],[5, 5],[],6),(.ofNat 1,[3, 3],[6],[],6),(.ofNat 1,[4, 4],[6],[],6),(.ofNat 1,[5, 5],[6],[],6),(.ofNat 1,[3, 3],[9],[],6),(.ofNat 1,[4, 4],[9],[],6),(.ofNat 1,[5, 5],[9],[],6),(.ofNat 1,[3, 3],[11],[],6),(.ofNat 1,[4, 4],[11],[],6),(.ofNat 1,[5, 5],[11],[],6)]
def ft7 : List Tm := [(.ofNat 1,[6],[3, 3],[],7),(.ofNat 2,[7],[3, 4],[],7),(.ofNat 2,[8],[3, 5],[],7),(.ofNat 1,[9],[4, 4],[],7),(.ofNat 2,[10],[4, 5],[],7),(.ofNat 1,[11],[5, 5],[],7),(.ofNat 1,[3, 3],[6],[],7),(.ofNat 2,[3, 4],[7],[],7),(.ofNat 2,[3, 5],[8],[],7),(.ofNat 1,[4, 4],[9],[],7),(.ofNat 2,[4, 5],[10],[],7),(.ofNat 1,[5, 5],[11],[],7)]
def ft8 : List Tm := [(.ofNat 1,[3, 3],[3, 3],[],8),(.ofNat 1,[3, 3],[4, 4],[],8),(.ofNat 1,[3, 3],[5, 5],[],8),(.ofNat 1,[4, 4],[3, 3],[],8),(.ofNat 1,[4, 4],[4, 4],[],8),(.ofNat 1,[4, 4],[5, 5],[],8),(.ofNat 1,[5, 5],[3, 3],[],8),(.ofNat 1,[5, 5],[4, 4],[],8),(.ofNat 1,[5, 5],[5, 5],[],8)]
def ft9 : List Tm := [(.ofNat 1,[3, 3],[3, 3],[],9),(.ofNat 2,[3, 4],[3, 4],[],9),(.ofNat 2,[3, 5],[3, 5],[],9),(.ofNat 1,[4, 4],[4, 4],[],9),(.ofNat 2,[4, 5],[4, 5],[],9),(.ofNat 1,[5, 5],[5, 5],[],9)]
def ft10 : List Tm := [(.ofNat 1,[],[3],[0],10),(.ofNat 1,[],[4],[1],10),(.ofNat 1,[],[5],[2],10),(.negSucc 0,[3],[],[0],10),(.negSucc 0,[4],[],[1],10),(.negSucc 0,[5],[],[2],10)]
def ft11 : List Tm := [(.ofNat 1,[3],[6],[0],11),(.ofNat 1,[3],[9],[0],11),(.ofNat 1,[3],[11],[0],11),(.ofNat 1,[4],[6],[1],11),(.ofNat 1,[4],[9],[1],11),(.ofNat 1,[4],[11],[1],11),(.ofNat 1,[5],[6],[2],11),(.ofNat 1,[5],[9],[2],11),(.ofNat 1,[5],[11],[2],11),(.negSucc 0,[6],[3],[0],11),(.negSucc 0,[9],[3],[0],11),(.negSucc 0,[11],[3],[0],11),(.negSucc 0,[6],[4],[1],11),(.negSucc 0,[9],[4],[1],11),(.negSucc 0,[11],[4],[1],11),(.negSucc 0,[6],[5],[2],11),(.negSucc 0,[9],[5],[2],11),(.negSucc 0,[11],[5],[2],11)]
def ft12 : List Tm := [(.ofNat 1,[3],[6],[0],12),(.ofNat 1,[3],[7],[1],12),(.ofNat 1,[3],[8],[2],12),(.ofNat 1,[4],[7],[0],12),(.ofNat 1,[4],[9],[1],12),(.ofNat 1,[4],[10],[2],12),(.ofNat 1,[5],[8],[0],12),(.ofNat 1,[5],[10],[1],12),(.ofNat 1,[5],[11],[2],12),(.negSucc 0,[6],[3],[0],12),(.negSucc 0,[7],[3],[1],12),(.negSucc 0,[8],[3],[2],12),(.negSucc 0,[7],[4],[0],12),(.negSucc 0,[9],[4],[1],12),(.negSucc 0,[10],[4],[2],12),(.negSucc 0,[8],[5],[0],12),(.negSucc 0,[10],[5],[1],12),(.negSucc 0,[11],[5],[2],12)]
def ft13 : List Tm := [(.ofNat 1,[3],[3, 3],[0],13),(.ofNat 1,[3],[4, 4],[0],13),(.ofNat 1,[3],[5, 5],[0],13),(.ofNat 1,[4],[3, 3],[1],13),(.ofNat 1,[4],[4, 4],[1],13),(.ofNat 1,[4],[5, 5],[1],13),(.ofNat 1,[5],[3, 3],[2],13),(.ofNat 1,[5],[4, 4],[2],13),(.ofNat 1,[5],[5, 5],[2],13),(.negSucc 0,[3, 3],[3],[0],13),(.negSucc 0,[4, 4],[3],[0],13),(.negSucc 0,[5, 5],[3],[0],13),(.negSucc 0,[3, 3],[4],[1],13),(.negSucc 0,[4, 4],[4],[1],13),(.negSucc 0,[5, 5],[4],[1],13),(.negSucc 0,[3, 3],[5],[2],13),(.negSucc 0,[4, 4],[5],[2],13),(.negSucc 0,[5, 5],[5],[2],13)]
def ft14 : List Tm := [(.ofNat 1,[3],[3, 3],[0],14),(.ofNat 1,[3],[3, 4],[1],14),(.ofNat 1,[3],[3, 5],[2],14),(.ofNat 1,[4],[3, 4],[0],14),(.ofNat 1,[4],[4, 4],[1],14),(.ofNat 1,[4],[4, 5],[2],14),(.ofNat 1,[5],[3, 5],[0],14),(.ofNat 1,[5],[4, 5],[1],14),(.ofNat 1,[5],[5, 5],[2],14),(.negSucc 0,[3, 3],[3],[0],14),(.negSucc 0,[3, 4],[3],[1],14),(.negSucc 0,[3, 5],[3],[2],14),(.negSucc 0,[3, 4],[4],[0],14),(.negSucc 0,[4, 4],[4],[1],14),(.negSucc 0,[4, 5],[4],[2],14),(.negSucc 0,[3, 5],[5],[0],14),(.negSucc 0,[4, 5],[5],[1],14),(.negSucc 0,[5, 5],[5],[2],14)]
def ft15 : List Tm := [(.ofNat 1,[],[6],[0, 0],15),(.ofNat 2,[],[7],[0, 1],15),(.ofNat 2,[],[8],[0, 2],15),(.ofNat 1,[],[9],[1, 1],15),(.ofNat 2,[],[10],[1, 2],15),(.ofNat 1,[],[11],[2, 2],15),(.ofNat 1,[6],[],[0, 0],15),(.ofNat 2,[7],[],[0, 1],15),(.ofNat 2,[8],[],[0, 2],15),(.ofNat 1,[9],[],[1, 1],15),(.ofNat 2,[10],[],[1, 2],15),(.ofNat 1,[11],[],[2, 2],15)]
def ft16 : List Tm := [(.ofNat 1,[],[3, 3],[0, 0],16),(.ofNat 2,[],[3, 4],[0, 1],16),(.ofNat 2,[],[3, 5],[0, 2],16),(.ofNat 1,[],[4, 4],[1, 1],16),(.ofNat 2,[],[4, 5],[1, 2],16),(.ofNat 1,[],[5, 5],[2, 2],16),(.ofNat 1,[3, 3],[],[0, 0],16),(.ofNat 2,[3, 4],[],[0, 1],16),(.ofNat 2,[3, 5],[],[0, 2],16),(.ofNat 1,[4, 4],[],[1, 1],16),(.ofNat 2,[4, 5],[],[1, 2],16),(.ofNat 1,[5, 5],[],[2, 2],16)]
def ft17 : List Tm := [(.ofNat 1,[3],[3],[0, 0],17),(.ofNat 1,[3],[4],[0, 1],17),(.ofNat 1,[3],[5],[0, 2],17),(.ofNat 1,[4],[3],[0, 1],17),(.ofNat 1,[4],[4],[1, 1],17),(.ofNat 1,[4],[5],[1, 2],17),(.ofNat 1,[5],[3],[0, 2],17),(.ofNat 1,[5],[4],[1, 2],17),(.ofNat 1,[5],[5],[2, 2],17)]
def ft18 : List Tm := [(.ofNat 2,[6],[6],[0, 0],18),(.ofNat 1,[6],[9],[0, 0],18),(.ofNat 1,[6],[11],[0, 0],18),(.ofNat 2,[7],[6],[0, 1],18),(.ofNat 2,[7],[9],[0, 1],18),(.ofNat 2,[7],[11],[0, 1],18),(.ofNat 2,[8],[6],[0, 2],18),(.ofNat 2,[8],[9],[0, 2],18),(.ofNat 2,[8],[11],[0, 2],18),(.ofNat 1,[9],[6],[1, 1],18),(.ofNat 2,[9],[9],[1, 1],18),(.ofNat 1,[9],[11],[1, 1],18),(.ofNat 2,[10],[6],[1, 2],18),(.ofNat 2,[10],[9],[1, 2],18),(.ofNat 2,[10],[11],[1, 2],18),(.ofNat 1,[11],[6],[2, 2],18),(.ofNat 1,[11],[9],[2, 2],18),(.ofNat 2,[11],[11],[2, 2],18),(.ofNat 1,[9],[6],[0, 0],18),(.ofNat 1,[11],[6],[0, 0],18),(.ofNat 2,[6],[7],[0, 1],18),(.ofNat 2,[9],[7],[0, 1],18),(.ofNat 2,[11],[7],[0, 1],18),(.ofNat 2,[6],[8],[0, 2],18),(.ofNat 2,[9],[8],[0, 2],18),(.ofNat 2,[11],[8],[0, 2],18),(.ofNat 1,[6],[9],[1, 1],18),(.ofNat 1,[11],[9],[1, 1],18),(.ofNat 2,[6],[10],[1, 2],18),(.ofNat 2,[9],[10],[1, 2],18),(.ofNat 2,[11],[10],[1, 2],18),(.ofNat 1,[6],[11],[2, 2],18),(.ofNat 1,[9],[11],[2, 2],18)]
def ft19 : List Tm := [(.ofNat 1,[6],[6],[0, 0],19),(.ofNat 1,[6],[7],[0, 1],19),(.ofNat 1,[6],[8],[0, 2],19),(.ofNat 1,[7],[7],[0, 0],19),(.ofNat 1,[7],[9],[0, 1],19),(.ofNat 1,[7],[10],[0, 2],19),(.ofNat 1,[8],[8],[0, 0],19),(.ofNat 1,[8],[10],[0, 1],19),(.ofNat 1,[8],[11],[0, 2],19),(.ofNat 1,[7],[6],[0, 1],19),(.ofNat 1,[7],[7],[1, 1],19),(.ofNat 1,[7],[8],[1, 2],19),(.ofNat 1,[9],[7],[0, 1],19),(.ofNat 1,[9],[9],[1, 1],19),(.ofNat 1,[9],[10],[1, 2],19),(.ofNat 1,[10],[8],[0, 1],19),(.ofNat 1,[10],[10],[1, 1],19),(.ofNat 1,[10],[11],[1, 2],19),(.ofNat 1,[8],[6],[0, 2],19),(.ofNat 1,[8],[7],[1, 2],19),(.ofNat 1,[8],[8],[2, 2],19),(.ofNat 1,[10],[7],[0, 2],19),(.ofNat 1,[10],[9],[1, 2],19),(.ofNat 1,[10],[10],[2, 2],19),(.ofNat 1,[11],[8],[0, 2],19),(.ofNat 1,[11],[10],[1, 2],19),(.ofNat 1,[11],[11],[2, 2],19)]
def ft20 : List Tm := [(.ofNat 1,[6],[3, 3],[0, 0],20),(.ofNat 1,[6],[4, 4],[0, 0],20),(.ofNat 1,[6],[5, 5],[0, 0],20),(.ofNat 2,[7],[3, 3],[0, 1],20),(.ofNat 2,[7],[4, 4],[0, 1],20),(.ofNat 2,[7],[5, 5],[0, 1],20),(.ofNat 2,[8],[3, 3],[0, 2],20),(.ofNat 2,[8],[4, 4],[0, 2],20),(.ofNat 2,[8],[5, 5],[0, 2],20),(.ofNat 1,[9],[3, 3],[1, 1],20),(.ofNat 1,[9],[4, 4],[1, 1],20),(.ofNat 1,[9],[5, 5],[1, 1],20),(.ofNat 2,[10],[3, 3],[1, 2],20),(.ofNat 2,[10],[4, 4],[1, 2],20),(.ofNat 2,[10],[5, 5],[1, 2],20),(.ofNat 1,[11],[3, 3],[2, 2],20),(.ofNat 1,[11],[4, 4],[2, 2],20),(.ofNat 1,[11],[5, 5],[2, 2],20),(.ofNat 1,[3, 3],[6],[0, 0],20),(.ofNat 1,[4, 4],[6],[0, 0],20),(.ofNat 1,[5, 5],[6],[0, 0],20),(.ofNat 2,[3, 3],[7],[0, 1],20),(.ofNat 2,[4, 4],[7],[0, 1],20),(.ofNat 2,[5, 5],[7],[0, 1],20),(.ofNat 2,[3, 3],[8],[0, 2],20),(.ofNat 2,[4, 4],[8],[0, 2],20),(.ofNat 2,[5, 5],[8],[0, 2],20),(.ofNat 1,[3, 3],[9],[1, 1],20),(.ofNat 1,[4, 4],[9],[1, 1],20),(.ofNat 1,[5, 5],[9],[1, 1],20),(.ofNat 2,[3, 3],[10],[1, 2],20),(.ofNat 2,[4, 4],[10],[1, 2],20),(.ofNat 2,[5, 5],[10],[1, 2],20),(.ofNat 1,[3, 3],[11],[2, 2],20),(.ofNat 1,[4, 4],[11],[2, 2],20),(.ofNat 1,[5, 5],[11],[2, 2],20)]
def ft21 : List Tm := [(.ofNat 1,[6],[3, 3],[0, 0],21),(.ofNat 1,[6],[3, 4],[0, 1],21),(.ofNat 1,[6],[3, 5],[0, 2],21),(.ofNat 1,[7],[3, 4],… (a table of numbers)
def ft22 : List Tm := [(.ofNat 1,[6],[3, 3],[0, 0],22),(.ofNat 2,[6],[3, 4],[0, 1],22),(.ofNat 2,[6],[3, 5],[0, 2],22),(.ofNat 1,[6],[4, 4],[1, 1],22),(.ofNat 2,[6],[4, 5],[1, 2],22),(.ofNat 1,[6],[5, 5],[2, 2],22),(.ofNat 1,[9],[3, 3],[0, 0],22),(.ofNat 2,[9],[3, 4],[0, 1],22),(.ofNat 2,[9],[3, 5],[0, 2],22),(.ofNat 1,[9],[4, 4],[1, 1],22),(.ofNat 2,[9],[4, 5],[1, 2],22),(.ofNat 1,[9],[5, 5],[2, 2],22),(.ofNat 1,[11],[3, 3],[0, 0],22),(.ofNat 2,[11],[3, 4],[0, 1],22),(.ofNat 2,[11],[3, 5],[0, 2],22),(.ofNat 1,[11],[4, 4],[1, 1],22),(.ofNat 2,[11],[4, 5],[1, 2],22),(.ofNat 1,[11],[5, 5],[2, 2],22),(.ofNat 1,[3, 3],[6],[0, 0],22),(.ofNat 2,[3, 4],[6],[0, 1],22),(.ofNat 2,[3, 5],[6],[0, 2],22),(.ofNat 1,[4, 4],[6],[1, 1],22),(.ofNat 2,[4, 5],[6],[1, 2],22),(.ofNat 1,[5, 5],[6],[2, 2],22),(.ofNat 1,[3, 3],[9],[0, 0],22),(.ofNat 2,[3, 4],[9],[0, 1],22),(.ofNat 2,[3, 5],[9],[0, 2],22),(.ofNat 1,[4, 4],[9],[1, 1],22),(.ofNat 2,[4, 5],[9],[1, 2],22),(.ofNat 1,[5, 5],[9],[2, 2],22),(.ofNat 1,[3, 3],[11],[0, 0],22),(.ofNat 2,[3, 4],[11],[0, 1],22),(.ofNat 2,[3, 5],[11],[0, 2],22),(.ofNat 1,[4, 4],[11],[1, 1],22),(.ofNat 2,[4, 5],[11],[1, 2],22),(.ofNat 1,[5, 5],[11],[2, 2],22)]
def ft23 : List Tm := [(.ofNat 2,[3, 3],[3, 3],[0, 0],23),(.ofNat 1,[3, 3],[4, 4],[0, 0],23),(.ofNat 1,[3, 3],[5, 5],[0, 0],23),(.ofNat 2,[3, 4],[3, 3],[0, 1],23),(.ofNat 2,[3, 4],[4, 4],[0, 1],23),(.ofNat 2,[3, 4],[5, 5],[0, 1],23),(.ofNat 2,[3, 5],[3, 3],[0, 2],23),(.ofNat 2,[3, 5],[4, 4],[0, 2],23),(.ofNat 2,[3, 5],[5, 5],[0, 2],23),(.ofNat 1,[4, 4],[3, 3],[1, 1],23),(.ofNat 2,[4, 4],[4, 4],[1, 1],23),(.ofNat 1,[4, 4],[5, 5],[1, 1],23),(.ofNat 2,[4, 5],[3, 3],[1, 2],23),(.ofNat 2,[4, 5],[4, 4],[1, 2],23),(.ofNat 2,[4, 5],[5, 5],[1, 2],23),(.ofNat 1,[5, 5],[3, 3],[2, 2],23),(.ofNat 1,[5, 5],[4, 4],[2, 2],23),(.ofNat 2,[5, 5],[5, 5],[2, 2],23),(.ofNat 1,[4, 4],[3, 3],[0, 0],23),(.ofNat 1,[5, 5],[3, 3],[0, 0],23),(.ofNat 2,[3, 3],[3, 4],[0, 1],23),(.ofNat 2,[4, 4],[3, 4],[0, 1],23),(.ofNat 2,[5, 5],[3, 4],[0, 1],23),(.ofNat 2,[3, 3],[3, 5],[0, 2],23),(.ofNat 2,[4, 4],[3, 5],[0, 2],23),(.ofNat 2,[5, 5],[3, 5],[0, 2],23),(.ofNat 1,[3, 3],[4, 4],[1, 1],23),(.ofNat 1,[5, 5],[4, 4],[1, 1],23),(.ofNat 2,[3, 3],[4, 5],[1, 2],23),(.ofNat 2,[4, 4],[4, 5],[1, 2],23),(.ofNat 2,[5, 5],[4, 5],[1, 2],23),(.ofNat 1,[3, 3],[5, 5],[2, 2],23),(.ofNat 1,[4, 4],[5, 5],[2, 2],23)]
def ft24 : List Tm := [(.ofNat 1,[3, 3],[3, 3],[0, 0],24),(.ofNat 1,[3, 3],[3, 4],[0, 1],24),(.ofNat 1,[3, 3],[3, 5],[0, 2],24),(.ofNat 1,[3, 4],[3, 4],[0, 0],24),(.ofNat 1,[3, 4],[4, 4],[0, 1],24),(.ofNat 1,[3, 4],[4, 5],[0, 2],24),(.ofNat 1,[3, 5],[3, 5],[0, 0],24),(.ofNat 1,[3, 5],[4, 5],[0, 1],24),(.ofNat 1,[3, 5],[5, 5],[0, 2],24),(.ofNat 1,[3, 4],[3, 3],[0, 1],24),(.ofNat 1,[3, 4],[3, 4],[1, 1],24),(.ofNat 1,[3, 4],[3, 5],[1, 2],24),(.ofNat 1,[4, 4],[3, 4],[0, 1],24),(.ofNat 1,[4, 4],[4, 4],[1, 1],24),(.ofNat 1,[4, 4],[4, 5],[1, 2],24),(.ofNat 1,[4, 5],[3, 5],[0, 1],24),(.ofNat 1,[4, 5],[4, 5],[1, 1],24),(.ofNat 1,[4, 5],[5, 5],[1, 2],24),(.ofNat 1,[3, 5],[3, 3],[0, 2],24),(.ofNat 1,[3, 5],[3, 4],[1, 2],24),(.ofNat 1,[3, 5],[3, 5],[2, 2],24),(.ofNat 1,[4, 5],[3, 4],[0, 2],24),(.ofNat 1,[4, 5],[4, 4],[1, 2],24),(.ofNat 1,[4, 5],[4, 5],[2, 2],24),(.ofNat 1,[5, 5],[3, 5],[0, 2],24),(.ofNat 1,[5, 5],[4, 5],[1, 2],24),(.ofNat 1,[5, 5],[5, 5],[2, 2],24)]
def ft25 : List Tm := [(.ofNat 1,[3],[6],[0, 0, 0],25),(.ofNat 2,[3],[7],[0, 0, 1],25),(.ofNat 2,[3],[8],[0, 0, 2],25),(.ofNat 1,[3],[9],[0,… (a table of numbers)
def ft26 : List Tm := [(.ofNat 1,[3],[3, 3],[0, 0, 0],26),(.ofNat 2,[3],[3, 4],[0, 0, 1],26),(.ofNat 2,[3],[3, 5],[0, 0, 2],26),(.ofNat 1,[3… (a table of numbers)
def ft27 : List Tm := [(.ofNat 1,[6],[6],[0, 0, 0, 0],27),(.ofNat 2,[6],[7],[0, 0, 0, 1],27),(.ofNat 2,[6],[8],[0, 0, 0, 2],27),(.ofNat 1,[6… (a table of numbers)
def ft28 : List Tm := [(.ofNat 1,[6],[3, 3],[0, 0, 0, 0],28),(.ofNat 2,[6],[3, 4],[0, 0, 0, 1],28),(.ofNat 2,[6],[3, 5],[0, 0, 0, 2],28),(.o… (a table of numbers)
def ft29 : List Tm := [(.ofNat 1,[3, 3],[3, 3],[0, 0, 0, 0],29),(.ofNat 2,[3, 3],[3, 4],[0, 0, 0, 1],29),(.ofNat 2,[3, 3],[3, 5],[0, 0, 0, 2… (a table of numbers)
def FT : List (List Tm) := [ft0,ft1,ft2,ft3,ft4,ft5,ft6,ft7,ft8,ft9,ft10,ft11,ft12,ft13,ft14,ft15,ft16,ft17,ft18,ft19,ft20,ft21,ft22,ft23,ft24,ft25,ft26,ft27,ft28,ft29]
def ib0 : List (Fin 6 × Pol) := [(0,[(.ofNat 1,[3, 644])]),(1,[(.ofNat 1,[4, 644])]),(2,[(.ofNat 1,[5, 644])]),(3,[(.ofNat 1,[14, 644])]),(4,[(.ofNat 1,[15, 644])]),(5,[(.ofNat 1,[16, 644])])]
def ib1 : List (Fin 6 × Pol) := [(0,[(.ofNat 1,[14, 652])]),(1,[(.ofNat 1,[15, 652])]),(2,[(.ofNat 1,[16, 652])]),(3,[(.ofNat 1,[3, 652])]),(4,[(.ofNat 1,[4, 652])]),(5,[(.ofNat 1,[5, 652])])]
def ib2 : List (Fin 6 × Pol) := [(0,[(.ofNat 1,[3, 3, 3, 660]),(.ofNat 1,[3, 4, 4, 660]),(.ofNat 1,[3, 5, 5, 660])]),(1,[(.ofNat 1,[3, 3, 4, 660]),(.ofNat 1,[4, 4, 4, 660]),(.ofNat 1,[4, 5, 5, 660])]),(2,[(.ofNat 1,[3, 3, 5, 660]),(.ofNat 1,[4, 4, 5, 660]),(.ofNat 1,[5, 5, 5, 660])]),(3,[(.ofNat 1,[14, 14, 14, 660]),(.ofNat 1,[14, 15, 15, 660]),(.ofNat 1,[14, 16, 16, 660])]),(4,[(.ofNat 1,[14, 14, 15, 660]),(.ofNat 1,[15, 15, 15, 660]),(.ofNat 1,[15, 16, 16, 660])]),(5,[(.ofNat 1,[14, 14, 16, 660]),(.ofNat 1,[15, 15, 16, 660]),(.ofNat 1,[16, 16, 16, 660])])]
def ib3 : List (Fin 6 × Pol) := [(0,[(.ofNat 1,[3, 3, 14, 668]),(.ofNat 1,[3, 4, 15, 668]),(.ofNat 1,[3, 5, 16, 668])]),(1,[(.ofNat 1,[3, 4, 14, 668]),(.ofNat 1,[4, 4, 15, 668]),(.ofNat 1,[4, 5, 16, 668])]),(2,[(.ofNat 1,[3, 5, 14, 668]),(.ofNat 1,[4, 5, 15, 668]),(.ofNat 1,[5, 5, 16, 668])]),(3,[(.ofNat 1,[3, 14, 14, 668]),(.ofNat 1,[4, 14, 15, 668]),(.ofNat 1,[5, 14, 16, 668])]),(4,[(.ofNat 1,[3, 14, 15, 668]),(.ofNat 1,[4, 15, 15, 668]),(.ofNat 1,[5, 15, 16, 668])]),(5,[(.ofNat 1,[3, 14, 16, 668]),(.ofNat 1,[4, 15, 16, 668]),(.ofNat 1,[5, 16, 16, 668])])]
def ib4 : List (Fin 6 × Pol) := [(0,[(.ofNat 1,[3, 3, 14, 676]),(.ofNat 1,[4, 4, 14, 676]),(.ofNat 1,[5, 5, 14, 676])]),(1,[(.ofNat 1,[3, 3, 15, 676]),(.ofNat 1,[4, 4, 15, 676]),(.ofNat 1,[5, 5, 15, 676])]),(2,[(.ofNat 1,[3, 3, 16, 676]),(.ofNat 1,[4, 4, 16, 676]),(.ofNat 1,[5, 5, 16, 676])]),(3,[(.ofNat 1,[3, 14, 14, 676]),(.ofNat 1,[3, 15, 15, 676]),(.ofNat 1,[3, 16, 16, 676])]),(4,[(.ofNat 1,[4, 14, 14, 676]),(.ofNat 1,[4, 15, 15, 676]),(.ofNat 1,[4, 16, 16, 676])]),(5,[(.ofNat 1,[5, 14, 14, 676]),(.ofNat 1,[5, 15, 15, 676]),(.ofNat 1,[5, 16, 16, 676])])]
def ib5 : List (Fin 6 × Pol) := [(0,[(.ofNat 1,[3, 14, 14, 684]),(.ofNat 1,[3, 15, 15, 684]),(.ofNat 1,[3, 16, 16, 684])]),(1,[(.ofNat 1,[4, 14, 14, 684]),(.ofNat 1,[4, 15, 15, 684]),(.ofNat 1,[4, 16, 16, 684])]),(2,[(.ofNat 1,[5, 14, 14, 684]),(.ofNat 1,[5, 15, 15, 684]),(.ofNat 1,[5, 16, 16, 684])]),(3,[(.ofNat 1,[3, 3, 14, 684]),(.ofNat 1,[4, 4, 14, 684]),(.ofNat 1,[5, 5, 14, 684])]),(4,[(.ofNat 1,[3, 3, 15, 684]),(.ofNat 1,[4, 4, 15, 684]),(.ofNat 1,[5, 5, 15, 684])]),(5,[(.ofNat 1,[3, 3, 16, 684]),(.ofNat 1,[4, 4, 16, 684]),(.ofNat 1,[5, 5, 16, 684])])]
def ib6 : List (Fin 6 × Pol) := [(0,[(.ofNat 1,[3, 14, 14, 692]),(.ofNat 1,[4, 14, 15, 692]),(.ofNat 1,[5, 14, 16, 692])]),(1,[(.ofNat 1,[3, 14, 15, 692]),(.ofNat 1,[4, 15, 15, 692]),(.ofNat 1,[5, 15, 16, 692])]),(2,[(.ofNat 1,[3, 14, 16, 692]),(.ofNat 1,[4, 15, 16, 692]),(.ofNat 1,[5, 16, 16, 692])]),(3,[(.ofNat 1,[3, 3, 14, 692]),(.ofNat 1,[3, 4, 15, 692]),(.ofNat 1,[3, 5, 16, 692])]),(4,[(.ofNat 1,[3, 4, 14, 692]),(.ofNat 1,[4, 4, 15, 692]),(.ofNat 1,[4, 5, 16, 692])]),(5,[(.ofNat 1,[3, 5, 14, 692]),(.ofNat 1,[4, 5, 15, 692]),(.ofNat 1,[5, 5, 16, 692])])]
def ib7 : List (Fin 6 × Pol) := [(0,[(.ofNat 1,[14, 14, 14, 700]),(.ofNat 1,[14, 15, 15, 700]),(.ofNat 1,[14, 16, 16, 700])]),(1,[(.ofNat 1,[14, 14, 15, 700]),(.ofNat 1,[15, 15, 15, 700]),(.ofNat 1,[15, 16, 16, 700])]),(2,[(.ofNat 1,[14, 14, 16, 700]),(.ofNat 1,[15, 15, 16, 700]),(.ofNat 1,[16, 16, 16, 700])]),(3,[(.ofNat 1,[3, 3, 3, 700]),(.ofNat 1,[3, 4, 4, 700]),(.ofNat 1,[3, 5, 5, 700])]),(4,[(.ofNat 1,[3, 3, 4, 700]),(.ofNat 1,[4, 4, 4, 700]),(.ofNat 1,[4, 5, 5, 700])]),(5,[(.ofNat 1,[3, 3, 5, 700]),(.ofNat 1,[4, 4, 5, 700]),(.ofNat 1,[5, 5, 5, 700])])]
def ib8 : List (Fin 6 × Pol) := [(0,[(.ofNat 1,[4, 7, 708]),(.ofNat 1,[5, 8, 708]),(.negSucc 0,[3, 9, 708]),(.negSucc 0,[3, 11, 708])]),(1,[(.negSucc 0,[4, 6, 708]),(.ofNat 1,[3, 7, 708]),(.ofNat 1,[5, 10, 708]),(.negSucc 0,[4, 11, 708])]),(2,[(.negSucc 0,[5, 6, 708]),(.negSucc 0,[5, 9, 708]),(.ofNat 1,[3, 8, 708]),(.ofNat 1,[4, 10, 708])]),(3,[(.ofNat 1,[15, 18, 708]),(.ofNat 1,[16, 19, 708]),(.negSucc 0,[14, 20, 708]),(.negSucc 0,[14, 22, 708])]),(4,[(.negSucc 0,[15, 17, 708]),(.ofNat 1,[14, 18, 708]),(.ofNat 1,[16, 21, 708]),(.negSucc 0,[15, 22, 708])]),(5,[(.negSucc 0,[16, 17, 708]),(.negSucc 0,[16, 20, 708]),(.ofNat 1,[14, 19, 708]),(.ofNat 1,[15, 21, 708])])]
def ib9 : List (Fin 6 × Pol) := [(0,[(.ofNat 1,[7, 15, 716]),(.ofNat 1,[8, 16, 716]),(.negSucc 0,[9, 14, 716]),(.negSucc 0,[11, 14, 716])]),(1,[(.negSucc 0,[6, 15, 716]),(.ofNat 1,[7, 14, 716]),(.ofNat 1,[10, 16, 716]),(.negSucc 0,[11, 15, 716])]),(2,[(.negSucc 0,[6, 16, 716]),(.negSucc 0,[9, 16, 716]),(.ofNat 1,[8, 14, 716]),(.ofNat 1,[10, 15, 716])]),(3,[(.ofNat 1,[4, 18, 716]),(.ofNat 1,[5, 19, 716]),(.negSucc 0,[3, 20, 716]),(.negSucc 0,[3, 22, 716])]),(4,[(.negSucc 0,[4, 17, 716]),(.ofNat 1,[3, 18, 716]),(.ofNat 1,[5, 21, 716]),(.negSucc 0,[4, 22, 716])]),(5,[(.negSucc 0,[5, 17, 716]),(.negSucc 0,[5, 20, 716]),(.ofNat 1,[3, 19, 716]),(.ofNat 1,[4, 21, 716])])]
def ib10 : List (Fin 6 × Pol) := [(0,[(.ofNat 1,[15, 28, 724]),(.ofNat 1,[16, 31, 724]),(.negSucc 0,[14, 29, 724]),(.negSucc 0,[14, 33, 724])]),(1,[(.negSucc 0,[15, 25, 724]),(.ofNat 1,[14, 26, 724]),(.ofNat 1,[16, 32, 724]),(.negSucc 0,[15, 33, 724])]),(2,[(.negSucc 0,[16, 25, 724]),(.negSucc 0,[16, 29, 724]),(.ofNat 1,[14, 27, 724]),(.ofNat 1,[15, 30, 724])]),(3,[(.ofNat 1,[4, 26, 724]),(.ofNat 1,[5, 27, 724]),(.negSucc 0,[3, 29, 724]),(.negSucc 0,[3, 33, 724])]),(4,[(.negSucc 0,[4, 25, 724]),(.ofNat 1,[3, 28, 724]),(.ofNat 1,[5, 30, 724]),(.negSucc 0,[4, 33, 724])]),(5,[(.negSucc 0,[5, 25, 724]),(.negSucc 0,[5, 29, 724]),(.ofNat 1,[3, 31, 724]),(.ofNat 1,[4, 32, 724])])]
def ib11 : List (Fin 6 × Pol) := [(0,[(.ofNat 1,[14, 25, 732]),(.ofNat 1,[15, 28, 732]),(.ofNat 1,[16, 31, 732]),(.negSucc 0,[3, 17, 732]),(.negSucc 0,[4, 18, 732]),(.negSucc 0,[5, 19, 732])]),(1,[(.ofNat 1,[14, 26, 732]),(.ofNat 1,[15, 29, 732]),(.ofNat 1,[16, 32, 732]),(.negSucc 0,[3, 18, 732]),(.negSucc 0,[4, 20, 732]),(.negSucc 0,[5, 21, 732])]),(2,[(.ofNat 1,[14, 27, 732]),(.ofNat 1,[15, 30, 732]),(.ofNat 1,[16, 33, 732]),(.negSucc 0,[3, 19, 732]),(.negSucc 0,[4, 21, 732]),(.negSucc 0,[5, 22, 732])]),(3,[(.negSucc 0,[6, 14, 732]),(.negSucc 0,[7, 15, 732]),(.negSucc 0,[8, 16, 732]),(.ofNat 1,[3, 25, 732]),(.ofNat 1,[4, 26, 732]),(.ofNat 1,[5, 27, 732])]),(4,[(.negSucc 0,[7, 14, 732]),(.negSucc 0,[9, 15, 732]),(.negSucc 0,[10, 16, 732]),(.ofNat 1,[3, 28, 732]),(.ofNat 1,[4, 29, 732]),(.ofNat 1,[5, 30, 732])]),(5,[(.negSucc 0,[8, 14, 732]),(.negSucc 0,[10, 15, 732]),(.negSucc 0,[11, 16, 732]),(.ofNat 1,[3, 31, 732]),(.ofNat 1,[4, 32, 732]),(.ofNat 1,[5, 33, 732])])]
def ib12 : List (Fin 6 × Pol) := [(0,[(.ofNat 1,[14, 25, 740]),(.ofNat 1,[15, 26, 740]),(.ofNat 1,[16, 27, 740]),(.negSucc 0,[3, 17, 740]),(.negSucc 0,[3, 20, 740]),(.negSucc 0,[3, 22, 740])]),(1,[(.ofNat 1,[14, 28, 740]),(.ofNat 1,[15, 29, 740]),(.ofNat 1,[16, 30, 740]),(.negSucc 0,[4, 17, 740]),(.negSucc 0,[4, 20, 740]),(.negSucc 0,[4, 22, 740])]),(2,[(.ofNat 1,[14, 31, 740]),(.ofNat 1,[15, 32, 740]),(.ofNat 1,[16, 33, 740]),(.negSucc 0,[5, 17, 740]),(.negSucc 0,[5, 20, 740]),(.negSucc 0,[5, 22, 740])]),(3,[(.negSucc 0,[6, 14, 740]),(.negSucc 0,[9, 14, 740]),(.negSucc 0,[11, 14, 740]),(.ofNat 1,[3, 25, 740]),(.ofNat 1,[4, 28, 740]),(.ofNat 1,[5, 31, 740])]),(4,[(.negSucc 0,[6, 15, 740]),(.negSucc 0,[9, 15, 740]),(.negSucc 0,[11, 15, 740]),(.ofNat 1,[3, 26, 740]),(.ofNat 1,[4, 29, 740]),(.ofNat 1,[5, 32, 740])]),(5,[(.negSucc 0,[6, 16, 740]),(.negSucc 0,[9, 16, 740]),(.negSucc 0,[11, 16, 740]),(.ofNat 1,[3, 27, 740]),(.ofNat 1,[4, 30, 740]),(.ofNat 1,[5, 33, 740])])]
def ib13 : List (Fin 6 × Pol) := [(0,[(.ofNat 1,[0, 748])]),(1,[(.ofNat 1,[1, 748])]),(2,[(.ofNat 1,[2, 748])]),(3,[(.negSucc 0,[0, 748])]),(4,[(.negSucc 0,[1, 748])]),(5,[(.negSucc 0,[2, 748])])]
def ib14 : List (Fin 6 × Pol) := [(0,[(.ofNat 1,[0, 3, 3, 756]),(.ofNat 1,[0, 4, 4, 756]),(.ofNat 1,[0, 5, 5, 756])]),(1,[(.ofNat 1,[1, 3, 3, 756]),(.ofNat 1,[1, 4, 4, 756]),(.ofNat 1,[1, 5, 5, 756])]),(2,[(.ofNat 1,[2, 3, 3, 756]),(.ofNat 1,[2, 4, 4, 756]),(.ofNat 1,[2, 5, 5, 756])]),(3,[(.negSucc 0,[0, 14, 14, 756]),(.negSucc 0,[0, 15, 15, 756]),(.negSucc 0,[0, 16, 16, 756])]),(4,[(.negSucc 0,[1, 14, 14, 756]),(.negSucc 0,[1, 15, 15, 756]),(.negSucc 0,[1, 16, 16, 756])]),(5,[(.negSucc 0,[2, 14, 14, 756]),(.negSucc 0,[2, 15, 15, 756]),(.negSucc 0,[2, 16, 16, 756])])]

-- Left out here: 34 repetitive declarations (ib15, ib16, ib17, …, ib48).
def ib49 : List (Fin 6 × Pol) := [(0,[(.ofNat 1,[3])]),(1,[(.ofNat 1,[4])]),(2,[(.ofNat 1,[5])])]
def ib50 : List (Fin 6 × Pol) := [(0,[(.ofNat 1,[3, 3, 3]),(.ofNat 1,[3, 4, 4]),(.ofNat 1,[3, 5, 5])]),(1,[(.ofNat 1,[3, 3, 4]),(.ofNat 1,[4, 4, 4]),(.ofNat 1,[4, 5, 5])]),(2,[(.ofNat 1,[3, 3, 5]),(.ofNat 1,[4, 4, 5]),(.ofNat 1,[5, 5, 5])])]
def ib51 : List (Fin 6 × Pol) := [(0,[(.ofNat 1,[4, 7]),(.ofNat 1,[5, 8]),(.negSucc 0,[3, 9]),(.negSucc 0,[3, 11])]),(1,[(.negSucc 0,[4, 6]),(.ofNat 1,[3, 7]),(.ofNat 1,[5, 10]),(.negSucc 0,[4, 11])]),(2,[(.negSucc 0,[5, 6]),(.negSucc 0,[5, 9]),(.ofNat 1,[3, 8]),(.ofNat 1,[4, 10])])]
def IB := [ib0,ib1,ib2,ib3,ib4,ib5,ib6,ib7,ib8,ib9,ib10,ib11,ib12,ib13,ib14,ib15,ib16,ib17,ib18,ib19,ib20,ib21,ib22,ib23,ib24,ib25,ib26,ib27,ib28,ib29,ib30,ib31,ib32,ib33,ib34,ib35,ib36,ib37,ib38,ib39,ib40,ib41,ib42,ib43,ib44,ib45,ib46,ib47,ib48]
def IB1 := [(1104,ib49),(1112,ib50),(1120,ib51)]
@[simp] lemma mi_0 : mi 0 = [] := rfl
@[simp] lemma mi_1 : mi 1 = [] := rfl
@[simp] lemma mi_2 : mi 2 = [] := rfl
@[simp] lemma mi_3 : mi 3 = [0] := rfl
@[simp] lemma mi_4 : mi 4 = [1] := rfl
@[simp] lemma mi_5 : mi 5 = [2] := rfl
@[simp] lemma mi_6 : mi 6 = [0, 0] := rfl
@[simp] lemma mi_7 : mi 7 = [0, 1] := rfl
@[simp] lemma mi_8 : mi 8 = [0, 2] := rfl
@[simp] lemma mi_9 : mi 9 = [1, 1] := rfl
@[simp] lemma mi_10 : mi 10 = [1, 2] := rfl
@[simp] lemma mi_11 : mi 11 = [2, 2] := rfl
@[simp] lemma mi_12 : mi 12 = [] := rfl
@[simp] lemma mi_13 : mi 13 = [] := rfl
@[simp] lemma mi_14 : mi 14 = [3] := rfl
@[simp] lemma mi_15 : mi 15 = [4] := rfl
@[simp] lemma mi_16 : mi 16 = [5] := rfl
@[simp] lemma mi_17 : mi 17 = [3, 3] := rfl
@[simp] lemma mi_18 : mi 18 = [3, 4] := rfl
@[simp] lemma mi_19 : mi 19 = [3, 5] := rfl
@[simp] lemma mi_20 : mi 20 = [4, 4] := rfl
@[simp] lemma mi_21 : mi 21 = [4, 5] := rfl
@[simp] lemma mi_22 : mi 22 = [5, 5] := rfl
@[simp] lemma mi_23 : mi 23 = [] := rfl
@[simp] lemma mi_24 : mi 24 = [] := rfl
@[simp] lemma mi_25 : mi 25 = [0, 3] := rfl
@[simp] lemma mi_26 : mi 26 = [0, 4] := rfl
@[simp] lemma mi_27 : mi 27 = [0, 5] := rfl
@[simp] lemma mi_28 : mi 28 = [1, 3] := rfl
@[simp] lemma mi_29 : mi 29 = [1, 4] := rfl
@[simp] lemma mi_30 : mi 30 = [1, 5] := rfl
@[simp] lemma mi_31 : mi 31 = [2, 3] := rfl
@[simp] lemma mi_32 : mi 32 = [2, 4] := rfl
@[simp] lemma mi_33 : mi 33 = [2, 5] := rfl
@[simp] lemma lie0_0 : lie0 0 = [(-1, [2])] := rfl
@[simp] lemma rot0_0 (c s e) : rot0 c s e 0 = 1 * e 0 * c + -1 * e 2 * s := rfl
@[simp] lemma lie0_1 : lie0 1 = [] := rfl
@[simp] lemma rot0_1 (c s e) : rot0 c s e 1 = 1 * e 1 := rfl
@[simp] lemma lie0_2 : lie0 2 = [(1, [0])] := rfl
@[simp] lemma rot0_2 (c s e) : rot0 c s e 2 = 1 * e 2 * c + 1 * e 0 * s := rfl
@[simp] lemma lie0_3 : lie0 3 = [(-1, [5])] := rfl
@[simp] lemma rot0_3 (c s e) : rot0 c s e 3 = 1 * e 3 * c + -1 * e 5 * s := rfl
@[simp] lemma lie0_4 : lie0 4 = [] := rfl
@[simp] lemma rot0_4 (c s e) : rot0 c s e 4 = 1 * e 4 := rfl
@[simp] lemma lie0_5 : lie0 5 = [(1, [3])] := rfl
@[simp] lemma rot0_5 (c s e) : rot0 c s e 5 = 1 * e 5 * c + 1 * e 3 * s := rfl
@[simp] lemma lie0_6 : lie0 6 = [(-2, [8])] := rfl
@[simp] lemma rot0_6 (c s e) : rot0 c s e 6 = 1 * e 6 * c * c + -2 * e 8 * c * s + 1 * e 11 * s * s := rfl
@[simp] lemma lie0_7 : lie0 7 = [(-1, [10])] := rfl
@[simp] lemma rot0_7 (c s e) : rot0 c s e 7 = 1 * e 7 * c + -1 * e 10 * s := rfl
@[simp] lemma lie0_8 : lie0 8 = [(1, [6]), (-1, [11])] := rfl
@[simp] lemma rot0_8 (c s e) : rot0 c s e 8 = 1 * e 8 * c * c + 1 * e 6 * c * s + -1 * e 11 * c * s + -1 * e 8 * s * s := rfl
@[simp] lemma lie0_9 : lie0 9 = [] := rfl
@[simp] lemma rot0_9 (c s e) : rot0 c s e 9 = 1 * e 9 := rfl
@[simp] lemma lie0_10 : lie0 10 = [(1, [7])] := rfl
@[simp] lemma rot0_10 (c s e) : rot0 c s e 10 = 1 * e 10 * c + 1 * e 7 * s := rfl
@[simp] lemma lie0_11 : lie0 11 = [(2, [8])] := rfl
@[simp] lemma rot0_11 (c s e) : rot0 c s e 11 = 1 * e 11 * c * c + 2 * e 8 * c * s + 1 * e 6 * s * s := rfl

-- Left out here: 26 repetitive declarations (lie0_12, rot0_12, lie0_13, …, rot0_24).
@[simp] lemma lie0_25 : lie0 25 = [(-1, [27]), (-1, [31])] := rfl
@[simp] lemma rot0_25 (c s e) : rot0 c s e 25 = 1 * e 25 * c * c + -1 * e 27 * c * s + -1 * e 31 * c * s + 1 * e 33 * s * s := rfl
@[simp] lemma lie0_26 : lie0 26 = [(-1, [32])] := rfl
@[simp] lemma rot0_26 (c s e) : rot0 c s e 26 = 1 * e 26 * c + -1 * e 32 * s := rfl
@[simp] lemma lie0_27 : lie0 27 = [(1, [25]), (-1, [33])] := rfl
@[simp] lemma rot0_27 (c s e) : rot0 c s e 27 = 1 * e 27 * c * c + 1 * e 25 * c * s + -1 * e 33 * c * s + -1 * e 31 * s * s := rfl
@[simp] lemma lie0_28 : lie0 28 = [(-1, [30])] := rfl
@[simp] lemma rot0_28 (c s e) : rot0 c s e 28 = 1 * e 28 * c + -1 * e 30 * s := rfl
@[simp] lemma lie0_29 : lie0 29 = [] := rfl
@[simp] lemma rot0_29 (c s e) : rot0 c s e 29 = 1 * e 29 := rfl
@[simp] lemma lie0_30 : lie0 30 = [(1, [28])] := rfl
@[simp] lemma rot0_30 (c s e) : rot0 c s e 30 = 1 * e 30 * c + 1 * e 28 * s := rfl
@[simp] lemma lie0_31 : lie0 31 = [(-1, [33]), (1, [25])] := rfl
@[simp] lemma rot0_31 (c s e) : rot0 c s e 31 = 1 * e 31 * c * c + -1 * e 33 * c * s + 1 * e 25 * c * s + -1 * e 27 * s * s := rfl
@[simp] lemma lie0_32 : lie0 32 = [(1, [26])] := rfl
@[simp] lemma rot0_32 (c s e) : rot0 c s e 32 = 1 * e 32 * c + 1 * e 26 * s := rfl
@[simp] lemma lie0_33 : lie0 33 = [(1, [31]), (1, [27])] := rfl
@[simp] lemma rot0_33 (c s e) : rot0 c s e 33 = 1 * e 33 * c * c + 1 * e 31 * c * s + 1 * e 27 * c * s + 1 * e 25 * s * s := rfl
@[simp] lemma lie0_x (v) : lie0 (v + 34) = [] := rfl
@[simp] lemma rot0_x (c s e v) : rot0 c s e (v + 34) = e (v + 34) := rfl
macro "rs0" : tactic => `(tactic| simp only [rot0_0,rot0_1,rot0_2,rot0_3,rot0_4,rot0_5,rot0_6,rot0_7,rot0_8,rot0_9,rot0_10,rot0_11,rot0_12,rot0_13,rot0_14,rot0_15,rot0_16,rot0_17,rot0_18,rot0_19,rot0_20,rot0_21,rot0_22,rot0_23,rot0_24,rot0_25,rot0_26,rot0_27,rot0_28,rot0_29,rot0_30,rot0_31,rot0_32,rot0_33,rot0_x])

-- Left out here: 71 repetitive declarations (lie1_0, rot1_0, lie1_1, …, _aux_Proof___macroRules_Wig_tacticRs1_1).
open Numerics (tab cnt sz off)
def app (P Q : Pol) : Pol := List.rec Q (fun t _ r => t :: r) P
def lsum {α : Type} (l : List α) (f : α → Pol) : Pol := List.rec [] (fun t _ r => app (f t) r) l
def mapp (m n : List ℕ) : List ℕ := List.rec n (fun t _ r => t :: r) m
def sml (c : Int) (m : List ℕ) (P : Pol) : Pol := List.rec [] (fun t _ r => Prod.rec (fun d n => (Int.mul c d, mapp m n)) t :: r) P
def mul (P Q : Pol) : Pol := lsum P fun t => Prod.rec (fun c m => sml c m Q) t
def Vr (v : ℕ) : Pol := [(1, [v])]
def derM (d : ℕ → Pol) (c : Int) (m : List ℕ) : List ℕ → Pol := List.rec (fun _ => []) (fun v m r p => app (sml c (mapp p m) (d v)) (r (v :: p))) m
def der (d : ℕ → Pol) (P : Pol) : Pol := lsum P fun t => Prod.rec (fun c m => derM d c m []) t
def al {α : Type} (l : List α) (p : α → Bool) : Bool := List.rec true (fun t _ r => Bool.rec false r (p t)) l
def vars (p : ℕ → Bool) (P : Pol) : Bool := al P fun t => al t.2 p
def flt (p : List ℕ → Bool) (P : Pol) : Pol := List.rec [] (fun t _ r => Prod.rec (fun c m => Bool.rec r ((c, m) :: r) (p m)) t) P
def hsh (m : List ℕ) : ℕ := List.rec (nat_lit 0) (fun v _ r => Nat.add (Nat.mod (Nat.pow (Nat.add v (nat_lit 77777)) (nat_lit 17)) (nat_lit 1000000000000037)) r) m
def bt (d : ℕ) (m : List ℕ) : Bool := Nat.beq (Nat.land (Nat.shiftRight (hsh m) d) (nat_lit 1)) (nat_lit 0)
def ins (v : ℕ) (m : List ℕ) : List ℕ := List.rec [v] (fun w m r => Bool.rec (w :: r) (v :: w :: m) (Nat.ble v w)) m
def srt (m : List ℕ) : List ℕ := List.rec [] (fun v _ r => ins v r) m
def meq (m : List ℕ) : List ℕ → Bool := List.rec (fun n => List.rec true (fun _ _ _ => false) n) (fun v _ r n => List.rec false (fun w n _ => Bool.rec false (r n) (Nat.beq v w)) n) m
def csum (P : Pol) : Int := List.rec 0 (fun t _ r => Int.add t.1 r) P
def zro (d : ℕ) : Pol → Bool := Nat.rec (fun _ => false) (fun d r P => List.rec true (fun t Q _ =>
  Bool.rec (r (flt (bt d) P) && r (flt (fun m => Bool.rec true false (bt d m)) P)) (al Q (fun u => meq (srt t.2) (srt u.2)) && decide (csum P = 0)) (al Q fun u => Nat.beq (hsh t.2) (hsh u.2))) P) d
def inv (P : Pol) : Bool := zro 48 (der lie0 P) && zro 48 (der lie1 P)
def dx (a v : ℕ) : Pol := cond (Nat.ble 100 v) [(1, [a, Nat.add v 1])] (cond (Nat.beq v a) [(1, [])] [])
def dv (a v : ℕ) : Pol := cond (Nat.ble 3 v && Nat.ble v 99) (Vr (nx a v)) (cond (Nat.ble 3 a) (sml (-1) [] (dx (Nat.sub a 3) v)) (dx a v))
def dvg (a : Fin 6) (P : Pol) : Pol := app (der (dv a) P) (sml 2 [cond (Nat.ble 3 a) (a + 11) (a + 3)] P)
def divP (X : List (Fin 6 × Pol)) : Pol := lsum X fun t => Prod.rec dvg t
def DP (g : ℕ) (d : List (Fin 3)) : Pol := List.rec (Vr (8 * g + 100)) (fun a _ r => der (dx a) r) d
def shf (m : List ℕ) : List ℕ := List.rec [] (fun v _ r => Nat.add v 11 :: r) m
def KP : Tm → Pol := fun (c, a, b, d, g) => sml c (mapp a (shf b)) (DP g d)
def KS : Tm → Pol := fun (c, a, b, d, g) => sml c (mapp a b) (DP g d)
def trig : ℕ → Pol
  | 0 => [(1, [12, 23]), (1, [13, 24])]
  | 1 => [(1, [12, 24]), (-1, [13, 23])]
  | n + 2 => sml (-1) [] (trig n)
def FP : Tm → Pol := fun (c, a, b, d, g) => sml c (mapp a (shf b)) (sml 1 ((8 * g + 100) :: d.map Fin.val) (trig d.length))
def emp {α : Type} (a : List α) : Int := cond a.isEmpty 1 0
def IP : Tm → Pol := fun (c, a, b, d, g) => sml (c * emp d) [8 * g + 340] [(emp b, a), (emp a, b), (-(emp a * emp b), [])]
def idx (b i j : ℕ) := off b + max i j * (max i j + 1) / 2 + min i j
def entP (e : ℕ) : Pol := lsum (List.range (cnt e)) fun j => [((tab e j / 32768 : ℕ) - 500, (tab e j % 2048 + 100) :: List.replicate (tab e j / 2048 % 16) 2)]
def Lv (a b : ℕ) := nx a (cond (Nat.ble 3 b) (b + 11) (b + 3))
def sqs (s t : ℕ) : Pol := lsum [0, 1, 2] fun a => lsum [0, 1, 2] fun b => [(1, [Lv (s + a) (t + b), Lv (s + a) (t + b)])]
def gradH : List (Fin 6 × Pol) := [0, 1, 2, 3, 4, 5].map fun a => (a, dv a 580)
def BP : Pol := app (mul (lsum [6, 9, 11, 17, 20, 22] Vr) (divP gradH)) (app (sml 2 [580] (app (app (sqs 0 0) (sqs 0 3)) (app (sqs 3 3) (sqs 3 0)))) (app (sml 2 [596] (sqs 0 3)) [(-2, [588]), (1, [620])]))
def OP : Pol := app (sml 2 [596] (sqs 0 0)) [(1, [604, 3, 3]), (1, [604, 4, 4]), (1, [604, 5, 5]), (-1, [612])]
def FS (f : Tm → Pol) := lsum FT fun T => lsum T f
def R0 := app (sml (-1) [] (FS KP)) (app BP (lsum IB divP))
def R1 := app (FS FP) (sml 1 [620] (trig 0))
def D1 := lsum IB1 fun t => sml 1 [t.1 + 100] (divP t.2)
def R2' := app (FS IP) (app OP D1)
def R2 := app (sml (-1) [] (FS KS)) R2'
def ft (b i s : ℕ) : Pol := ((feat.getD b []).getD i []).getD s []
def shP (P : Pol) : Pol := P.map fun t => (t.1, shf t.2)
def gram (h : Pol → Pol) (b : ℕ) : Pol := lsum (List.range 4) fun s => lsum (List.range (sz b)) fun i => lsum (List.range (sz b)) fun j => mul (ft b i s) (mul (h (ft b j s)) (entP (idx b i j)))
def frm (k : ℕ) (P : Pol) (h) (bs : List ℕ) := zro 48 (app (sml (-64) [] (flt (fun m => al m (Nat.ble k)) P)) (lsum bs (gram h)))
def okz (z : ℕ) : Bool := Nat.ble (z % 8) 6 && (Nat.ble z 487 || Nat.ble 544 z)
def okP (v : ℕ) : Bool := Nat.ble v 33 || (Nat.ble 100 v && okz (v - 100))
def okX (v : ℕ) : Bool := Nat.ble v 2 || (Nat.ble 100 v && (Nat.ble v 339 && okz (v - 100)))
def rng (b v : ℕ) : Bool := Nat.ble 3 v && Nat.ble v b
def okD (g : ℕ) (d : List (Fin 3)) : Bool := List.rec true (fun _ d r => vars okX (DP g d) && r) d
def mks : List (List ℕ) := [[], [3], [4], [5], [6], [7], [8], [9], [10], [11], [3, 3], [3, 4], [3, 5], [4, 4], [4, 5], [5, 5]]
abbrev okT (t : Tm) := t.2.1 ∈ mks ∧ t.2.2.1 ∈ mks ∧ t.2.2.2.2 < 30 ∧ okD t.2.2.2.2 t.2.2.2.1 ∧ vars okX (DP t.2.2.2.2 t.2.2.2.1)
lemma ck_T : ∀ T ∈ FT, ∀ t ∈ T, okT t := by decide +kernel
lemma ck_IB : ∀ X ∈ gradH :: IB, ∀ t ∈ X, vars okP t.2 := by decide +kernel
lemma ck_IB1 : ∀ X ∈ IB1, ∀ t ∈ X.2, vars (rng 33) t.2 := by decide +kernel
lemma ck_ft : ∀ b ∈ [10, 11, 12], ∀ i < sz b, ∀ s < 4, vars (rng 13) (ft b i s) := by decide +kernel
lemma ck_i1 : ∀ T ∈ FT, inv (lsum T KP) := by
  simp only [FT, List.forall_mem_cons]; and_intros <;> decide +kernel
lemma ck_i2 : ∀ T ∈ FT, inv (lsum T FP) := by
  simp only [FT, List.forall_mem_cons]; and_intros <;> decide +kernel
lemma ck_i3 : ∀ X ∈ IB, inv (divP X) := by
  simp only [IB, List.forall_mem_cons]; and_intros <;> decide +kernel
lemma ck_i5 : ∀ T ∈ FT, inv (lsum T KS) := by
  simp only [FT, List.forall_mem_cons]; and_intros <;> decide +kernel
lemma ck_i4 : inv BP ∧ inv (sml 1 [620] (trig 0)) ∧ inv R2' := by decide +kernel
lemma ck_f0 : frm 2 R0 id [0, 1, 2, 3, 4, 5, 6] := by decide +kernel
lemma ck_f1 : frm 2 R1 shP [10, 11, 12] := by decide +kernel
lemma ck_f2 : frm 3 R2 id [13, 14, 15] := by decide +kernel
end Wig
end

/-! ## Sym -/
open MeasureTheory Filter Topology Real
noncomputable section
namespace Wig

open Numerics (tab cnt sz off psd)
def em (e : ℕ → ℝ) (m : List ℕ) := (m.map e).prod
def ev (e : ℕ → ℝ) (P : Pol) : ℝ := (P.map fun t => t.1 * em e t.2).sum
variable {e e' : ℕ → ℝ} {P Q : Pol} {m m' : List ℕ} {p : ℕ → Bool}
@[simp] lemma em_nil : em e [] = 1 := rfl
@[simp] lemma em_cons (v) : em e (v :: m) = e v * em e m := rfl
@[simp] lemma ev_nil : ev e [] = 0 := rfl
@[simp] lemma ev_cons (t) : ev e (t :: P) = t.1 * em e t.2 + ev e P := rfl
@[simp] lemma ev_app : ev e (app P Q) = ev e P + ev e Q := by induction P <;> simp_all [app, add_assoc]
@[simp] lemma ev_lsum {α} (l : List α) (f) : ev e (lsum l f) = (l.map fun t => ev e (f t)).sum := by induction l <;> simp_all [lsum]
@[simp] lemma em_app : em e (mapp m m') = em e m * em e m' := by induction m <;> simp_all [mapp, mul_assoc]
@[simp] lemma ev_sml (c) : ev e (sml c m P) = c * em e m * ev e P := by
  induction P with
  --> ⊢ ev e (sml c m []) = ↑c * em e m * ev e []
  | nil => simp [sml]
  --> t : ℤ × List ℕ;  tail✝ : List (ℤ × List ℕ)
  --> tail_ih✝ : ev e (sml c m tail✝) = ↑c * em e m * ev e tail✝
  --> ⊢ ev e (sml c m (t :: tail✝)) = ↑c * em e m * ev e (t :: tail✝)
  | cons t => cases t; simp_all [sml]; /-> tail_ih✝ : ev e (List.rec [] (fun t x r => (c * t.1, mapp m t.2) :: r) tail✝) = ↑c * em e m * ev e tail✝  ⊢ ↑c * ↑fst✝ * (em e m * em e snd✝) + ↑c * em e m * ev e tail✝ = ↑c * em e m * (↑fst✝ * em e snd✝ + ev e tail✝) -/ ring
@[simp] lemma ev_mul : ev e (mul P Q) = ev e P * ev e Q := by
  rw [mul, ev_lsum, ev.eq_1 e P, ← List.sum_map_mul_right]; congr! 3 with ⟨c, m⟩; /-> c : ℤ;  m : List ℕ  ⊢ ev e (Prod.rec (fun c m => sml c m Q) (c, m)) = ↑(c, m).1 * em e (c, m).2 * ev e Q -/ simp
@[simp] lemma ev_Vr (v) : ev e (Vr v) = e v := by simp [Vr]
@[simp] lemma em_shf : em e (shf m) = em (fun v => e (v + 11)) m := by induction m <;> simp_all [shf]
@[simp] lemma ev_shP : ev e (shP P) = ev (fun v => e (v + 11)) P := by induction P <;> simp_all [shP]
@[simp] lemma al_eq {α} (l : List α) (p) : al l p = l.all p := by
  induction l with
  --> ⊢ al [] p = [].all p
  | nil => rfl
  --> t : α;  tail_ih✝ : al tail✝ p = tail✝.all p  ⊢ al (t :: tail✝) p = (t :: tail✝).all p
  | cons t => cases h : p t <;> simp_all [al]
lemma flt_eq (p) : flt p P = P.filter fun t => p t.2 := by
  induction P with
  --> ⊢ flt p [] = List.filter (fun t => p t.2) []
  | nil => rfl
  --> t : ℤ × List ℕ;  tail✝ : List (ℤ × List ℕ)
  --> tail_ih✝ : flt p tail✝ = List.filter (fun t => p t.2) tail✝
  --> ⊢ flt p (t :: tail✝) = List.filter (fun t => p t.2) (t :: tail✝)
  | cons t => obtain ⟨c, m⟩ := t; /-> c : ℤ;  m : List ℕ  ⊢ flt p ((c, m) :: tail✝) = List.filter (fun t => p t.2) ((c, m) :: tail✝) -/ cases h : p m <;> simp_all [flt]
lemma em_ins (v) : em e (ins v m) = e v * em e m := by
  induction m with
  --> ⊢ em e (ins v []) = e v * em e []
  | nil => rfl
  --> w : ℕ;  ih : em e (ins v m) = e v * em e m  ⊢ em e (ins v (w :: m)) = e v * em e (w :: m)
  | cons w m ih => simp only [ins] at *; cases Nat.ble v w <;> simp only [em_cons, ih]; /-> ih : em e (List.rec [v] (fun w m r => Bool.rec (w :: r) (v :: w :: m) (v.ble w)) m) = e v * em e m  ⊢ e w * (e v * em e m) = e v * (e w * em e m) -/ ring
lemma em_srt : em e (srt m) = em e m := by induction m <;> simp_all [srt, em_ins]
lemma meq_eq (h : meq m m') : m = m' := by
  induction m generalizing m' with
  --> h : meq [] m' = true  ⊢ [] = m'
  | nil => cases m' <;> simp_all [meq]
  | cons v m ih =>
    --> v : ℕ;  ih : ∀ {m' : List ℕ}, meq m m' = true → m = m';  h : meq (v :: m) m' = true  ⊢ v :: m = m'
    rcases m' with _ | ⟨w, n⟩
    --> h : meq (v :: m) [] = true  ⊢ v :: m = []
    · cases h
    --> w : ℕ;  n : List ℕ;  h : meq (v :: m) (w :: n) = true  ⊢ v :: m = w :: n
    simp only [meq] at h; cases k : Nat.beq v w <;> rw [k] at h
    --> h : Bool.rec false (List.rec (motive := fun x => List ℕ → Bool) (fun n => List.rec true (fun x x_1 x_2 => false) n) (fun v x r n => List.rec false (fun w n x => Bool.rec false (r n) (v.beq w)) n) m n) false = true
    --> k : v.beq w = false
    · cases h
    --> h : Bool.rec false (List.rec (motive := fun x => List ℕ → Bool) (fun n => List.rec true (fun x x_1 x_2 => false) n) (fun v x r n => List.rec false (fun w n x => Bool.rec false (r n) (v.beq w)) n) m n) true = true
    --> k : v.beq w = true
    rw [ih h, Nat.eq_of_beq_eq_true k]
lemma ev_flt (p) : ev e P = ev e (flt p P) + ev e (flt (fun m => Bool.rec true false (p m)) P) := by
  simp only [flt_eq]
  --> ⊢ ev e P = ev e (List.filter (fun t => p t.2) P) + ev e (List.filter (fun t => Bool.rec true false (p t.2)) P)
  induction P with
  --> ⊢ ev e [] = ev e (List.filter (fun t => p t.2) []) + ev e (List.filter … [])
  | nil => simp
  --> t : ℤ × List ℕ;  P : List (ℤ × List ℕ)
  --> ih : ev e P = ev e (List.filter (fun t => p t.2) P) + ev e (List.filter (fun t => Bool.rec true false (p t.2)) P)
  --> ⊢ ev e (t :: P) = ev e (List.filter (fun t => p t.2) (t :: P)) + ev e (List.filter … (t :: P))
  | cons t P ih => cases h : p t.2 <;> simp [h, ih] <;> ring
lemma zro_ok {d} (h : zro d P) (e) : ev e P = 0 := by
  induction d generalizing P with
  --> h : zro 0 P = true
  | zero => cases h
  | succ d ih =>
    --> ih : ∀ {P : Pol}, zro d P = true → ev e P = 0;  h : zro (d + 1) P = true
    rcases P with _ | ⟨t, Q⟩
    --> h : zro (d + 1) [] = true  ⊢ ev e [] = 0
    · rfl
    --> t : ℤ × List ℕ;  Q : List (ℤ × List ℕ);  h : zro (d + 1) (t :: Q) = true  ⊢ ev e (t :: Q) = 0
    simp only [zro] at h
    generalize (al Q fun u => Nat.beq (hsh t.2) (hsh u.2)) = b at h
    --> b : Bool
    cases b <;> simp only [Bool.and_eq_true] at h
    · rw [ev_flt (bt d), ih h.1, ih h.2, add_zero]
    --> h : (al Q fun u => meq (srt t.2) (srt u.2)) = true ∧ decide (csum (t :: Q) = 0) = true
    have l (P : Pol) (h : ∀ u ∈ P, em e u.2 = em e t.2) : ev e P = csum P * em e t.2 := by
      induction P with
      --> h : ∀ u ∈ [], em e u.2 = em e t.2  ⊢ ev e [] = ↑(csum []) * em e t.2
      | nil => simp [csum]
      --> u : ℤ × List ℕ;  P : List (ℤ × List ℕ)
      --> ih : (∀ u ∈ P, em e u.2 = em e t.2) → ev e P = ↑(csum P) * em e t.2
      --> h : ∀ u_1 ∈ u :: P, em e u_1.2 = em e t.2  ⊢ ev e (u :: P) = ↑(csum (u :: P)) * em e t.2
      | cons u P ih => rw [List.forall_mem_cons] at h; /-> h : em e u.2 = em e t.2 ∧ ∀ x ∈ P, em e x.2 = em e t.2 -/ simp [ih h.2, h.1, csum, add_mul]
    rw [al_eq, List.all_eq_true, decide_eq_true_eq] at h
    --> h : (∀ x ∈ Q, meq (srt t.2) (srt x.2) = true) ∧ csum (t :: Q) = 0
    rw [l _ (List.forall_mem_cons.2 ⟨rfl, fun u hu => by rw [← em_srt, ← meq_eq (h.1 u hu), em_srt]⟩), h.2]; /-> ⊢ ↑0 * em e t.2 = 0 -/ simp
lemma vars_iff : vars p P ↔ ∀ t ∈ P, ∀ v ∈ t.2, p v := by simp only [vars, al_eq, List.all_eq_true]
lemma em_congr (k : ∀ v ∈ m, e v = e' v) : em e m = em e' m := congrArg _ (List.map_congr_left k)
lemma ev_congr (h : vars p P) (k : ∀ v, p v → e v = e' v) : ev e P = ev e' P :=
  congrArg _ (List.map_congr_left fun t ht => congrArg _ (em_congr fun v hv => k v (vars_iff.1 h t ht v hv)))
lemma der_ok {X : Type} (R : (X → ℝ) → (X → ℝ) → Prop) (h0 : ∀ c, R (fun _ => c) fun _ => 0)
    (h1 : ∀ {f g f' g'}, R f f' → R g g' → R (fun x => f x + g x) fun x => f' x + g' x)
    (h2 : ∀ {f g f' g'}, R f f' → R g g' → R (fun x => f x * g x) fun x => f' x * g x + f x * g' x)
    {E : X → ℕ → ℝ} {d} (h : ∀ v, p v → R (E · v) fun x => ev (E x) (d v)) (k : vars p P) : R (fun x => ev (E x) P) fun x => ev (E x) (der d P) := by
  rw [vars_iff] at k
  --> k : ∀ t ∈ P, ∀ v ∈ t.2, p v = true
  have l (m : List ℕ) (k : ∀ v ∈ m, p v) : ∃ g, R (fun x => em (E x) m) g ∧ ∀ c q x, ev (E x) (derM d c m q) = c * em (E x) q * g x := by
    induction m with
    --> k : ∀ v ∈ [], p v = true
    --> ⊢ ∃ g, R (fun x => em (E x) []) g ∧ ∀ (c : ℤ) (q : List ℕ) (x : X), ev (E x) (derM d c [] q) = ↑c * em (E x) q * g x
    | nil => exact ⟨_, h0 1, by simp [derM]⟩
    | cons v m ih =>
      --> v : ℕ
      --> ih : (∀ v ∈ m, p v = true) → ∃ g, R (fun x => em (E x) m) g ∧ ∀ (c : ℤ) (q : List ℕ) (x : X), ev (E x) (derM d c m q) = ↑c * em (E x) q * g x
      --> k : ∀ v_1 ∈ v :: m, p v_1 = true
      --> ⊢ ∃ g, R (fun x => em (E x) (v :: m)) g ∧ ∀ (c : ℤ) (q : List ℕ) (x : X), ev (E x) (derM d c (v :: m) q) = ↑c * em (E x) q * g x
      rw [List.forall_mem_cons] at k; obtain ⟨g, r, u⟩ := ih k.2
      --> k : p v = true ∧ ∀ x ∈ m, p x = true;  g : X → ℝ;  r : R (fun x => em (E x) m) g
      --> u : ∀ (c : ℤ) (q : List ℕ) (x : X), ev (E x) (derM d c m q) = ↑c * em (E x) q * g x
      exact ⟨_, h2 (h v k.1) r, fun c q x => by simp only [derM] at u; change _ = _ * (_ * em (E x) m + _); simp [derM, u]; /-> u : ∀ (c : ℤ) (q : List ℕ) (x : X), ev (E x) (List.rec (motive := fun x => List ℕ → Pol) (fun x => []) (fun v m r p => app (sml c (mapp p m) (d v)) (r (v :: p))) m q) = ↑c * em (E x) q * g x;  c : ℤ;  q : List ℕ;  x : X  ⊢ ↑c * (em (E x) q * em (E x) m) * ev (E x) (d v) + ↑c * (E x v * em (E x) q) * g x = ↑c * em (E x) q * (ev (E x) (d v) * em (E x) m + E x v * g x) -/ ring⟩
  induction P with
  --> k : ∀ t ∈ [], ∀ v ∈ t.2, p v = true  ⊢ R (fun x => ev (E x) []) fun x => ev (E x) (der d [])
  | nil => exact h0 0
  | cons t P ih =>
    --> t : ℤ × List ℕ;  P : List (ℤ × List ℕ)
    --> ih : (∀ t ∈ P, ∀ v ∈ t.2, p v = true) → R (fun x => ev (E x) P) fun x => ev (E x) (der d P)
    --> k : ∀ t_1 ∈ t :: P, ∀ v ∈ t_1.2, p v = true
    --> ⊢ R (fun x => ev (E x) (t :: P)) fun x => ev (E x) (der d (t :: P))
    obtain ⟨c, m⟩ := t
    --> c : ℤ;  m : List ℕ;  k : ∀ t ∈ (c, m) :: P, ∀ v ∈ t.2, p v = true
    --> ⊢ R (fun x => ev (E x) ((c, m) :: P)) fun x => ev (E x) (der d ((c, m) :: P))
    rw [List.forall_mem_cons] at k; obtain ⟨g, r, u⟩ := l m k.1
    --> k : (∀ v ∈ (c, m).2, p v = true) ∧ ∀ x ∈ P, ∀ v ∈ x.2, p v = true;  g : X → ℝ
    --> r : R (fun x => em (E x) m) g
    --> u : ∀ (c : ℤ) (q : List ℕ) (x : X), ev (E x) (derM d c m q) = ↑c * em (E x) q * g x
    simpa [der, u] using h1 (h2 (h0 c) r) (ih k.2)
section
variable {ι : Type} [Fintype ι] [DecidableEq ι] {E : (ι → ℝ) → ℕ → ℝ}
lemma pd_ev {a d} (t : ∀ v, Temp (E · v)) (h : ∀ v, p v → pd a (E · v) = fun x => ev (E x) (d v)) (k : vars p P) : pd a (fun x => ev (E x) P) = fun x => ev (E x) (der d P) :=
  (der_ok (fun f g => Temp f ∧ pd a f = g) (fun c => ⟨.const c, by simp⟩) (fun h k => ⟨h.1.add k.1, by rw [pd_add h.1.df k.1.df, h.2, k.2]⟩) (fun h k => ⟨h.1.mul k.1, by rw [pd_mul h.1.df k.1.df, h.2, k.2]⟩) (fun v hv => ⟨t v, h v hv⟩) k).2
lemma temp_ev (t : ∀ v, Temp (E · v)) (P) : Temp fun x => ev (E x) P :=
  List.rec (.const 0) (fun u _ h => .add (.mul (.const _) (List.rec (motive := fun m => Temp fun x => em (E x) m) (.const 1) (fun v _ h => (t v).mul h) u.2)) h) P
end
macro "v34" v:ident : tactic => `(tactic| (rcases (Nat.lt_or_ge $v 34).imp_right Nat.exists_eq_add_of_le' with h | ⟨w, h⟩; interval_cases $v:ident; all_goals try subst h))
macro "rotd" : tactic => `(tactic| (apply HasDerivAt.congr_deriv; focus (repeat' with_reducible first | exact hasDerivAt_const _ _ | exact hasDerivAt_cos _ | exact hasDerivAt_sin _ | apply HasDerivAt.fun_add | apply HasDerivAt.fun_mul)))
lemma rot0_d (v t) : HasDerivAt (fun t => rot0 (cos t) (sin t) e v) (ev (rot0 (cos t) (sin t) e) (lie0 v)) t := by
  v34 v <;> (rs0; rotd; simp; try ring)
lemma rot1_d (v t) : HasDerivAt (fun t => rot1 (cos t) (sin t) e v) (ev (rot1 (cos t) (sin t) e) (lie1 v)) t := by
  v34 v <;> (rs1; rotd; simp; try ring)
def Rot (t u : ℝ) (e : ℕ → ℝ) := rot1 (cos u) (sin u) (rot0 (cos t) (sin t) e)
lemma inv_ok (h : inv P) (t u e) : ev (Rot t u e) P = ev e P := by
  rw [inv, Bool.and_eq_true] at h
  --> h : zro 48 (der lie0 P) = true ∧ zro 48 (der lie1 P) = true
  have l {E : ℝ → ℕ → ℝ} {d} (z : zro 48 (der d P)) (k : ∀ v t, HasDerivAt (E · v) (ev (E t) (d v)) t) (t) : ev (E t) P = ev (E 0) P := by
    have := der_ok (P := P) (p := fun _ => true) (fun f g : ℝ → ℝ => ∀ t, HasDerivAt f (g t) t) (fun _ _ => hasDerivAt_const _ _) (fun h k t => (h t).add (k t)) (fun h k t => (h t).mul (k t)) (fun v _ => k v) (by simp [vars_iff])
    --> this : ∀ (t : ℝ), HasDerivAt (fun x => ev (E x) P) ((fun x => ev (E x) (der d P)) t) t
    exact is_const_of_deriv_eq_zero (fun t => (this t).differentiableAt) (fun t => (this t).deriv.trans (zro_ok z _)) t 0
  have z (e) : rot0 (cos 0) (sin 0) e = e ∧ rot1 (cos 0) (sin 0) e = e := by constructor <;> ext v <;> v34 v <;> simp
  rw [Rot, l h.2 rot1_d, (z _).2, l h.1 rot0_d, (z _).1]
lemma ex_ang (x z : ℝ) : ∃ t, x * cos t = z * sin t ∧ x * sin t + z * cos t = √(z ^ 2 + x ^ 2) := by
  have c := Complex.norm_mul_cos_arg ⟨z, x⟩; have s := Complex.norm_mul_sin_arg ⟨z, x⟩
  --> c : ‖{ re := z, im := x }‖ * cos { re := z, im := x }.arg = { re := z, im := x }.re
  --> s : ‖{ re := z, im := x }‖ * sin { re := z, im := x }.arg = { re := z, im := x }.im
  simp only [Complex.norm_eq_sqrt_sq_add_sq] at c s
  --> c : √(z ^ 2 + x ^ 2) * cos { re := z, im := x }.arg = z
  --> s : √(z ^ 2 + x ^ 2) * sin { re := z, im := x }.arg = x
  generalize Complex.arg _ = t at *
  --> t : ℝ;  c : √(z ^ 2 + x ^ 2) * cos t = z;  s : √(z ^ 2 + x ^ 2) * sin t = x
  exact ⟨t, by linear_combination sin t * c - cos t * s, by linear_combination √(z ^ 2 + x ^ 2) * sin_sq_add_cos_sq t - sin t * s - cos t * c⟩
def Has (e : ℕ → ℝ) (x : V3) (F : ℕ → ℝ) := (∀ a : Fin 3, e a = x a) ∧ ∀ z, e (z + 100) = F z
def ent (F : ℕ → ℝ) (r : ℝ) (e : ℕ) := ∑ j ∈ Finset.range (cnt e), ((tab e j / 32768 : ℕ) - 500) * (F (tab e j % 2048) * r ^ (tab e j / 2048 % 16))
def PS (F r b) := psd (sz b) fun i j => ent F r (idx b i j)
lemma lrange (n) (f : ℕ → ℝ) : ((List.range n).map f).sum = ∑ i ∈ Finset.range n, f i := rfl
lemma frame (x : V3) : ∃ t u, ∀ {d P h bs e F}, d = 2 ∨ (d = 3 ∧ x = 0) → frm d P h bs → Has e x F → ev (Rot t u e) P = ev e P → 64 * ev e P =
    (bs.map fun b => ∑ s ∈ Finset.range 4, ∑ i ∈ Finset.range (sz b), ∑ j ∈ Finset.range (sz b), ev (Rot t u e) (ft b i s) * ent F √(nsq x) (idx b i j) * ev (Rot t u e) (h (ft b j s))).sum := by
  obtain ⟨t, t1, t2⟩ := ex_ang (x 0) (x 2)
  --> t : ℝ;  t1 : x 0 * cos t = x 2 * sin t;  t2 : x 0 * sin t + x 2 * cos t = √(x 2 ^ 2 + x 0 ^ 2)
  obtain ⟨u, u1, u2⟩ := ex_ang (x 1) √(x 2 ^ 2 + x 0 ^ 2)
  --> u : ℝ;  u1 : x 1 * cos u = √(x 2 ^ 2 + x 0 ^ 2) * sin u
  --> u2 : x 1 * sin u + √(x 2 ^ 2 + x 0 ^ 2) * cos u = √(√(x 2 ^ 2 + x 0 ^ 2) ^ 2 + x 1 ^ 2)
  refine ⟨t, u, fun {d P h bs e F} hd z k i => ?_⟩
  --> d : ℕ;  P : Pol;  h : Pol → Pol;  bs : List ℕ;  e F : ℕ → ℝ;  hd : d = 2 ∨ d = 3 ∧ x = 0
  --> z : frm d P h bs = true;  k : Has e x F;  i : ev (Rot t u e) P = ev e P
  have k0 : e 0 = _ := k.1 0; have k1 : e 1 = _ := k.1 1; have k2 : e 2 = _ := k.1 2
  --> k0 : e 0 = x 0;  k1 : e 1 = x 1;  k2 : e 2 = x 2
  have r0 (v) (h : v < 2) : Rot t u e v = 0 := by interval_cases v <;> simp [Rot, k0, k1, k2, t1, u1]; rw [← t2]; /-> h : 1 < 2  ⊢ (x 0 * sin t + x 2 * cos t) * sin u + (-(x 0 * sin t) + -(x 2 * cos t)) * sin u = 0 -/ ring
  have r2 : Rot t u e 2 = √(nsq x) := by
    rw [add_comm] at t2 u2; simp [Rot, k0, k1, k2, t2, u2]; rw [sq_sqrt (by positivity), nsq, Fin.sum_univ_three]; /-> t2 : x 2 * cos t + x 0 * sin t = √(x 2 ^ 2 + x 0 ^ 2);  u2 : √(x 2 ^ 2 + x 0 ^ 2) * cos u + x 1 * sin u = √(√(x 2 ^ 2 + x 0 ^ 2) ^ 2 + x 1 ^ 2)  ⊢ √(x 2 ^ 2 + x 0 ^ 2 + x 1 ^ 2) = √(x 0 ^ 2 + x 1 ^ 2 + x 2 ^ 2) -/ ring_nf
  have r3 (z) : Rot t u e (z + 100) = F z := k.2 z
  rw [← i]; generalize Rot t u e = e at r0 r2 r3
  --> k : Has e✝ x F;  i : ev (Rot t u e✝) P = ev e✝ P;  k0 : e✝ 0 = x 0;  k1 : e✝ 1 = x 1;  k2 : e✝ 2 = x 2
  --> r0 : ∀ v < 2, e v = 0;  r2 : e 2 = √(nsq x);  r3 : ∀ (z : ℕ), e (z + 100) = F z
  --> ⊢ 64 * ev e P = (List.map (fun b => ∑ s ∈ Finset.range 4, ∑ i ∈ Finset.range (sz b), ∑ j ∈ Finset.range (sz b), ev e (ft b i s) * ent F (√(nsq x)) (idx b i j) * ev e (h (ft b j s))) bs).sum
  have z := zro_ok z e
  --> z : ev e (app (sml (-64) [] (flt (fun m => al m d.ble) P)) (lsum bs (gram h))) = 0
  have l (P) : ev e (flt (fun m => al m (Nat.ble d)) P) = ev e P := by
    rw [flt_eq]
    --> ⊢ ev e (List.filter (fun t => al t.2 d.ble) P) = ev e P
    induction P with
    --> i : ev (Rot t u e✝) P = ev e✝ P
    --> z : ev e (app (sml (-64) [] (flt (fun m => al m d.ble) P)) (lsum bs (gram h))) = 0
    --> ⊢ ev e (List.filter (fun t => al t.2 d.ble) []) = ev e []
    | nil => rfl
    | cons t P ih =>
      --> t1 : x 0 * cos t✝ = x 2 * sin t✝;  t2 : x 0 * sin t✝ + x 2 * cos t✝ = √(x 2 ^ 2 + x 0 ^ 2)
      --> i : ev (Rot t✝ u e✝) P✝ = ev e✝ P✝;  t : ℤ × List ℕ;  P : List (ℤ × List ℕ)
      --> ih : ev e (List.filter (fun t => al t.2 d.ble) P) = ev e P
      --> ⊢ ev e (List.filter (fun t => al t.2 d.ble) (t :: P)) = ev e (t :: P)
      rw [List.filter_cons]; split_ifs with h <;> simp only [ev_cons, ih]
      --> z✝ : frm d P✝ h✝ bs = true
      --> z : ev e (app (sml (-64) [] (flt (fun m => al m d.ble) P✝)) (lsum bs (gram h✝))) = 0
      --> h : ¬al t.2 d.ble = true  ⊢ ev e P = ↑t.1 * em e t.2 + ev e P
      simp at h; obtain ⟨v, h, l⟩ := h
      --> v : ℕ;  h : v ∈ t.2;  l : v < d
      rw [em, List.prod_eq_zero (List.mem_map.2 ⟨v, h, if l : v < 2 then r0 v l else by simp [show v = 2 by omega, r2, (hd.resolve_left (by omega)).2]⟩)]; /-> ⊢ ev e P = ↑t.1 * 0 + ev e P -/ simp
  have l2 (k) : ev e (entP k) = ent F √(nsq x) k := by
    simp only [entP, ev_lsum, lrange, ent, ev_cons, em_cons, Int.cast_sub, Int.cast_natCast]; /-> ⊢ ∑ t ∈ Finset.range (cnt k), ((↑(tab k t / 32768) - ↑500) * (e (tab k t % 2048 + 100) * em e (List.replicate (tab k t / 2048 % 16) 2)) + ev e []) = ∑ j ∈ Finset.range (cnt k), (↑(tab k j / 32768) - 500) * (F (tab k j % 2048) * √(nsq x) ^ (tab k j / 2048 % 16)) -/ simp [r3, em, r2]
  simp only [ev_app, ev_sml, l, ev_lsum, gram, lrange, ev_mul, l2, mul_comm _ (ent _ _ _), ← mul_assoc] at z
  --> z : ↑(-64) * em e [] * ev e P + (List.map (fun t => ∑ t_1 ∈ Finset.range 4, ∑ t_2 ∈ Finset.range (sz t), ∑ t_3 ∈ Finset.range (sz t), ent F (√(nsq x)) (idx t t_2 t_3) * ev e (ft t t_2 t_1) * ev e (h (ft t t_3 t_1))) bs).sum = 0
  simp only [mul_comm (ent _ _ _)] at z; simp at z; /-> z : -(64 * ev e P) + (List.map (fun t => ∑ x_1 ∈ Finset.range 4, ∑ x_2 ∈ Finset.range (sz t), ∑ x_3 ∈ Finset.range (sz t), ev e (ft t x_2 x_1) * ent F (√(nsq x)) (idx t x_2 x_3) * ev e (h (ft t x_3 x_1))) bs).sum = 0 -/ linarith
lemma frame_nn {d bs x F} (hd : d = 2 ∨ (d = 3 ∧ x = 0)) (z : frm d P id bs) (k : Has e x F) (i : ∀ t u, ev (Rot t u e) P = ev e P) (h : ∀ b ∈ bs, PS F √(nsq x) b) : 0 ≤ ev e P := by
  obtain ⟨t, u, l⟩ := frame x
  --> t u : ℝ
  --> l : ∀ {d : ℕ} {P : Pol} {h : Pol → Pol} {bs : List ℕ} {e F : ℕ → ℝ}, d = 2 ∨ d = 3 ∧ x = 0 → frm d P h bs = true → Has e x F → ev (Rot t u e) P = ev e P → 64 * ev e P = (List.map (fun b => ∑ s ∈ Finset.range 4, ∑ i ∈ Finset.range (sz b), ∑ j ∈ Finset.range (sz b), ev (Rot t u e) (ft b i s) * ent F (√(nsq x)) (idx b i j) * ev (Rot t u e) (h (ft b j s))) bs).sum
  refine nonneg_of_mul_nonneg_right (le_of_le_of_eq ?_ (l hd z k (i t u)).symm) (by norm_num)
  --> ⊢ 0 ≤ (List.map (fun b => ∑ s ∈ Finset.range 4, ∑ i ∈ Finset.range (sz b), ∑ j ∈ Finset.range (sz b), ev (Rot t u e) (ft b i s) * ent F (√(nsq x)) (idx b i j) * ev (Rot t u e) (id (ft b j s))) bs).sum
  exact List.sum_nonneg (List.forall_mem_map.2 fun b hb => Finset.sum_nonneg fun _ _ => h b hb _)
lemma inv_lsum {α} {l : List α} {f} (h : ∀ T ∈ l, inv (f T)) (t u e) : ev (Rot t u e) (lsum l f) = ev e (lsum l f) := by
  rw [ev_lsum, ev_lsum, List.map_congr_left fun T k => inv_ok (h T k) t u e]
lemma R0_nn {x F} (k : Has e x F) (h : ∀ b < 10, PS F √(nsq x) b) : ev e (FS KP) ≤ ev e BP + ev e (lsum IB divP) := by
  have := frame_nn (.inl rfl) ck_f0 k (fun t u => by simp only [R0, FS, ev_app, ev_sml, inv_lsum ck_i1, inv_lsum ck_i3, inv_ok ck_i4.1, em_nil]) fun b k => h b (by simp at k; /-> b : ℕ;  k : b = 0 ∨ b = 1 ∨ b = 2 ∨ b = 3 ∨ b = 4 ∨ b = 5 ∨ b = 6  ⊢ b < 10 -/ omega)
  --> this : 0 ≤ ev e R0
  simpa [R0, -ev_lsum] using this
lemma R2_nn {F} (k : Has e 0 F) (h : ∀ b < 3, PS F 0 (b + 13)) : ev e (FS KS) ≤ ev e (FS IP) + (ev e OP + ev e D1) := by
  have := frame_nn (.inr ⟨rfl, rfl⟩) ck_f2 k (fun t u => by simp only [R2, FS, ev_app, ev_sml, inv_lsum ck_i5, inv_ok ck_i4.2.2, em_nil]) (by simp [h])
  --> this : 0 ≤ ev e R2
  simpa [R2, R2'] using this
def Mk (e m m' : ℕ → ℝ) := ∀ v, 3 ≤ v → v ≤ 13 → e v = m v ∧ e (v + 11) = m' v
lemma Mk.rot {m m'} (h : Mk e m m') (t u) : Mk (Rot t u e) (Rot t u m) (Rot t u m') := by
  have l {e m m'} (h : Mk e m m') (c s) : Mk (rot0 c s e) (rot0 c s m) (rot0 c s m') ∧ Mk (rot1 c s e) (rot1 c s m) (rot1 c s m') := by
    have a (v k l) := (h v k l).1.symm; have b (v k l) := (h v k l).2.symm
    --> a : ∀ (v : ℕ), 3 ≤ v → v ≤ 13 → m v = e v;  b : ∀ (v : ℕ), 3 ≤ v → v ≤ 13 → m' v = e (v + 11)
    constructor <;> intro v k l <;> interval_cases v <;> simp [a, b]
  exact (l (l h _ _).1 _ _).2
lemma R1_nn {κ} [Fintype κ] {E : κ → κ → _} {m : κ → _} {x F} (k : ∀ l l', Has (E l l') x F) (k' : ∀ l l', Mk (E l l') (m l) (m l')) (h : ∀ b < 3, PS F √(nsq x) (b + 10)) : 0 ≤ ∑ l, ∑ l', ev (E l l') R1 := by
  obtain ⟨t, u, f⟩ := frame x
  --> t u : ℝ
  --> f : ∀ {d : ℕ} {P : Pol} {h : Pol → Pol} {bs : List ℕ} {e F : ℕ → ℝ}, d = 2 ∨ d = 3 ∧ x = 0 → frm d P h bs = true → Has e x F → ev (Rot t u e) P = ev e P → 64 * ev e P = (List.map (fun b => ∑ s ∈ Finset.range 4, ∑ i ∈ Finset.range (sz b), ∑ j ∈ Finset.range (sz b), ev (Rot t u e) (ft b i s) * ent F (√(nsq x)) (idx b i j) * ev (Rot t u e) (h (ft b j s))) bs).sum
  have f (l l') := f (.inl rfl) ck_f1 (k l l') (by simp only [R1, FS, ev_app, inv_lsum ck_i2, inv_ok ck_i4.2.1])
  --> f : ∀ (l l' : κ), 64 * ev (E l l') R1 = (List.map (fun b => ∑ s ∈ Finset.range 4, ∑ i ∈ Finset.range (sz b), ∑ j ∈ Finset.range (sz b), ev (Rot t u (E l l')) (ft b i s) * ent F (√(nsq x)) (idx b i j) * ev (Rot t u (E l l')) (shP (ft b j s))) [10, 11, 12]).sum
  refine nonneg_of_mul_nonneg_right (a := 64) ?_ (by norm_num)
  --> ⊢ 0 ≤ 64 * ∑ l, ∑ l', ev (E l l') R1
  simp only [Finset.mul_sum, f, ← List.sum_toFinset _ (show [10, 11, 12].Nodup by decide), Finset.sum_comm (γ := κ) (α := ℕ)]
  --> ⊢ 0 ≤ ∑ x_1 ∈ [10, 11, 12].toFinset, ∑ x_2 ∈ Finset.range 4, ∑ x_3 ∈ Finset.range (sz x_1), ∑ y ∈ Finset.range (sz x_1), ∑ x_4, ∑ x_5, ev (Rot t u (E x_4 x_5)) (ft x_1 x_3 x_2) * ent F (√(nsq x)) (idx x_1 x_3 y) * ev (Rot t u (E x_4 x_5)) (shP (ft x_1 y x_2))
  refine Finset.sum_nonneg fun b hb => Finset.sum_nonneg fun s hs => ?_
  --> b : ℕ;  hb : b ∈ [10, 11, 12].toFinset;  s : ℕ;  hs : s ∈ Finset.range 4
  --> ⊢ 0 ≤ ∑ x_1 ∈ Finset.range (sz b), ∑ y ∈ Finset.range (sz b), ∑ x_2, ∑ x_3, ev (Rot t u (E x_2 x_3)) (ft b x_1 s) * ent F (√(nsq x)) (idx b x_1 y) * ev (Rot t u (E x_2 x_3)) (shP (ft b y s))
  have : PS F √(nsq x) b := by revert b; /-> ⊢ ∀ b ∈ [10, 11, 12].toFinset, PS F (√(nsq x)) b -/ simp [h]
  refine (this fun i => ∑ l, ev (Rot t u (m l)) (ft b i s)).trans_eq ?_
  --> ⊢ ∑ i ∈ Finset.range (sz b), ∑ j ∈ Finset.range (sz b), (∑ l, ev (Rot t u (m l)) (ft b i s)) * (fun i j => ent F (√(nsq x)) (idx b i j)) i j * ∑ l, ev (Rot t u (m l)) (ft b j s) = …
  have c (i) (hi : i ∈ Finset.range (sz b)) := ck_ft b (List.mem_toFinset.1 hb) i (Finset.mem_range.1 hi) s (Finset.mem_range.1 hs)
  --> c : ∀ i ∈ Finset.range (sz b), vars (rng 13) (ft b i s) = true
  congr! 2 with i hi j hj
  --> i : ℕ;  hi : i ∈ Finset.range (sz b);  j : ℕ;  hj : j ∈ Finset.range (sz b)
  --> ⊢ … = ∑ x_1, ∑ x_2, ev (Rot t u (E x_1 x_2)) (ft b i s) * ent F (√(nsq x)) (idx b i j) * ev (Rot t u (E x_1 x_2)) (shP (ft b j s))
  rw [Finset.sum_mul, Finset.sum_mul_sum]; congr! 2 with l - l' -
  --> l l' : κ
  --> ⊢ ev (Rot t u (m l)) (ft b i s) * … * ev (Rot t u (m l')) (ft b j s) = ev (Rot t u (E l l')) (ft b i s) * ent F (√(nsq x)) (idx b i j) * ev (Rot t u (E l l')) (shP (ft b j s))
  have r (v) (h : rng 13 v) := (k' l l').rot t u v (by simp [rng] at h; omega) (by simp [rng] at h; /-> v : ℕ;  h : 3 ≤ v ∧ v ≤ 13  ⊢ v ≤ 13 -/ omega)
  --> r : ∀ (v : ℕ), rng 13 v = true → Rot t u (E l l') v = Rot t u (m l) v ∧ Rot t u (E l l') (v + 11) = Rot t u (m l') v
  rw [ev_shP, ev_congr (c i hi) fun v h => (r v h).1, ev_congr (c j hj) fun v h => (r v h).2]
def xe (x : V3) (m F : ℕ → ℝ) (v : ℕ) : ℝ := if h : v < 3 then x ⟨v, h⟩ else if v < 100 then m v else F (v - 100)
lemma has_xe (x m F) : Has (xe x m F) x F := ⟨by simp [xe], by simp [xe]⟩
structure Jet (F : ℕ → V3 → ℝ) : Prop where
  pg : ∀ z, PG (F z)
  d : ∀ z a, okz z → pd a (F z) = fun x => x a * F (z + 1) x
variable {F : ℕ → V3 → ℝ}
lemma ev_dx {x m F} (a : Fin 3) (v) : ev (xe x m F) (dx a v) = if v < 100 then if v = a then 1 else 0 else x a * F (v - 100 + 1) := by
  by_cases h : v < 100
  --> h : v < 100
  · simp [dx, Bool.cond_eq_ite, h, h.not_ge, apply_ite (ev _)]
  --> h : ¬v < 100
  obtain ⟨z, rfl⟩ := Nat.exists_eq_add_of_le' (not_lt.1 h)
  --> z : ℕ;  h : ¬z + 100 < 100
  --> ⊢ ev (xe x m F) (dx (↑a) (z + 100)) = if z + 100 < 100 then if z + 100 = ↑a then 1 else 0 else x a * F (z + 100 - 100 + 1)
  simp [dx, Bool.cond_eq_ite, xe, show ¬z + 100 + 1 < 3 by omega, show ¬z + 100 + 1 < 100 by omega]
def fD (F : ℕ → V3 → ℝ) (g d) (x : V3) := ev (xe x 0 (F · x)) (DP g d)
lemma fD_nil (g) : fD F g [] = F (8 * g) := by ext; /-> x✝ : V3  ⊢ fD F g [] x✝ = F (8 * g) x✝ -/ simp [fD, DP, xe]
lemma Jet.rp (J : Jet F) {g q} (r : Rp (F (8 * g)) q 0) {d} (h : okD g d) : Rp (fD F g d) (fun k => (d.map k).prod * q k) (d.length * (π / 2)) := by
  induction d with
  --> h : okD g [] = true  ⊢ Rp (fD F g []) (fun k => (List.map k []).prod * q k) (↑[].length * (π / 2))
  | nil => simpa [fD_nil] using r
  | cons a d ih =>
    --> a : Fin 3
    --> ih : okD g d = true → Rp (fD F g d) (fun k => (List.map k d).prod * q k) (↑d.length * (π / 2))
    --> h : okD g (a :: d) = true
    --> ⊢ Rp (fD F g (a :: d)) (fun k => (List.map k (a :: d)).prod * q k) (↑(a :: d).length * (π / 2))
    obtain ⟨h, k⟩ := Bool.and_eq_true_iff.1 h
    --> h : vars okX (DP g d) = true;  k : List.rec true (fun x d r => vars okX (DP g d) && r) d = true
    convert (ih k).d a using 1
    --> ⊢ fD F g (a :: d) = pd a (fD F g d)
    · refine (pd_ev (fun v => ?_) (fun v o => ?_) h).symm
      --> v : ℕ  ⊢ Temp fun x => xe x 0 (fun x_1 => F x_1 x) v
      · unfold xe; split_ifs; /-> h✝ : v < 3  ⊢ Temp fun x => x ⟨v, h✝⟩ -/ exacts [.co _, .const _, (J.pg _).temp]
      --> v : ℕ;  o : okX v = true
      --> ⊢ (pd a fun x => xe x 0 (fun x_1 => F x_1 x) v) = fun x => ev (xe x 0 fun x_1 => F x_1 x) (dx (↑a) v)
      simp [okX] at o
      --> o : v ≤ 2 ∨ 100 ≤ v ∧ v ≤ 339 ∧ okz (v - 100) = true
      simp only [ev_dx, xe]
      --> ⊢ (pd a fun x => if h : v < 3 then x ⟨v, ⋯⟩ else if v < 100 then 0 v else F (v - 100) x) = fun x => if v < 100 then if v = ↑a then 1 else 0 else x a * F (v - 100 + 1) x
      rcases o with o | o
      --> o : v ≤ 2
      · simp [show v < 3 by omega, show v < 100 by omega, pd_co, Fin.ext_iff]
      --> o : 100 ≤ v ∧ v ≤ 339 ∧ okz (v - 100) = true
      simp [show ¬v < 3 by omega, show ¬v < 100 by omega, J.d _ _ o.2.2]
    --> ⊢ (fun k => (List.map k (a :: d)).prod * q k) = fun k => k a * ((List.map k d).prod * q k)
    all_goals simp [mul_assoc, add_mul]
variable {N : ℕ} (S : State (Fin N × Fin 3)) (i j : Fin N)
def ax (a : Fin 6) : Fin N × Fin 3 := ![(i, 0), (i, 1), (i, 2), (j, 0), (j, 1), (j, 2)] a
def jt0 (l : List (Fin 6)) := l.foldr (fun a => pd (ax i j a)) S.L
def jt (v : ℕ) := if mi v = [] then fun _ => 0 else jt0 S i j (mi v)
lemma temp_jt0 (l) : Temp (jt0 S i j l) := List.rec S.t (fun _ _ h => h.d _) l
lemma temp_jt (v) : Temp (jt S i j v) := by unfold jt; split_ifs; /-> h✝ : mi v = []  ⊢ Temp fun x => 0 -/ exacts [.const _, temp_jt0 ..]
lemma pd_jt (a : Fin 6) {v} (h : v < 34) : pd (ax i j a) (jt S i j v) = jt S i j (nx a v) := by
  have c : ∀ a : Fin 6, ∀ v < 34, (mi v = [] ∧ mi (nx a v) = []) ∨ (mi v ≠ [] ∧ mi (nx a v) ≠ [] ∧ (mi (nx a v)).Perm (a :: mi v)) := by decide +kernel
  have p {l l'} (h : List.Perm l l') : jt0 S i j l = jt0 S i j l' := by
    induction h with
    --> h : v < 34  ⊢ jt0 S i j [] = jt0 S i j []
    | nil => rfl
    --> a✝ : l₁✝.Perm l₂✝;  h : jt0 S i j l₁✝ = jt0 S i j l₂✝
    --> ⊢ jt0 S i j (x✝ :: l₁✝) = jt0 S i j (x✝ :: l₂✝)
    | cons _ _ h => exact congrArg (pd _) h
    --> h : v < 34  ⊢ jt0 S i j (y✝ :: x✝ :: l✝) = jt0 S i j (x✝ :: y✝ :: l✝)
    | swap => exact pd_comm (temp_jt0 ..)
    --> a✝¹ : l₁✝.Perm l₂✝;  a✝ : l₂✝.Perm l₃✝;  h : jt0 S i j l₁✝ = jt0 S i j l₂✝
    --> k : jt0 S i j l₂✝ = jt0 S i j l₃✝  ⊢ jt0 S i j l₁✝ = jt0 S i j l₃✝
    | trans _ _ h k => exact h.trans k
  rcases c a v h with c | c
  --> c : mi v = [] ∧ mi (nx (↑a) v) = []
  · simp [jt, c]
  --> c : mi v ≠ [] ∧ mi (nx (↑a) v) ≠ [] ∧ (mi (nx (↑a) v)).Perm (a :: mi v)
  rw [jt, jt, if_neg c.1, if_neg c.2.1, p c.2.2]; /-> ⊢ pd (ax i j a) (jt0 S i j (mi v)) = jt0 S i j (a :: mi v) -/ rfl
def pe (F : ℕ → V3 → ℝ) (x : Cfg N) := xe (ps i x - ps j x) (jt S i j · x) (F · (ps i x - ps j x))
lemma temp_pe (h : ∀ z, Temp fun x => F z (ps i x - ps j x)) (v) : Temp (pe S i j F · v) := by
  unfold pe xe; split_ifs; /-> h✝ : v < 3  ⊢ Temp fun x => (ps i x - ps j x) ⟨v, h✝⟩ -/ exacts [.sub (.co _) (.co _), temp_jt .., h _]
lemma pd_pe (a : Fin 6) (v) (h : rng 33 v) : pd (ax i j a) (pe S i j F · v) = fun x => ev (pe S i j F x) (dv a v) := by
  simp [rng] at h
  --> h : 3 ≤ v ∧ v ≤ 33
  have c : ∀ a : Fin 6, ∀ v < 34, ¬nx a v < 3 ∧ nx a v < 100 := by decide +kernel
  have l : v < 34 := by omega
  simp only [dv, Bool.cond_eq_ite, Bool.and_eq_true, Nat.ble_eq, h.1, show v ≤ 99 by omega, and_self, if_true, ev_Vr, pe, xe, c a v l, h.1.not_gt, dite_false, show v < 100 by omega, pd_jt S i j a l]
lemma pd_pe2 (J : Jet F) (ne : i ≠ j) (a : Fin 6) (v) (h : okP v) : pd (ax i j a) (pe S i j F · v) = fun x => ev (pe S i j F x) (dv a v) := by
  by_cases k : rng 33 v
  --> k : rng 33 v = true
  · exact pd_pe S i j a v k
  --> k : ¬rng 33 v = true
  simp [rng, okP] at h k
  --> h : v ≤ 33 ∨ 100 ≤ v ∧ okz (v - 100) = true;  k : 3 ≤ v → 33 < v
  have e (e) : ev e (dv a v) = (dl i (ax i j a).1 - dl j (ax i j a).1) * ev e (dx (ax i j a).2 v) := by
    rw [dv, Bool.cond_eq_ite, if_neg (by simp; omega)]; /-> ⊢ ev e (bif Nat.ble 3 ↑a then sml (-1) [] (dx ((↑a).sub 3) v) else dx (↑a) v) = … -/ fin_cases a <;> simp [ax, dl, ne, ne.symm, Bool.cond_eq_ite]
  simp only [e, pe, ev_dx, xe]
  --> ⊢ (pd (ax i j a) fun x => if h : v < 3 then (ps i x - ps j x) ⟨v, ⋯⟩ else if v < 100 then jt S i j v x else F (v - 100) (ps i x - ps j x)) = fun x => (dl i (ax i j a).1 - dl j (ax i j a).1) * if v < 100 then if v = ↑(ax i j a).2 then 1 else 0 else (ps i x - ps j x) (ax i j a).2 * F (v - 100 + 1) (ps i x - ps j x)
  rcases h with o | o
  --> o : v ≤ 33
  · have l : v < 3 := by omega
    simpa [l, show v < 100 by omega, pd_co, Fin.ext_iff] using (aff2 i j).d (.co ⟨v, l⟩) (ax i j a)
  --> o : 100 ≤ v ∧ okz (v - 100) = true
  simp [show ¬v < 3 by omega, show ¬v < 100 by omega, J.d _ _ o.2, (aff2 i j).d (J.pg _).temp]
lemma av_lsum {E : Cfg N → ℕ → ℝ} (t : ∀ v, Temp (E · v)) {α} {l : List α} {f} (h : ∀ T ∈ l, S.av (fun x => ev (E x) (f T)) = 0) : S.av (fun x => ev (E x) (lsum l f)) = 0 := by
  induction l with
  --> h : ∀ T ∈ [], (S.av fun x => ev (E x) (f T)) = 0  ⊢ (S.av fun x => ev (E x) (lsum [] f)) = 0
  | nil => exact av_const S 0
  | cons a l ih =>
    --> a : α;  ih : (∀ T ∈ l, (S.av fun x => ev (E x) (f T)) = 0) → (S.av fun x => ev (E x) (lsum l f)) = 0
    --> h : ∀ T ∈ a :: l, (S.av fun x => ev (E x) (f T)) = 0
    --> ⊢ (S.av fun x => ev (E x) (lsum (a :: l) f)) = 0
    rw [List.forall_mem_cons] at h; simp only [lsum, ev_app] at *
    --> ih : … → (S.av fun x => ev (E x) (List.rec [] (fun t x r => app (f t) r) l)) = 0
    --> h : (S.av fun x => ev (E x) (f a)) = 0 ∧ ∀ x ∈ l, (S.av fun x_1 => ev (E x_1) (f x)) = 0
    --> ⊢ (S.av fun x => ev (E x) (f a) + ev (E x) (List.rec [] (fun t x r => app (f t) r) l)) = 0
    rw [av_add S (temp_ev t _).ok (temp_ev t _).ok, h.1, ih h.2, add_zero]
macro "pes" : tactic => `(tactic| simp [pe, xe, jt, jt0, ax, Bool.cond_eq_ite, P1, P2, Fin.sum_univ_three])
lemma ev_dvg (t : ∀ v, Temp (pe S i j F · v)) (h : ∀ (a : Fin 6) v, p v → pd (ax i j a) (pe S i j F · v) = fun x => ev (pe S i j F x) (dv a v)) (k : vars p P) (a x) :
    ev (pe S i j F x) (dvg a P) = Dv S (ax i j a) (fun x => ev (pe S i j F x) P) x := by
  rw [Dv, pd_ev t (h a) k, dvg, ev_app, ev_sml]; congr 2; /-> ⊢ ↑2 * em (pe S i j F x) [bif Nat.ble 3 ↑a then ↑a + 11 else ↑a + 3] = 2 * P1 S (ax i j a) x -/ fin_cases a <;> pes
lemma av_div (t : ∀ v, Temp (pe S i j F · v)) (h : ∀ (a : Fin 6) v, p v → pd (ax i j a) (pe S i j F · v) = fun x => ev (pe S i j F x) (dv a v)) {X : List (Fin 6 × Pol)} (k : ∀ t ∈ X, vars p t.2) :
    S.av (fun x => ev (pe S i j F x) (divP X)) = 0 := av_lsum S t fun ⟨a, P⟩ m => by
  --> ⊢ (S.av fun x => ev (pe S i j F x) (Prod.rec dvg (a, P))) = 0
  simp only [ev_dvg S i j t h (k _ m)]; /-> ⊢ (S.av fun x => Dv S (ax i j a) (fun x => ev (pe S i j F x) P) x) = 0 -/ exact av_dv S (temp_ev t _) _
lemma Jet.t (J : Jet F) : ∀ v, Temp (pe S i j F · v) := temp_pe S i j fun z => (aff2 i j).temp (J.pg z)
lemma av_IB (J : Jet F) (ne : i ≠ j) : S.av (fun x => ev (pe S i j F x) (lsum IB divP)) = 0 :=
  av_lsum S (J.t S i j) fun _ m => av_div S i j (J.t S i j) (pd_pe2 S i j J ne) (ck_IB _ (List.mem_cons_of_mem _ m))
lemma av_D1 (O : ℕ → ℝ) : S.av (fun x => ev (pe S i i (fun z _ => O z) x) D1) = 0 :=
  have t := temp_pe S i i (F := fun z _ => O z) fun _ => .const _
  av_lsum S t fun X m => by
    --> ⊢ (S.av fun x => ev (pe S i i (fun z x => O z) x) (sml 1 [X.1 + 100] (divP X.2))) = 0
    have (x : Cfg N) (z : ℕ) : pe S i i (fun z _ => O z) x (z + 100) = O z := (has_xe ..).2 z
    --> this : ∀ (x : Cfg N) (z : ℕ), pe S i i (fun z x => O z) x (z + 100) = O z
    simp only [ev_sml, em_cons, em_nil, this, av_cm, av_div S i i t (pd_pe S i i) (ck_IB1 X m), mul_zero]
def ZZ (x) := ∑ a, ∑ b, P2 S (i, a) (j, b) x ^ 2
lemma ev_sqs (x) : ev (pe S i j F x) (sqs 0 0) = ZZ S i i x ∧ ev (pe S i j F x) (sqs 0 3) = ZZ S i j x ∧ ev (pe S i j F x) (sqs 3 0) = ZZ S j i x ∧ ev (pe S i j F x) (sqs 3 3) = ZZ S j j x := by
  have l (a b) (h : a < 6) (k : b < 6) : pe S i j F x (Lv a b) = P2 S (ax i j ⟨a, h⟩) (ax i j ⟨b, k⟩) x := by
    have c : ∀ a < 6, ∀ b < 6, ¬Lv a b < 3 ∧ Lv a b < 100 ∧ cond (Nat.ble 3 b) (b + 11) (b + 3) < 34 := by decide +kernel
    have c := c a h b k
    --> c : ¬Lv a b < 3 ∧ Lv a b < 100 ∧ (bif Nat.ble 3 b then b + 11 else b + 3) < 34
    rw [pe, xe, dif_neg c.1, if_pos c.2.1, Lv, ← pd_jt S i j ⟨a, h⟩ c.2.2]; /-> ⊢ pd (ax i j ⟨a, h⟩) (jt S i j (bif Nat.ble 3 b then b + 11 else b + 3)) x = … -/ interval_cases b <;> rfl
  simp [sqs, l, ZZ, ax, Fin.sum_univ_three, sq, add_assoc]
lemma ev_OP (O : ℕ → ℝ) (x) : ev (pe S i i (fun z _ => O z) x) OP = 2 * O 496 * ZZ S i i x + O 504 * ∑ a, P1 S (i, a) x ^ 2 - O 512 := by
  simp only [OP, ev_app, ev_sml, (ev_sqs S i i x).1]; pes; /-> ⊢ 2 * O 496 * ZZ S i i x + (O 504 * (pd (i, 0) S.L x * pd (i, 0) S.L x) + (O 504 * (pd (i, 1) S.L x * pd (i, 1) S.L x) + (O 504 * (pd (i, 2) S.L x * pd (i, 2) S.L x) + -O 512))) = 2 * O 496 * ZZ S i i x + O 504 * (pd (i, 0) S.L x ^ 2 + pd (i, 1) S.L x ^ 2 + pd (i, 2) S.L x ^ 2) - O 512 -/ ring
lemma ev_BP (J : Jet F) (ne : i ≠ j) (x) : ev (pe S i j F x) BP = (tau S i x + tau S j x) * LL S (fun x => F 480 (ps i x - ps j x)) x + 2 * F 480 (ps i x - ps j x) * (ZZ S i i x + ZZ S i j x + (ZZ S j j x + ZZ S j i x))
    + 2 * F 496 (ps i x - ps j x) * ZZ S i j x - 2 * F 488 (ps i x - ps j x) + F 520 (ps i x - ps j x) := by
  have : ev (pe S i j F x) (divP gradH) = LL S (fun x => F 480 (ps i x - ps j x)) x := by
    have l (a : Fin 6) : ev (pe S i j F x) (dvg a (dv a 580)) = Dv S (ax i j a) (pd (ax i j a) fun x => F 480 (ps i x - ps j x)) x := by
      rw [ev_dvg S i j (J.t S i j) (pd_pe2 S i j J ne) (by revert a; decide +kernel), ← pd_pe2 S i j J ne a 580 rfl]; /-> ⊢ Dv S (ax i j a) (pd (ax i j a) fun x => pe S i j F x 580) x = … -/ rfl
    simp only [divP, gradH, ev_lsum, List.map_cons, l]
    rw [LL, Fintype.sum_prod_type, Fintype.sum_eq_add i j ne fun k h => by simp [(aff2 i j).d (J.pg _).temp, dl, h.1.symm, h.2.symm, Dv]]
    simp [ax, Fin.sum_univ_three, add_assoc]
  simp only [BP, ev_app, ev_sml, ev_mul, this, ev_sqs S i j x, tau]; pes; ring
def mark (x : Cfg N) (i : Fin N) (v : ℕ) := jt S i i v x
lemma mk_pe (x) : Mk (pe S i j F x) (mark S x i) (mark S x j) := fun v _ _ => by unfold mark; /-> ⊢ pe S i j F x v = jt S i i v x ∧ pe S i j F x (v + 11) = jt S j j v x -/ interval_cases v <;> pes
def WW (m : ℕ → ℝ) := 1 + (m 3 ^ 4 + m 4 ^ 4 + m 5 ^ 4 + m 6 ^ 2 + m 9 ^ 2 + m 11 ^ 2 + 2 * (m 7 ^ 2 + m 8 ^ 2 + m 10 ^ 2))
lemma WW_mark (x) : WW (mark S x i) = Wm S i x := by
  simp only [WW, mark, Wm, Fin.sum_univ_three, P2_comm S (i, 1) (i, 0), P2_comm S (i, 2) (i, 0), P2_comm S (i, 2) (i, 1)]; pes; ring
lemma WW_ge (h : m ∈ mks) (e) : em e m ^ 2 ≤ WW e := by
  have a (v) := sq_nonneg (e v); have b (v) := sq_nonneg (e v ^ 2); have c (v) := sq_nonneg (e v ^ 2 - 1 / 2)
  --> a : ∀ (v : ℕ), 0 ≤ e v ^ 2;  b : ∀ (v : ℕ), 0 ≤ (e v ^ 2) ^ 2
  --> c : ∀ (v : ℕ), 0 ≤ (e v ^ 2 - 1 / 2) ^ 2
  unfold mks at h; /-> h : m ∈ [[], [3], [4], [5], [6], [7], [8], [9], [10], [11], [3, 3], [3, 4], [3, 5], [4, 4], [4, 5], [5, 5]] -/ fin_cases h <;> simp only [WW, em_cons, em_nil] <;> linarith [sq_nonneg (e 3 ^ 2 - e 4 ^ 2), sq_nonneg (e 3 ^ 2 - e 5 ^ 2), sq_nonneg (e 5 ^ 2 - e 4 ^ 2), a 6, a 7, a 8, a 9, a 10, a 11, b 3, b 4, b 5, c 3, c 4, c 5]
lemma mks_congr (h : m ∈ mks) (k : ∀ v, 3 ≤ v → v ≤ 11 → e v = e' v) : em e m = em e' m :=
  have c : ∀ m ∈ mks, ∀ v ∈ m, 3 ≤ v ∧ v ≤ 11 := by decide
  em_congr fun v l => (c m h v l).elim (k v)
end Wig
end

/-! ## Low -/
open MeasureTheory Filter Topology Real
noncomputable section
namespace Wig
/-- A bootstrap certificate: radial multipliers `F`, their Fourier transforms `q`, one-body constants `O`. -/
structure Cert (A ν μ : ℝ) (F q : ℕ → V3 → ℝ) (O : ℕ → ℝ) : Prop where
  J : Jet F
  rp : ∀ g < 30, Rp (F (8 * g)) (q (8 * g)) 0
  o1 : ∀ z < 240, O z = F z 0
  o2 : ∀ g < 30, O (8 * g + 240) = ∫ x, F (8 * g) x
  p0 : ∀ x, ∀ b < 10, PS (F · x) √(nsq x) b
  p1 : ∀ x, ∀ b < 3, PS (q · x) √(nsq x) (b + 10)
  p2 : ∀ b < 3, PS O 0 (b + 13)
  h0 : ∀ x, 0 ≤ F 480 x
  hB : ∀ x, F 488 x = 4 * √π ^ 3 * ν⁻¹ * F 480 x
  c0 : 0 ≤ O 496
  hC : ∀ x, F 496 x ≤ O 496
  hQ : ∀ x, F 520 x ≤ ker 1.25 A x + μ⁻¹ * (4 * A ^ 3 * G (A ^ 2) x * (O 496 + 2 * F 480 x))
  hq : ∀ k ≠ 0, q 520 k ≤ qk 0 1.25 k - qk 0 0.01 k
variable {A ν ν' μ : ℝ} {F q : ℕ → V3 → ℝ} {O : ℕ → ℝ} {N : ℕ}
lemma ev_FS (e f) : ev e (FS f) = ∑ t : Fin FT.flatten.length, ev e (f FT.flatten[t.1]) := by
  rw [Fin.sum_univ_fun_getElem _ fun t => ev e (f t)]; /-> ⊢ ev e (FS f) = (List.map (fun t => ev e (f t)) FT.flatten).sum -/ simp [FS, List.sum_flatten, Function.comp_def]
lemma ok_T (t : Fin FT.flatten.length) : okT FT.flatten[t.1] := List.forall_mem_flatten.2 ck_T _ (List.getElem_mem _)
def QT (F : ℕ → V3 → ℝ) (n : ℕ) (x : Cfg N) (e : Fin N → ℕ → ℝ) : Tm → ℝ := fun (c, a, b, d, g) => c * Q2 n x (fD F g d) (fun l => sg l * em (mk0 e l) a) fun l => sg l * em (mk0 e l) b
lemma ev_trig (e) : ∀ n, ev e (trig n) = trg (n * (π / 2)) (e 12) (e 13) (e 23) (e 24)
  | 0 => by simp [trig, trg]
  | 1 => by simp [trig, trg]; /-> ⊢ e 12 * e 24 + -(e 13 * e 23) = e 12 * e 24 - e 13 * e 23 -/ ring
  | n + 2 => by rw [show (n + 2 : ℕ) * (π / 2) = n * (π / 2) + π by push_cast; ring]; simp [trig, ev_trig e n, trg]; /-> ⊢ sin (↑n * (π / 2)) * (e 13 * e 23 - e 12 * e 24) - cos (↑n * (π / 2)) * (e 12 * e 23 + e 13 * e 24) = -(cos (↑n * (π / 2)) * (e 12 * e 23 + e 13 * e 24)) + sin (↑n * (π / 2)) * (e 13 * e 23 - e 12 * e 24) -/ ring
lemma Cert.four (C : Cert A ν μ F q O) (n) (x : Cfg N) (e) : 0 ≤ ∑ t : Fin FT.flatten.length, QT F n x e FT.flatten[t.1] + (DD (ker 0 1.25) n x + -1 * DD (ker 0 0.01) n x) := by
  let m (k l v) := if v = 12 then sg l * cs (ms n x l) k else if v = 13 then sg l * sn (ms n x l) k else mk0 e l v
  let E (k l l') := xe k (fun v => if v < 14 then m k l v else m k l' (v - 11)) (q · k)
  have mk (k l l') : Mk (E k l l') (m k l) (m k l') := fun v _ _ => by interval_cases v <;> simp [E, xe, m]
  have hs (k l l') : Has (E k l l') k (q · k) := has_xe ..
  have l {t} (h : okT t) : FI (QT F n x e t) fun k => ∑ l, ∑ l', ev (E k l l') (FP t) := by
    obtain ⟨c, a, b, d, g⟩ := t; obtain ⟨ha, hb, hg, hd, -⟩ := h
    --> c : ℤ;  a b : List ℕ;  d : List (Fin 3);  g : ℕ;  ha : (c, a, b, d, g).2.1 ∈ mks
    --> hb : (c, a, b, d, g).2.2.1 ∈ mks;  hg : (c, a, b, d, g).2.2.2.2 < 30
    --> hd : okD (c, a, b, d, g).2.2.2.2 (c, a, b, d, g).2.2.2.1 = true
    --> ⊢ FI (QT F n x e (c, a, b, d, g)) fun k => ∑ l, ∑ l', ev (E k l l') (FP (c, a, b, d, g))
    dsimp only [QT] at *
    --> ha : a ∈ mks;  hb : b ∈ mks;  hg : g < 30;  hd : okD g d = true
    --> ⊢ FI (↑c * Q2 n x (fD F g d) (fun l => sg l * em (mk0 e l) a) fun l => sg l * em (mk0 e l) b) …
    convert ((C.J.rp (C.rp g hg) hd).w.q2 n x _ _).cm c using 2 with k
    --> k : V3
    --> ⊢ … = ↑c * ∑ l, ∑ l', sg l * em (mk0 e l) a * (sg l' * em (mk0 e l') b) * (trg (↑d.length * (π / 2)) (cs (ms n x l) k) (sn (ms n x l) k) (cs (ms n x l') k) (sn (ms n x l') k) * ((List.map k d).prod * q (8 * g) k))
    simp only [Finset.mul_sum]; congr! 2 with l - l' -
    --> l l' : Option (Fin N)  ⊢ ev (E k l l') (FP (c, a, b, d, g)) = ↑c * (… * …)
    simp only [FP, ev_sml, em_app, em_shf, em_cons, (hs ..).2, ev_trig]
    --> ⊢ ↑c * (em (E k l l') a * em (fun v => E k l l' (v + 11)) b) * (↑1 * (q (8 * g) k * em (E k l l') (List.map Fin.val d)) * trg (↑d.length * (π / 2)) (E k l l' 12) (E k l l' 13) (E k l l' 23) (E k l l' 24)) = …
    rw [mks_congr ha (e' := mk0 e l) fun v _ _ => by interval_cases v <;> simp [E, xe, m], mks_congr hb (e' := mk0 e l') fun v _ _ => by interval_cases v <;> simp [E, xe, m]]
    --> ⊢ ↑c * (em (mk0 e l) a * em (mk0 e l') b) * … = …
    simp only [em, List.map_map, Function.comp_def, (hs ..).1]; simp [E, xe, m, trg]; ring
  refine le_of_le_of_eq (integral_nonneg_of_ae ((Measure.ae_ne _ 0).mono fun k hk => ?_)) ((FI.sum .univ fun t => l (ok_T t)).add (((rw_ker le_rfl 1.25).q0 n x sg sg).add (((rw_ker le_rfl 0.01).q0 n x sg sg).cm (-1)))).2.symm
  --> k : V3;  hk : k ≠ 0
  --> ⊢ 0 k ≤ ∑ k_1, ∑ l, ∑ l', ev (E k l l') (FP FT.flatten[↑k_1]) + ((CS n x cs sg k * CS n x cs sg k + CS n x sn sg k * CS n x sn sg k) * qk 0 1.25 k + -1 * ((CS n x cs sg k * CS n x cs sg k + CS n x sn sg k * CS n x sn sg k) * qk 0 1e-2 k))
  refine (R1_nn (hs k) (mk k) (C.p1 k)).trans ?_
  --> ⊢ ∑ l, ∑ l', ev (E k l l') R1 ≤ …
  simp only [R1, ev_app, Finset.sum_add_distrib, ev_FS]
  --> ⊢ ∑ x, ∑ x_1, ∑ t, ev (E k x x_1) (FP FT.flatten[↑t]) + ∑ x, ∑ x_1, ev (E k x x_1) (sml 1 [620] (trig 0)) ≤ …
  refine add_le_add (by simp only [Finset.sum_comm (γ := Fin _) (α := Option _), le_refl]) ?_
  --> ⊢ ∑ x, ∑ x_1, ev (E k x x_1) (sml 1 [620] (trig 0)) ≤ (CS n x cs sg k * CS n x cs sg k + CS n x sn sg k * CS n x sn sg k) * qk 0 1.25 k + -1 * ((CS n x cs sg k * CS n x cs sg k + CS n x sn sg k * CS n x sn sg k) * qk 0 1e-2 k)
  have := mul_le_mul_of_nonneg_left (C.hq k hk) (add_nonneg (mul_self_nonneg (CS n x cs sg k)) (mul_self_nonneg (CS n x sn sg k)))
  --> this : (CS n x cs sg k * CS n x cs sg k + CS n x sn sg k * CS n x sn sg k) * q 520 k ≤ (CS n x cs sg k * CS n x cs sg k + CS n x sn sg k * CS n x sn sg k) * (qk 0 1.25 k - qk 0 1e-2 k)
  refine le_trans (le_of_eq ?_) (this.trans_eq (by ring))
  --> ⊢ … = … * q 520 k
  simp only [CS, Finset.sum_mul_sum]; simp only [← Finset.sum_add_distrib, Finset.sum_mul]; congr! 2; simp [trig, E, xe, m]; /-> x✝¹ : Option (Fin N);  a✝¹ : x✝¹ ∈ Finset.univ;  x✝ : Option (Fin N);  a✝ : x✝ ∈ Finset.univ  ⊢ q 520 k * (sg x✝¹ * cs (ms n x x✝¹) k * (sg x✝ * cs (ms n x x✝) k) + sg x✝¹ * sn (ms n x x✝¹) k * (sg x✝ * sn (ms n x x✝) k)) = (sg x✝¹ * cs (ms n x x✝¹) k * (sg x✝ * cs (ms n x x✝) k) + sg x✝¹ * sn (ms n x x✝¹) k * (sg x✝ * sn (ms n x x✝) k)) * q 520 k -/ ring
def KT (F : ℕ → V3 → ℝ) (x : Cfg N) (e : Fin N → ℕ → ℝ) : Tm → ℝ := fun (c, a, b, d, g) => ∑ i, (∑ j, c * em (e i) a * em (e j) b * fD F g d (ps i x - ps j x) - c * (em (e i) a * em 0 b + em 0 a * em (e i) b - em 0 a * em 0 b) * ∫ y, fD F g d y)
lemma Cert.kt (C : Cert A ν μ F q O) (S) (x : Cfg N) {t} (h : okT t) : KT F x (mark S x) t =
    ∑ i, (∑ j ∈ Finset.univ.erase i, ev (pe S i j F x) (KP t) + ev (pe S i i (fun z _ => O z) x) (KS t) - ev (pe S i i (fun z _ => O z) x) (IP t)) := by
  obtain ⟨c, a, b, d, g⟩ := t; obtain ⟨ha, hb, hg, hd, hv⟩ := h
  --> c : ℤ;  a b : List ℕ;  d : List (Fin 3);  g : ℕ;  ha : (c, a, b, d, g).2.1 ∈ mks
  --> hb : (c, a, b, d, g).2.2.1 ∈ mks;  hg : (c, a, b, d, g).2.2.2.2 < 30
  --> hd : okD (c, a, b, d, g).2.2.2.2 (c, a, b, d, g).2.2.2.1 = true
  --> hv : vars okX (DP (c, a, b, d, g).2.2.2.2 (c, a, b, d, g).2.2.2.1) = true
  --> ⊢ KT F x (mark S x) (c, a, b, d, g) = ∑ i, (∑ j ∈ Finset.univ.erase i, ev (pe S i j F x) (KP (c, a, b, d, g)) + ev (pe S i i (fun z x => O z) x) (KS (c, a, b, d, g)) - ev (pe S i i (fun z x => O z) x) (IP (c, a, b, d, g)))
  dsimp only [KT] at *
  --> ha : a ∈ mks;  hb : b ∈ mks;  hg : g < 30;  hd : okD g d = true;  hv : vars okX (DP g d) = true
  --> ⊢ ∑ i, (∑ j, ↑c * em (mark S x i) a * em (mark S x j) b * fD F g d (ps i x - ps j x) - ↑c * (em (mark S x i) a * em 0 b + em 0 a * em (mark S x i) b - em 0 a * em 0 b) * ∫ (y : V3), fD F g d y) = …
  have m1 (F i j) {a} (ha : a ∈ mks) := mks_congr ha fun v h k => (mk_pe (F := F) S i j x v h (by omega)).1
  --> m1 : ∀ (F : ℕ → V3 → ℝ) (i j : Fin N) {a : List ℕ}, a ∈ mks → em (pe S i j F x) a = em (mark S x i) a
  have l (F' : ℕ → V3 → ℝ) (i j) (h : ∀ z < 240, F' z (ps i x - ps j x) = F z (ps i x - ps j x)) : ev (pe S i j F' x) (KP (c, a, b, d, g)) = c * em (mark S x i) a * em (mark S x j) b * fD F g d (ps i x - ps j x) := by
    simp only [KP, ev_sml, em_app, em_shf, m1 _ _ _ ha, mks_congr hb fun v h k => (mk_pe (F := F') S i j x v h (by omega)).2, ← mul_assoc]
    --> ⊢ … * ev (pe S i j F' x) (DP g d) = ↑c * em (mark S x i) a * em (mark S x j) b * fD F g d (ps i x - ps j x)
    refine congrArg _ (ev_congr hv fun v o => ?_)
    --> v : ℕ;  o : okX v = true
    --> ⊢ pe S i j F' x v = xe (ps i x - ps j x) 0 (fun x_1 => F x_1 (ps i x - ps j x)) v
    simp [okX] at o; unfold pe xe; split_ifs; /-> o : v ≤ 2 ∨ 100 ≤ v ∧ v ≤ 339 ∧ okz (v - 100) = true;  h✝ : v < 3  ⊢ (ps i x - ps j x) ⟨v, h✝⟩ = (ps i x - ps j x) ⟨v, h✝⟩ -/ exacts [rfl, by omega, h _ (by omega)]
  congr! 2 with i
  --> i : Fin N;  a✝ : i ∈ Finset.univ
  --> ⊢ ∑ j, ↑c * em (mark S x i) a * em (mark S x j) b * fD F g d (ps i x - ps j x) = ∑ j ∈ Finset.univ.erase i, ev (pe S i j F x) (KP (c, a, b, d, g)) + ev (pe S i i (fun z x => O z) x) (KS (c, a, b, d, g))
  · have (F : ℕ → V3 → ℝ) : ev (pe S i i F x) (KS (c, a, b, d, g)) = ev (pe S i i F x) (KP (c, a, b, d, g)) := by
      simp only [KS, KP, ev_sml, em_app, em_shf, m1 _ _ _ hb, mks_congr hb fun v h k => (mk_pe (F := F) S i i x v h (by omega)).2]
    simp only [this, l F _ _ fun _ _ => rfl, l (fun z _ => O z) i i (by simpa using C.o1)]; /-> ⊢ … = ∑ j ∈ Finset.univ.erase i, ↑c * em (mark S x i) a * em (mark S x j) b * fD F g d (ps i x - ps j x) + ↑c * em (mark S x i) a * em (mark S x i) b * fD F g d (ps i x - ps i x) -/ exact (Finset.sum_erase_add _ _ (by simp)).symm
  --> i : Fin N;  a✝ : i ∈ Finset.univ
  --> ⊢ ↑c * (em (mark S x i) a * em 0 b + em 0 a * em (mark S x i) b - em 0 a * em 0 b) * ∫ (y : V3), fD F g d y = ev (pe S i i (fun z x => O z) x) (IP (c, a, b, d, g))
  have z (a) : em 0 a = emp a := by cases a <;> simp [emp]
  have : ∫ y, fD F g d y = emp d * pe S i i (fun z _ => O z) x (8 * g + 340) := by
    rcases d with _ | ⟨a, d⟩
    --> hd : okD g [] = true;  hv : vars okX (DP g []) = true
    --> l : ∀ (F' : ℕ → V3 → ℝ) (i j : Fin N), … → ev (pe S i j F' x) (KP (c, a, b, [], g)) = … * fD F g [] (ps i x - ps j x)
    --> ⊢ ∫ (y : V3), fD F g [] y = ↑(emp []) * pe S i i (fun z x => O z) x (8 * g + 340)
    · simp [fD_nil, emp, pe, xe, C.o2 g hg, show ¬8 * g + 340 < 3 by omega, show ¬8 * g + 340 < 100 by omega]
    --> ha : a✝¹ ∈ mks;  a : Fin 3;  hd : okD g (a :: d) = true;  hv : vars okX (DP g (a :: d)) = true
    --> l : ∀ (F' : ℕ → V3 → ℝ) (i j : Fin N), … → ev (pe S i j F' x) (KP (c, a✝¹, b, a :: d, g)) = ↑c * em (mark S x i) a✝¹ * em (mark S x j) b * fD F g (a :: d) (ps i x - ps j x)
    --> ⊢ ∫ (y : V3), fD F g (a :: d) y = ↑(emp (a :: d)) * pe S i i (fun z x => O z) x (8 * g + 340)
    have r := C.J.rp (C.rp g hg) (d := d) (Bool.and_eq_true_iff.1 hd).2
    --> r : Rp (fD F g d) (fun k => (List.map k d).prod * q (8 * g) k) (↑d.length * (π / 2))
    simpa [emp, (C.J.rp (C.rp g hg) hd).2.2, (r.d a).2.2, mul_assoc, add_mul] using r.1.int_pd a
  --> this : ∫ (y : V3), fD F g d y = ↑(emp d) * pe S i i (fun z x => O z) x (8 * g + 340)
  simp [IP, this, z, m1 _ _ _ ha, m1 _ _ _ hb]; /-> ⊢ ↑c * (em (mark S x i) a * ↑(emp b) + ↑(emp a) * em (mark S x i) b - ↑(emp a) * ↑(emp b)) * (↑(emp d) * pe S i i (fun z x => O z) x (8 * g + 340)) = ↑c * ↑(emp d) * pe S i i (fun z x => O z) x (8 * g + 340) * (↑(emp b) * em (mark S x i) a + (↑(emp a) * em (mark S x i) b + -(↑(emp a) * ↑(emp b)))) -/ ring
lemma Cert.big (C : Cert A ν μ F q O) (hA : 1.25 ≤ A) {δ : ℝ} (hδ : 0 < δ) (d1 : δ ≤ 1) : ∀ᶠ n : ℕ in atTop, ∀ S (x : Cfg (n ^ 3)),
    ∑ i, (∑ j ∈ Finset.univ.erase i, (ker 1.25 A (ps i x - ps j x) - ev (pe S i j F x) (FS KP)) - (ev (pe S i i (fun z _ => O z) x) (FS KS) - ev (pe S i i (fun z _ => O z) x) (FS IP))
      - δ * Wm S i x - (1.25 + (∫ y, ker 1.25 A y) + 2 * δ)) ≤ U (ker 0 A) n x := by
  have w (m) : 0 ≤ WW m := by unfold WW; /-> ⊢ 0 ≤ 1 + (m 3 ^ 4 + m 4 ^ 4 + m 5 ^ 4 + m 6 ^ 2 + m 9 ^ 2 + m 11 ^ 2 + 2 * (m 7 ^ 2 + m 8 ^ 2 + m 10 ^ 2)) -/ positivity
  have l {t} (h : okT t) : Sm 0.01 WW fun n x e => QT F n x e t - KT F x e t :=
    sm_q2 (by norm_num) w (C.J.rp (C.rp _ h.2.2.1) h.2.2.2.1).1 (WW_ge h.1) (WW_ge h.2.1) t.1
  filter_upwards [Sm.sum w .univ (fun t _ => l (ok_T t)) δ hδ, U_ge (ker_int (by norm_num) hA).1 (by fun_prop) (ker_nn _ _) hδ] with n h k S x
  --> n : ℕ
  --> h : ∀ (x : Cfg (n ^ 3)) (e : Fin (n ^ 3) → ℕ → ℝ), ∑ k, (QT F n x e FT.flatten[↑k] - KT F x e FT.flatten[↑k]) ≤ δ * (↑n ^ 3 + DD (ker 0 1e-2) n x + ∑ i, WW (e i))
  --> k : ∀ (x : Cfg (n ^ 3)), (SS fun i j => ker 1.25 A (ps i x - ps j x)) - ↑n ^ 3 * ((∫ (y : V3), ker 1.25 A y) + δ) ≤ U (ker 1.25 A) n x
  --> S : State (Fin (n ^ 3) × Fin 3);  x : Cfg (n ^ 3)
  have h := h x (mark S x); have k := k x; have f := C.four n x (mark S x)
  --> h : ∑ k, (QT F n x (mark S x) FT.flatten[↑k] - KT F x (mark S x) FT.flatten[↑k]) ≤ δ * (↑n ^ 3 + DD (ker 0 1e-2) n x + ∑ i, WW (mark S x i))
  --> k : (SS fun i j => ker 1.25 A (ps i x - ps j x)) - ↑n ^ 3 * ((∫ (y : V3), ker 1.25 A y) + δ) ≤ U (ker 1.25 A) n x
  --> f : 0 ≤ ∑ t, QT F n x (mark S x) FT.flatten[↑t] + (DD (ker 0 1.25) n x + -1 * DD (ker 0 1e-2) n x)
  rw [Finset.sum_sub_distrib] at h
  --> h : ∑ x_1, QT F n x (mark S x) FT.flatten[↑x_1] - ∑ x_1, KT F x (mark S x) FT.flatten[↑x_1] ≤ …
  simp only [C.kt S x (ok_T _)] at h
  --> h : … - ∑ x_1, ∑ i, (∑ j ∈ Finset.univ.erase i, ev (pe S i j F x) (KP FT.flatten[↑x_1]) + ev (pe S i i (fun z x => O z) x) (KS FT.flatten[↑x_1]) - ev (pe S i i (fun z x => O z) x) (IP FT.flatten[↑x_1])) ≤ …
  rw [Finset.sum_comm] at h
  --> h : … - ∑ y, ∑ x_1, (∑ j ∈ Finset.univ.erase y, ev (pe S y j F x) (KP FT.flatten[↑x_1]) + ev (pe S y y (fun z x => O z) x) (KS FT.flatten[↑x_1]) - ev (pe S y y (fun z x => O z) x) (IP FT.flatten[↑x_1])) ≤ …
  simp only [Finset.sum_sub_distrib, Finset.sum_add_distrib, Finset.sum_comm (t := Finset.erase _ _), ← ev_FS, WW_mark] at h
  --> h : … - (∑ x_1, ∑ x_2 ∈ Finset.univ.erase x_1, ev (pe S x_1 x_2 F x) (FS KP) + ∑ x_1, ev (pe S x_1 x_1 (fun z x => O z) x) (FS KS) - ∑ x_1, ev (pe S x_1 x_1 (fun z x => O z) x) (FS IP)) ≤ δ * (↑n ^ 3 + DD (ker 0 1e-2) n x + ∑ x_1, Wm S x_1 x)
  rw [funext (ker_add (a := 0) (by norm_num) hA), U_add (okf_ker _ _) (okf_ker _ _), DD_eq (by norm_num)]
  --> ⊢ … ≤ DD (ker 0 1.25) n x - ↑(n ^ 3) * (1.25 - 0) + U (ker 1.25 A) n x
  simp only [Finset.sum_sub_distrib, ← Finset.mul_sum, Finset.sum_const, Finset.card_fin, nsmul_eq_mul, Nat.cast_pow]
  --> ⊢ ∑ x_1, ∑ x_2 ∈ Finset.univ.erase x_1, ker 1.25 A (ps x_1 x - ps x_2 x) - ∑ x_1, ∑ x_2 ∈ Finset.univ.erase x_1, ev (pe S x_1 x_2 F x) (FS KP) - (∑ x_1, ev (pe S x_1 x_1 (fun z x => O z) x) (FS KS) - ∑ x_1, ev (pe S x_1 x_1 (fun z x => O z) x) (FS IP)) - δ * ∑ i, Wm S i x - ↑n ^ 3 * … ≤ DD (ker 0 1.25) n x - ↑n ^ 3 * (1.25 - 0) + U (ker 1.25 A) n x
  unfold SS at k
  --> k : ∑ i, ∑ j ∈ Finset.univ.erase i, (fun i j => ker 1.25 A (ps i x - ps j x)) i j - … ≤ U (ker 1.25 A) n x
  linarith [mul_le_of_le_one_left (DD_nn 0.01 n x) d1]
lemma row_eq (S) (i : Fin N) (x) : row S i x = ZZ S i i x + ∑ j ∈ Finset.univ.erase i, ZZ S i j x := by
  simp only [Finset.add_sum_erase _ (ZZ S i · x) (Finset.mem_univ i), row, Fintype.sum_prod_type]; /-> ⊢ ∑ x_1, ∑ x_2, ∑ y, P2 S (i, x_1) (x_2, y) x ^ 2 = ∑ j, ZZ S i j x -/ exact Finset.sum_comm
lemma ZZ_nn (S) (i j : Fin N) (x) : 0 ≤ ZZ S i j x := by unfold ZZ; /-> ⊢ 0 ≤ ∑ a, ∑ b, P2 S (i, a) (j, b) x ^ 2 -/ positivity
def HH (S : State (Fin N × Fin 3)) (h : V3 → ℝ) := SS fun i j => S.av fun x => h (ps i x - ps j x)
def Holds (A ν α β : ℝ) (H : ∀ {N}, State (Fin N × Fin 3) → ℝ) := ∀ ε > 0, ∀ᶠ n : ℕ in atTop, ∀ l : Filter (State (Fin (n ^ 3) × Fin 3)),
  (∀ i h, B2 h → ∀ δ > 0, ∀ᶠ S in l, S.av (Bo S ν A i h) ≤ δ) → ∀ᶠ S in l, (∀ i, S.av (Wm S i) ≤ 4 + 16 * √π ^ 3 * ν⁻¹) → n ^ 3 * (β - ε) ≤ S.en α (U (ker 0 A) n) + H S
theorem Cert.holds (C : Cert A ν' μ F q O) (hA : 1.25 ≤ A) (hν : 0 < ν) (le : ν ≤ μ) :
    Holds A ν (O 504) (O 512 - 4 * √π ^ 3 * ν⁻¹ * O 496 - (1.25 + ∫ y, ker 1.25 A y)) fun S => 8 * √π ^ 3 * (ν⁻¹ - ν'⁻¹) * HH S (F 480) := by
  intro ε hε
  --> ε : ℝ;  hε : ε > 0  ⊢ (long)
  obtain ⟨δ, hδ, d1, d2⟩ := ((eventually_le_nhds (one_pos (α := ℝ))).and ((tendsto_id.mul_const (8 + 16 * √π ^ 3 * ν⁻¹)).eventually_le_const (u := ε) (by simpa))).exists_gt
  --> δ : ℝ;  hδ : 0 < δ;  d1 : δ ≤ 1;  d2 : id δ * (8 + 16 * √π ^ 3 * ν⁻¹) ≤ ε  ⊢ (long)
  filter_upwards [C.big hA hδ d1, eventually_gt_atTop 0] with n big hn l H
  --> n : ℕ
  --> big : ∀ (S : State (Fin (n ^ 3) × Fin 3)) (x : Cfg (n ^ 3)), ∑ i, (∑ j ∈ Finset.univ.erase i, (ker 1.25 A (ps i x - ps j x) - ev (pe S i j F x) (FS KP)) - (ev (pe S i i (fun z x => O z) x) (FS KS) - ev (pe S i i (fun z x => O z) x) (FS IP)) - δ * Wm S i x - ((1.25 + ∫ (y : V3), ker 1.25 A y) + 2 * δ)) ≤ U (ker 0 A) n x
  --> hn : 0 < n;  l : Filter (State (Fin (n ^ 3) × Fin 3))
  --> H : ∀ (i : Fin (n ^ 3)) (h : Cfg (n ^ 3) → ℝ), B2 h → ∀ δ > 0, ∀ᶠ (S : State (Fin (n ^ 3) × Fin 3)) in l, S.av (Bo S ν A i h) ≤ δ
  --> ⊢ ∀ᶠ (S : State (Fin (n ^ 3) × Fin 3)) in l, (∀ (i : Fin (n ^ 3)), S.av (Wm S i) ≤ 4 + 16 * √π ^ 3 * ν⁻¹) → ↑n ^ 3 * (O 512 - 4 * √π ^ 3 * ν⁻¹ * O 496 - (1.25 + ∫ (y : V3), ker 1.25 A y) - ε) ≤ S.en (O 504) (U (ker 0 A) n) + …
  filter_upwards [eventually_all.2 fun i => H i _ (.const C.c0) δ hδ, eventually_all.2 fun i => eventually_all.2 fun j => eventually_all.2 fun k => H k _ ((aff2 i j).b2 (C.J.pg _) C.h0) (δ / (2 * n ^ 3)) (by positivity)] with S b1 b2 w
  --> S : State (Fin (n ^ 3) × Fin 3);  b1 : ∀ (i : Fin (n ^ 3)), S.av (Bo S ν A i fun x => O 496) ≤ δ
  --> b2 : ∀ (i i_1 i_2 : Fin (n ^ 3)), S.av (Bo S ν A i_2 fun x => F 480 (ps i x - ps i_1 x)) ≤ δ / (2 * ↑n ^ 3)
  --> w : ∀ (i : Fin (n ^ 3)), S.av (Wm S i) ≤ 4 + 16 * √π ^ 3 * ν⁻¹
  have A0 : 0 < A := by linarith
  have t1 (i j : Fin (n ^ 3)) := (aff2 i j).temp (C.J.pg 480)
  --> t1 : ∀ (i j : Fin (n ^ 3)), Temp fun x => F 480 (ps i x - ps j x)
  have t2 (i j P) := (temp_ev (C.J.t S i j) P).ok
  --> t2 : ∀ (i j : Fin (n ^ 3)) (P : Pol), Ok fun x => ev (pe S i j F x) P
  have t3 (i P) := (temp_ev (temp_pe S i i (F := fun z _ => O z) fun _ => .const _) P).ok
  --> t3 : ∀ (i : Fin (n ^ 3)) (P : Pol), Ok fun x => ev (pe S i i (fun z x => O z) x) P
  let X (i j x) := Bo S ν A i (fun x => F 480 (ps i x - ps j x)) x + Bo S ν A j (fun x => F 480 (ps i x - ps j x)) x + ev (pe S i j F x) (lsum IB divP) + 8 * √π ^ 3 * (ν⁻¹ - ν'⁻¹) * F 480 (ps i x - ps j x)
  have oB (i j k) := ok_Bo S ν A k (t1 i j)
  --> oB : ∀ (i j k : Fin (n ^ 3)), Ok (Bo S ν A k fun x => F 480 (ps i x - ps j x))
  have oX (i j) : Ok (X i j) := (((oB ..).add (oB ..)).add (t2 ..)).add (.mul (.const _) (t1 ..).ok)
  have aX (i) : ∑ j ∈ Finset.univ.erase i, S.av (X i j) ≤ δ + 8 * √π ^ 3 * (ν⁻¹ - ν'⁻¹) * ∑ j ∈ Finset.univ.erase i, S.av fun x => F 480 (ps i x - ps j x) := by
    have : ∑ j ∈ Finset.univ.erase i, 2 * (δ / (2 * n ^ 3)) ≤ δ := (Finset.sum_le_univ_sum_of_nonneg fun _ => by positivity).trans_eq (by simp; /-> ⊢ ↑n ^ 3 * (2 * (δ / (2 * ↑n ^ 3))) = δ -/ field_simp)
    grw [← this, Finset.mul_sum _ _ (8 * _ * _), ← Finset.sum_add_distrib]; gcongr with j hj
    --> j : Fin (n ^ 3);  hj : j ∈ Finset.univ.erase i
    --> ⊢ S.av (X i j) ≤ 2 * (δ / (2 * ↑n ^ 3)) + 8 * √π ^ 3 * (ν⁻¹ - ν'⁻¹) * S.av fun x => F 480 (ps i x - ps j x)
    rw [av_add S (((oB ..).add (oB ..)).add (t2 ..)) (.mul (.const _) (t1 ..).ok), av_add S ((oB ..).add (oB ..)) (t2 ..), av_add S (oB ..) (oB ..), av_cm, av_IB S i j C.J (Finset.ne_of_mem_erase hj).symm]
    --> ⊢ (S.av (Bo S ν A i fun x => F 480 (ps i x - ps j x)) + S.av (Bo S ν A j fun x => F 480 (ps i x - ps j x)) + 0 + …) ≤ 2 * (δ / (2 * ↑n ^ 3)) + 8 * √π ^ 3 * (ν⁻¹ - ν'⁻¹) * S.av fun x => F 480 (ps i x - ps j x)
    linarith [b2 i j i, b2 i j j]
  have pX (i x j) (hj : j ∈ Finset.univ.erase i) : -(X i j x + 2 * O 496 * ZZ S i j x + ν⁻¹ * 4 * A ^ 3 * O 496 * G (A ^ 2) (ps i x - ps j x)) ≤ ker 1.25 A (ps i x - ps j x) - ev (pe S i j F x) (FS KP) := by
    have ne := (Finset.ne_of_mem_erase hj).symm
    --> ne : i ≠ j
    have hi : i ∈ Finset.univ.erase j := by simp [ne]
    have h0 := C.h0 (ps i x - ps j x); have c0 := C.c0; have := ZZ_nn S i j x; have := G_pos (A ^ 2) (ps i x - ps j x)
    --> h0 : 0 ≤ F 480 (ps i x - ps j x);  c0 : 0 ≤ O 496;  this✝ : 0 ≤ ZZ S i j x
    --> this : 0 < G (A ^ 2) (ps i x - ps j x)
    grw [R0_nn (e := pe S i j F x) (has_xe ..) (C.p0 _), ev_BP S i j C.J ne, C.hB, C.hC, C.hQ]
    simp only [X, Bo, row_eq]
    grw [← Finset.single_le_sum (fun k _ => ZZ_nn S i k x) hj, ← Finset.single_le_sum (fun k _ => ZZ_nn S j k x) hi, ← Finset.single_le_sum (fun k _ => (G_pos (A ^ 2) (ps i x - ps k x)).le) hj, ← Finset.single_le_sum (fun k _ => (G_pos (A ^ 2) (ps j x - ps k x)).le) hi]
    rw [G.eq_1 _ (ps j x - _), nsq_comm, ← G]
    linarith [mul_le_mul_of_nonneg_right (inv_anti₀ hν le) (show 0 ≤ 4 * A ^ 3 * G (A ^ 2) (ps i x - ps j x) * (O 496 + 2 * F 480 (ps i x - ps j x)) by positivity)]
  clear_value X
  obtain ⟨Y, oY, aY, pY⟩ : ∃ Y : _ → _, (∀ i, Ok (Y i)) ∧ (∀ i, S.av (Y i) = 0) ∧ ∀ i x, Y i x = ev (pe S i i (fun z _ => O z) x) D1 := ⟨_, (t3 · D1), (av_D1 S · O), fun _ _ => rfl⟩
  --> Y : Fin (n ^ 3) → Cfg (n ^ 3) → ℝ;  oY : ∀ (i : Fin (n ^ 3)), Ok (Y i)
  --> aY : ∀ (i : Fin (n ^ 3)), S.av (Y i) = 0
  --> pY : ∀ (i : Fin (n ^ 3)) (x : Cfg (n ^ 3)), Y i x = ev (pe S i i (fun z x => O z) x) D1
  have := av_le S (f := fun x => ∑ i, (O 512 - 4 * √π ^ 3 * ν⁻¹ * O 496 - (1.25 + (∫ y, ker 1.25 A y) + 2 * δ) - (∑ j ∈ Finset.univ.erase i, X i j x + Y i x + Bo S ν A i (fun _ => O 496) x + δ * Wm S i x + O 504 * ∑ a, P1 S (i, a) x ^ 2))) (g := U (ker 0 A) n) fun x =>
    le_trans (Finset.sum_le_sum fun i _ => by
      --> x : Cfg (n ^ 3);  i : Fin (n ^ 3);  x✝ : i ∈ Finset.univ  ⊢ (long)
      have := R2_nn (e := pe S i i (fun z _ => O z) x) (by simpa [pe] using has_xe _ _ _) C.p2
      --> this : ev (pe S i i (fun z x => O z) x) (FS KS) ≤ ev (pe S i i (fun z x => O z) x) (FS IP) + (ev (pe S i i (fun z x => O z) x) OP + ev (pe S i i (fun z x => O z) x) D1)
      --> ⊢ (long)
      grw [← Finset.sum_le_sum (pX i x), this, ev_OP, pY]
      have : LL S (fun _ => O 496) x = 0 := by simp [LL, Dv]
      --> this : LL S (fun x => O 496) x = 0  ⊢ (long)
      simp only [Bo, this, row_eq, Finset.sum_neg_distrib, Finset.sum_add_distrib, ← Finset.mul_sum]; linarith) (big S x)
  --> this : (S.av fun x => ∑ i, (O 512 - 4 * √π ^ 3 * ν⁻¹ * O 496 - ((1.25 + ∫ (y : V3), ker 1.25 A y) + 2 * δ) - (∑ j ∈ Finset.univ.erase i, X i j x + Y i x + Bo S ν A i (fun x => O 496) x + δ * Wm S i x + O 504 * ∑ a, P1 S (i, a) x ^ 2))) ≤ S.av (U (ker 0 A) n)
  avs at this
  --> this : ∑ x, (… - (∑ k ∈ Finset.univ.erase x, S.av (X x k) + S.av (Y x) + S.av (Bo S ν A x fun x => O 496) + δ * S.av (Wm S x) + O 504 * ∑ k, S.av fun x_1 => P1 S (x, k) x_1 ^ 2)) ≤ S.av (U (ker 0 A) n)
  grw [State.en, ← this, HH, SS, Fintype.sum_prod_type, Finset.mul_sum, Finset.mul_sum, ← Finset.sum_add_distrib, ← Finset.sum_add_distrib]
  --> ⊢ … ≤ ∑ x, ((O 504 * ∑ y, S.av fun x_1 => pd (x, y) S.L x_1 ^ 2) + (O 512 - 4 * √π ^ 3 * ν⁻¹ * O 496 - ((1.25 + ∫ (y : V3), ker 1.25 A y) + 2 * δ) - (∑ k ∈ Finset.univ.erase x, S.av (X x k) + S.av (Y x) + S.av (Bo S ν A x fun x => O 496) + δ * S.av (Wm S x) + O 504 * ∑ k, S.av fun x_1 => P1 S (x, k) x_1 ^ 2)) + 8 * √π ^ 3 * (ν⁻¹ - ν'⁻¹) * ∑ j ∈ Finset.univ.erase x, S.av fun x_1 => F 480 (ps x x_1 - ps j x_1))
  have e (c : ℝ) : n ^ 3 * c = ∑ i : Fin (n ^ 3), c := by simp
  rw [e]; refine Finset.sum_le_sum fun i _ => ?_
  --> i : Fin (n ^ 3);  x✝ : i ∈ Finset.univ
  --> ⊢ … - ε ≤ (O 504 * ∑ y, S.av fun x => pd (i, y) S.L x ^ 2) + (… - (∑ k ∈ Finset.univ.erase i, S.av (X i k) + S.av (Y i) + S.av (Bo S ν A i fun x => O 496) + δ * S.av (Wm S i) + O 504 * ∑ k, S.av fun x => P1 S (i, k) x ^ 2)) + 8 * √π ^ 3 * (ν⁻¹ - ν'⁻¹) * ∑ j ∈ Finset.univ.erase i, S.av fun x => F 480 (ps i x - ps j x)
  grw [aX, aY, b1, w, ← d2]; simp only [P1, id]; /-> ⊢ … - δ * (8 + 16 * √π ^ 3 * ν⁻¹) ≤ … + (… - ((δ + …) + 0 + δ + δ * (4 + 16 * √π ^ 3 * ν⁻¹) + O 504 * ∑ y, S.av fun x => pd (i, y) S.L x ^ 2)) + 8 * √π ^ 3 * (ν⁻¹ - ν'⁻¹) * ∑ j ∈ Finset.univ.erase i, S.av fun x => F 480 (ps i x - ps j x) -/ linarith
def LB (A ν e : ℝ) := ∀ ε > 0, ∀ᶠ n : ℕ in atTop, ∀ f : Cfg (n ^ 3) → ℝ, Test f → n ^ 3 * (e - ε) * ∫ x, f x ^ 2 ≤ En ν (U (ker 0 A) n) f
lemma ev_big {ε : ℝ} (h : 0 < ε) : ∀ᶠ n : ℕ in atTop, 1 ≤ n ^ 3 * ε :=
  (((tendsto_pow_atTop three_ne_zero).comp tendsto_natCast_atTop_atTop).atTop_mul_const h).eventually_ge_atTop 1
lemma LB.base {α β} (hA : 0 < A) (hν : 0 < ν) (h : Holds A ν α β fun _ => 0) (le : α ≤ ν) : LB A ν β := fun ε hε => by
  --> ⊢ ∀ᶠ (n : ℕ) in atTop, ∀ (f : Cfg (n ^ 3) → ℝ), Test f → ↑n ^ 3 * (β - ε) * ∫ (x : Cfg (n ^ 3)), f x ^ 2 ≤ En ν (U (ker 0 A) n) f
  filter_upwards [h _ (half_pos hε), ev_big (half_pos hε)] with n h b f t
  --> n : ℕ
  --> h : ∀ (l : Filter (State (Fin (n ^ 3) × Fin 3))), (∀ (i : Fin (n ^ 3)) (h : Cfg (n ^ 3) → ℝ), B2 h → ∀ δ > 0, ∀ᶠ (S : State (Fin (n ^ 3) × Fin 3)) in l, S.av (Bo S ν A i h) ≤ δ) → ∀ᶠ (S : State (Fin (n ^ 3) × Fin 3)) in l, (∀ (i : Fin (n ^ 3)), S.av (Wm S i) ≤ 4 + 16 * √π ^ 3 * ν⁻¹) → ↑n ^ 3 * (β - ε / 2) ≤ S.en α (U (ker 0 A) n) + 0
  --> b : 1 ≤ ↑n ^ 3 * (ε / 2);  f : Cfg (n ^ 3) → ℝ;  t : Test f
  obtain ⟨E', H, -⟩ := ex_inf hν (U_uc (N := n ^ 3) A n).continuous (U_bd (ker_bd _ _) n)
  --> E' : ℝ
  --> H : ∀ (f : (Fin (n ^ 3) × Fin 3 → ℝ) → ℝ), Test f → E' * ∫ (x : Fin (n ^ 3) × Fin 3 → ℝ), f x ^ 2 ≤ En ν (U (ker 0 A) n) f
  obtain ⟨E, hE, l, _, g1, g2⟩ := good hν hA n H
  --> E : ℝ
  --> hE : ∀ (f : Cfg (n ^ 3) → ℝ), Test f → E * ∫ (x : Cfg (n ^ 3)), f x ^ 2 ≤ En ν (U (ker 0 A) n) f
  --> l : Filter (State (Fin (n ^ 3) × Fin 3));  left✝ : l.NeBot
  --> g1 : ∀ᶠ (S : State (Fin (n ^ 3) × Fin 3)) in l, S.en ν (U (ker 0 A) n) ≤ E + 1 ∧ E' - 1 ≤ S.en ν (U (ker 0 A) n) ∧ ∀ (i : Fin (n ^ 3)), S.av (Wm S i) ≤ 4 + 16 * √π ^ 3 * ν⁻¹
  --> g2 : ∀ (i : Fin (n ^ 3)) (h : Cfg (n ^ 3) → ℝ), B2 h → ∀ δ > 0, ∀ᶠ (S : State (Fin (n ^ 3) × Fin 3)) in l, S.av (Bo S ν A i h) ≤ δ
  obtain ⟨S, ⟨a, -, w⟩, h⟩ := (g1.and (h l g2)).exists
  --> S : State (Fin (n ^ 3) × Fin 3)
  --> h : (∀ (i : Fin (n ^ 3)), S.av (Wm S i) ≤ 4 + 16 * √π ^ 3 * ν⁻¹) → ↑n ^ 3 * (β - ε / 2) ≤ S.en α (U (ker 0 A) n) + 0
  --> a : S.en ν (U (ker 0 A) n) ≤ E + 1;  w : ∀ (i : Fin (n ^ 3)), S.av (Wm S i) ≤ 4 + 16 * √π ^ 3 * ν⁻¹
  grw [← hE f t]; gcongr ?_ * _
  --> ⊢ ↑n ^ 3 * (β - ε) ≤ E
  have : S.en α (U (ker 0 A) n) ≤ S.en ν (U (ker 0 A) n) := by unfold State.en State.av; /-> ⊢ (α * ∑ a, ∫ (x : Fin (n ^ 3) × Fin 3 → ℝ), (fun x => pd a S.L x ^ 2) x * rexp (2 * S.L x)) + ∫ (x : Fin (n ^ 3) × Fin 3 → ℝ), U (ker 0 A) n x * rexp (2 * S.L x) ≤ (ν * ∑ a, ∫ (x : Fin (n ^ 3) × Fin 3 → ℝ), (fun x => pd a S.L x ^ 2) x * rexp (2 * S.L x)) + ∫ (x : Fin (n ^ 3) × Fin 3 → ℝ), U (ker 0 A) n x * rexp (2 * S.L x) -/ gcongr
  linarith [h w]
lemma LB.step {α β α' β' e e' u v w : ℝ} {H H' : ∀ {N}, State (Fin N × Fin 3) → ℝ} (hA : 0 < A) (hν : 0 < ν) (p : LB A ν' e') (h : Holds A ν α β H) (h' : Holds A ν α' β' H')
    (hu : 0 ≤ u) (hv : 0 ≤ v) (hw : 0 ≤ w) (s : w = 1 - u - v) (k : ∀ {N} S, u * @H N S + v * H' S ≤ 0) (l1 : u * α + v * α' + w * ν' ≤ ν) (l2 : e ≤ u * β + v * β' + w * e') : LB A ν e := fun ε hε => by
  --> ⊢ ∀ᶠ (n : ℕ) in atTop, ∀ (f : Cfg (n ^ 3) → ℝ), Test f → ↑n ^ 3 * (e - ε) * ∫ (x : Cfg (n ^ 3)), f x ^ 2 ≤ En ν (U (ker 0 A) n) f
  filter_upwards [h _ (half_pos hε), h' _ (half_pos hε), p _ (half_pos hε), ev_big (half_pos (half_pos hε))] with n h h' p b f t
  --> n : ℕ
  --> h : ∀ (l : Filter (State (Fin (n ^ 3) × Fin 3))), (∀ (i : Fin (n ^ 3)) (h : Cfg (n ^ 3) → ℝ), B2 h → ∀ δ > 0, ∀ᶠ (S : State (Fin (n ^ 3) × Fin 3)) in l, S.av (Bo S ν A i h) ≤ δ) → ∀ᶠ (S : State (Fin (n ^ 3) × Fin 3)) in l, (∀ (i : Fin (n ^ 3)), S.av (Wm S i) ≤ 4 + 16 * √π ^ 3 * ν⁻¹) → ↑n ^ 3 * (β - ε / 2) ≤ S.en α (U (ker 0 A) n) + H S
  --> h' : ∀ (l : Filter (State (Fin (n ^ 3) × Fin 3))), (∀ (i : Fin (n ^ 3)) (h : Cfg (n ^ 3) → ℝ), B2 h → ∀ δ > 0, ∀ᶠ (S : State (Fin (n ^ 3) × Fin 3)) in l, S.av (Bo S ν A i h) ≤ δ) → ∀ᶠ (S : State (Fin (n ^ 3) × Fin 3)) in l, (∀ (i : Fin (n ^ 3)), S.av (Wm S i) ≤ 4 + 16 * √π ^ 3 * ν⁻¹) → ↑n ^ 3 * (β' - ε / 2) ≤ S.en α' (U (ker 0 A) n) + H' S
  --> p : ∀ (f : Cfg (n ^ 3) → ℝ), Test f → ↑n ^ 3 * (e' - ε / 2) * ∫ (x : Cfg (n ^ 3)), f x ^ 2 ≤ En ν' (U (ker 0 A) n) f
  --> b : 1 ≤ ↑n ^ 3 * (ε / 2 / 2);  f : Cfg (n ^ 3) → ℝ;  t : Test f
  obtain ⟨E, hE, l, _, g1, g2⟩ := good hν hA n p
  --> E : ℝ
  --> hE : ∀ (f : Cfg (n ^ 3) → ℝ), Test f → E * ∫ (x : Cfg (n ^ 3)), f x ^ 2 ≤ En ν (U (ker 0 A) n) f
  --> l : Filter (State (Fin (n ^ 3) × Fin 3));  left✝ : l.NeBot
  --> g1 : ∀ᶠ (S : State (Fin (n ^ 3) × Fin 3)) in l, S.en ν (U (ker 0 A) n) ≤ E + 1 ∧ ↑n ^ 3 * (e' - ε / 2) - 1 ≤ S.en ν' (U (ker 0 A) n) ∧ ∀ (i : Fin (n ^ 3)), S.av (Wm S i) ≤ 4 + 16 * √π ^ 3 * ν⁻¹
  --> g2 : ∀ (i : Fin (n ^ 3)) (h : Cfg (n ^ 3) → ℝ), B2 h → ∀ δ > 0, ∀ᶠ (S : State (Fin (n ^ 3) × Fin 3)) in l, S.av (Bo S ν A i h) ≤ δ
  obtain ⟨S, ⟨a, a', W⟩, h, h'⟩ := (g1.and ((h l g2).and (h' l g2))).exists
  --> S : State (Fin (n ^ 3) × Fin 3);  a : S.en ν (U (ker 0 A) n) ≤ E + 1
  --> a' : ↑n ^ 3 * (e' - ε / 2) - 1 ≤ S.en ν' (U (ker 0 A) n)
  --> W : ∀ (i : Fin (n ^ 3)), S.av (Wm S i) ≤ 4 + 16 * √π ^ 3 * ν⁻¹
  --> h : (∀ (i : Fin (n ^ 3)), S.av (Wm S i) ≤ 4 + 16 * √π ^ 3 * ν⁻¹) → ↑n ^ 3 * (β - ε / 2) ≤ S.en α (U (ker 0 A) n) + H S
  --> h' : (∀ (i : Fin (n ^ 3)), S.av (Wm S i) ≤ 4 + 16 * √π ^ 3 * ν⁻¹) → ↑n ^ 3 * (β' - ε / 2) ≤ S.en α' (U (ker 0 A) n) + H' S
  grw [← hE f t, l2]; gcongr ?_ * _
  --> ⊢ ↑n ^ 3 * (u * β + v * β' + w * e' - ε) ≤ E
  have : S.en (u * α + v * α' + w * ν') (U (ker 0 A) n) ≤ S.en ν (U (ker 0 A) n) := by unfold State.en State.av; /-> ⊢ ((u * α + v * α' + w * ν') * ∑ a, ∫ (x : Fin (n ^ 3) × Fin 3 → ℝ), (fun x => pd a S.L x ^ 2) x * rexp (2 * S.L x)) + ∫ (x : Fin (n ^ 3) × Fin 3 → ℝ), U (ker 0 A) n x * rexp (2 * S.L x) ≤ (ν * ∑ a, ∫ (x : Fin (n ^ 3) × Fin 3 → ℝ), (fun x => pd a S.L x ^ 2) x * rexp (2 * S.L x)) + ∫ (x : Fin (n ^ 3) × Fin 3 → ℝ), U (ker 0 A) n x * rexp (2 * S.L x) -/ gcongr
  unfold State.en at *; subst s
  --> h✝ : ∀ (l : Filter (State (Fin (n ^ 3) × Fin 3))), (∀ (i : Fin (n ^ 3)) (h : Cfg (n ^ 3) → ℝ), B2 h → ∀ δ > 0, ∀ᶠ (S : State (Fin (n ^ 3) × Fin 3)) in l, S.av (Bo S ν A i h) ≤ δ) → ∀ᶠ (S : State (Fin (n ^ 3) × Fin 3)) in l, (∀ (i : Fin (n ^ 3)), S.av (Wm S i) ≤ 4 + 16 * √π ^ 3 * ν⁻¹) → ↑n ^ 3 * (β - ε / 2) ≤ (α * ∑ a, S.av fun x => pd a S.L x ^ 2) + S.av (U (ker 0 A) n) + H S
  --> h'✝ : ∀ (l : Filter (State (Fin (n ^ 3) × Fin 3))), (∀ (i : Fin (n ^ 3)) (h : Cfg (n ^ 3) → ℝ), B2 h → ∀ δ > 0, ∀ᶠ (S : State (Fin (n ^ 3) × Fin 3)) in l, S.av (Bo S ν A i h) ≤ δ) → ∀ᶠ (S : State (Fin (n ^ 3) × Fin 3)) in l, (∀ (i : Fin (n ^ 3)), S.av (Wm S i) ≤ 4 + 16 * √π ^ 3 * ν⁻¹) → ↑n ^ 3 * (β' - ε / 2) ≤ (α' * ∑ a, S.av fun x => pd a S.L x ^ 2) + S.av (U (ker 0 A) n) + H' S
  --> g1 : ∀ᶠ (S : State (Fin (n ^ 3) × Fin 3)) in l, (ν * ∑ a, S.av fun x => pd a S.L x ^ 2) + S.av (U (ker 0 A) n) ≤ E + 1 ∧ ↑n ^ 3 * (e' - ε / 2) - 1 ≤ (ν' * ∑ a, S.av fun x => pd a S.L x ^ 2) + S.av (U (ker 0 A) n) ∧ …
  --> a : (ν * ∑ a, S.av fun x => pd a S.L x ^ 2) + S.av (U (ker 0 A) n) ≤ E + 1
  --> a' : ↑n ^ 3 * (e' - ε / 2) - 1 ≤ (ν' * ∑ a, S.av fun x => pd a S.L x ^ 2) + S.av (U (ker 0 A) n)
  --> h : … → ↑n ^ 3 * (β - ε / 2) ≤ (α * ∑ a, S.av fun x => pd a S.L x ^ 2) + S.av (U (ker 0 A) n) + H S
  --> h' : … → ↑n ^ 3 * (β' - ε / 2) ≤ (α' * ∑ a, S.av fun x => pd a S.L x ^ 2) + S.av (U (ker 0 A) n) + H' S
  --> hw : 0 ≤ 1 - u - v;  l1 : u * α + v * α' + (1 - u - v) * ν' ≤ ν
  --> l2 : e ≤ u * β + v * β' + (1 - u - v) * e'
  --> this : ((u * α + v * α' + (1 - u - v) * ν') * ∑ a, S.av fun x => pd a S.L x ^ 2) + S.av (U (ker 0 A) n) ≤ (ν * ∑ a, S.av fun x => pd a S.L x ^ 2) + S.av (U (ker 0 A) n)
  --> ⊢ ↑n ^ 3 * (u * β + v * β' + (1 - u - v) * e' - ε) ≤ E
  linarith [mul_le_mul_of_nonneg_left (h W) hu, mul_le_mul_of_nonneg_left (h' W) hv, mul_le_mul_of_nonneg_left a' hw, k S, hu, hv]
lemma HH_le {f g} (hf : PG f) (hg : PG g) {a b : ℝ} (h : ∀ x, a * f x + b * g x ≤ 0) (S : State (Fin N × Fin 3)) : a * HH S f + b * HH S g ≤ 0 := by
  simp only [HH, SS, Finset.mul_sum, ← Finset.sum_add_distrib, ← av_cm]
  --> ⊢ ∑ x, ∑ x_1 ∈ Finset.univ.erase x, ((S.av fun x_2 => a * f (ps x x_2 - ps x_1 x_2)) + S.av fun x_2 => b * g (ps x x_2 - ps x_1 x_2)) ≤ 0
  refine Finset.sum_nonpos fun i _ => Finset.sum_nonpos fun j _ => ?_
  --> i : Fin N;  x✝¹ : i ∈ Finset.univ;  j : Fin N;  x✝ : j ∈ Finset.univ.erase i
  --> ⊢ ((S.av fun x => a * f (ps i x - ps j x)) + S.av fun x => b * g (ps i x - ps j x)) ≤ 0
  rw [← av_add S (.mul (.const _) ((aff2 i j).temp hf).ok) (.mul (.const _) ((aff2 i j).temp hg).ok)]
  --> ⊢ (S.av fun x => a * f (ps i x - ps j x) + b * g (ps i x - ps j x)) ≤ 0
  exact integral_nonpos fun x => mul_nonpos_of_nonpos_of_nonneg (h _) (exp_pos _).le
end Wig
end

/-! ## Tay -/
open MeasureTheory Filter Topology Real Numerics
noncomputable section
namespace Wig
open Finset (range)
lemma tc_s (k a b j u v) : tc (k + 1) a b j u v = tc k a b (j + 1) (-(a * u + b * v) / (j + 1)) u := by rw [tc]; /-> ⊢ (if k + 1 = 0 then u else tc (k + 1 - 1) a b (j + 1) (-(a * u + b * v) / ↑(j + 1)) u) = … -/ simp
lemma tc_0 (a b j u v) : tc 0 a b j u v = u := by rw [tc]; /-> ⊢ (if 0 = 0 then u else tc (0 - 1) a b (j + 1) (-(a * u + b * v) / ↑(j + 1)) u) = u -/ simp
lemma tc_rec (k : ℕ) (a b) (j : ℕ) (u v) : (j + k + 2) * tc (k + 2) a b j u v = -(a * tc (k + 1) a b j u v + b * tc k a b j u v) := by
  induction k generalizing j u v with
  --> ⊢ (↑j + ↑0 + 2) * tc (0 + 2) a b j u v = -(a * tc (0 + 1) a b j u v + b * tc 0 a b j u v)
  | zero => simp only [tc_s, tc_0]; push_cast; field_simp; /-> ⊢ -((↑j + 0 + 2) * (-(a * (a * u + b * v)) + u * b * (↑j + 1))) = -((-(a * (a * u + b * v)) + u * b * (↑j + 1)) * (↑j + 1 + 1)) -/ ring
  --> ih : ∀ (j : ℕ) (u v : ℝ), (↑j + ↑k + 2) * tc (k + 2) a b j u v = -(a * tc (k + 1) a b j u v + b * tc k a b j u v)
  --> ⊢ (↑j + ↑(k + 1) + 2) * tc (k + 1 + 2) a b j u v = -(a * tc (k + 1 + 1) a b j u v + b * tc (k + 1) a b j u v)
  | succ k ih => rw [tc_s (k + 2), tc_s (k + 1) a b j, tc_s k a b j, ← ih]; push_cast; /-> ⊢ (↑j + (↑k + 1) + 2) * tc (k + 2) a b (j + 1) (-(a * u + b * v) / (↑j + 1)) u = (↑j + 1 + ↑k + 2) * tc (k + 2) a b (j + 1) (-(a * u + b * v) / (↑j + 1)) u -/ ring
lemma tc_ode (a b : ℝ) (K : ℕ) (t : ℝ) : HasDerivAt (fun t => ∑ i ∈ range (K + 1), tc i a b 0 1 0 * t ^ i)
    (b * tc K a b 0 1 0 * t ^ (K + 1) - (K + 1) * tc (K + 1) a b 0 1 0 * t ^ K - (a + b * t) * ∑ i ∈ range (K + 1), tc i a b 0 1 0 * t ^ i) t := by
  induction K with
  --> ⊢ HasDerivAt (fun t => ∑ i ∈ range (0 + 1), tc i a b 0 1 0 * t ^ i) (b * tc 0 a b 0 1 0 * t ^ (0 + 1) - (↑0 + 1) * tc (0 + 1) a b 0 1 0 * t ^ 0 - (a + b * t) * ∑ i ∈ range (0 + 1), tc i a b 0 1 0 * t ^ i) t
  | zero => simp [tc_s, tc_0, add_comm a, hasDerivAt_const]
  | succ K ih =>
    --> ih : HasDerivAt (fun t => ∑ i ∈ range (K + 1), tc i a b 0 1 0 * t ^ i) (b * tc K a b 0 1 0 * t ^ (K + 1) - (↑K + 1) * tc (K + 1) a b 0 1 0 * t ^ K - (a + b * t) * ∑ i ∈ range (K + 1), tc i a b 0 1 0 * t ^ i) t
    --> ⊢ HasDerivAt (fun t => ∑ i ∈ range (K + 1 + 1), tc i a b 0 1 0 * t ^ i) (b * tc (K + 1) a b 0 1 0 * t ^ (K + 1 + 1) - (↑(K + 1) + 1) * tc (K + 1 + 1) a b 0 1 0 * t ^ (K + 1) - (a + b * t) * ∑ i ∈ range (K + 1 + 1), tc i a b 0 1 0 * t ^ i) t
    simp only [Finset.sum_range_succ _ (K + 1)]
    --> ⊢ HasDerivAt (fun t => ∑ i ∈ range (K + 1), tc i a b 0 1 0 * t ^ i + tc (K + 1) a b 0 1 0 * t ^ (K + 1)) (… - (a + b * t) * (∑ i ∈ range (K + 1), tc i a b 0 1 0 * t ^ i + tc (K + 1) a b 0 1 0 * t ^ (K + 1))) t
    refine (ih.fun_add ((hasDerivAt_pow _ t).const_mul _)).congr_deriv ?_
    --> ⊢ b * tc K a b 0 1 0 * t ^ (K + 1) - (↑K + 1) * tc (K + 1) a b 0 1 0 * t ^ K - (a + b * t) * … + tc (K + 1) a b 0 1 0 * (↑(K + 1) * t ^ (K + 1 - 1)) = … - …
    have := tc_rec K a b 0 1 0
    --> this : (↑0 + ↑K + 2) * tc (K + 2) a b 0 1 0 = -(a * tc (K + 1) a b 0 1 0 + b * tc K a b 0 1 0)
    push_cast at this ⊢; /-> this : (0 + ↑K + 2) * tc (K + 2) a b 0 1 0 = -(a * tc (K + 1) a b 0 1 0 + b * tc K a b 0 1 0)  ⊢ … + tc (K + 1) a b 0 1 0 * ((↑K + 1) * t ^ K) = … - (↑K + 1 + 1) * tc (K + 1 + 1) a b 0 1 0 * t ^ (K + 1) - … -/ linear_combination t ^ (K + 1) * this
lemma taylor {s r h t : ℝ} (hs : 0 ≤ s) (hr : 0 ≤ r) (hh : 0 ≤ h) (t0 : 0 ≤ t) (t1 : t ≤ 1) : |exp (-s * (h * t + r) ^ 2) - ∑ i ∈ range 16, ty s r h i * t ^ i| ≤ te s r h := by
  have T0 : 0 ≤ te s r h := by unfold te; /-> ⊢ 0 ≤ |16 * ty s r h 16| + |2 * s * h ^ 2 * ty s r h 15| -/ positivity
  have := norm_image_sub_le_of_norm_deriv_le_segment' (a := 0) (b := t) (C := te s r h * exp (s * (h * t + r) ^ 2))
    (f' := fun t => (2 * s * h ^ 2 * ty s r h 15 * t ^ 16 - 16 * ty s r h 16 * t ^ 15) * exp (s * (h * t + r) ^ 2))
    (fun t _ => ((((tc_ode (2 * s * r * h) (2 * s * h ^ 2) 15 t).const_mul (exp (-s * r ^ 2))).fun_mul (((((hasDerivAt_id' t).const_mul h).add_const r).fun_pow 2).const_mul s).exp).congr_deriv (by unfold ty; push_cast; ring)).hasDerivWithinAt)
    (fun u ⟨u0, u1⟩ => amul (by
      --> u : ℝ;  x✝ : u ∈ Set.Ico 0 t;  u0 : 0 ≤ u;  u1 : u < t
      --> ⊢ |2 * s * h ^ 2 * ty s r h 15 * u ^ 16 - 16 * ty s r h 16 * u ^ 15| ≤ te s r h
      have p (n : ℕ) : |u ^ n| ≤ 1 := by rw [abs_of_nonneg (by positivity)]; /-> ⊢ u ^ n ≤ 1 -/ exact pow_le_one₀ u0 (by linarith)
      grw [abs_sub, amul le_rfl (p _), amul le_rfl (p _), te]; linarith) (by rw [abs_exp]; gcongr)) t ⟨t0, le_rfl⟩
  --> this : ‖(rexp (-s * r ^ 2) * ∑ i ∈ range (15 + 1), tc i (2 * s * r * h) (2 * s * h ^ 2) 0 1 0 * t ^ i) * rexp (s * (h * t + r) ^ 2) - (rexp (-s * r ^ 2) * ∑ i ∈ range (15 + 1), tc i (2 * s * r * h) (2 * s * h ^ 2) 0 1 0 * 0 ^ i) * rexp (s * (h * 0 + r) ^ 2)‖ ≤ te s r h * rexp (s * (h * t + r) ^ 2) * (t - 0)
  have := amul (this.trans (mul_le_of_le_one_right (by positivity) (by linarith))) (abs_exp (-(s * (h * t + r) ^ 2))).le
  --> this : |(… - …) * rexp (-(s * (h * t + r) ^ 2))| ≤ … * rexp (-(s * (h * t + r) ^ 2))
  rw [abs_sub_comm]; simp only [ty, mul_assoc (exp _), ← Finset.mul_sum]
  --> ⊢ |rexp (-s * r ^ 2) * ∑ i ∈ range 16, tc i (2 * s * r * h) (2 * s * h ^ 2) 0 1 0 * t ^ i - rexp (-s * (h * t + r) ^ 2)| ≤ te s r h
  simpa [zero_pow_eq, tc_0, exp_neg, sub_mul] using this
def Bn (t : ℝ) (k : ℕ) : ℝ := Nat.choose 23 k * t ^ k * (1 - t) ^ (23 - k)
lemma bern {i} (h : i < 24) (t : ℝ) : ∑ k ∈ range 24, Bm i k * Bn t k = t ^ i := by
  have := add_pow t (1 - t) (23 - i)
  --> this : (t + (1 - t)) ^ (23 - i) = ∑ m ∈ range (23 - i + 1), t ^ m * (1 - t) ^ (23 - i - m) * ↑((23 - i).choose m)
  rw [add_sub_cancel, one_pow] at this
  --> this : 1 = ∑ m ∈ range (23 - i + 1), t ^ m * (1 - t) ^ (23 - i - m) * ↑((23 - i).choose m)
  rw [show 24 = i + (23 - i + 1) by omega, Finset.sum_range_add, Finset.sum_eq_zero fun k hk => by simp [Bm, Nat.choose_eq_zero_of_lt (Finset.mem_range.1 hk)], zero_add, ← mul_one (t ^ i), this, Finset.mul_sum]
  --> ⊢ ∑ x ∈ range (23 - i + 1), Bm i (i + x) * Bn t (i + x) = ∑ i_1 ∈ range (23 - i + 1), t ^ i * (t ^ i_1 * (1 - t) ^ (23 - i - i_1) * ↑((23 - i).choose i_1))
  congr! 1 with k
  --> k : ℕ;  a✝ : k ∈ range (23 - i + 1)
  --> ⊢ Bm i (i + k) * Bn t (i + k) = t ^ i * (t ^ k * (1 - t) ^ (23 - i - k) * ↑((23 - i).choose k))
  have c := congrArg (Nat.cast (R := ℝ)) (Nat.choose_mul (n := 23) (Nat.le_add_right i k))
  --> c : ↑(Nat.choose 23 (i + k) * (i + k).choose i) = ↑(Nat.choose 23 i * (23 - i).choose (i + k - i))
  have := Nat.choose_pos (show i ≤ 23 by omega)
  --> this : 0 < Nat.choose 23 i
  simp at c; rw [Bm, Bn, Nat.sub_sub, div_mul_eq_mul_div, div_eq_iff (by positivity)]
  --> c : ↑(Nat.choose 23 (i + k)) * ↑((i + k).choose i) = ↑(Nat.choose 23 i) * ↑((23 - i).choose k)
  --> ⊢ ↑((i + k).choose i) * (↑(Nat.choose 23 (i + k)) * t ^ (i + k) * (1 - t) ^ (23 - (i + k))) = t ^ i * (t ^ k * (1 - t) ^ (23 - (i + k)) * ↑((23 - i).choose k)) * ↑(Nat.choose 23 i)
  linear_combination t ^ (i + k) * (1 - t) ^ (23 - (i + k)) * c
lemma sum_sw {α β} (s : Finset α) (t : Finset β) (a : β → ℝ) (M : β → α → ℝ) (b : α → ℝ) : ∑ k ∈ s, (∑ i ∈ t, a i * M i k) * b k = ∑ i ∈ t, a i * ∑ k ∈ s, M i k * b k := by
  simp only [Finset.sum_mul, Finset.mul_sum, mul_assoc]; /-> ⊢ ∑ x ∈ s, ∑ x_1 ∈ t, a x_1 * (M x_1 x * b x) = ∑ x ∈ t, ∑ i ∈ s, a x * (M x i * b i) -/ exact Finset.sum_comm
lemma TT_eq {p i} (hp : p < 9) (hi : i < 16) (I f t) : ∑ k ∈ range 24, TT I f p k i * Bn t k = t ^ i * (hh f I * t + rr f I) ^ p := by
  simp only [TT, sum_sw]; rw [add_pow, Finset.mul_sum]; congr! 1 with q hq
  --> q : ℕ;  hq : q ∈ range (p + 1)
  --> ⊢ hh f I ^ q * rr f I ^ (p - q) * ↑(p.choose q) * ∑ k ∈ range 24, Bm (q + i) k * Bn t k = t ^ i * ((hh f I * t) ^ q * rr f I ^ (p - q) * ↑(p.choose q))
  rw [bern (by simp at hq; omega)]; /-> ⊢ … * t ^ (q + i) = … -/ ring
lemma sum_err {α} {s : Finset α} {a u v e : α → ℝ} {c} (h : ∀ j ∈ s, a j ≠ 0 → |u j - v j| ≤ e j * c) : |∑ j ∈ s, a j * u j - ∑ j ∈ s, a j * v j| ≤ (∑ j ∈ s, |a j| * e j) * c := by
  grw [← Finset.sum_sub_distrib, Finset.abs_sum_le_sum_abs, Finset.sum_mul]; gcongr with j hj
  --> j : α;  hj : j ∈ s  ⊢ |a j * u j - a j * v j| ≤ |a j| * e j * c
  by_cases z : a j = 0
  --> z : a j = 0
  · simp [z]
  --> z : ¬a j = 0
  rw [← mul_sub, mul_assoc]; /-> ⊢ |a j * (u j - v j)| ≤ |a j| * (e j * c) -/ exact amul le_rfl (h j hj z)
lemma find_iv {g : ℕ → ℝ} {r} (h : g 0 ≤ r) (n) : g n ≤ r ∨ ∃ I < n, g I ≤ r ∧ r < g (I + 1) := by
  induction n with
  | zero => exact .inl h
  | succ n ih => grind
lemma encl (H : Facts2) {f} (hf : f < 2) {r : ℝ} (hr : 0 ≤ r) : ∃ I < NI + 1, ∃ t, 0 ≤ t ∧ t ≤ 1 ∧ ∀ w p m, w / 5 = f → p < 9 → tl w 0 m = 0 ∧ tl w p m = 0 →
    |∑ j ∈ range (nj m), om f m j * (exp (-(ds f m j - sig w) * r ^ 2) * r ^ p) - ∑ k ∈ range 24, TB I w k p m * Bn t k| ≤ TE I w m * rr f (min (I + 1) NI) ^ p := by
  obtain ⟨r0, r1, r2⟩ := H.2.2.1 f hf
  --> r0 : rr f 0 = 0;  r1 : 0 < rr f NI;  r2 : ∀ I < NI, 0 ≤ rr f I
  have l {w p m j} (h : tl w p m = 0) (k : j ∈ range (nj m)) : p ≤ 2 * (ds (w / 5) m j - sig w) * rr (w / 5) NI ^ 2 := by
    have := Finset.sum_eq_zero_iff.1 h j k; by_contra c; /-> this : (if ↑p ≤ 2 * (ds (w / 5) m j - sig w) * rr (w / 5) NI ^ 2 ∧ (m ≠ 34 ∨ w % 5 = 0) then 0 else 1) = 0;  c : ¬↑p ≤ 2 * (ds (w / 5) m j - sig w) * rr (w / 5) NI ^ 2  ⊢ False -/ simp [c] at this
  rcases find_iv (r0.trans_le hr) NI with h | ⟨I, hI, h1, h2⟩
  --> h : rr f NI ≤ r
  · refine ⟨NI, by omega, 0, le_rfl, zero_le_one, ?_⟩
    --> ⊢ ∀ (w p m : ℕ), w / 5 = f → p < 9 → tl w 0 m = 0 ∧ tl w p m = 0 → |… - ∑ k ∈ range 24, TB NI w k p m * Bn 0 k| ≤ TE NI w m * rr f (min (NI + 1) NI) ^ p
    rintro w p m rfl hp ⟨k0, k⟩
    --> w p m : ℕ;  hf : w / 5 < 2;  r0 : rr (w / 5) 0 = 0;  r1 : 0 < rr (w / 5) NI
    --> r2 : ∀ I < NI, 0 ≤ rr (w / 5) I;  h : rr (w / 5) NI ≤ r;  hp : p < 9;  k0 : tl w 0 m = 0
    --> k : tl w p m = 0
    --> ⊢ |∑ j ∈ range (nj m), om (w / 5) m j * (rexp (-(ds (w / 5) m j - sig w) * r ^ 2) * r ^ p) - …| ≤ TE NI w m * rr (w / 5) (min (NI + 1) NI) ^ p
    have b : ∑ k ∈ range 24, Bn 0 k = 1 := by simpa [Bm] using bern (i := 0) (by simp) 0
    simp only [TB, TE, k0, lt_irrefl, if_true, if_false, ← Finset.mul_sum, b, mul_one, min_eq_right (Nat.le_succ _)]
    --> ⊢ |… - ∑ j ∈ range (nj m), om (w / 5) m j * if ds (w / 5) m j - sig w = 0 then 1.0 else 0| ≤ (∑ x ∈ range (nj m), |om (w / 5) m x| * if ds (w / 5) m x - sig w = 0 then 0 else rexp (-(ds (w / 5) m x - sig w) * rr (w / 5) NI ^ 2)) * rr (w / 5) NI ^ p
    refine sum_err fun j hj _ => ?_
    --> j : ℕ;  hj : j ∈ range (nj m);  x✝ : om (w / 5) m j ≠ 0
    --> ⊢ |… * r ^ p - …| ≤ (if ds (w / 5) m j - sig w = 0 then 0 else rexp (-(ds (w / 5) m j - sig w) * rr (w / 5) NI ^ 2)) * rr (w / 5) NI ^ p
    have k := l k hj; generalize ds _ m j - sig w = s at k; generalize rr _ NI = R at k h r1
    --> s R : ℝ;  k : ↑p ≤ 2 * s * R ^ 2;  h : R ≤ r;  r1 : 0 < R
    --> ⊢ |rexp (-s * r ^ 2) * r ^ p - if s = 0 then 1.0 else 0| ≤ (if s = 0 then 0 else rexp (-s * R ^ 2)) * R ^ p
    split_ifs with z
    --> z : s = 0  ⊢ |rexp (-s * r ^ 2) * r ^ p - 1.0| ≤ 0 * R ^ p
    · simp [z] at k; /-> k : p = 0 -/ norm_num [z, k]
    --> z : ¬s = 0  ⊢ |rexp (-s * r ^ 2) * r ^ p - 0| ≤ rexp (-s * R ^ 2) * R ^ p
    have s0 : 0 ≤ s := by have := nonneg_of_mul_nonneg_left (p.cast_nonneg.trans k) (by positivity); /-> this : 0 ≤ 2 * s -/ linarith
    obtain ⟨u, u0, rfl⟩ : ∃ u ≥ 0, r = (u + 1) * R := ⟨(r - R) / R, div_nonneg (by linarith) r1.le, by field_simp; /-> ⊢ r = r - R + R -/ ring⟩
    --> ⊢ |rexp (-s * ((u + 1) * R) ^ 2) * ((u + 1) * R) ^ p - 0| ≤ rexp (-s * R ^ 2) * R ^ p
    rw [sub_zero, abs_of_nonneg (by positivity), mul_pow _ _ p, ← mul_assoc]; gcongr ?_ * _
    --> ⊢ rexp (-s * ((u + 1) * R) ^ 2) * (u + 1) ^ p ≤ rexp (-s * R ^ 2)
    nth_grw 2 [add_one_le_exp u]; rw [← exp_nat_mul, ← exp_add, exp_le_exp]
    --> ⊢ -s * ((u + 1) * R) ^ 2 + ↑p * u ≤ -s * R ^ 2
    grw [k]; /-> ⊢ -s * ((u + 1) * R) ^ 2 + 2 * s * R ^ 2 * u ≤ -s * R ^ 2 -/ linarith [show 0 ≤ s * (u * R) ^ 2 by positivity]
  --> I : ℕ;  hI : I < NI;  h1 : rr f I ≤ r;  h2 : r < rr f (I + 1)
  have h0 : 0 < hh f I := sub_pos.2 (h1.trans_lt h2)
  obtain ⟨t, t0, t1, rfl⟩ : ∃ t, 0 ≤ t ∧ t ≤ 1 ∧ r = hh f I * t + rr f I := ⟨(r - rr f I) / hh f I, div_nonneg (by linarith) h0.le, (div_le_one h0).2 (by unfold hh; linarith), by field_simp; /-> ⊢ r = r - rr f I + rr f I -/ ring⟩
  --> ⊢ ∃ I_1 < NI + 1, ∃ t_1, 0 ≤ t_1 ∧ t_1 ≤ 1 ∧ ∀ (w p m : ℕ), w / 5 = f → p < 9 → tl w 0 m = 0 ∧ tl w p m = 0 → |∑ j ∈ range (nj m), om f m j * (rexp (-(ds f m j - sig w) * (hh f I * t + rr f I) ^ 2) * (hh f I * t + rr f I) ^ p) - ∑ k ∈ range 24, TB I_1 w k p m * Bn t_1 k| ≤ TE I_1 w m * rr f (min (I_1 + 1) NI) ^ p
  refine ⟨I, by omega, t, t0, t1, ?_⟩
  --> ⊢ ∀ (w p m : ℕ), w / 5 = f → p < 9 → tl w 0 m = 0 ∧ tl w p m = 0 → |… - ∑ k ∈ range 24, TB I w k p m * Bn t k| ≤ TE I w m * rr f (min (I + 1) NI) ^ p
  rintro w p m rfl hp ⟨k0, -⟩
  --> w p m : ℕ;  hf : w / 5 < 2;  r0 : rr (w / 5) 0 = 0;  r1 : 0 < rr (w / 5) NI
  --> r2 : ∀ I < NI, 0 ≤ rr (w / 5) I;  h0 : 0 < hh (w / 5) I;  hr : 0 ≤ hh (w / 5) I * t + rr (w / 5) I
  --> h1 : rr (w / 5) I ≤ hh (w / 5) I * t + rr (w / 5) I
  --> h2 : hh (w / 5) I * t + rr (w / 5) I < rr (w / 5) (I + 1);  hp : p < 9;  k0 : tl w 0 m = 0
  --> ⊢ |∑ j ∈ range (nj m), om (w / 5) m j * (rexp (-(ds (w / 5) m j - sig w) * (hh (w / 5) I * t + rr (w / 5) I) ^ 2) * (hh (w / 5) I * t + rr (w / 5) I) ^ p) - …| ≤ TE I w m * rr (w / 5) (min (I + 1) NI) ^ p
  simp only [TB, TE, k0, hI, if_true, sum_sw, min_eq_left (show I + 1 ≤ NI from hI)]
  --> ⊢ |… - ∑ i ∈ range 16, Ty I w m i * ∑ k ∈ range 24, TT I (w / 5) p k i * Bn t k| ≤ (∑ x ∈ range (nj m), |om (w / 5) m x| * te (ds (w / 5) m x - sig w) (rr (w / 5) I) (hh (w / 5) I)) * rr (w / 5) (I + 1) ^ p
  rw [Finset.sum_congr rfl fun i hi => congrArg (Ty I w m i * ·) (TT_eq hp (Finset.mem_range.1 hi) _ _ _)]
  --> ⊢ |… - ∑ i ∈ range 16, Ty I w m i * (t ^ i * (hh (w / 5) I * t + rr (w / 5) I) ^ p)| ≤ …
  simp only [Ty, k0, if_true, sum_sw]
  --> ⊢ |… - ∑ i ∈ range (nj m), om (w / 5) m i * ∑ k ∈ range 16, ty (ds (w / 5) m i - sig w) (rr (w / 5) I) (hh (w / 5) I) k * (t ^ k * …)| ≤ …
  refine sum_err fun j hj _ => ?_
  --> j : ℕ;  hj : j ∈ range (nj m);  x✝ : om (w / 5) m j ≠ 0
  --> ⊢ |… * … - ∑ k ∈ range 16, ty (ds (w / 5) m j - sig w) (rr (w / 5) I) (hh (w / 5) I) k * …| ≤ te (ds (w / 5) m j - sig w) (rr (w / 5) I) (hh (w / 5) I) * rr (w / 5) (I + 1) ^ p
  simp only [← mul_assoc, ← Finset.sum_mul, ← sub_mul]
  --> ⊢ |(… - ∑ i ∈ range 16, ty (ds (w / 5) m j - sig w) (rr (w / 5) I) (hh (w / 5) I) i * t ^ i) * …| ≤ …
  have := nonneg_of_mul_nonneg_left ((Nat.cast_nonneg _).trans (l k0 hj)) (by positivity)
  --> this : 0 ≤ 2 * (ds (w / 5) m j - sig w)
  exact amul (taylor (by linarith) (r2 I hI) h0.le t0 t1) (by rw [abs_of_nonneg (by positivity)]; /-> ⊢ (hh (w / 5) I * t + rr (w / 5) I) ^ p ≤ rr (w / 5) (I + 1) ^ p -/ gcongr)
def bas (f m : ℕ) (r : ℝ) := ∑ j ∈ range (nj m), om f m j * exp (-(ds f m j + base f) * r ^ 2)
def slot (c f : ℕ) (r : ℝ) (z : ℕ) := ∑ m ∈ range 36, cf c f z m * bas f m r
def ent' (F : ℕ → ℝ) (r : ℝ) (e : ℕ) := ∑ j ∈ range (cnt e), ((tab e j / 32768 : ℕ) - 500) * (F (tab e j % 2048) * r ^ (tab e j / 2048 % 16))
lemma ent_eq (H : Facts2) {e} (h : e < 149) (c r) : ent' (slot c (cl e / 5) r) r e = ∑ p ∈ range 9, ∑ m ∈ range 36, EC c e p m * (bas (cl e / 5) m r * r ^ p) := by
  simp only [EC, Finset.sum_mul, Finset.sum_comm (t := range (cnt e)), ent']; congr! 1 with j hj
  --> j : ℕ;  hj : j ∈ range (cnt e)
  --> ⊢ (↑(tab e j / 32768) - 500) * (slot c (cl e / 5) r (tab e j % 2048) * r ^ (tab e j / 2048 % 16)) = ∑ x ∈ range 9, ∑ x_1 ∈ range 36, (if tab e j / 2048 % 16 = x then (↑(tab e j / 32768) - 500) * cf c (cl e / 5) (tab e j % 2048) x_1 else 0) * (bas (cl e / 5) x_1 r * r ^ x)
  simp only [ite_mul, zero_mul, Finset.sum_ite_irrel, Finset.sum_const_zero, Finset.sum_ite_eq, Finset.mem_range, H.2.2.2.2.1 e h j (Finset.mem_range.1 hj), if_true, slot, Finset.sum_mul, Finset.mul_sum, mul_assoc]
lemma psd_err {n} {M R : ℕ → ℕ → ℝ} (sM : ∀ i j, M i j = M j i) (sR : ∀ i j, R i j = R j i)
    (h : psd n fun i j => (if j < i then 2 * M i j else 0) + if i = j then M i i - ∑ l ∈ range n, R i l else 0) (x : ℕ → ℝ) (p : ∀ i < n, ∀ j < n, 0 ≤ R i j) :
    0 ≤ ∑ i ∈ range n, ∑ j ∈ range n, (x i * x j * M i j - |x i * x j| * R i j) := by
  let F (i j) := (if j < i then 2 else if i = j then 1 else 0) * (x i * x j * M i j) - x i ^ 2 * R i j
  have h : 0 ≤ ∑ i ∈ range n, ∑ j ∈ range n, F i j := (h x).trans_eq (Finset.sum_congr rfl fun i hi => by
    --> i : ℕ;  hi : i ∈ range n
    --> ⊢ ∑ j ∈ range n, x i * (fun i j => (if j < i then 2 * M i j else 0) + if i = j then M i i - ∑ l ∈ range n, R i l else 0) i j * x j = ∑ j ∈ range n, F i j
    rw [← sub_eq_zero, ← Finset.sum_sub_distrib, Finset.sum_congr (g := fun j => x i ^ 2 * (R i j - if i = j then ∑ l ∈ range n, R i l else 0)) rfl fun j _ => by simp only [F]; /-> j : ℕ;  x✝ : j ∈ range n  ⊢ x i * ((if j < i then 2 * M i j else 0) + …) * x j - ((if j < i then 2 else if i = j then 1 else 0) * (x i * x j * M i j) - x i ^ 2 * R i j) = x i ^ 2 * (R i j - if i = j then ∑ l ∈ range n, R i l else 0) -/ split_ifs <;> subst_vars <;> first | omega | ring]
    --> ⊢ ∑ j ∈ range n, x i ^ 2 * (R i j - if i = j then ∑ l ∈ range n, R i l else 0) = 0
    simp [← Finset.mul_sum, hi])
  have : ∑ i ∈ range n, ∑ j ∈ range n, (F i j + F j i) ≤ ∑ i ∈ range n, ∑ j ∈ range n, 2 * (x i * x j * M i j - |x i * x j| * R i j) := by
    gcongr with i hi j hj
    --> i : ℕ;  hi : i ∈ range n;  j : ℕ;  hj : j ∈ range n
    --> ⊢ F i j + F j i ≤ 2 * (x i * x j * M i j - |x i * x j| * R i j)
    have := mul_le_mul_of_nonneg_right (two_mul_le_add_sq |x i| |x j|) (p i (by simpa using hi) j (by simpa using hj))
    --> this : 2 * |x i| * |x j| * R i j ≤ (|x i| ^ 2 + |x j| ^ 2) * R i j
    simp only [F, sM j i, sR j i, abs_mul, sq_abs] at this ⊢; /-> this : 2 * |x i| * |x j| * R i j ≤ (x i ^ 2 + x j ^ 2) * R i j  ⊢ (if j < i then 2 else if i = j then 1 else 0) * (x i * x j * M i j) - x i ^ 2 * R i j + ((if i < j then 2 else if j = i then 1 else 0) * (x j * x i * M i j) - x j ^ 2 * R i j) ≤ 2 * (x i * x j * M i j - |x i| * |x j| * R i j) -/ split_ifs <;> first | omega | linarith
  simp only [Finset.sum_add_distrib, ← Finset.mul_sum] at this
  --> this : ∑ x ∈ range n, ∑ x_1 ∈ range n, F x x_1 + ∑ x ∈ range n, ∑ x_1 ∈ range n, F x_1 x ≤ 2 * ∑ i ∈ range n, ∑ i_1 ∈ range n, (x i * x i_1 * M i i_1 - |x i * x i_1| * R i i_1)
  rw [Finset.sum_comm (f := fun i j => F j i)] at this; /-> this : … + ∑ y ∈ range n, ∑ x ∈ range n, F y x ≤ … -/ linarith
theorem all_psd (H : Facts2) {c b} (hc : c < NC) (hb : b < 13) {r : ℝ} (hr : 0 ≤ r) : psd (sz b) fun i j => ent' (slot c (b / 10) r) r (ix b i j) := by
  obtain ⟨I, hI, t, t0, t1, h⟩ := encl H (f := b / 10) (by omega) hr
  --> I : ℕ;  hI : I < NI + 1;  t : ℝ;  t0 : 0 ≤ t;  t1 : t ≤ 1
  --> h : ∀ (w p m : ℕ), w / 5 = b / 10 → p < 9 → tl w 0 m = 0 ∧ tl w p m = 0 → |∑ j ∈ range (nj m), om (b / 10) m j * (rexp (-(ds (b / 10) m j - sig w) * r ^ 2) * r ^ p) - ∑ k ∈ range 24, TB I w k p m * Bn t k| ≤ TE I w m * rr (b / 10) (min (I + 1) NI) ^ p
  obtain ⟨-, -, -, h4, -, h6, -, -, -, -, h7, -⟩ := id H
  --> h4 : ∀ b < 13, ∀ i < sz b, ∀ j < sz b, ix b i j < 149 ∧ cl (ix b i j) / 5 = b / 10 ∧ 2 * sig (cl (ix b i j)) = sig (cl (ix b i i)) + sig (cl (ix b j j))
  --> h6 : ∀ c < NC, ∀ e < 149, ∀ p < 9, ∀ m < 36, tl (cl e) 0 m = 0 ∧ tl (cl e) p m = 0 ∨ EC c e p m = 0
  --> h7 : ∀ I < NI + 1, ∀ c < NC, ∀ b < 13, ∀ k < 24, psd (sz b) fun i j => (if j < i then 2 * EM c I k (ix b i j) else 0) + if i = j then EM c I k (ix b i i) - ∑ l ∈ range (sz b), ER c I (ix b i l) else 0
  have l (e) (he : e < 149) (k : cl e / 5 = b / 10) : |ent' (slot c (b / 10) r) r e * exp ((sig (cl e) + base (b / 10)) * r ^ 2) - ∑ k ∈ range 24, EM c I k e * Bn t k| ≤ ER c I e := by
    simp only [← k, ent_eq H he, EM, ER, Finset.sum_mul (range 9)]
    --> ⊢ |∑ i ∈ range 9, (∑ m ∈ range 36, EC c e i m * (bas (cl e / 5) m r * r ^ i)) * rexp ((sig (cl e) + base (cl e / 5)) * r ^ 2) - ∑ k ∈ range 24, ∑ i ∈ range 9, (if nz e i = 0 then 0 else ∑ m ∈ range 36, EC c e i m * TB I (cl e) k i m) * Bn t k| ≤ ∑ p ∈ range 9, if nz e p = 0 then 0 else (∑ m ∈ range 36, |EC c e p m| * TE I (cl e) m) * rr (cl e / 5) (min (I + 1) NI) ^ p
    grw [Finset.sum_comm (s := range 24), ← Finset.sum_sub_distrib, Finset.abs_sum_le_sum_abs]; gcongr with p hp
    --> p : ℕ;  hp : p ∈ range 9
    --> ⊢ |(∑ m ∈ range 36, EC c e p m * (bas (cl e / 5) m r * r ^ p)) * … - ∑ x ∈ range 24, (if nz e p = 0 then 0 else ∑ m ∈ range 36, EC c e p m * TB I (cl e) x p m) * Bn t x| ≤ …
    split_ifs with z
    --> z : nz e p = 0  ⊢ |… - ∑ x ∈ range 24, 0 * Bn t x| ≤ 0
    · have (m : ℕ) : EC c e p m = 0 := Finset.sum_eq_zero fun j hj => if_neg (by simpa using Finset.sum_eq_zero_iff.1 z j hj)
      simp [this]
    --> z : ¬nz e p = 0
    --> ⊢ |… - ∑ x ∈ range 24, (∑ m ∈ range 36, EC c e p m * TB I (cl e) x p m) * Bn t x| ≤ …
    rw [sum_sw, Finset.sum_mul, k]; simp only [mul_assoc (EC ..)]
    --> ⊢ |∑ x ∈ range 36, EC c e p x * (bas (b / 10) x r * r ^ p * rexp ((sig (cl e) + base (b / 10)) * r ^ 2)) - ∑ i ∈ range 36, EC c e p i * ∑ k ∈ range 24, TB I (cl e) k p i * Bn t k| ≤ … * rr (b / 10) (min (I + 1) NI) ^ p
    refine sum_err fun m hm z => ?_
    --> m : ℕ;  hm : m ∈ range 36;  z : EC c e p m ≠ 0
    --> ⊢ |bas (b / 10) m r * r ^ p * … - ∑ k ∈ range 24, TB I (cl e) k p m * Bn t k| ≤ TE I (cl e) m * rr (b / 10) (min (I + 1) NI) ^ p
    rw [Finset.mem_range] at hp hm
    --> hp : p < 9;  hm : m < 36
    convert h _ p m k hp ((h6 c hc e he p hp m hm).resolve_right z) using 3
    --> ⊢ … = ∑ j ∈ range (nj m), om (b / 10) m j * (rexp (-(ds (b / 10) m j - sig (cl e)) * r ^ 2) * r ^ p)
    simp only [bas, Finset.sum_mul]; congr! 1; rw [mul_right_comm, mul_assoc (om ..), ← exp_add]; /-> a✝ : x✝ ∈ range (nj m)  ⊢ om (b / 10) m x✝ * rexp (-(ds (b / 10) m x✝ + base (b / 10)) * r ^ 2 + (sig (cl e) + base (b / 10)) * r ^ 2) * r ^ p = om (b / 10) m x✝ * (rexp (-(ds (b / 10) m x✝ - sig (cl e)) * r ^ 2) * r ^ p) -/ ring_nf
  have l (i hi j hj) := l _ (h4 b hb i hi j hj).1 (h4 b hb i hi j hj).2.1
  --> l : ∀ i < sz b, ∀ j < sz b, |ent' (slot c (b / 10) r) r (ix b i j) * rexp ((sig (cl (ix b i j)) + base (b / 10)) * r ^ 2) - ∑ k ∈ range 24, EM c I k (ix b i j) * Bn t k| ≤ ER c I (ix b i j)
  have s (i j) : ix b i j = ix b j i := by simp only [ix, max_comm, min_comm]
  intro x
  --> x : ℕ → ℝ
  let y (i) := x i * exp (-(sig (cl (ix b i i)) + base (b / 10)) * r ^ 2 / 2)
  have := sub_nonneg.2 t1
  --> this : 0 ≤ 1 - t
  refine (Finset.sum_nonneg fun k hk => mul_nonneg (psd_err (M := fun i j => EM c I k (ix b i j)) (R := fun i j => ER c I (ix b i j)) (by simp [s]) (by simp [s]) (h7 I hI c hc b hb k (Finset.mem_range.1 hk)) y
    fun i hi j hj => (abs_nonneg _).trans (l i hi j hj)) (show 0 ≤ Bn t k by unfold Bn; positivity)).trans ?_
  --> ⊢ ∑ i ∈ range 24, (∑ i_1 ∈ range (sz b), ∑ j ∈ range (sz b), (y i_1 * y j * EM c I i (ix b i_1 j) - |y i_1 * y j| * ER c I (ix b i_1 j))) * Bn t i ≤ …
  simp only [Finset.sum_mul, Finset.sum_comm (s := range 24)]; gcongr with i hi j hj
  --> i : ℕ;  hi : i ∈ range (sz b);  j : ℕ;  hj : j ∈ range (sz b)
  --> ⊢ ∑ x ∈ range 24, (y i * y j * EM c I x (ix b i j) - |y i * y j| * ER c I (ix b i j)) * Bn t x ≤ x i * … * x j
  rw [Finset.mem_range] at hi hj
  --> hi : i < sz b;  hj : j < sz b
  have b1 : ∑ k ∈ range 24, Bn t k = 1 := by simpa [Bm] using bern (i := 0) (by simp) t
  simp only [sub_mul, Finset.sum_sub_distrib, mul_assoc (y i * y j), ← Finset.mul_sum, b1]
  --> ⊢ y i * y j * ∑ i_1 ∈ range 24, EM c I i_1 (ix b i j) * Bn t i_1 - |y i * y j| * ER c I (ix b i j) * 1 ≤ …
  have e : y i * y j * exp ((sig (cl (ix b i j)) + base (b / 10)) * r ^ 2) = x i * x j * exp 0 := by
    have := (h4 b hb i hi j hj).2.2
    --> this : 2 * sig (cl (ix b i j)) = sig (cl (ix b i i)) + sig (cl (ix b j j))
    rw [mul_mul_mul_comm, mul_assoc, ← exp_add, ← exp_add]; congr 2; /-> ⊢ -(sig (cl (ix b i i)) + base (b / 10)) * r ^ 2 / 2 + -(sig (cl (ix b j j)) + base (b / 10)) * r ^ 2 / 2 + … * r ^ 2 = 0 -/ linear_combination r ^ 2 / 2 * this
  rw [exp_zero] at e
  --> e : y i * y j * rexp ((sig (cl (ix b i j)) + base (b / 10)) * r ^ 2) = x i * x j * 1
  linear_combination (abs_le.1 (amul (a := y i * y j) le_rfl (l i hi j hj))).1 + ent' (slot c (b / 10) r) r (ix b i j) * e
lemma jensen {a b m : ℝ} {f : ℝ → ℝ} (h : a ≤ b) (c : Continuous f) (k : ∫ t in a..b, f t = (b - a) * m) : (b - a) * exp m ≤ ∫ t in a..b, exp (f t) := by
  refine le_trans (le_of_eq ?_) (intervalIntegral.integral_mono (f := fun t => (f t + (1 - m)) * exp m) h (Continuous.intervalIntegrable (by fun_prop) _ _) (Continuous.intervalIntegrable (by fun_prop) _ _) fun t => ?_)
  --> ⊢ (b - a) * rexp m = ∫ (u : ℝ) in a..b, (f u + (1 - m)) * rexp m
  · rw [intervalIntegral.integral_mul_const, intervalIntegral.integral_add (c.intervalIntegrable _ _) intervalIntegrable_const, k]; simp [-mul_eq_mul_right_iff]; try ring
  --> t : ℝ  ⊢ (fun t => (f t + (1 - m)) * rexp m) t ≤ rexp (f t)
  dsimp only; rw [← le_div_iff₀ (exp_pos _), ← exp_sub]; /-> ⊢ f t + (1 - m) ≤ rexp (f t - m) -/ linarith [add_one_le_exp (f t - m)]
lemma bas34 (H : Facts2) (x : V3) : bas 0 34 √(nsq x) ≤ ker 1.25 AA x := by
  obtain ⟨hA, hJ, -⟩ := H.2.1
  --> hA : 1.25 ≤ AA;  hJ : 0 < NJ
  have := intervalIntegral.sum_integral_adjacent_intervals (μ := volume) (a := tj 0) (n := NJ) (f := fun t => G (t ^ 2) x) fun _ _ => Continuous.intervalIntegrable (by fun_prop) _ _
  --> this : ∑ k ∈ range NJ, ∫ (x_1 : ℝ) in tj 0 k..tj 0 (k + 1), G (x_1 ^ 2) x = ∫ (x_1 : ℝ) in tj 0 0..tj 0 NJ, G (x_1 ^ 2) x
  refine le_trans ?_ (this.trans (by simp [tj, hJ.ne', ker, intervalIntegral.integral_of_le hA])).le
  --> ⊢ bas 0 34 √(nsq x) ≤ ∑ k ∈ range NJ, ∫ (x_1 : ℝ) in tj 0 k..tj 0 (k + 1), G (x_1 ^ 2) x
  have := sub_nonneg.2 hA
  --> this : 0 ≤ AA - 1.25
  refine Finset.sum_le_sum fun j _ => ?_
  --> j : ℕ;  x✝ : j ∈ range (nj 34)
  --> ⊢ om 0 34 j * rexp (-(ds 0 34 j + base 0) * √(nsq x) ^ 2) ≤ ∫ (x_1 : ℝ) in tj 0 j..tj 0 (j + 1), G (x_1 ^ 2) x
  simp only [om, lt_irrefl, if_true, if_false, one_mul]
  --> ⊢ (tj 0 (j + 1) - tj 0 j) * … ≤ …
  exact jensen (by simp only [tj, if_true]; gcongr; omega) (by fun_prop) (by simp [ds, base, nsq_nn]; /-> ⊢ (tj 0 (j + 1) ^ 3 - tj 0 j ^ 3) / (2 + 1) * nsq x = (tj 0 (j + 1) - tj 0 j) * ((tj 0 j ^ 2 + tj 0 j * tj 0 (j + 1) + tj 0 (j + 1) ^ 2) / 3 * nsq x) -/ ring)
lemma bas34' (H : Facts2) {x : V3} (hx : x ≠ 0) : bas 1 34 √(nsq x) ≤ qk 0 1.25 x - qk 0 0.01 x := by
  obtain ⟨-, hJ, -⟩ := H.2.1
  --> hJ : 0 < NJ
  have p := nsq_pos hx
  --> p : 0 < nsq x
  let F (t : ℝ) := 1 / (4 * P3) * (exp (-nsq x * t) / nsq x)
  have : 0 < P3 := by unfold P3; /-> ⊢ 0 < √π ^ 3 -/ positivity
  have e {b} (h : 0 < b) : qk 0 b x = F (1 / (4 * b ^ 2)) := by simp only [qk_eq h hx, F, gam, G, P3, sqrt_sq h.le]; field_simp; /-> ⊢ 4 = 2 ^ 2 -/ ring
  trans ∑ j ∈ range NJ, (F (tj 1 j) - F (tj 1 (j + 1)))
  --> ⊢ bas 1 34 √(nsq x) ≤ ∑ j ∈ range NJ, (F (tj 1 j) - F (tj 1 (j + 1)))
  · refine Finset.sum_le_sum fun j _ => ?_
    --> j : ℕ;  x✝ : j ∈ range (nj 34)
    --> ⊢ om 1 34 j * rexp (-(ds 1 34 j + base 1) * √(nsq x) ^ 2) ≤ F (tj 1 j) - F (tj 1 (j + 1))
    simp only [om, lt_irrefl, if_true, if_false, one_ne_zero, F, ← mul_sub, mul_assoc]; gcongr
    --> ⊢ (tj 1 (j + 1) - tj 1 j) * … ≤ rexp (-nsq x * tj 1 j) / nsq x - rexp (-nsq x * tj 1 (j + 1)) / nsq x
    refine (jensen (f := fun t => -nsq x * t) (by simp only [tj, one_ne_zero, if_false]; gcongr; omega) (by fun_prop) (by rw [intervalIntegral.integral_const_mul]; simp [ds, nsq_nn]; ring)).trans_eq ?_
    --> ⊢ ∫ (t : ℝ) in tj 1 j..tj 1 (j + 1), rexp (-nsq x * t) = …
    rw [intervalIntegral.integral_comp_mul_left _ (by linarith), integral_exp, smul_eq_mul]; /-> ⊢ (-nsq x)⁻¹ * (rexp (-nsq x * tj 1 (j + 1)) - rexp (-nsq x * tj 1 j)) = … -/ ring
  --> ⊢ ∑ j ∈ range NJ, (F (tj 1 j) - F (tj 1 (j + 1))) ≤ qk 0 1.25 x - qk 0 1e-2 x
  rw [Finset.sum_range_sub' fun j => F (tj 1 j), e (by norm_num), e (by norm_num)]
  --> ⊢ F (tj 1 0) - F (tj 1 NJ) ≤ F (1 / (4 * 1.25 ^ 2)) - F (1 / (4 * 1e-2 ^ 2))
  norm_num [tj, hJ.ne']; simp only [F, neg_mul]; rw [← sub_le_iff_le_add]; gcongr; /-> ⊢ 2504 / 25 ≤ 2500 -/ norm_num
lemma bas35 (H : Facts2) (x : V3) : bas 0 35 √(nsq x) ≤ 1 := by
  have (j : ℕ) : exp (-(ds 0 35 j + base 0) * √(nsq x) ^ 2) = G (aw 2) x ^ (j + 1) := by rw [G, ← exp_nat_mul]; /-> ⊢ rexp (-(ds 0 35 j + base 0) * √(nsq x) ^ 2) = rexp (↑(j + 1) * (-aw 2 * nsq x)) -/ simp [ds, base, nsq_nn, mul_assoc]
  simp only [bas, this]; norm_num [nj, om, Finset.sum_range_succ, Nat.choose]
  --> ⊢ 12 * G (aw 2) x + -(66 * G (aw 2) x ^ 2) + 220 * G (aw 2) x ^ 3 + -(495 * G (aw 2) x ^ 4) + 792 * G (aw 2) x ^ 5 + -(924 * G (aw 2) x ^ 6) + 792 * G (aw 2) x ^ 7 + -(495 * G (aw 2) x ^ 8) + 220 * G (aw 2) x ^ 9 + -(66 * G (aw 2) x ^ 10) + 12 * G (aw 2) x ^ 11 ≤ 1 + G (aw 2) x ^ 12
  linarith [show 0 ≤ (1 - G (aw 2) x) ^ 12 by positivity]
end Wig
end

/-! ## Chain -/
open MeasureTheory Filter Topology Real Numerics
noncomputable section
namespace Wig
open Finset (range)
def FF (c f z : ℕ) (x : V3) := slot c f √(nsq x) z
lemma bas0 {m} (h : m < 34) (x : V3) : bas 0 m √(nsq x) = G (aw m) x := by simp [bas, nj, om, ds, base, h, G, nsq_nn]
lemma FF0 (c) {z} (h : z ≠ 520 ∧ z ≠ 496 ∧ z ≠ 528) : FF c 0 z = fun x => ∑ m ∈ range 34, co c (z / 8) m * (-2 * aw m) ^ (z % 8) * G (aw m) x := by
  ext x; rw [FF, slot, Finset.sum_range_succ, Finset.sum_range_succ]
  --> x : V3
  --> ⊢ ∑ x_1 ∈ range 34, cf c 0 z x_1 * bas 0 x_1 √(nsq x) + cf c 0 z 34 * bas 0 34 √(nsq x) + cf c 0 z 35 * bas 0 35 √(nsq x) = …
  simp only [cf, h, if_true, if_false, lt_irrefl, Nat.reduceLT, zero_mul, add_zero]; congr! 1 with m hm
  --> m : ℕ;  hm : m ∈ range 34
  --> ⊢ (if m < 34 then … else 0) * bas 0 m √(nsq x) = co c (z / 8) m * (-2 * aw m) ^ (z % 8) * G (aw m) x
  simp at hm; /-> hm : m < 34 -/ simp [hm, bas0]
lemma FF_pg (H : Facts2) (c z) : PG (FF c 0 z) := by
  have s (n) (f : ℕ → V3 → ℝ) (h : ∀ k < n, PG (f k)) : PG fun x => ∑ k ∈ range n, f k x := by
    rw [← Finset.sum_fn]; /-> ⊢ PG (∑ c ∈ range n, f c) -/ exact Finset.sum_induction _ PG (fun _ _ => .add) .zero (by simpa)
  refine s _ _ fun m _ => .mul (s _ _ fun j _ => .mul ?_ (.const _)) (.const _)
  --> m : ℕ;  x✝¹ : m < 36;  j : ℕ;  x✝ : j < nj m
  --> ⊢ PG fun x => rexp (-(ds 0 m j + base 0) * √(nsq x) ^ 2)
  simp only [sq_sqrt (nsq_nn _)]; apply pg_G
  --> ⊢ 0 < ds 0 m j + base 0
  have := sub_nonneg.2 H.2.1.1; have := H.1 2 (by simp)
  --> this✝ : 0 ≤ AA - 1.25;  this : 0 < aw 2
  simp only [ds, base, tj, if_true, add_zero]; split_ifs with h; /-> h : m < 34  ⊢ 0 < aw m -/ exacts [H.1 m h, by positivity, by positivity]
lemma FF_ps (H : Facts2) {c} (hc : c < NC) (x) (b) (hb : b < 10) : PS (FF c 0 · x) √(nsq x) b := by
  have := all_psd H hc (b := b) (by omega) (sqrt_nonneg (nsq x))
  --> this : psd (sz b) fun i j => ent' (slot c (b / 10) √(nsq x)) (√(nsq x)) (ix b i j)
  rwa [Nat.div_eq_of_lt hb] at this
lemma small_ps {F r} (h : ∀ b < 10, PS F r b) : 0 ≤ F 480 ∧ F 528 ≤ F 496 + 2 * F 480 ∧ 0 ≤ F 536 := by
  have e : sz 7 = 1 ∧ sz 8 = 1 ∧ sz 9 = 1 ∧ idx 7 0 0 = 116 ∧ idx 8 0 0 = 117 ∧ idx 9 0 0 = 118 ∧ cnt 116 = 1 ∧ cnt 117 = 3 ∧ cnt 118 = 1 ∧
    tab 116 0 = 501 * 32768 + 480 ∧ tab 118 0 = 501 * 32768 + 536 ∧ tab 117 0 = 502 * 32768 + 480 ∧ tab 117 1 = 501 * 32768 + 496 ∧ tab 117 2 = 499 * 32768 + 528 := by decide +kernel
  have a := h 7 (by simp) 1; have b := h 8 (by simp) 1; have c := h 9 (by simp) 1
  norm_num [e, ent, Finset.sum_range_succ] at a b c
  --> a : 0 ≤ F 480;  b : F 528 ≤ 2 * F 480 + F 496;  c : 0 ≤ F 536
  exact ⟨a, by linarith, c⟩
theorem cert (H : Facts2) {c} (hc : c < NC) : Cert AA (nuc c) (nuc (c - 1)) (FF c 0) (FF c 1) (OO c) := by
  obtain ⟨c0, n0, p2⟩ := H.2.2.2.2.2.2.1 c hc
  --> c0 : 0 ≤ OO c 496;  n0 : 0 < nuc (c - 1)
  --> p2 : ∀ b < 3, psd (sz (b + 13)) fun i j => ∑ k ∈ range (cnt (ix (b + 13) i j)), (↑(tab (ix (b + 13) i j) k / 32768) - 500) * (OO c (tab (ix (b + 13) i j) k % 2048) * 0 ^ (tab (ix (b + 13) i j) k / 2048 % 16))
  have hC (x) : FF c 0 496 x ≤ OO c 496 := by simpa [FF, slot, cf, OO] using mul_le_of_le_one_right c0 (bas35 H x)
  have sp (x) := small_ps (FF_ps H hc x)
  --> sp : ∀ (x : V3), 0 ≤ FF c 0 480 x ∧ FF c 0 528 x ≤ FF c 0 496 x + 2 * FF c 0 480 x ∧ 0 ≤ FF c 0 536 x
  refine ⟨⟨FF_pg H c, fun z a h => ?_⟩, fun g hg => ?_, fun z hz => ?_, fun g hg => ?_, FF_ps H hc, fun x b hb => ?_, p2, fun x => (sp x).1, fun x => ?_, c0, hC, fun x => ?_, fun k hk => ?_⟩
  --> z : ℕ;  a : Fin 3;  h : okz z = true  ⊢ pd a (FF c 0 z) = fun x => x a * FF c 0 (z + 1) x
  · simp [okz] at h
    --> h : z % 8 ≤ 6 ∧ (z ≤ 487 ∨ 544 ≤ z)
    rw [FF0 c (by omega), FF0 c (by omega), pd_sum _ (by fun_prop), show (z + 1) / 8 = z / 8 by omega, show (z + 1) % 8 = z % 8 + 1 by omega]
    --> ⊢ (fun x => ∑ k ∈ range 34, pd a (fun x => co c (z / 8) k * (-2 * aw k) ^ (z % 8) * G (aw k) x) x) = fun x => x a * (fun x => ∑ m ∈ range 34, co c (z / 8) m * (-2 * aw m) ^ (z % 8 + 1) * G (aw m) x) x
    simp only [pd_cmul _ (G_diff _), pd_G, Finset.mul_sum]; congr! 2; rw [pow_succ]; /-> x✝¹ : Fin 3 → ℝ;  a✝ : x✝ ∈ range 34  ⊢ co c (z / 8) x✝ * (-2 * aw x✝) ^ (z % 8) * (-2 * aw x✝ * x✝¹ a * G (aw x✝) x✝¹) = x✝¹ a * (co c (z / 8) x✝ * ((-2 * aw x✝) ^ (z % 8) * (-2 * aw x✝)) * G (aw x✝) x✝¹) -/ ring
  --> g : ℕ;  hg : g < 30  ⊢ Rp (FF c 0 (8 * g)) (FF c 1 (8 * g)) 0
  · convert Rp.sum (range 34) fun m hm => (rp_G (H.1 m (Finset.mem_range.1 hm))).cm (co c g m) using 1
    --> ⊢ FF c 0 (8 * g) = fun x => ∑ k ∈ range 34, co c g k * G (aw k) x
    · rw [FF0 c (by omega)]; /-> ⊢ (fun x => ∑ m ∈ range 34, co c (8 * g / 8) m * (-2 * aw m) ^ (8 * g % 8) * G (aw m) x) = … -/ simp
    --> ⊢ FF c 1 (8 * g) = fun x => ∑ k ∈ range 34, co c g k * gam (aw k) x
    ext x; rw [FF, slot, Finset.sum_range_succ, Finset.sum_range_succ]
    --> x : V3
    --> ⊢ ∑ x_1 ∈ range 34, cf c 1 (8 * g) x_1 * bas 1 x_1 √(nsq x) + cf c 1 (8 * g) 34 * bas 1 34 √(nsq x) + cf c 1 (8 * g) 35 * bas 1 35 √(nsq x) = …
    simp only [cf, show 8 * g ≠ 520 by omega, one_ne_zero, if_false, lt_irrefl, Nat.reduceLT, zero_mul, add_zero]; congr! 1 with m hm
    --> m : ℕ;  hm : m ∈ range 34
    --> ⊢ (if m < 34 then co c (8 * g / 8) m else 0) * bas 1 m √(nsq x) = co c g m * gam (aw m) x
    simp at hm; have := H.1 m hm; have := H.1 33 (by simp)
    --> hm : m < 34;  this✝ : 0 < aw m;  this : 0 < aw 33
    have : ds 1 m 0 + base 1 = 1 / (4 * aw m) := by simp [ds, base, hm]; field_simp; /-> ⊢ aw 33 - aw m + aw m = aw 33 -/ ring
    simp only [bas, nj, hm, if_true, Finset.sum_range_one, this]; /-> ⊢ co c (8 * g / 8) m * (om 1 m 0 * rexp (-(1 / (4 * aw m)) * √(nsq x) ^ 2)) = co c g m * gam (aw m) x -/ simp [om, hm, gam, G, nsq_nn, ← inv_pow]
  --> z : ℕ;  hz : z < 240  ⊢ OO c z = FF c 0 z 0
  · rw [FF0 c (by omega)]; /-> ⊢ OO c z = (fun x => ∑ m ∈ range 34, co c (z / 8) m * (-2 * aw m) ^ (z % 8) * G (aw m) x) 0 -/ simp [OO, hz, G]
  --> g : ℕ;  hg : g < 30  ⊢ OO c (8 * g + 240) = ∫ (x : V3), FF c 0 (8 * g) x
  · rw [FF0 c (by omega), integral_finset_sum _ fun m hm => (G_int (H.1 m (Finset.mem_range.1 hm))).const_mul _, OO, if_neg (by omega), if_pos (by omega), show (8 * g + 240) / 8 - 30 = g by omega]
    --> ⊢ ∑ m ∈ range 34, co c g m * √(π / aw m) ^ 3 = ∑ i ∈ range 34, ∫ (a : Fin 3 → ℝ), co c (8 * g / 8) i * (-2 * aw i) ^ (8 * g % 8) * G (aw i) a
    simp [integral_const_mul, int_G]
  --> x : V3;  b : ℕ;  hb : b < 3  ⊢ PS (fun x_1 => FF c 1 x_1 x) (√(nsq x)) (b + 10)
  · have := all_psd H hc (b := b + 10) (by omega) (sqrt_nonneg (nsq x))
    --> this : psd (sz (b + 10)) fun i j => ent' (slot c ((b + 10) / 10) √(nsq x)) (√(nsq x)) (ix (b + 10) i j)
    rwa [show (b + 10) / 10 = 1 by omega] at this
  --> x : V3  ⊢ FF c 0 488 x = 4 * √π ^ 3 * (nuc c)⁻¹ * FF c 0 480 x
  · simp [FF0, co, Finset.mul_sum, mul_assoc, div_eq_mul_inv, P3]
  --> x : V3
  --> ⊢ FF c 0 520 x ≤ ker 1.25 AA x + (nuc (c - 1))⁻¹ * (4 * AA ^ 3 * G (AA ^ 2) x * (OO c 496 + 2 * FF c 0 480 x))
  · have A0 : 0 < AA := by linarith [H.2.1.1]
    have := G_pos (AA ^ 2) x
    --> this : 0 < G (AA ^ 2) x
    grw [← hC x, ← (sp x).2.1, ← bas34 H]
    --> ⊢ FF c 0 520 x ≤ bas 0 34 √(nsq x) + (nuc (c - 1))⁻¹ * (4 * AA ^ 3 * G (AA ^ 2) x * FF c 0 528 x)
    have e : G (aw 32) x = G (AA ^ 2) x * G (aw 30) x := by rw [G_mul, AA, sq_sqrt (sqrt_pos.1 A0).le]; /-> ⊢ G (aw 32) x = G (aw 32 - aw 30 + aw 30) x -/ simp
    norm_num [FF, slot, cf, add_mul, Finset.sum_add_distrib, bas0, e]; apply le_of_eq; /-> ⊢ 4 * AA ^ 3 * yy c 66 0 / nuc (c - 1) * (G (AA ^ 2) x * G (aw 30) x) = (nuc (c - 1))⁻¹ * (4 * AA ^ 3 * G (AA ^ 2) x * (yy c 66 0 * G (aw 30) x)) -/ ring
  --> k : V3;  hk : k ≠ 0  ⊢ FF c 1 520 k ≤ qk 0 1.25 k - qk 0 1e-2 k
  · grw [← bas34' H hk]; /-> ⊢ FF c 1 520 k ≤ bas 1 34 √(nsq k) -/ norm_num [FF, slot, cf]
lemma holds (H : Facts2) {c ν} (hc : c < NC) (h : 0 < ν) (k : ν ≤ nuc (c - 1)) : Holds AA ν (OO c 504) (beta c ν) fun S => 8 * √π ^ 3 * (ν⁻¹ - (nuc c)⁻¹) * HH S (FF c 0 480) := by
  have := (cert H hc).holds H.2.1.1 h k
  --> this : Holds AA ν (OO c 504) (OO c 512 - 4 * √π ^ 3 * ν⁻¹ * OO c 496 - (1.25 + ∫ (y : V3), ker 1.25 AA y)) fun {N} S => 8 * √π ^ 3 * (ν⁻¹ - (nuc c)⁻¹) * HH S (FF c 0 480)
  rwa [(ker_int (by norm_num) H.2.1.1).2] at this
theorem chain (H : Facts2) : ∀ s ≤ NS, LB AA (ns s) (es s) := by
  obtain ⟨-, ⟨hA, -, hC⟩, -, -, -, -, h7, ⟨b1, b2, b3⟩, st, -⟩ := id H
  --> hA : 1.25 ≤ AA;  hC : 0 < NC
  --> h7 : ∀ c < NC, 0 ≤ OO c 496 ∧ 0 < nuc (c - 1) ∧ ∀ b < 3, psd (sz (b + 13)) fun i j => ∑ k ∈ range (cnt (ix (b + 13) i j)), (↑(tab (ix (b + 13) i j) k / 32768) - 500) * (OO c (tab (ix (b + 13) i j) k % 2048) * 0 ^ (tab (ix (b + 13) i j) k / 2048 % 16))
  --> b1 : ns 0 = nuc 0;  b2 : OO 0 504 ≤ ns 0;  b3 : es 0 ≤ beta 0 (ns 0)
  have A0 : 0 < AA := by linarith
  intro s hs
  --> s : ℕ;  hs : s ≤ NS
  induction s with
  | zero =>
    --> hs : 0 ≤ NS  ⊢ LB AA (ns 0) (es 0)
    have p := (h7 0 hC).2.1
    --> p : 0 < nuc (0 - 1)
    rw [b1] at b2 b3 ⊢; intro ε hε
    --> b2 : OO 0 504 ≤ nuc 0;  b3 : es 0 ≤ beta 0 (nuc 0);  ε : ℝ;  hε : ε > 0
    --> ⊢ ∀ᶠ (n : ℕ) in atTop, ∀ (f : Cfg (n ^ 3) → ℝ), Test f → ↑n ^ 3 * (es 0 - ε) * ∫ (x : Cfg (n ^ 3)), f x ^ 2 ≤ En (nuc 0) (U (ker 0 AA) n) f
    filter_upwards [LB.base (β := beta 0 (nuc 0)) A0 p (by simpa using holds H hC p le_rfl) b2 ε hε] with n h f t
    --> n : ℕ
    --> h : ∀ (f : Cfg (n ^ 3) → ℝ), Test f → ↑n ^ 3 * (beta 0 (nuc 0) - ε) * ∫ (x : Cfg (n ^ 3)), f x ^ 2 ≤ En (nuc (0 - 1)) (U (ker 0 AA) n) f
    --> f : Cfg (n ^ 3) → ℝ;  t : Test f
    grw [b3]; /-> ⊢ ↑n ^ 3 * (beta 0 (nuc 0) - ε) * ∫ (x : Cfg (n ^ 3)), f x ^ 2 ≤ En (nuc 0) (U (ker 0 AA) n) f -/ exact h f t
  | succ s ih =>
    --> ih : s ≤ NS → LB AA (ns s) (es s);  hs : s + 1 ≤ NS  ⊢ LB AA (ns (s + 1)) (es (s + 1))
    obtain ⟨c1, p, l1, l2, hu, hv, hw, k, p', e1, e2⟩ := st s hs
    --> c1 : cst s + 1 < NC;  p : 0 < ns (s + 1);  l1 : ns (s + 1) ≤ nuc (cst s)
    --> l2 : ns (s + 1) ≤ nuc (cst s - 1);  hu : 0 ≤ us s;  hv : 0 ≤ vs s;  hw : 0 ≤ 1 - us s - vs s
    --> k : us s * (nuc (cst s) - ns (s + 1)) / nuc (cst s) * kap (cst s) + vs s * (nuc (cst s + 1) - ns (s + 1)) / nuc (cst s + 1) ≤ 0
    --> p' : 0 < nuc (cst s + 1)
    --> e1 : us s * OO (cst s) 504 + vs s * OO (cst s + 1) 504 + (1 - us s - vs s) * ns s ≤ ns (s + 1)
    --> e2 : es (s + 1) ≤ us s * beta (cst s) (ns (s + 1)) + vs s * beta (cst s + 1) (ns (s + 1)) + (1 - us s - vs s) * es s
    refine LB.step A0 p (ih (by omega)) (holds H (by omega) p l2) (holds H c1 p l1) hu hv hw rfl (fun S => ?_) e1 e2
    --> S : State (Fin N✝ × Fin 3)
    --> ⊢ us s * (8 * √π ^ 3 * ((ns (s + 1))⁻¹ - (nuc (cst s))⁻¹) * HH S (FF (cst s) 0 480)) + vs s * (8 * √π ^ 3 * ((ns (s + 1))⁻¹ - (nuc (cst s + 1))⁻¹) * HH S (FF (cst s + 1) 0 480)) ≤ 0
    simp only [← mul_assoc]; refine HH_le (FF_pg H ..) (FF_pg H ..) (fun x => ?_) S
    --> x : Fin 3 → ℝ
    --> ⊢ us s * 8 * √π ^ 3 * ((ns (s + 1))⁻¹ - (nuc (cst s))⁻¹) * FF (cst s) 0 480 x + vs s * 8 * √π ^ 3 * … * FF (cst s + 1) 0 480 x ≤ 0
    have l : FF (cst s) 0 480 x ≤ kap (cst s) * FF (cst s + 1) 0 480 x := by
      simpa [FF0, co, sub_mul, Finset.mul_sum, mul_assoc] using (small_ps (FF_ps H (c := cst s) (by omega) x)).2.2
    have := sub_nonneg.2 (inv_anti₀ p l1); have := (cert H c1).h0 x; have := p.trans_le l1
    --> this✝¹ : 0 ≤ (ns (s + 1))⁻¹ - (nuc (cst s))⁻¹;  this✝ : 0 ≤ FF (cst s + 1) 0 480 x
    --> this : 0 < nuc (cst s)
    grw [l]; refine le_trans (le_of_eq ?_) (mul_nonpos_of_nonpos_of_nonneg k (show 0 ≤ 8 * √π ^ 3 * FF (cst s + 1) 0 480 x / ns (s + 1) by positivity))
    --> ⊢ … * (kap (cst s) * FF (cst s + 1) 0 480 x) + … = (us s * (nuc (cst s) - ns (s + 1)) / nuc (cst s) * kap (cst s) + vs s * (nuc (cst s + 1) - ns (s + 1)) / nuc (cst s + 1)) * (8 * √π ^ 3 * FF (cst s + 1) 0 480 x / ns (s + 1))
    field_simp
end Wig
end

/-! ## Gau -/
open MeasureTheory Filter Topology Real ProbabilityTheory Matrix
noncomputable section
namespace Wig
variable {ι κ Ω : Type} [Fintype ι] [DecidableEq ι] [Fintype κ] [DecidableEq κ] [MeasurableSpace Ω] {μ : Measure Ω} {Y ρ : Ω → ℝ}
abbrev Nm (m v : ℝ) := gaussianReal m v.toNNReal
lemma law_mgf [IsProbabilityMeasure μ] (hY : Measurable Y) {m v : ℝ} (h : ∀ t, ∫ x, exp (t * Y x) ∂μ = exp (m * t + v * t ^ 2 / 2)) : 0 ≤ v ∧ μ.map Y = Nm m v := by
  have i (t) : Integrable (fun x => exp (t * Y x)) μ := .of_integral_ne_zero (by simp [h])
  have v0 : 0 ≤ v := by
    have := integral_mono (integrable_const (μ := μ) (2:ℝ)) (((i 1).mul_const (exp (-m))).fun_add ((i (-1)).mul_const (exp m))) fun x => by
      --> x : Ω  ⊢ 2 ≤ rexp (1 * Y x) * rexp (-m) + rexp (-1 * Y x) * rexp m
      simp only [← exp_add]; grw [← add_one_le_exp, ← add_one_le_exp]; /-> ⊢ 2 ≤ 1 * Y x + -m + 1 + (-1 * Y x + m + 1) -/ linarith
    --> this : ∫ (x : Ω), 2 ∂μ ≤ ∫ (x : Ω), rexp (1 * Y x) * rexp (-m) + rexp (-1 * Y x) * rexp m ∂μ
    rw [integral_add ((i _).mul_const _) ((i _).mul_const _)] at this
    --> this : ∫ (x : Ω), 2 ∂μ ≤ ∫ (a : Ω), rexp (1 * Y a) * rexp (-m) ∂μ + ∫ (a : Ω), rexp (-1 * Y a) * rexp m ∂μ
    simp only [integral_mul_const, h] at this; simp only [← exp_add, integral_const, probReal_univ, one_smul] at this
    --> this : 2 ≤ rexp (m * 1 + v * 1 ^ 2 / 2 + -m) + rexp (m * -1 + v * (-1) ^ 2 / 2 + m)
    by_contra! k; /-> k : v < 0  ⊢ False -/ refine this.not_gt ((add_lt_add (exp_lt_one_iff.2 ?_) (exp_lt_one_iff.2 ?_)).trans_eq ?_) <;> (try rw [integral_const, probReal_univ, one_smul]) <;> linarith
  have e : mgf id (Nm m v) = mgf Y μ := by rw [mgf_id_gaussianReal]; ext; /-> ⊢ rexp (m * x✝ + ↑v.toNNReal * x✝ ^ 2 / 2) = mgf Y μ x✝ -/ simp [mgf, h, v0]
  exact ⟨v0, by simpa using (Measure.ext_of_complexMGF_eq aemeasurable_id hY.aemeasurable (funext fun z => eqOn_complexMGF_of_mgf e (by simp))).symm⟩
lemma int_wd (m : Measurable ρ) (p : ∀ x, 0 ≤ ρ x) (f : Ω → ℝ) : ∫ x, f x ∂μ.withDensity (fun x => .ofReal (ρ x)) = ∫ x, ρ x * f x ∂μ := by
  rw [integral_withDensity_eq_integral_toReal_smul (by fun_prop) (by simp)]; simp [p]
lemma prob_wd (m : Measurable ρ) (p : ∀ x, 0 ≤ ρ x) (h : ∫ x, ρ x ∂μ = 1) : IsProbabilityMeasure (μ.withDensity fun x => .ofReal (ρ x)) :=
  isProbabilityMeasure_iff_real.2 (by simpa [h] using int_wd (μ := μ) m p 1)
lemma law_w (hY : Measurable Y) (hρ : Measurable ρ) (p : ∀ x, 0 ≤ ρ x) {Z m v : ℝ} (hZ : 0 < Z) (h : ∀ t, ∫ x, ρ x * exp (t * Y x) ∂μ = Z * exp (m * t + v * t ^ 2 / 2)) :
    0 ≤ v ∧ ∀ f : ℝ → ℝ, Measurable f → ∫ x, ρ x * f (Y x) ∂μ = Z * ∫ y, f y ∂Nm m v := by
  have p (x) : 0 ≤ Z⁻¹ * ρ x := by have := p x; /-> this : 0 ≤ ρ x -/ positivity
  have e := int_wd (μ := μ) (by fun_prop) p
  --> e : ∀ (f : Ω → ℝ), (∫ (x : Ω), f x ∂μ.withDensity fun x => ENNReal.ofReal (Z⁻¹ * ρ x)) = ∫ (x : Ω), Z⁻¹ * ρ x * f x ∂μ
  simp only [mul_assoc, integral_const_mul] at e
  --> e : ∀ (f : Ω → ℝ), … = Z⁻¹ * ∫ (a : Ω), ρ a * f a ∂μ
  have := prob_wd (μ := μ) (by fun_prop) p (by have := h 0; simp at this; /-> this : ∫ (x : Ω), ρ x ∂μ = Z  ⊢ ∫ (x : Ω), Z⁻¹ * ρ x ∂μ = 1 -/ simp [integral_const_mul, this, hZ.ne'])
  --> this : IsProbabilityMeasure (μ.withDensity fun x => ENNReal.ofReal (Z⁻¹ * ρ x))
  refine (law_mgf hY (m := m) (v := v) fun t => (e _).trans (by simp [h, hZ.ne'])).imp_right fun k f hf => ?_
  --> k : Measure.map Y (μ.withDensity fun x => ENNReal.ofReal (Z⁻¹ * ρ x)) = Nm m v;  f : ℝ → ℝ
  --> hf : Measurable f
  rw [← k, integral_map (by fun_prop) (by fun_prop), e]; /-> ⊢ ∫ (x : Ω), ρ x * f (Y x) ∂μ = Z * (Z⁻¹ * ∫ (a : Ω), ρ a * f (Y a) ∂μ) -/ field_simp
lemma nm_eq {v : ℝ} (h : 0 < v) (m) (f : ℝ → ℝ) : ∫ y, f y ∂Nm m v = (√(2 * π * v))⁻¹ * ∫ y, exp (-(y - m) ^ 2 / (2 * v)) * f y := by
  rw [integral_gaussianReal_eq_integral_smul (by simpa), ← integral_const_mul]
  --> ⊢ ∫ (x : ℝ), gaussianPDFReal m v.toNNReal x • f x = ∫ (a : ℝ), (√(2 * π * v))⁻¹ * (rexp (-(a - m) ^ 2 / (2 * v)) * f a)
  simp only [gaussianPDFReal, coe_toNNReal _ h.le, smul_eq_mul, mul_assoc]
lemma nm_g {v s : ℝ} (h : 0 ≤ v) (hs : 0 ≤ s) (m) : ∫ y, exp (-s * y ^ 2) ∂Nm m v = exp (-s * m ^ 2 / (1 + 2 * s * v)) / √(1 + 2 * s * v) := by
  rcases h.eq_or_lt with rfl | h
  --> h : 0 ≤ 0
  --> ⊢ ∫ (y : ℝ), rexp (-s * y ^ 2) ∂Nm m 0 = rexp (-s * m ^ 2 / (1 + 2 * s * 0)) / √(1 + 2 * s * 0)
  · simp [Nm]
  --> h : 0 < v
  have (y : ℝ) : exp (-(y - m) ^ 2 / (2 * v)) * exp (-s * y ^ 2) = exp (-s * m ^ 2 / (1 + 2 * s * v)) * exp (-((1 + 2 * s * v) / (2 * v)) * (y - m / (1 + 2 * s * v)) ^ 2) := by
    simp only [← exp_add]; congr 1; field_simp; /-> ⊢ (-(y - m) ^ 2 + -(y ^ 2 * 2 * v * s)) * (1 + 2 * v * s) = -(m ^ 2 * 2 * v * s) + -(y * (1 + 2 * v * s) - m) ^ 2 -/ ring
  simp only [nm_eq h, this, integral_const_mul]
  --> ⊢ (√(2 * π * v))⁻¹ * (rexp (-s * m ^ 2 / (1 + 2 * s * v)) * ∫ (a : ℝ), rexp (-((1 + 2 * s * v) / (2 * v)) * (a - m / (1 + 2 * s * v)) ^ 2)) = …
  rw [integral_sub_right_eq_self fun y : ℝ => exp (-_ * y ^ 2), integral_gaussian, div_div_eq_mul_div, sqrt_div (by positivity), show π * (2 * v) = 2 * π * v by ring]; /-> ⊢ (√(2 * π * v))⁻¹ * (rexp (-s * m ^ 2 / (1 + 2 * s * v)) * (√(2 * π * v) / √(1 + 2 * s * v))) = … -/ field_simp
def qf (C : Matrix ι ι ℝ) (l : ι → ℝ) := l ⬝ᵥ C *ᵥ l
variable {C : Matrix ι ι ℝ} {W : Ω → ι → ℝ}
lemma dot_sym (h : C.IsSymm) (x y : ι → ℝ) : x ⬝ᵥ C *ᵥ y = y ⬝ᵥ C *ᵥ x := by rw [dotProduct_mulVec, ← mulVec_transpose, h.eq, dotProduct_comm]
lemma qf_add (h : C.IsSymm) (x y : ι → ℝ) : qf C (x + y) = qf C x + 2 * y ⬝ᵥ C *ᵥ x + qf C y := by simp [qf, mulVec_add, dot_sym h x y]; /-> ⊢ x ⬝ᵥ C *ᵥ x + y ⬝ᵥ C *ᵥ x + (y ⬝ᵥ C *ᵥ x + y ⬝ᵥ C *ᵥ y) = x ⬝ᵥ C *ᵥ x + 2 * y ⬝ᵥ C *ᵥ x + y ⬝ᵥ C *ᵥ y -/ ring
lemma qf_smul (t : ℝ) (x : ι → ℝ) : qf C (t • x) = qf C x * t ^ 2 := by simp [qf, mulVec_smul]; /-> ⊢ t * (t * x ⬝ᵥ C *ᵥ x) = x ⬝ᵥ C *ᵥ x * t ^ 2 -/ ring
structure GW (μ : Measure Ω) (W : Ω → ι → ℝ) (ρ : Ω → ℝ) (Z : ℝ) (m : ι → ℝ) (C : Matrix ι ι ℝ) : Prop where
  w : Measurable W
  r : Measurable ρ
  p : ∀ x, 0 ≤ ρ x
  z : 0 < Z
  s : C.IsSymm
  e : ∀ l, ∫ x, ρ x * exp (l ⬝ᵥ W x) ∂μ = Z * exp (l ⬝ᵥ m + qf C l / 2)
lemma GW.one {Z m} (h : GW μ W ρ Z m C) (a l) : 0 ≤ C a a ∧ ∀ f : ℝ → ℝ, Measurable f → ∫ x, ρ x * exp (l ⬝ᵥ W x) * f (W x a) ∂μ = Z * exp (l ⬝ᵥ m + qf C l / 2) * ∫ y, f y ∂Nm (m a + (C *ᵥ l) a) (C a a) := by
  obtain ⟨w, r, p, z, s, e⟩ := h
  --> w : Measurable W;  r : Measurable ρ;  p : ∀ (x : Ω), 0 ≤ ρ x;  z : 0 < Z;  s : C.IsSymm
  --> e : ∀ (l : ι → ℝ), ∫ (x : Ω), ρ x * rexp (l ⬝ᵥ W x) ∂μ = Z * rexp (l ⬝ᵥ m + qf C l / 2)
  refine law_w (by fun_prop) (by unfold dotProduct; fun_prop) (fun x => mul_nonneg (p x) (exp_pos _).le) (by positivity) fun t => ?_
  --> t : ℝ
  --> ⊢ ∫ (x : Ω), ρ x * rexp (l ⬝ᵥ W x) * rexp (t * W x a) ∂μ = Z * rexp (l ⬝ᵥ m + qf C l / 2) * rexp ((m a + (C *ᵥ l) a) * t + C a a * t ^ 2 / 2)
  have := e (l + Pi.single a t)
  --> this : ∫ (x : Ω), ρ x * rexp ((l + Pi.single a t) ⬝ᵥ W x) ∂μ = Z * rexp ((l + Pi.single a t) ⬝ᵥ m + qf C (l + Pi.single a t) / 2)
  rw [qf_add s, qf.eq_1 C (Pi.single _ _)] at this
  --> this : … = Z * rexp ((l + Pi.single a t) ⬝ᵥ m + (qf C l + 2 * Pi.single a t ⬝ᵥ C *ᵥ l + Pi.single a t ⬝ᵥ C *ᵥ Pi.single a t) / 2)
  simp at this; simp only [mul_assoc, ← exp_add, this]; /-> this : ∫ (x : Ω), ρ x * rexp (l ⬝ᵥ W x + t * W x a) ∂μ = Z * rexp (l ⬝ᵥ m + t * m a + (qf C l + 2 * (t * (C *ᵥ l) a) + t * (t * C a a)) / 2)  ⊢ Z * rexp (l ⬝ᵥ m + t * m a + (qf C l + 2 * (t * (C *ᵥ l) a) + t * (t * C a a)) / 2) = Z * rexp (l ⬝ᵥ m + qf C l / 2 + …) -/ ring_nf
lemma GW.kal {Z m s} (h : GW μ W ρ Z m C) (hs : 0 ≤ s) (a) : GW μ W (fun x => ρ x * exp (-s * W x a ^ 2)) (Z * (exp (-s * m a ^ 2 / (1 + 2 * s * C a a)) / √(1 + 2 * s * C a a)))
    (fun i => m i - 2 * s / (1 + 2 * s * C a a) * m a * C a i) (of fun i j => C i j - 2 * s / (1 + 2 * s * C a a) * C a i * C a j) := by
  have := (h.one a 0).1
  --> this : 0 ≤ C a a
  obtain ⟨w, r, p, z, sy, -⟩ := id h
  --> w : Measurable W;  r : Measurable ρ;  p : ∀ (x : Ω), 0 ≤ ρ x;  z : 0 < Z;  sy : C.IsSymm
  refine ⟨w, by fun_prop, fun x => mul_nonneg (p x) (exp_pos _).le, by positivity, .ext fun i j => by simp only [of_apply, sy.apply i j]; ring, fun l => ?_⟩
  --> l : ι → ℝ
  --> ⊢ ∫ (x : Ω), ρ x * rexp (-s * W x a ^ 2) * rexp (l ⬝ᵥ W x) ∂μ = Z * … * rexp ((l ⬝ᵥ fun i => …) + qf … l / 2)
  simp only [mul_right_comm (ρ _) (exp (-s * _))]
  --> ⊢ ∫ (x : Ω), ρ x * rexp (l ⬝ᵥ W x) * rexp (-s * W x a ^ 2) ∂μ = …
  rw [(h.one a l).2 (fun y => exp (-s * y ^ 2)) (by fun_prop), nm_g this hs]
  --> ⊢ Z * rexp (l ⬝ᵥ m + qf C l / 2) * (rexp (-s * (m a + (C *ᵥ l) a) ^ 2 / (1 + 2 * s * C a a)) / √(1 + 2 * s * C a a)) = …
  have e (u : ι → ℝ) (c : ℝ) : l ⬝ᵥ (fun i => u i - c * C a i) = l ⬝ᵥ u - c * (C *ᵥ l) a := by
    simp only [mulVec, dotProduct, Finset.mul_sum, ← Finset.sum_sub_distrib]; congr! 1; /-> a✝ : x✝ ∈ Finset.univ  ⊢ l x✝ * (u x✝ - c * C a x✝) = l x✝ * u x✝ - c * (C a x✝ * l x✝) -/ ring
  have e2 (c : ℝ) : (of fun i j => C i j - c * C a i * C a j) *ᵥ l = fun i => (C *ᵥ l) i - c * (C *ᵥ l) a * C a i := by
    ext i; refine (dotProduct_comm _ _).trans ((e _ _).trans ?_); rw [dotProduct_comm, mul_right_comm]; /-> i : ι  ⊢ C i ⬝ᵥ l - c * (C *ᵥ l) a * C a i = (C *ᵥ l) i - c * (C *ᵥ l) a * C a i -/ rfl
  simp only [qf, e2, e]
  --> ⊢ Z * rexp (l ⬝ᵥ m + l ⬝ᵥ C *ᵥ l / 2) * … = … * rexp (l ⬝ᵥ m - 2 * s / (1 + 2 * s * C a a) * m a * (C *ᵥ l) a + (l ⬝ᵥ C *ᵥ l - 2 * s / (1 + 2 * s * C a a) * (C *ᵥ l) a * (C *ᵥ l) a) / 2)
  rw [mul_right_comm Z (_ / _)]; simp only [mul_assoc Z, ← mul_div_assoc (exp _), ← exp_add]; congr 3; field_simp; /-> ⊢ (l ⬝ᵥ m * 2 + l ⬝ᵥ C *ᵥ l) * (1 + 2 * s * C a a) + -(2 * s * (m a + (C *ᵥ l) a) ^ 2) = 2 * (l ⬝ᵥ m * (1 + 2 * s * C a a) - 2 * s * m a * (C *ᵥ l) a) + (l ⬝ᵥ C *ᵥ l * (1 + 2 * s * C a a) - 2 * s * (C *ᵥ l) a ^ 2) + -(2 * s * m a ^ 2) -/ ring
def kf (s m v : ℝ) := exp (-s * m ^ 2 / (1 + 2 * s * v)) / √(1 + 2 * s * v)
def kal (s m0 m1 m2 a b c d e f : ℝ) :=
  let k := 2 * s / (1 + 2 * s * a); let n := m1 - k * m0 * b; let p := d - k * b * b; let q := e - k * b * c; let l := 2 * s / (1 + 2 * s * p)
  kf s m0 a * kf s n p * kf s (m2 - k * m0 * c - l * n * q) (f - k * c * c - l * q * q)
lemma GW.g {W : Ω → V3} {m C s} (h : GW μ W (fun _ => 1) 1 m C) (hs : 0 ≤ s) : ∫ x, G s (W x) ∂μ = Wig.kal s (m 0) (m 1) (m 2) (C 0 0) (C 0 1) (C 0 2) (C 1 1) (C 1 2) (C 2 2) := by
  simpa [qf, G_prod, Fin.prod_univ_three, Wig.kal, kf] using (((h.kal hs 0).kal hs 1).kal hs 2).e 0
@[fun_prop] lemma qf_cd {n} : ContDiff ℝ n (qf C) := by unfold qf mulVec dotProduct; /-> ⊢ ContDiff ℝ n fun l => ∑ i, l i * (fun x => have i := x; ∑ i_1, (fun j => C i j) i_1 * l i_1) i -/ fun_prop
@[fun_prop] lemma qf_cont : Continuous (qf C) := (qf_cd (n := 0)).continuous
@[fun_prop] lemma qf_meas : Measurable (qf C) := qf_cont.measurable
@[fun_prop] lemma dot_meas (l : ι → ℝ) : Measurable fun x => l ⬝ᵥ x := by unfold dotProduct; /-> ⊢ Measurable fun x => ∑ i, l i * x i -/ fun_prop
def gZ (C : Matrix ι ι ℝ) := ∫ w, exp (-qf C⁻¹ w / 2)
def gd (C : Matrix ι ι ℝ) (w : ι → ℝ) := (gZ C)⁻¹ * exp (-qf C⁻¹ w / 2)
@[fun_prop] lemma gd_meas : Measurable (gd C) := by unfold gd; /-> ⊢ Measurable fun w => (gZ C)⁻¹ * rexp (-qf C⁻¹ w / 2) -/ fun_prop
lemma gd_nn (w) : 0 ≤ gd C w := by unfold gd gZ; /-> ⊢ 0 ≤ (∫ (w : ι → ℝ), rexp (-qf C⁻¹ w / 2))⁻¹ * rexp (-qf C⁻¹ w / 2) -/ positivity
def GM (C : Matrix ι ι ℝ) : Measure (ι → ℝ) := volume.withDensity fun w => .ofReal (gd C w)
lemma pd_sym (h : C.PosDef) : C.IsSymm := h.1
lemma qf_nn (h : C.PosDef) (x) : 0 ≤ qf C x := h.posSemidef.dotProduct_mulVec_nonneg x
lemma qf_sq (h : C.PosDef) (w l) : qf C⁻¹ (w + C *ᵥ l) = qf C⁻¹ w + 2 * l ⬝ᵥ w + qf C l := by
  have e : C⁻¹ *ᵥ C *ᵥ l = l := by have := h.isUnit.invertible; /-> this : Invertible C -/ simp
  rw [qf_add (pd_sym h.inv), dot_sym (pd_sym h.inv)]; /-> ⊢ qf C⁻¹ w + 2 * w ⬝ᵥ C⁻¹ *ᵥ C *ᵥ l + qf C⁻¹ (C *ᵥ l) = qf C⁻¹ w + 2 * l ⬝ᵥ w + qf C l -/ simp only [qf, e, dotProduct_comm l]
lemma gZ_pos (h : C.PosDef) : 0 < gZ C := by
  obtain ⟨t, ht, l⟩ := exists_pos_mul_lt one_pos (∑ i, ∑ j, |C i j|)
  --> t : ℝ;  ht : 0 < t;  l : (∑ i, ∑ j, |C i j|) * t < 1
  refine integral_exp_pos ((G_int (half_pos ht)).mono' (by fun_prop) (.of_forall fun w => ?_))
  --> w : ι → ℝ  ⊢ ‖rexp (-qf C⁻¹ w / 2)‖ ≤ G (t / 2) w
  have b : qf C w ≤ (∑ i, ∑ j, |C i j|) * nsq w := by
    simp only [qf, mulVec, dotProduct, Finset.mul_sum, Finset.sum_mul, mul_left_comm (w _)]; gcongr ∑ i, ∑ j, ?_ with i _ j
    --> i : ι;  a✝¹ : i ∈ Finset.univ;  j : ι;  a✝ : j ∈ Finset.univ  ⊢ C i j * (w i * w j) ≤ |C i j| * nsq w
    exact le_of_abs_le (amul le_rfl (by rw [abs_le]; /-> ⊢ -nsq w ≤ w i * w j ∧ w i * w j ≤ nsq w -/ constructor <;> linarith [le_nsq w i, le_nsq w j, sq_nonneg (w i + w j), sq_nonneg (w i - w j)]))
  have := nsq_nn w
  --> this : 0 ≤ nsq w
  have b : qf C w * t ≤ nsq w := by grw [b, mul_right_comm, l.le, one_mul]
  have := qf_nn h.inv (w + C *ᵥ (-t • w))
  --> this : 0 ≤ qf C⁻¹ (w + C *ᵥ -t • w)
  rw [qf_sq h, qf_smul, smul_dotProduct, show w ⬝ᵥ w = nsq w by simp [nsq, dotProduct, sq], smul_eq_mul] at this
  --> this : 0 ≤ qf C⁻¹ w + 2 * (-t * nsq w) + qf C w * (-t) ^ 2
  simp [G]; /-> ⊢ -qf C⁻¹ w / 2 ≤ -(t / 2 * nsq w) -/ nlinarith
instance [h : Fact C.PosDef] : IsProbabilityMeasure (GM C) := prob_wd gd_meas gd_nn ((integral_const_mul _ _).trans (inv_mul_cancel₀ (gZ_pos h.1).ne'))
def NG (μ : Measure (ι → ℝ)) (C : Matrix ι ι ℝ) := ∀ l, ∫ w, exp (l ⬝ᵥ w) ∂μ = exp (qf C l / 2)
lemma GM_mgf (C : Matrix ι ι ℝ) [h : Fact C.PosDef] : NG (GM C) C := fun l => by
  --> ⊢ ∫ (w : ι → ℝ), rexp (l ⬝ᵥ w) ∂GM C = rexp (qf C l / 2)
  have (w : ι → ℝ) : gd C (w + C *ᵥ l) * exp (l ⬝ᵥ (w + C *ᵥ l)) = gd C w * exp (qf C l / 2) := by
    simp only [gd, qf_sq h.1, mul_assoc, ← exp_add, dotProduct_add]; unfold qf; /-> ⊢ (gZ C)⁻¹ * rexp (-(w ⬝ᵥ C⁻¹ *ᵥ w + 2 * l ⬝ᵥ w + l ⬝ᵥ C *ᵥ l) / 2 + (l ⬝ᵥ w + l ⬝ᵥ C *ᵥ l)) = (gZ C)⁻¹ * rexp (-(w ⬝ᵥ C⁻¹ *ᵥ w) / 2 + l ⬝ᵥ C *ᵥ l / 2) -/ ring_nf
  rw [GM, int_wd gd_meas gd_nn, ← integral_add_right_eq_self _ (C *ᵥ l), funext this, ← int_wd gd_meas gd_nn, ← GM]; /-> ⊢ ∫ (x : ι → ℝ), rexp (qf C l / 2) ∂GM C = rexp (qf C l / 2) -/ simp
lemma NG.law {μ} [IsProbabilityMeasure μ] (h : NG μ C) (l) : μ.map (l ⬝ᵥ ·) = Nm 0 (qf C l) :=
  (law_mgf (by fun_prop) fun t => by simpa [qf_smul] using h (t • l)).2
lemma NG.uniq {μ ν} [IsProbabilityMeasure μ] [IsProbabilityMeasure ν] (h : NG μ C) (k : NG ν C) : μ = ν := by
  refine Measure.ext_of_charFunDual (funext fun L => ?_)
  --> L : StrongDual ℝ (ι → ℝ)  ⊢ charFunDual μ L = charFunDual ν L
  obtain ⟨l, e⟩ : ∃ l, ⇑L = (l ⬝ᵥ ·) := ⟨fun a => L (Pi.single a 1), funext fun x => by
    --> x : ι → ℝ  ⊢ L x = (fun a => L (Pi.single a 1)) ⬝ᵥ x
    conv_lhs => rw [pi_eq_sum_univ' x]
    --> ⊢ L (∑ i, x i • Pi.single i 1) = (fun a => L (Pi.single a 1)) ⬝ᵥ x
    simp [dotProduct, mul_comm]⟩
  simp only [charFunDual_eq_charFun_map_one, e, h.law, k.law]
lemma NG.mp {μ ν} [IsProbabilityMeasure μ] [IsProbabilityMeasure ν] {D : Matrix κ κ ℝ} (h : NG μ C) (k : NG ν D) {f} (m : Measurable f) (e : ∀ l, ∃ u, (∀ x, l ⬝ᵥ f x = u ⬝ᵥ x) ∧ qf C u = qf D l) : MeasurePreserving f μ ν :=
  have := Measure.isProbabilityMeasure_map (μ := μ) m.aemeasurable
  ⟨m, NG.uniq (fun l => by obtain ⟨u, a, b⟩ := e l; rw [integral_map (by fun_prop) (by fun_prop), ← b, ← h]; simp only [a]) k⟩
lemma GM_map [Fact C.PosDef] (e : κ → ι) [Fact (C.submatrix e e).PosDef] : MeasurePreserving (fun x a => x (e a)) (GM C) (GM (C.submatrix e e)) :=
  (GM_mgf _).mp (GM_mgf _) (by fun_prop) fun l => by
    --> ⊢ ∃ u, (∀ (x : ι → ℝ), (l ⬝ᵥ fun a => x (e a)) = u ⬝ᵥ x) ∧ qf C u = qf (C.submatrix e e) l
    have (x : ι → ℝ) : (∑ a, Pi.single (e a) (l a)) ⬝ᵥ x = l ⬝ᵥ fun a => x (e a) := by simp [sum_dotProduct]; /-> ⊢ ∑ x_1, l x_1 * x (e x_1) = l ⬝ᵥ fun a => x (e a) -/ rfl
    refine ⟨_, fun x => (this x).symm, ?_⟩
    --> ⊢ qf C (∑ a, Pi.single (e a) (l a)) = qf (C.submatrix e e) l
    rw [qf, this, qf]; congr! 2; rw [mulVec, dotProduct_comm, this, dotProduct_comm]; /-> x✝ : κ  ⊢ (fun a => C (e x✝) (e a)) ⬝ᵥ l = (C.submatrix e e *ᵥ l) x✝ -/ rfl
lemma GM_diag {v : ℝ} (h : 0 ≤ v) [Fact C.PosDef] (e : C = v • 1) : GM C = .pi fun _ => Nm 0 v := (GM_mgf C).uniq fun l => by
  --> ⊢ (∫ (w : ι → ℝ), rexp (l ⬝ᵥ w) ∂Measure.pi fun x => Nm 0 v) = rexp (qf C l / 2)
  simp only [dotProduct, exp_sum]
  --> ⊢ (∫ (w : ι → ℝ), ∏ x, rexp (l x * w x) ∂Measure.pi fun x => Nm 0 v) = rexp (qf C l / 2)
  rw [integral_fintype_prod_eq_prod fun a y => exp (l a * y)]
  --> ⊢ ∏ i, ∫ (x : ℝ), rexp (l i * x) ∂Nm 0 v = rexp (qf C l / 2)
  have := congrFun (mgf_id_gaussianReal (μ := 0) (v := v.toNNReal))
  --> this : ∀ (a : ℝ), mgf id (gaussianReal 0 v.toNNReal) a = rexp (0 * a + ↑v.toNNReal * a ^ 2 / 2)
  simp only [mgf, id] at this
  --> this : ∀ (a : ℝ), ∫ (x : ℝ), rexp (a * x) ∂gaussianReal 0 v.toNNReal = rexp (0 * a + ↑v.toNNReal * a ^ 2 / 2)
  simp [this, e, qf, smul_mulVec, dotProduct, Finset.sum_div, exp_sum, h]; congr! 2; /-> x✝ : ι;  a✝ : x✝ ∈ Finset.univ  ⊢ v * l x✝ ^ 2 / 2 = l x✝ * (v * l x✝) / 2 -/ ring
lemma GM_gw (C : Matrix ι ι ℝ) [h : Fact C.PosDef] : GW (GM C) id (fun _ => 1) 1 0 C := ⟨by fun_prop, by fun_prop, by simp, one_pos, pd_sym h.1, by simp [GM_mgf C _]⟩
lemma GM_one (C : Matrix ι ι ℝ) [Fact C.PosDef] (a) : MeasurePreserving (fun x => x a) (GM C) (Nm 0 (C a a)) := ⟨by fun_prop, by simpa [qf] using (GM_mgf C).law (Pi.single a 1)⟩
lemma mp_int {β : Type} [MeasurableSpace β] {ν : Measure β} {T : Ω → β} (h : MeasurePreserving T μ ν) (f : β → ℝ) (m : Measurable f := by fun_prop) : ∫ x, f (T x) ∂μ = ∫ y, f y ∂ν := by
  rw [← h.2, integral_map h.1.aemeasurable m.aestronglyMeasurable]
/-- `f` is integrable with integral at most `c` -/
def IL (μ : Measure Ω) (f : Ω → ℝ) (c : ℝ) := Integrable f μ ∧ ∫ x, f x ∂μ ≤ c
variable {f g : Ω → ℝ} {c d : ℝ}
lemma IL.add (h : IL μ f c) (k : IL μ g d) : IL μ (fun x => f x + g x) (c + d) := ⟨h.1.add k.1, by grw [integral_add h.1 k.1, h.2, k.2]⟩
lemma IL.cm (h : IL μ f c) (p : 0 ≤ d) : IL μ (fun x => d * f x) (d * c) := ⟨h.1.const_mul d, by grw [integral_const_mul, h.2]⟩
lemma IL.const [IsProbabilityMeasure μ] (c) : IL μ (fun _ => c) c := by simp [IL]
lemma IL.sum {κ : Type} (s : Finset κ) {f : κ → Ω → ℝ} {c : κ → ℝ} (h : ∀ k ∈ s, IL μ (f k) (c k)) : IL μ (fun x => ∑ k ∈ s, f k x) (∑ k ∈ s, c k) :=
  ⟨integrable_finset_sum _ fun k m => (h k m).1, (integral_finset_sum _ fun k m => (h k m).1).trans_le (Finset.sum_le_sum fun k m => (h k m).2)⟩
lemma IL.le (h : IL μ f c) (k : c ≤ d) : IL μ f d := ⟨h.1, h.2.trans k⟩
lemma IL.mono' (h : IL μ f c) (i : Integrable g μ) (k : ∀ᵐ x ∂μ, g x ≤ f x) : IL μ g c := ⟨i, (integral_mono_ae i h.1 k).trans h.2⟩
lemma IL.mono (h : IL μ f c) (m : Measurable g) (p : ∀ x, 0 ≤ g x) (k : ∀ᵐ x ∂μ, g x ≤ f x) : IL μ g c := h.mono' (h.1.mono' m.aestronglyMeasurable (by simpa only [norm_of_nonneg (p _)])) k
lemma IL.comp {β : Type} [MeasurableSpace β] {ν : Measure β} {T : β → Ω} (h : IL μ f c) (k : MeasurePreserving T ν μ) : IL ν (fun x => f (T x)) c :=
  ⟨k.integrable_comp_of_integrable h.1, by rw [← integral_map k.1.aemeasurable (k.2 ▸ h.1.1), k.2]; /-> ⊢ ∫ (y : Ω), f y ∂μ ≤ c -/ exact h.2⟩
lemma GM_sq [h : Fact C.PosDef] (l) : MemLp (l ⬝ᵥ ·) 2 (GM C) ∧ ∫ x, (l ⬝ᵥ x) ^ 2 ∂GM C = qf C l := by
  have m : MeasurePreserving _ _ _ := ⟨dot_meas l, (GM_mgf C).law l⟩
  --> m : MeasurePreserving (fun x => l ⬝ᵥ x) (GM C) (Nm 0 (qf C l))
  refine ⟨(memLp_id_gaussianReal 2).comp_measurePreserving m, ?_⟩
  --> ⊢ ∫ (x : ι → ℝ), (l ⬝ᵥ x) ^ 2 ∂GM C = qf C l
  rw [mp_int m (· ^ 2), ← variance_of_integral_eq_zero (by fun_prop) (by simp)]; /-> ⊢ Var[fun y => y; Nm 0 (qf C l)] = qf C l -/ simp [qf_nn h.1]
lemma GM_kin [h : Fact C.PosDef] (a) {f : ℝ → ℝ} (m : Measurable f) (b : Bd f) : IL (GM C) (fun w => (C⁻¹ *ᵥ w) a ^ 2 / 4 + (f (w a) - w a / (2 * C a a)) * ((C⁻¹ *ᵥ w) a - w a / C a a)) (C⁻¹ a a / 4) := by
  have p := h.1.diag_pos (i := a)
  --> p : 0 < C a a
  have e : C *ᵥ C⁻¹ a = Pi.single a 1 := by
    have := h.1.isUnit.invertible
    --> this : Invertible C
    rw [show C⁻¹ a = C⁻¹ *ᵥ Pi.single a 1 by ext i; simp [(pd_sym h.1.inv).apply a], mulVec_mulVec, mul_inv_of_invertible, one_mulVec]
  obtain ⟨z, z1, z2⟩ : ∃ z, (∀ w, (C⁻¹ *ᵥ w) a - w a / C a a = z ⬝ᵥ w) ∧ (C *ᵥ z) a = 0 := ⟨C⁻¹ a - Pi.single a (C a a)⁻¹, by simp [mulVec, div_eq_inv_mul], by simp [mulVec_sub, e, p.ne']⟩
  have r : MeasurePreserving (fun w => (2 * w a / C a a) • C a - w) (GM C) (GM C) := (GM_mgf C).mp (GM_mgf C) (by fun_prop) fun l =>
    ⟨-l + Pi.single a (2 * (C *ᵥ l) a / C a a), fun x => by simp [mulVec, dotProduct_comm _ l]; ring, by rw [qf_add (pd_sym h.1)]; simp [qf, mulVec_neg]; field_simp; /-> l : ι → ℝ  ⊢ l ⬝ᵥ C *ᵥ l * C a a + -(2 ^ 2 * (C *ᵥ l) a ^ 2) + 2 ^ 2 * (C *ᵥ l) a ^ 2 = l ⬝ᵥ C *ᵥ l * C a a -/ ring⟩
  have r := mp_int r fun w => (f (w a) - w a / (2 * C a a)) * z ⬝ᵥ w
  --> r : ∫ (x : ι → ℝ), (f (((2 * x a / C a a) • C a - x) a) - ((2 * x a / C a a) • C a - x) a / (2 * C a a)) * z ⬝ᵥ ((2 * x a / C a a) • C a - x) ∂GM C = ∫ (y : ι → ℝ), (f (y a) - y a / (2 * C a a)) * z ⬝ᵥ y ∂GM C
  have z3 : z ⬝ᵥ C a = 0 := (dotProduct_comm _ _).trans z2
  have e3 (w : ι → ℝ) : ((2 * w a / C a a) • C a - w) a = w a := by simp [p.ne']; /-> ⊢ 2 * w a - w a = w a -/ ring
  simp only [e3] at r; simp [z3, integral_neg] at r
  --> r : -∫ (a_1 : ι → ℝ), (f (a_1 a) - a_1 a / (2 * C a a)) * z ⬝ᵥ a_1 ∂GM C = …
  rw [← add_zero (_ / 4)]; simp only [z1]
  --> ⊢ IL (GM C) (fun w => (C⁻¹ *ᵥ w) a ^ 2 / 4 + (f (w a) - w a / (2 * C a a)) * z ⬝ᵥ w) (C⁻¹ a a / 4 + 0)
  refine .add ⟨(GM_sq (C⁻¹ a)).1.integrable_sq.div_const 4, ?_⟩ ⟨MemLp.integrable_mul (p := 2) ?_ (GM_sq z).1, by linarith⟩
  --> ⊢ ∫ (x : ι → ℝ), (fun w => (C⁻¹ *ᵥ w) a ^ 2 / 4) x ∂GM C ≤ C⁻¹ a a / 4
  · rw [integral_div]; gcongr; /-> ⊢ ∫ (a_1 : ι → ℝ), (C⁻¹ *ᵥ a_1) a ^ 2 ∂GM C ≤ C⁻¹ a a -/ exact ((GM_sq (C⁻¹ a)).2.trans (by simp [qf, e])).le
  --> ⊢ MemLp (fun w => f (w a) - w a / (2 * C a a)) 2 (GM C)
  exact ((MemLp.of_bound m.aestronglyMeasurable _ (.of_forall b.choose_spec)).sub ((memLp_id_gaussianReal 2).mul_const _)).comp_measurePreserving (GM_one C a)
lemma pi_sub (μ : Measure Ω) [IsProbabilityMeasure μ] {e : κ → ι} (h : e.Injective) : MeasurePreserving (fun x a => x (e a)) (.pi fun _ => μ) (.pi fun _ => μ) := by
  refine ⟨by fun_prop, ?_⟩
  --> ⊢ Measure.map (fun x a => x (e a)) (Measure.pi fun x => μ) = Measure.pi fun x => μ
  rw [(iIndepFun_iff_map_fun_eq_pi_map fun _ => (measurable_pi_apply _).aemeasurable).1 ((iIndepFun_pi (μ := fun _ => μ) fun _ => aemeasurable_id).precomp h)]
  --> ⊢ (Measure.pi fun i => Measure.map (fun f => f (e i)) (Measure.pi fun x => μ)) = Measure.pi fun x => μ
  congr! 2; /-> x✝ : κ  ⊢ Measure.map (fun f => f (e x✝)) (Measure.pi fun x => μ) = μ -/ exact (measurePreserving_eval (fun _ => μ) _).2
lemma lint_prod (μ : ι → Measure Ω) [∀ a, SigmaFinite (μ a)] [Nonempty Ω] (f : ι → Ω → ENNReal) (m : ∀ a, Measurable (f a)) : ∫⁻ x, ∏ a, f a (x a) ∂.pi μ = ∏ a, ∫⁻ x, f a x ∂μ a := by
  have l (s : Finset ι) : lmarginal μ s (fun x => ∏ a, f a (x a)) = fun x => ∏ a, if a ∈ s then ∫⁻ x, f a x ∂μ a else f a (x a) := by
    induction s using Finset.induction with
    --> ⊢ ∫⋯∫⁻_∅, fun x => ∏ a, f a (x a) ∂μ = fun x => ∏ a, if a ∈ ∅ then ∫⁻ (x : Ω), f a x ∂μ a else f a (x a)
    | empty => simp
    | insert a s h ih =>
      --> a : ι;  h : a ∉ s
      --> ih : ∫⋯∫⁻_s, fun x => ∏ a, f a (x a) ∂μ = fun x => ∏ a, if a ∈ s then ∫⁻ (x : Ω), f a x ∂μ a else f a (x a)
      --> ⊢ ∫⋯∫⁻_insert a s, fun x => ∏ a, f a (x a) ∂μ = fun x => ∏ a_1, if a_1 ∈ insert a s then ∫⁻ (x : Ω), f a_1 x ∂μ a_1 else f a_1 (x a_1)
      ext x; rw [lmarginal_insert _ (by fun_prop) h, ih]
      --> x : ι → Ω
      --> ⊢ ∫⁻ (xᵢ : Ω), (fun x => ∏ a, if a ∈ s then ∫⁻ (x : Ω), f a x ∂μ a else f a (x a)) (Function.update x a xᵢ) ∂μ a = …
      simp only [← Finset.mul_prod_erase _ _ (Finset.mem_univ a), h, Finset.mem_insert_self, if_true, if_false, Function.update_self]
      --> ⊢ ∫⁻ (xᵢ : Ω), f a xᵢ * ∏ a_1 ∈ Finset.univ.erase a, if a_1 ∈ s then ∫⁻ (x : Ω), f a_1 x ∂μ a_1 else f a_1 (Function.update x a xᵢ a_1) ∂μ a = (∫⁻ (x : Ω), f a x ∂μ a) * ∏ a_1 ∈ Finset.univ.erase a, …
      rw [← lintegral_mul_const _ (m a)]; /-> ⊢ … = ∫⁻ (a_1 : Ω), f a a_1 * ∏ a_2 ∈ Finset.univ.erase a, if a_2 ∈ insert a s then ∫⁻ (x : Ω), f a_2 x ∂μ a_2 else f a_2 (x a_2) ∂μ a -/ congr! 4 with y b hb <;> simp [Finset.ne_of_mem_erase hb]
  simp [lintegral_eq_lmarginal_univ (Classical.arbitrary (ι → Ω)), l]
end Wig
end

/-! ## Anti -/
open MeasureTheory Filter Topology Real
noncomputable section
namespace Wig
variable {N n : ℕ} {f V : Cfg N → ℝ}
def fl (N : ℕ) : (Fin N → Space) ≃L[ℝ] Cfg N := LinearEquiv.toContinuousLinearEquiv
  { toFun := fun x a => x a.1 a.2, invFun := fun x i => WithLp.toLp 2 (ps i x), map_add' := fun _ _ => rfl, map_smul' := fun _ _ => rfl, left_inv := fun _ => rfl, right_inv := fun _ => rfl }
lemma cur_mp : MeasurePreserving (MeasurableEquiv.curry (Fin N) (Fin 3) ℝ).symm := ⟨by fun_prop, (Measure.pi_eq fun s _ => by
  rw [MeasurableEquiv.map_apply, show (MeasurableEquiv.curry (Fin N) (Fin 3) ℝ).symm ⁻¹' Set.univ.pi s = Set.univ.pi fun i => Set.univ.pi fun a => s (i, a) by ext; simp]
  simp only [volume_pi_pi, Fintype.prod_prod_type]).symm⟩
lemma fl_int (f : Cfg N → ℝ) : ∫ x, f (fl N x) = ∫ x, f x :=
  (cur_mp.comp (volume_preserving_pi fun _ => PiLp.volume_preserving_ofLp (Fin 3))).integral_comp (fl N).toHomeomorph.measurableEmbedding f
lemma coul_eq (x : Fin N → Space) : U (sr 0) n ((241.8⁻¹ : ℝ) • fl N x) = √π * 241.8 * coulomb n x := by
  have l (y z : Space) : sr 0 ((241.8⁻¹ : ℝ) • y.ofLp - (241.8⁻¹ : ℝ) • z.ofLp) = √π * 241.8 / 2 * (1 / ‖y - z‖) := by
    simp [sr_zero, nsq, EuclideanSpace.norm_eq, ← mul_sub, mul_pow, ← Finset.mul_sum]; norm_num; /-> ⊢ √π / 2 * ((√(∑ i, (y.ofLp i - z.ofLp i) ^ 2))⁻¹ * (1209 / 5)) = √π * (1209 / 5) / 2 * (√(∑ i, (y.ofLp i - z.ofLp i) ^ 2))⁻¹ -/ ring
  have e (t : V3) : (241.8⁻¹ : ℝ) • (∑ k, t k • edge k).ofLp = t := by ext a; /-> a : Fin 3  ⊢ (241.8⁻¹ • (∑ k, t k • edge k).ofLp) a = t a -/ fin_cases a <;> simp [edge, Fin.sum_univ_three] <;> linarith
  have b (y : Space) : bg (sr 0) n ((241.8⁻¹ : ℝ) • y.ofLp) = √π * 241.8 / 2 * background n y := by simp only [background, ← integral_const_mul, ← l, e, bg, Box]
  have c : bb (sr 0) n = √π * 241.8 / 2 * ∫ t in Box n, background n (∑ k, t k • edge k) := by simp only [← integral_const_mul, ← b, e, bb]
  have p (i : Fin N) : ps i ((241.8⁻¹ : ℝ) • fl N x) = (241.8⁻¹ : ℝ) • (x i).ofLp := rfl
  have s : SS (fun i j => 1 / ‖x i - x j‖) = 2 * ∑ i, ∑ j ∈ Finset.Iio i, 1 / ‖x i - x j‖ := by
    simp only [SS, ← Finset.compl_singleton, ← Finset.Ioi_disjUnion_Iio, Finset.sum_disjUnion, Finset.sum_add_distrib]
    --> ⊢ ∑ x_1, ∑ x_2 > x_1, 1 / ‖x x_1 - x x_2‖ + ∑ x_1, ∑ x_2 < x_1, 1 / ‖x x_1 - x x_2‖ = 2 * ∑ i, ∑ j < i, 1 / ‖x i - x j‖
    rw [Finset.sum_comm' (t' := .univ) (s' := Finset.Iio) (by simp), two_mul]; /-> ⊢ ∑ y, ∑ x_1 < y, 1 / ‖x x_1 - x y‖ + … = ∑ i, ∑ j < i, 1 / ‖x i - x j‖ + ∑ i, ∑ j < i, 1 / ‖x i - x j‖ -/ simp only [norm_sub_rev]
  simp only [SS] at s
  --> s : ∑ x_1, ∑ x_2 ∈ Finset.univ.erase x_1, 1 / ‖x x_1 - x x_2‖ = 2 * ∑ i, ∑ j < i, 1 / ‖x i - x j‖
  simp only [U, SS, p, l, b, c, coulomb, ← Finset.mul_sum, s, Box]; /-> ⊢ √π * 241.8 / 2 * (2 * ∑ i, ∑ j < i, 1 / ‖x i - x j‖) - 2 * (√π * 241.8 / 2 * ∑ i, background n (x i)) + √π * 241.8 / 2 * ∫ (t : V3) in Set.Icc 0 fun x => ↑n, background n (∑ k, t k • edge k) = √π * 241.8 * (∑ i, ∑ j < i, 1 / ‖x i - x j‖ - ∑ i, background n (x i) + (∫ (t : Fin 3 → ℝ) in Set.Icc 0 fun x => ↑n, background n (∑ k, t k • edge k)) / 2) -/ ring
def fs (N : ℕ) : (Fin N → Space) ≃L[ℝ] Cfg N := (fl N).trans (LinearEquiv.smulOfNeZero ℝ _ 241.8⁻¹ (by norm_num)).toContinuousLinearEquiv
lemma fs_int (N) : ∃ c > (0:ℝ), ∀ f : Cfg N → ℝ, ∫ x, f (fs N x) = c * ∫ x, f x :=
  ⟨_, by positivity, fun f => (fl_int fun x => f (_ • x)).trans (Measure.integral_comp_inv_smul volume f 241.8)⟩
def nu0 := √π / 2 / 241.8
lemma en_eq (N n) : ∃ c > (0:ℝ), ∀ f : Cfg N → ℝ, Test f → ∫ x, f (fs N x) ^ 2 = c * ∫ x, f x ^ 2 ∧ energy (coulomb n) (f ∘ fs N) * (√π * 241.8) = c * En nu0 (U (sr 0) n) f := by
  obtain ⟨c, hc, e⟩ := fs_int N
  --> c : ℝ;  hc : c > 0
  --> e : ∀ (f : Cfg N → ℝ), ∫ (x : Fin N → Space), f ((fs N) x) = c * ∫ (x : Cfg N), f x
  refine ⟨c, hc, fun f h => ⟨e fun x => f x ^ 2, ?_⟩⟩
  --> f : Cfg N → ℝ;  h : Test f
  --> ⊢ energy (coulomb n) (f ∘ ⇑(fs N)) * (√π * 241.8) = c * En nu0 (U (sr 0) n) f
  have d (x i k) : fderiv ℝ (f ∘ fs N) x (Pi.single i (EuclideanSpace.single k 1)) = 241.8⁻¹ * pd (i, k) f (fs N x) := by
    rw [(fs N).comp_right_fderiv, pd, ← smul_eq_mul, ← map_smul]
    --> ⊢ (fderiv ℝ f ((fs N) x) ∘SL ↑(fs N)) … = (fderiv ℝ f ((fs N) x)) (241.8⁻¹ • Pi.single (i, k) 1)
    refine congrArg (fun v => fderiv ℝ f _ ((241.8⁻¹ : ℝ) • v)) (funext fun ⟨j, a⟩ => ?_)
    --> x✝ : Fin N × Fin 3;  j : Fin N;  a : Fin 3
    --> ⊢ ↑↑(fl N) (Pi.single i (EuclideanSpace.single k 1)) (j, a) = Pi.single (i, k) 1 (j, a)
    change (Pi.single i (EuclideanSpace.single k 1) : Fin N → Space) j a = _
    --> ⊢ (Pi.single i (EuclideanSpace.single k 1) j).ofLp a = Pi.single (i, k) 1 (j, a)
    by_cases h : j = i <;> simp [h, Pi.single_apply]
  have u (x : Fin N → Space) : U (sr 0) n (fs N x) = _ := coul_eq x
  --> u : ∀ (x : Fin N → Space), U (sr 0) n ((fs N) x) = √π * 241.8 * coulomb n x
  rw [En, ← integral_finset_sum _ fun a _ => (h.d a).cc.p2.int, mul_add, mul_left_comm c, ← e, ← e]
  --> ⊢ … = (nu0 * ∫ (x : Fin N → Space), ∑ i, pd i f ((fs N) x) ^ 2) + ∫ (x : Fin N → Space), U (sr 0) n ((fs N) x) * f ((fs N) x) ^ 2
  simp only [energy, kinetic, d, u, mul_pow, ← Finset.mul_sum, mul_assoc, integral_const_mul, Fintype.sum_prod_type, nu0, Function.comp]; /-> ⊢ (1 / 2 * (241.8⁻¹ ^ 2 * ∫ (a : Fin N → Space), ∑ i, ∑ i_1, pd (i, i_1) f ((fs N) a) ^ 2) + ∫ (x : Fin N → Space), coulomb n x * f ((fs N) x) ^ 2) * (√π * 241.8) = (√π / 2 / 241.8 * ∫ (x : Fin N → Space), ∑ x_1, ∑ y, pd (x_1, y) f ((fs N) x) ^ 2) + √π * (241.8 * ∫ (a : Fin N → Space), coulomb n a * f ((fs N) a) ^ 2) -/ ring
lemma ae_ne (N) : ∀ᵐ x : Cfg N, ∀ i j, i ≠ j → ps i x - ps j x ≠ 0 := by
  simp only [ae_all_iff]; intro i j h
  --> i j : Fin N;  h : i ≠ j  ⊢ ∀ᵐ (a : Cfg N), ps i a - ps j a ≠ 0
  have := Measure.addHaar_submodule (E := Cfg N) volume (LinearMap.ker (LinearMap.proj (R := ℝ) (φ := fun _ => ℝ) (i, 0) - .proj (j, 0))) fun k => by simpa [h] using Submodule.eq_top_iff'.1 k (Pi.single (i, 0) 1)
  --> this : ℙ ↑(LinearMap.proj (i, 0) - LinearMap.proj (j, 0)).ker = 0
  refine measure_mono_null (fun x k => ?_) this; /-> x : Cfg N;  k : x ∈ {x | (fun a => ps i a - ps j a ≠ 0) x}ᶜ  ⊢ x ∈ ↑(LinearMap.proj (i, 0) - LinearMap.proj (j, 0)).ker -/ exact congrFun (not_not.1 k) 0
lemma U_split {A} (h : 0 < A) (n) (x : Cfg N) : U (sr 0) n x - SS (fun i j => sr 0 (ps i x - ps j x)) = U (ker 0 A) n x + U (sr A) n x - SS fun i j => ker 0 A (ps i x - ps j x) + sr A (ps i x - ps j x) := by
  have (x : V3) : bg (sr 0) n x = bg (fun y => ker 0 A y + sr A y) n x := integral_congr_ae ((Measure.ae_ne _ x).mono fun y k => sr_add h.le (sub_ne_zero.2 k.symm))
  rw [← U_add (okf_ker ..) (okf_sr h)]; simp only [U, bb, this]; /-> ⊢ (((SS fun i j => sr 0 (ps i x - ps j x)) - 2 * ∑ x_1, bg (fun y => ker 0 A y + sr A y) n (ps x_1 x) + ∫ (y : V3) in Box n, bg (fun y => ker 0 A y + sr A y) n y) - …) = ((SS …) - 2 * ∑ x_1, bg (fun y => ker 0 A y + sr A y) n (ps x_1 x) + ∫ (y : V3) in Box n, bg (fun y => ker 0 A y + sr A y) n y) - SS fun i j => ker 0 A (ps i x - ps j x) + sr A (ps i x - ps j x) -/ ring
lemma U_ae {A} (h : 0 < A) (N n) : ∀ᵐ x : Cfg N, U (sr 0) n x = U (ker 0 A) n x + U (sr A) n x := (ae_ne N).mono fun x k => by
  --> ⊢ U (sr 0) n x = U (ker 0 A) n x + U (sr A) n x
  linarith [U_split h n x, SS_le fun i j e => (sr_add h.le (k i j e)).le, SS_le fun i j e => (sr_add h.le (k i j e)).ge]
lemma U_rest (N n) : Bd fun x : Cfg N => U (sr 0) n x - SS fun i j => sr 0 (ps i x - ps j x) := by
  have l {f} (h : Okf f) : Bd fun x : Cfg N => bb f n - 2 * ∑ i, bg f n (ps i x) := .sub (.const _) (.mul (.const _) (.sum _ fun _ => (h.2 n).1.comp _))
  convert (l (okf_ker 0 1)).add (l (okf_sr one_pos)) using 2
  --> x✝ : Cfg N
  --> ⊢ (U (sr 0) n x✝ - SS fun i j => sr 0 (ps i x✝ - ps j x✝)) = bb (ker 0 1) n - 2 * ∑ i, bg (ker 0 1) n (ps i x✝) + (bb (sr 1) n - 2 * ∑ i, bg (sr 1) n (ps i x✝))
  rw [U_split one_pos]; simp only [U, SS, Finset.sum_add_distrib]; /-> ⊢ ∑ x, ∑ x_1 ∈ Finset.univ.erase x, ker 0 1 (ps x x✝ - ps x_1 x✝) - 2 * ∑ i, bg (ker 0 1) n (ps i x✝) + bb (ker 0 1) n + (∑ x, ∑ x_1 ∈ Finset.univ.erase x, sr 1 (ps x x✝ - ps x_1 x✝) - 2 * ∑ i, bg (sr 1) n (ps i x✝) + bb (sr 1) n) - (∑ x, ∑ x_1 ∈ Finset.univ.erase x, ker 0 1 (ps x x✝ - ps x_1 x✝) + ∑ x, ∑ x_1 ∈ Finset.univ.erase x, sr 1 (ps x x✝ - ps x_1 x✝)) = … -/ ring
lemma sr_le {A} (h : 0 ≤ A) (x) : sr 0 x ≤ ker 0 A x + sr A x := by
  by_cases k : x = 0
  --> k : x = 0
  · grw [← ker_nn, ← sr_nn A]; /-> ⊢ sr 0 x ≤ 0 + 0 -/ simp [k, sr_zero]
  --> k : ¬x = 0
  exact (sr_add h k).le
lemma U_loc (n) (h : Cc f) : Integrable fun x => U (sr 0) n x * f x := by
  have m := h.1.measurable
  --> m : Measurable f
  have b {g : Cfg N → ℝ} (k : Bd g) (m : Measurable g) : Integrable fun x => g x * f x := h.int.bdd_mul m.aestronglyMeasurable (.of_forall k.choose_spec)
  have l (i j) (k : j ∈ Finset.univ.erase i) : Integrable fun x => sr 0 (ps i x - ps j x) * f x := by
    have k := Finset.ne_of_mem_erase k
    --> k : j ≠ i
    refine ((b ((ker_bd 0 1).comp fun x => ps i x - ps j x) (by fun_prop)).fun_add (g := fun x => sr 1 (ps i x - ps j x) * f x) ?_).congr ((ae_ne N).mono fun x e => by simp only [sr_add zero_le_one (e i j k.symm), add_mul])
    --> ⊢ Integrable (fun x => sr 1 (ps i x - ps j x) * f x) ℙ
    obtain _ | N := N
    --> f : Cfg 0 → ℝ;  b : ∀ {g : Cfg 0 → ℝ}, Bd g → Measurable g → Integrable (fun x => g x * f x) ℙ
    --> i j : Fin 0
    · exact i.elim0
    --> f : Cfg (N + 1) → ℝ
    --> b : ∀ {g : Cfg (N + 1) → ℝ}, Bd g → Measurable g → Integrable (fun x => g x * f x) ℙ
    --> i j : Fin (N + 1)
    obtain ⟨j, rfl⟩ := Fin.exists_succAbove_eq k
    --> j : Fin N;  k✝ : i.succAbove j ∈ Finset.univ.erase i;  k : i.succAbove j ≠ i
    --> ⊢ Integrable (fun x => sr 1 (ps i x - ps (i.succAbove j) x) * f x) ℙ
    have i1 : Integrable (fun p : V3 × (Fin N → V3) => sr 1 (p.1 - p.2 j) * ∏ k, G 1 (p.2 k)) := by
      refine (integrable_prod_iff' (Measurable.aestronglyMeasurable (by fun_prop))).2 ⟨.of_forall fun y => ((sr_int one_pos).1.comp_sub_right (y j)).mul_const (∏ k, G 1 (y k)), ?_⟩
      --> ⊢ Integrable (fun y => ∫ (x : V3), ‖sr 1 ((x, y).1 - (x, y).2 j) * ∏ k, G 1 ((x, y).2 k)‖) ℙ
      simp only [norm_mul, integral_mul_const, integral_sub_right_eq_self fun y => ‖sr 1 y‖]
      --> ⊢ Integrable (fun y => (∫ (x : V3), ‖sr 1 x‖ ∂ℙ) * ‖∏ x, G 1 (y x)‖) ℙ
      exact (Integrable.fintype_prod fun _ => G_int one_pos).norm.const_mul _
    have i2 : Integrable fun x : Cfg (N + 1) => sr 1 (ps i x - ps (i.succAbove j) x) * ∏ k, G 1 (ps (i.succAbove k) x) :=
      ((volume_preserving_piFinSuccAbove (fun _ => V3) i).comp cur_mp.symm).integrable_comp_of_integrable i1
    have c := h.mul (g := fun x => ∏ k, G (-1) (ps (i.succAbove k) x)) (by fun_prop)
    --> c : Cc fun x => (∏ k, G (-1) (ps (i.succAbove k) x)) * f x
    refine (i2.mul_bdd c.int.1 (.of_forall (c.1.bounded_above_of_compact_support c.2).choose_spec)).congr (.of_forall fun x => ?_); dsimp only
    --> x : Cfg (N + 1)
    --> ⊢ (… * ∏ k, G 1 (ps (i.succAbove k) x)) * ((∏ k, G (-1) (ps (i.succAbove k) x)) * f x) = sr 1 (ps i x - ps (i.succAbove j) x) * f x
    rw [mul_assoc, ← mul_assoc (∏ _, _), ← Finset.prod_mul_distrib]; simp only [G_mul]; /-> ⊢ … * ((∏ x_1, G (1 + -1) (ps (i.succAbove x_1) x)) * f x) = … -/ simp [G]
  refine ((b (U_rest N n) (by unfold SS; fun_prop)).fun_add (integrable_finset_sum Finset.univ fun (i : Fin N) _ => integrable_finset_sum _ (l i))).congr (.of_forall fun x => ?_)
  --> x : Cfg N
  --> ⊢ (fun i => (U (sr 0) n i - SS fun i_1 j => sr 0 (ps i_1 i - ps j i)) * f i + ∑ i_1, ∑ i_2 ∈ Finset.univ.erase i_1, sr 0 (ps i_1 i - ps i_2 i) * f i) x = (fun x => U (sr 0) n x * f x) x
  simp only [← Finset.sum_mul, SS]; /-> ⊢ (U (sr 0) n x - ∑ x_1, ∑ x_2 ∈ Finset.univ.erase x_1, sr 0 (ps x_1 x - ps x_2 x)) * f x + (∑ i, ∑ i_1 ∈ Finset.univ.erase i, sr 0 (ps i x - ps i_1 x)) * f x = U (sr 0) n x * f x -/ ring
theorem claim_of {A e b : ℝ} (hA : 0 < A) (l : b * (√π * 241.8) < e - √π ^ 3 / (2 * A ^ 2))
    (H : ∀ ε > 0, ∀ᶠ n : ℕ in atTop, ∀ f : Cfg (n ^ 3) → ℝ, Test f → n ^ 3 * (e - ε) * ∫ x, f x ^ 2 ≤ En nu0 (U (ker 0 A) n) f) : Claim b := by
  obtain ⟨ε, hε, l⟩ := exists_pos_mul_lt (sub_pos.2 l) 2
  --> ε : ℝ;  hε : 0 < ε;  l : 2 * ε < e - √π ^ 3 / (2 * A ^ 2) - b * (√π * 241.8)
  filter_upwards [H ε hε, U_ge (sr_int hA).1 (by fun_prop) (sr_nn A) hε] with n H k ψ ⟨s1, s2, _, s3⟩
  --> n : ℕ
  --> H : ∀ (f : Cfg (n ^ 3) → ℝ), Test f → ↑n ^ 3 * (e - ε) * ∫ (x : Cfg (n ^ 3)), f x ^ 2 ≤ En nu0 (U (ker 0 A) n) f
  --> k : ∀ (x : Cfg (n ^ 3)), (SS fun i j => sr A (ps i x - ps j x)) - ↑n ^ 3 * ((∫ (y : V3), sr A y) + ε) ≤ U (sr A) n x
  --> ψ : (Fin (n ^ 3) → Space) → ℝ;  s1 : ContDiff ℝ (↑⊤) ψ;  s2 : HasCompactSupport ψ
  --> left✝ : ∀ (i j : Fin (n ^ 3)), i ≠ j → (↑i < n ^ 3 / 2 ↔ ↑j < n ^ 3 / 2) → ∀ (x : Fin (n ^ 3) → Space), ψ (x ∘ ⇑(Equiv.swap i j)) = -ψ x
  --> s3 : ∫ (x : Fin (n ^ 3) → Space), ψ x ^ 2 = 1  ⊢ ↑n ^ 3 * b ≤ energy (coulomb n) ψ
  obtain ⟨c, hc, E⟩ := en_eq (n ^ 3) n
  --> c : ℝ;  hc : c > 0
  --> E : ∀ (f : Cfg (n ^ 3) → ℝ), Test f → ∫ (x : Fin (n ^ 3) → Space), f ((fs (n ^ 3)) x) ^ 2 = c * ∫ (x : Cfg (n ^ 3)), f x ^ 2 ∧ energy (coulomb n) (f ∘ ⇑(fs (n ^ 3))) * (√π * 241.8) = c * En nu0 (U (sr 0) n) f
  obtain ⟨f, t, rfl⟩ : ∃ f, Test f ∧ ψ = f ∘ fs _ := ⟨ψ ∘ (fs _).symm, ⟨s1.comp (fs _).symm.contDiff, s2.comp_homeomorph (fs _).symm.toHomeomorph⟩, by ext; /-> x✝ : Fin (n ^ 3) → Space  ⊢ ψ x✝ = ((ψ ∘ ⇑(fs (n ^ 3)).symm) ∘ ⇑(fs (n ^ 3))) x✝ -/ simp⟩
  --> f : (Fin (n ^ 3) × Fin 3 → ℝ) → ℝ;  t : Test f;  s1 : ContDiff ℝ (↑⊤) (f ∘ ⇑(fs (n ^ 3)))
  --> s2 : HasCompactSupport (f ∘ ⇑(fs (n ^ 3)))
  --> left✝ : ∀ (i j : Fin (n ^ 3)), i ≠ j → (↑i < n ^ 3 / 2 ↔ ↑j < n ^ 3 / 2) → ∀ (x : Fin (n ^ 3) → Space), (f ∘ ⇑(fs (n ^ 3))) (x ∘ ⇑(Equiv.swap i j)) = -(f ∘ ⇑(fs (n ^ 3))) x
  --> s3 : ∫ (x : Fin (n ^ 3) → Space), (f ∘ ⇑(fs (n ^ 3))) x ^ 2 = 1
  --> ⊢ ↑n ^ 3 * b ≤ energy (coulomb n) (f ∘ ⇑(fs (n ^ 3)))
  obtain ⟨e1, e2⟩ := E f t
  --> e1 : ∫ (x : Fin (n ^ 3) → Space), f ((fs (n ^ 3)) x) ^ 2 = c * ∫ (x : Cfg (n ^ 3)), f x ^ 2
  --> e2 : energy (coulomb n) (f ∘ ⇑(fs (n ^ 3))) * (√π * 241.8) = c * En nu0 (U (sr 0) n) f
  have u := (U_uc (N := n ^ 3) A n).continuous
  --> u : Continuous (U (ker 0 A) n)
  have : En nu0 (fun x => U (ker 0 A) n x - n ^ 3 * ((∫ y, sr A y) + ε)) f ≤ En nu0 (U (sr 0) n) f := by
    refine add_le_add le_rfl (integral_mono_ae (t.cc.p2.mul (by fun_prop)).int (U_loc n t.cc.p2) ((U_ae hA _ n).mono fun x h => ?_))
    --> x : Cfg (n ^ 3);  h : U (sr 0) n x = U (ker 0 A) n x + U (sr A) n x
    --> ⊢ (fun x => … x * f x ^ 2) x ≤ (fun x => U (sr 0) n x * f x ^ 2) x
    dsimp only; grw [h, ← k, SS, ← Finset.sum_nonneg fun _ _ => Finset.sum_nonneg fun _ _ => sr_nn ..]; /-> ⊢ (U (ker 0 A) n x - ↑n ^ 3 * ((∫ (y : V3), sr A y) + ε)) * f x ^ 2 ≤ (U (ker 0 A) n x + (0 - ↑n ^ 3 * ((∫ (y : V3), sr A y) + ε))) * f x ^ 2 -/ linarith
  refine le_of_mul_le_mul_right (a := √π * 241.8) ?_ (by positivity)
  --> ⊢ ↑n ^ 3 * b * (√π * 241.8) ≤ energy (coulomb n) (f ∘ ⇑(fs (n ^ 3))) * (√π * 241.8)
  grw [e2, ← this, En_shift u t, ← H f t, ← sub_mul, mul_left_comm c, e1.symm.trans s3, (sr_int hA).2]
  --> ⊢ ↑n ^ 3 * b * (√π * 241.8) ≤ (↑n ^ 3 * (e - ε) - ↑n ^ 3 * (√π ^ 3 / (2 * A ^ 2) + ε)) * 1
  linear_combination (n:ℝ) ^ 3 * l.le
def pm (σ : Equiv.Perm (Fin N)) : Cfg N ≃L[ℝ] Cfg N := (LinearEquiv.funCongrLeft ℝ ℝ (σ.prodCongr (.refl _))).toContinuousLinearEquiv
lemma pm_int (σ) (f : Cfg N → ℝ) : ∫ x, f (pm σ x) = ∫ x, f x :=
  (volume_measurePreserving_piCongrLeft (fun _ => ℝ) (Equiv.prodCongr σ (.refl (Fin 3)))).symm.integral_comp' f
lemma U_pm (g σ) (x : Cfg N) : U g n (pm σ x) = U g n x := by
  have (i : Fin N) : ps i (pm σ x) = ps (σ i) x := rfl
  simp only [U, SS_eq, this, sub_self, Equiv.sum_comp σ fun i => bg g n (ps i x), fun y => Equiv.sum_comp σ fun j => g (y - ps j x), Equiv.sum_comp σ fun i => ∑ j, g (ps i x - ps j x)]
lemma En_pm (σ ν g) : En ν (U g n) (f ∘ pm σ) = En ν (U g n) f := by
  have (a : Fin N × Fin 3) (x : Cfg N) : pd (Equiv.prodCongr σ (.refl _) a) (f ∘ pm σ) x = pd a f (pm σ x) := by
    rw [pd, (pm σ).comp_right_fderiv]
    --> ⊢ (fderiv ℝ f ((pm σ) x) ∘SL ↑(pm σ)) (Pi.single … 1) = pd a f ((pm σ) x)
    refine congrArg (fderiv ℝ f _) (funext fun b => ?_)
    --> b : Fin N × Fin 3
    --> ⊢ ↑↑(pm σ) (Pi.single ((Equiv.prodCongr σ (Equiv.refl (Fin 3))) a) 1) b = Pi.single a 1 b
    change (Pi.single _ 1 : Cfg N) (Equiv.prodCongr σ (.refl _) b) = _
    --> ⊢ Pi.single … 1 ((Equiv.prodCongr σ (Equiv.refl (Fin 3))) b) = Pi.single a 1 b
    simp only [Pi.single_apply, Equiv.apply_eq_iff_eq]
  --> this : ∀ (a : Fin N × Fin 3) (x : Cfg N), pd ((Equiv.prodCongr σ (Equiv.refl (Fin 3))) a) (f ∘ ⇑(pm σ)) x = pd a f ((pm σ) x)
  rw [En, En, ← (Equiv.prodCongr σ (.refl _)).sum_comp, ← pm_int σ fun x => _ * f x ^ 2]
  --> ⊢ (ν * ∑ i, ∫ (x : Fin N × Fin 3 → ℝ), pd ((Equiv.prodCongr σ (Equiv.refl (Fin 3))) i) (f ∘ ⇑(pm σ)) x ^ 2) + ∫ (x : Fin N × Fin 3 → ℝ), U g n x * (f ∘ ⇑(pm σ)) x ^ 2 = (ν * ∑ a, ∫ (x : Fin N × Fin 3 → ℝ), pd a f x ^ 2) + ∫ (x : Cfg N), U g n ((pm σ) x) * f ((pm σ) x) ^ 2
  simp only [this, fun a => pm_int σ fun x => pd a f x ^ 2, U_pm, Function.comp]
theorem of_claim {b : ℝ} (H : ∀ ψ, IsState N (N / 2) ψ → b ≤ energy (coulomb n) ψ) (t : Test f)
    (dj : ∀ σ : Equiv.Perm (Fin N), (∀ i, (σ i).1 < N / 2 ↔ i.1 < N / 2) → ∀ x ∈ tsupport f, pm σ x ∈ tsupport f → σ = 1) : b * (√π * 241.8) * ∫ x, f x ^ 2 ≤ En nu0 (U (sr 0) n) f := by
  rcases (show 0 ≤ ∫ x, f x ^ 2 by positivity).eq_or_lt' with e | p
  --> e : ∫ (x : Cfg N), f x ^ 2 = 0
  · rw [e, mul_zero]
    --> ⊢ 0 ≤ En nu0 (U (sr 0) n) f
    rw [integral_eq_zero_iff_of_nonneg (fun _ => sq_nonneg _) t.cc.p2.int] at e
    --> e : (fun x => f x ^ 2) =ᵐ[ℙ] 0
    exact add_nonneg (by unfold nu0; positivity) (integral_nonneg_of_ae (e.mono fun x h => by simp at h; /-> x : Fin N × Fin 3 → ℝ;  h : f x = 0  ⊢ 0 x ≤ (fun x => U (sr 0) n x * f x ^ 2) x -/ simp [h]))
  --> p : 0 < ∫ (x : Cfg N), f x ^ 2
  let S : Finset (Equiv.Perm (Fin N)) := {σ | ∀ i, (σ i).1 < N / 2 ↔ i.1 < N / 2}
  have S0 : 0 < S.card := Finset.card_pos.2 ⟨1, by simp [S]⟩
  have tp (σ) : Test (f ∘ pm σ) := ⟨t.1.comp (pm σ).contDiff, t.2.comp_homeomorph (pm σ).toHomeomorph⟩
  let g (x) := ∑ σ ∈ S, (σ.sign : ℤ) * (f ∘ pm σ) x
  have tg : Test g := by unfold g; rw [← Finset.sum_fn]; /-> ⊢ Test (∑ c ∈ S, fun x => ↑↑(Equiv.Perm.sign c) * (f ∘ ⇑(pm c)) x) -/ exact Finset.sum_induction _ Test (fun _ _ => .add) ⟨contDiff_const, .zero⟩ fun a _ => (tp a).cm _
  have l (x) (u : _ → ℝ) (h : ∀ σ, x ∉ tsupport (f ∘ pm σ) → u σ = 0) : (∑ σ ∈ S, (σ.sign : ℤ) * u σ) ^ 2 = ∑ σ ∈ S, u σ ^ 2 := by
    have k (σ) (k : u σ ≠ 0) : pm σ x ∈ tsupport f := tsupport_comp_subset_preimage f (pm σ).continuous (not_imp_comm.1 (h σ) k)
    rw [sq, Finset.sum_mul_sum]; congr! 1 with σ hσ
    --> σ : Equiv.Perm (Fin N);  hσ : σ ∈ S
    --> ⊢ ∑ j ∈ S, ↑↑(Equiv.Perm.sign σ) * u σ * (↑↑(Equiv.Perm.sign j) * u j) = u σ ^ 2
    rw [Finset.sum_eq_single_of_mem σ hσ fun τ hτ ne => by
      --> τ : Equiv.Perm (Fin N);  hτ : τ ∈ S;  ne : τ ≠ σ
      --> ⊢ ↑↑(Equiv.Perm.sign σ) * u σ * (↑↑(Equiv.Perm.sign τ) * u τ) = 0
      by_contra z; simp at z; simp [S] at hσ hτ
      --> z : ¬u σ = 0 ∧ ¬u τ = 0;  hσ : ∀ (i : Fin N), ↑(σ i) < N / 2 ↔ ↑i < N / 2
      --> hτ : ∀ (i : Fin N), ↑(τ i) < N / 2 ↔ ↑i < N / 2  ⊢ False
      exact ne (inv_mul_eq_one.1 (dj (σ⁻¹ * τ) (fun i => by rw [← hσ]; simp [hτ]) _ (k σ z.1) (by convert k τ z.2 using 1; ext a; change x (σ (σ⁻¹ (τ a.1)), a.2) = x (τ a.1, a.2); simp))).symm]
    --> ⊢ ↑↑(Equiv.Perm.sign σ) * u σ * (↑↑(Equiv.Perm.sign σ) * u σ) = u σ ^ 2
    rcases Int.units_eq_one_or σ.sign with e | e <;> simp [e, sq]
  have l1 (x) : g x ^ 2 = _ := l x _ fun _ => image_eq_zero_of_notMem_tsupport
  --> l1 : ∀ (x : Cfg N), g x ^ 2 = ∑ σ ∈ S, (f ∘ ⇑(pm σ)) x ^ 2
  have l2 (a x) : pd a g x ^ 2 = ∑ σ ∈ S, pd a (f ∘ pm σ) x ^ 2 := by
    rw [pd_sum _ fun σ => ((tp σ).cm _).df]; simp only [pd_cmul _ (tp _).df]
    --> ⊢ (∑ x_1 ∈ S, ↑↑(Equiv.Perm.sign x_1) * pd a (f ∘ ⇑(pm x_1)) x) ^ 2 = ∑ σ ∈ S, pd a (f ∘ ⇑(pm σ)) x ^ 2
    exact l x _ fun _ h => by rw [pd, fderiv_of_notMem_tsupport _ h]; /-> x✝ : Equiv.Perm (Fin N);  h : x ∉ tsupport (f ∘ ⇑(pm x✝))  ⊢ 0 (Pi.single a 1) = 0 -/ rfl
  have n1 : ∫ x, g x ^ 2 = S.card * ∫ x, f x ^ 2 := by
    simp only [l1, integral_finset_sum S fun σ _ => (tp σ).cc.p2.int]; /-> ⊢ ∑ i ∈ S, ∫ (a : Fin N × Fin 3 → ℝ), (f ∘ ⇑(pm i)) a ^ 2 = ↑S.card * ∫ (x : Cfg N), f x ^ 2 -/ simp [pm_int _ fun x => f x ^ 2]
  have n2 : En nu0 (U (sr 0) n) g = ∑ σ ∈ S, En nu0 (U (sr 0) n) (f ∘ pm σ) := by
    simp only [En, l1, l2, Finset.mul_sum, Finset.sum_add_distrib, integral_finset_sum S fun σ _ => U_loc n (tp σ).cc.p2, fun a => integral_finset_sum S fun σ _ => ((tp σ).d a).cc.p2.int, Finset.sum_comm (s := S)]
  obtain ⟨c, hc, E⟩ := en_eq N n
  --> c : ℝ;  hc : c > 0
  --> E : ∀ (f : Cfg N → ℝ), Test f → ∫ (x : Fin N → Space), f ((fs N) x) ^ 2 = c * ∫ (x : Cfg N), f x ^ 2 ∧ energy (coulomb n) (f ∘ ⇑(fs N)) * (√π * 241.8) = c * En nu0 (U (sr 0) n) f
  obtain ⟨r, hr⟩ : ∃ r : ℝ, r ^ 2 = (c * S.card * ∫ x, f x ^ 2)⁻¹ := ⟨_, sq_sqrt (by positivity)⟩
  obtain ⟨e1, e2⟩ := E _ (tg.cm r)
  --> e1 : ∫ (x : Fin N → Space), (r * g ((fs N) x)) ^ 2 = c * ∫ (x : Cfg N), (r * g x) ^ 2
  --> e2 : energy (coulomb n) ((fun x => r * g x) ∘ ⇑(fs N)) * (√π * 241.8) = c * En nu0 (U (sr 0) n) fun x => r * g x
  grw [H ((fun x => r * g x) ∘ fs N), e2, En_cm tg.df, hr, n2]
  --> ⊢ c * ((c * ↑S.card * ∫ (x : Cfg N), f x ^ 2)⁻¹ * ∑ σ ∈ S, En nu0 (U (sr 0) n) (f ∘ ⇑(pm σ))) * ∫ (x : Cfg N), f x ^ 2 ≤ En nu0 (U (sr 0) n) f
  · simp [En_pm]; field_simp; /-> ⊢ En nu0 (U (sr 0) n) f ≤ En nu0 (U (sr 0) n) f -/ rfl
  --> ⊢ IsState N (N / 2) ((fun x => r * g x) ∘ ⇑(fs N))
  refine ⟨(tg.cm r).1.comp (fs N).contDiff, (tg.cm r).2.comp_homeomorph (fs N).toHomeomorph, fun i j ne sp x => ?_, e1.trans (by simp only [mul_pow, integral_const_mul, n1, hr]; /-> ⊢ c * ((c * ↑S.card * ∫ (x : Cfg N), f x ^ 2)⁻¹ * (↑S.card * ∫ (x : Cfg N), f x ^ 2)) = 1 -/ field_simp)⟩
  --> i j : Fin N;  ne : i ≠ j;  sp : ↑i < N / 2 ↔ ↑j < N / 2;  x : Fin N → Space
  --> ⊢ ((fun x => r * g x) ∘ ⇑(fs N)) (x ∘ ⇑(Equiv.swap i j)) = -((fun x => r * g x) ∘ ⇑(fs N)) x
  simp only [Function.comp, g, ← mul_neg, ← Finset.sum_neg_distrib]; congr 1
  --> ⊢ ∑ x_1 ∈ S, ↑↑(Equiv.Perm.sign x_1) * f ((pm x_1) ((fs N) (x ∘ ⇑(Equiv.swap i j)))) = ∑ x_1 ∈ S, ↑↑(Equiv.Perm.sign x_1) * -f ((pm x_1) ((fs N) x))
  have (k : Fin N) : (Equiv.swap i j k).1 < N / 2 ↔ k.1 < N / 2 := by clear * - sp; grind
  exact Finset.sum_equiv (.mulLeft (Equiv.swap i j)) (by simp [S, this]) fun σ _ => by simp [ne]; /-> σ : Equiv.Perm (Fin N);  x✝ : σ ∈ S  ⊢ f ((pm σ) ((fs N) (x ∘ ⇑(Equiv.swap i j)))) = f ((pm (Equiv.swap i j * σ)) ((fs N) x)) -/ rfl
lemma mollify {K : Set (Cfg N)} (hK : IsCompact K) {b ν : ℝ} (H : ∀ g, Test g → tsupport g ⊆ K → b * ∫ x, g x ^ 2 ≤ En ν (U (sr 0) n) g) (c : ContDiff ℝ 1 f)
    (s : ∀ x y, f x ≠ 0 → dist y x < 0.00001 → y ∈ K) : b * ∫ x, f x ^ 2 ≤ En ν (U (sr 0) n) f := by
  have h : Cc f := ⟨c.continuous, .intro hK fun x => not_imp_comm.1 fun k => s x x k (by norm_num)⟩
  have hd (a) : Cc (pd a f) := ⟨(c.continuous_fderiv (by simp)).clm_apply continuous_const, h.2.fderiv_apply ℝ _⟩
  obtain ⟨r, -, hr, t⟩ := exists_seq_strictAnti_tendsto' (show (0:ℝ) < 0.00001 by norm_num)
  --> r : ℕ → ℝ;  hr : ∀ (n : ℕ), r n ∈ Set.Ioo 0 1e-5;  t : Tendsto r atTop (𝓝 0)
  let u (m) : ContDiffBump (0 : Cfg N) := ⟨r m / 2, r m, half_pos (hr m).1, half_lt_self (hr m).1⟩
  have tk (m : ℕ) : Test ((u m).normed volume) := ⟨(u m).contDiff_normed, (u m).hasCompactSupport_normed⟩
  have tg (m : ℕ) : Test (cv f ((u m).normed volume)) := cv_comm _ f ▸ (tk m).conv h
  have sp (m : ℕ) : tsupport (cv f ((u m).normed volume)) ⊆ K := closure_minimal (fun x k => by
    --> m : ℕ;  x : Fin N × Fin 3 → ℝ;  k : x ∈ Function.support (cv f ((u m).normed ℙ))  ⊢ x ∈ K
    obtain ⟨y, k⟩ := exists_ne_zero_of_integral_ne_zero k
    --> y : Fin N × Fin 3 → ℝ;  k : (u m).normed ℙ y * f (x - y) ≠ 0
    exact s _ _ (right_ne_zero_of_mul k) (lt_trans (by simpa using (u m).support_normed_eq.le (left_ne_zero_of_mul k)) (hr m).2)) hK.isClosed
  have d (a m) : pd a (cv f ((u m).normed volume)) = cv (pd a f) ((u m).normed volume) := funext fun x =>
    (congrArg (· (Pi.single a 1)) (h.2.hasFDerivAt_convolution_right (.mul ℝ ℝ) (tk m).cc.int.locallyIntegrable c x).fderiv).trans
    (convolution_precompR_apply _ (tk m).cc.int.locallyIntegrable (h.2.fderiv ℝ) (c.continuous_fderiv (by simp)) _ _)
  obtain ⟨w, w1, -, w2, -⟩ := exists_continuous_one_zero_of_isCompact hK isClosed_empty (by simp)
  --> w : C(Cfg N, ℝ);  w1 : Set.EqOn (⇑w) 1 K;  w2 : HasCompactSupport ⇑w
  have L {V f : Cfg N → ℝ} (v : ∀ g, Cc g → Integrable fun x => V x * g x) (h : Cc f) (z : ∀ m, ∀ x ∉ K, cv f ((u m).normed volume) x = 0) :
      Tendsto (fun m => ∫ x, V x * cv f ((u m).normed volume) x ^ 2) atTop (𝓝 (∫ x, V x * f x ^ 2)) := by
    obtain ⟨C, hC⟩ := h.1.bounded_above_of_compact_support h.2
    --> C : ℝ;  hC : ∀ (x : Fin N × Fin 3 → ℝ), ‖f x‖ ≤ C
    refine tendsto_integral_of_dominated_convergence _ (fun m => (v _ (cv_comm _ f ▸ (tk m).conv h).cc.p2).1) ((v w ⟨w.2, w2⟩).norm.mul_const (C ^ 2)) (fun m => .of_forall fun x => ?_)
      (.of_forall fun x => ((ContDiffBump.convolution_tendsto_right_of_continuous (φ := u) t h.1 x).pow 2).const_mul _)
    --> m : ℕ;  x : Cfg N  ⊢ ‖V x * cv f ((u m).normed ℙ) x ^ 2‖ ≤ ‖V x * w x‖ * C ^ 2
    by_cases k : x ∈ K; swap
    --> k : x ∉ K
    · simp [z m x k]; /-> ⊢ 0 ≤ |V x| * |w x| * C ^ 2 -/ positivity
    --> k : x ∈ K
    rw [w1 k, Pi.one_apply, mul_one, norm_mul, norm_pow]; gcongr
    --> ⊢ ‖cv f ((u m).normed ℙ) x‖ ≤ C
    exact (norm_integral_le_of_norm_le ((tk m).cc.int.mul_const C) (.of_forall fun y => amul (abs_of_nonneg ((u m).nonneg_normed y)).le (hC _))).trans (by simp [integral_mul_const, (u m).integral_normed])
  have z (m x) (k : x ∉ K) := image_eq_zero_of_notMem_tsupport fun h => k (sp m h)
  --> z : ∀ (m : ℕ), ∀ x ∉ K, cv f ((u m).normed ℙ) x = 0
  have L1 := @L fun _ => 1; simp only [one_mul] at L1
  --> L1 : ∀ {f : Cfg N → ℝ}, (∀ (g : (Fin N × Fin 3 → ℝ) → ℝ), Cc g → Integrable (fun x => g x) ℙ) → Cc f → (∀ (m : ℕ), ∀ x ∉ K, cv f ((u m).normed ℙ) x = 0) → Tendsto (fun m => ∫ (x : Cfg N), cv f ((u m).normed ℙ) x ^ 2) atTop (𝓝 (∫ (x : Cfg N), f x ^ 2))
  refine le_of_tendsto_of_tendsto' ((L1 (fun _ => Cc.int) h z).const_mul b) (.add (.const_mul _ (tendsto_finset_sum _ fun a _ => ?_)) (L (fun _ => U_loc n) h z)) fun m => H _ (tg m) (sp m)
  --> a : Fin N × Fin 3;  x✝ : a ∈ Finset.univ
  --> ⊢ Tendsto (fun m => ∫ (x : Fin N × Fin 3 → ℝ), pd a (cv f ((u m).normed ℙ)) x ^ 2) atTop (𝓝 (∫ (x : Fin N × Fin 3 → ℝ), pd a f x ^ 2))
  simp only [d]; /-> ⊢ Tendsto (fun m => ∫ (x : Fin N × Fin 3 → ℝ), cv (pd a f) ((u m).normed ℙ) x ^ 2) atTop … -/ exact L1 (fun _ => Cc.int) (hd a) fun m x k => by rw [← d, pd, fderiv_of_notMem_tsupport _ fun h => k (sp m h)]; /-> m : ℕ;  x : Cfg N;  k : x ∉ K  ⊢ 0 (Pi.single a 1) = 0 -/ rfl
end Wig
end

/-! ## Theta -/
open MeasureTheory Filter Topology Real
noncomputable section
namespace Wig
open Finset (range)
def avg (M : ℕ) (f : ℤ → ℝ) := (∑ m ∈ range M, ∑ k ∈ range M, f (m - k)) / M
lemma avg_eq (M : ℕ) (f : ℤ → ℝ) : avg M f = ∑' d : ℤ, (M - d.natAbs : ℕ) / M * f d := by
  refine (HasSum.tsum_eq ?_).symm
  --> ⊢ HasSum (fun d => ↑(M - d.natAbs) / ↑M * f d) (avg M f)
  refine ((hasSum_sum (s := range M) fun m _ => hasSum_sum (s := range M) fun k _ => hasSum_ite_eq (m - k : ℤ) (f (m - k))).div_const M).congr_fun fun d => ?_
  --> d : ℤ
  --> ⊢ ↑(M - d.natAbs) / ↑M * f d = (∑ i ∈ range M, ∑ i_1 ∈ range M, if d = ↑i - ↑i_1 then f (↑i - ↑i_1) else 0) / ↑M
  have (m k : ℕ) : (if d = m - k then f (m - k) else 0) = if k = (m - d).toNat then if d ≤ m then f d else 0 else 0 := by grind
  simp only [this, Finset.sum_ite_eq']; simp only [← ite_and, ← Finset.sum_filter]
  --> ⊢ ↑(M - d.natAbs) / ↑M * f d = (∑ a ∈ range M with (↑a - d).toNat ∈ range M ∧ d ≤ ↑a, f d) / ↑M
  rw [show (range M).filter _ = .Ico d.toNat (d.toNat + (M - d.natAbs)) by ext; simp; omega]; simp; /-> ⊢ ↑(M - d.natAbs) / ↑M * f d = ↑(M - d.natAbs) * f d / ↑M -/ ring
lemma wt_le (M k : ℕ) : ((M - k : ℕ) / M : ℝ) ≤ 1 := div_le_one_of_le₀ (by simp) (by simp)
lemma avg_le {f v} (h : HasSum f v) (p : ∀ d, 0 ≤ f d) (M) : avg M f ≤ v := by
  rw [avg_eq]; exact le_of_abs_le (tsum_of_norm_bounded (E := ℝ) h fun d => by simpa [abs_div] using amul ((abs_of_nonneg (by positivity)).trans_le (wt_le M d.natAbs)) (abs_of_nonneg (p d)).le)
lemma avg_lim {f v} (h : HasSum f v) : Tendsto (avg · f) atTop (𝓝 v) := by
  simp only [avg_eq, ← h.tsum_eq]
  refine tendsto_tsum_of_dominated_convergence h.summable.abs (fun d => ?_) (.of_forall fun M d => by simpa [abs_div] using amul (b := f d) ((abs_of_nonneg (by positivity)).trans_le (wt_le M d.natAbs)) le_rfl)
  generalize d.natAbs = k
  rw [← tendsto_add_atTop_iff_nat k]; simpa using (tendsto_natCast_div_add_atTop (k : ℝ)).mul_const (f d)
lemma geo {x : ℝ} (h : 0 ≤ x) (k : x < 1) : HasSum (fun d : ℤ => x ^ d.natAbs) ((1 - x)⁻¹ + (1 - x)⁻¹ * x) :=
  .of_nat_of_neg_add_one (hasSum_geometric_of_lt_one h k) ((hasSum_geometric_of_lt_one h k).mul_right x)
lemma poisson {t l : ℝ} (t0 : 0 < t) (t1 : t ≤ 0.5) (l0 : 0 < l) (l1 : l ≤ 1.26) (y : ℝ) :
    ∃ v, HasSum (fun d : ℤ => t * exp (-t ^ 2 * (l * d + y) ^ 2)) (√π / l * v) ∧ |v - 1| ≤ 2e-8 * t ^ 3 := by
  set x := exp (-(π ^ 2 / (t * l) ^ 2)) with hx
  have x0 : 0 < x := exp_pos _
  have x1 : x ≤ 5e-9 * t ^ 3 := by
    grw [hx, exp_neg, l1, ← pi_gt_d2.le, ← pow_div_factorial_le_exp _ (by positivity) 20]
    --> ⊢ ((3.14 ^ 2 / (t * 1.26) ^ 2) ^ 20 / ↑(Nat.factorial 20))⁻¹ ≤ 5e-9 * t ^ 3
    calc _ = Nat.factorial 20 * (1.26 / 3.14) ^ 40 * t ^ 37 * t ^ 3 := by field_simp
      _ ≤ _ := by gcongr; grw [t1]; /-> ⊢ ↑(Nat.factorial 20) * (1.26 / 3.14) ^ 40 * 0.5 ^ 37 ≤ 5e-9 -/ norm_num [Nat.factorial]
  have t3 : t ^ 3 ≤ 1 := by grw [t1]; /-> ⊢ 0.5 ^ 3 ≤ 1 -/ norm_num
  obtain ⟨a, ha⟩ : ∃ a, a = (t * l) ^ 2 / π := ⟨_, rfl⟩
  have a0 : 0 < a := by rw [ha]; /-> ⊢ 0 < (t * l) ^ 2 / π -/ positivity
  have e := congrArg (Complex.exp (-π * a * (y / l) ^ 2) * ·) (Complex.tsum_exp_neg_quadratic (a := a) a0 (-a * (y / l)))
  --> e : Complex.exp (-↑π * ↑a * (↑y / ↑l) ^ 2) * ∑' (n : ℤ), Complex.exp (-↑π * ↑a * ↑n ^ 2 + 2 * ↑π * (-↑a * (↑y / ↑l)) * ↑n) = Complex.exp (-↑π * ↑a * (↑y / ↑l) ^ 2) * (1 / ↑a ^ (1 / 2) * ∑' (n : ℤ), Complex.exp (-↑π / ↑a * (↑n + Complex.I * (-↑a * (↑y / ↑l))) ^ 2))
  let F (d : ℤ) := Complex.exp ((-(π / a) * d ^ 2 : ℝ) + (2 * π * d * (y / l) : ℝ) * Complex.I)
  have e : ((√a * ∑' d : ℤ, exp (-t ^ 2 * (l * d + y) ^ 2) : ℝ) : ℂ) = ∑' d, F d := by
    have : (a:ℂ) ≠ 0 := by simp [a0.ne']
    have : (l:ℂ) ≠ 0 := by simp [l0.ne']
    rw [show (a:ℂ) ^ (1 / 2 : ℂ) = √a by simp [sqrt_eq_rpow, Complex.ofReal_cpow a0.le], mul_left_comm (Complex.exp _), one_div, eq_inv_mul_iff_mul_eq₀ (by norm_cast; positivity), ← tsum_mul_left (a := Complex.exp _), ← tsum_mul_left (a := Complex.exp _)] at e
    --> e : ↑√a * ∑' (x : ℤ), … * Complex.exp (-↑π * ↑a * ↑x ^ 2 + 2 * ↑π * (-↑a * (↑y / ↑l)) * ↑x) = ∑' (x : ℤ), … * Complex.exp (-↑π / ↑a * (↑x + Complex.I * (-↑a * (↑y / ↑l))) ^ 2)
    simp only [← Complex.exp_add] at e; simp only [F]; push_cast
    --> e : ↑√a * ∑' (x : ℤ), Complex.exp (-↑π * ↑a * (↑y / ↑l) ^ 2 + …) = ∑' (x : ℤ), Complex.exp (-↑π * ↑a * (↑y / ↑l) ^ 2 + -↑π / ↑a * …)
    --> ⊢ ↑√a * ∑' (a : ℤ), Complex.exp (-↑t ^ 2 * (↑l * ↑a + ↑y) ^ 2) = ∑' (d : ℤ), Complex.exp (-(↑π / ↑a) * ↑d ^ 2 + 2 * ↑π * ↑d * (↑y / ↑l) * Complex.I)
    refine Eq.trans ?_ (e.trans ?_)
    --> ⊢ … = ↑√a * ∑' (x : ℤ), Complex.exp (-↑π * ↑a * (↑y / ↑l) ^ 2 + (-↑π * ↑a * ↑x ^ 2 + 2 * ↑π * (-↑a * (↑y / ↑l)) * ↑x))
    · congr! 4; rw [ha]; push_cast; field_simp; /-> x✝ : ℤ  ⊢ -(↑t ^ 2 * (↑l * ↑x✝ + ↑y) ^ 2) = ↑t ^ 2 * (-↑y ^ 2 + ↑l * ↑x✝ * (-(↑l * ↑x✝) + -(↑y * 2))) -/ ring
    --> ⊢ ∑' (x : ℤ), Complex.exp (-↑π * ↑a * (↑y / ↑l) ^ 2 + -↑π / ↑a * (↑x + Complex.I * (-↑a * (↑y / ↑l))) ^ 2) = …
    congr! 3; field_simp; ring_nf; /-> x✝ : ℤ  ⊢ ↑a * ↑y * ↑l * ↑x✝ * Complex.I * 2 - ↑a ^ 2 * ↑y ^ 2 - ↑a ^ 2 * ↑y ^ 2 * Complex.I ^ 2 - ↑l ^ 2 * ↑x✝ ^ 2 = ↑a * ↑y * ↑l * ↑x✝ * Complex.I * 2 - ↑l ^ 2 * ↑x✝ ^ 2 -/ simp
  have b : ‖∑' d, F d - 1‖ ≤ 4 * x := by
    have g := geo x0.le (by linarith)
    --> g : HasSum (fun d => x ^ d.natAbs) ((1 - x)⁻¹ + (1 - x)⁻¹ * x)
    have n (d : ℤ) : ‖F d‖ ≤ x ^ d.natAbs := by
      simp only [F, Complex.exp_add, norm_mul, Complex.norm_exp_ofReal_mul_I, Complex.norm_exp_ofReal, mul_one, hx, ← exp_nat_mul, exp_le_exp, ha]
      --> ⊢ -(π / ((t * l) ^ 2 / π)) * ↑d ^ 2 ≤ ↑d.natAbs * -(π ^ 2 / (t * l) ^ 2)
      field_simp; /-> ⊢ -↑d ^ 2 ≤ -↑d.natAbs -/ exact neg_le_neg (by simpa using Int.cast_mono (R := ℝ) (Int.natAbs_le_self_sq d))
    rw [(g.summable.of_norm_bounded n).tsum_eq_add_tsum_ite 0, show F 0 = 1 by simp [F], add_sub_cancel_left]
    --> ⊢ ‖∑' (n : ℤ), if n = 0 then 0 else F n‖ ≤ 4 * x
    refine (tsum_of_norm_bounded (hasSum_ite_sub_hasSum g 0) fun d => by split_ifs; exacts [by simp, n d]).trans ?_
    --> ⊢ (1 - x)⁻¹ + (1 - x)⁻¹ * x - x ^ Int.natAbs 0 ≤ 4 * x
    have : 0 < 1 - x := by linarith
    simp; field_simp; /-> ⊢ 1 + x ≤ (1 - x) * (x * 4 + 1) -/ nlinarith
  rw [← e, ← Complex.ofReal_one, ← Complex.ofReal_sub, Complex.norm_real, norm_eq_abs] at b
  --> b : |√a * ∑' (d : ℤ), rexp (-t ^ 2 * (l * ↑d + y) ^ 2) - 1| ≤ 4 * x
  refine ⟨_, ?_, b.trans (by linarith)⟩
  --> ⊢ HasSum … (√π / l * (√a * ∑' (d : ℤ), rexp (-t ^ 2 * (l * ↑d + y) ^ 2)))
  have s : Summable fun d : ℤ => exp (-t ^ 2 * (l * d + y) ^ 2) := by
    by_contra h; rw [tsum_eq_zero_of_not_summable h] at b; simp at b; /-> h : ¬Summable fun d => rexp (-t ^ 2 * (l * ↑d + y) ^ 2);  b : 1 ≤ 4 * x  ⊢ False -/ linarith
  refine (congrArg (HasSum _ ·) ?_).mp (s.hasSum.mul_left t)
  --> ⊢ t * ∑' (b : ℤ), rexp (-t ^ 2 * (l * ↑b + y) ^ 2) = √π / l * …
  rw [← mul_assoc, ha, sqrt_div' _ pi_pos.le, sqrt_sq (by positivity)]; congr 1; /-> ⊢ t = √π / l * (t * l / √π) -/ field_simp
lemma g_taylor : ∃ C > 0, ∀ Z h : ℝ, |h| ≤ 2 → |exp (-(Z + h) ^ 2) - exp (-Z ^ 2) * (1 - 2 * Z * h + (2 * Z ^ 2 - 1) * h ^ 2)| ≤ C * |h| ^ 3 * exp (-Z ^ 2 / 4) := by
  refine ⟨2 * exp 100, by positivity, fun Z h k => ?_⟩
  --> Z h : ℝ;  k : |h| ≤ 2  ⊢ … ≤ 2 * rexp 100 * |h| ^ 3 * rexp (-Z ^ 2 / 4)
  have e (u : ℝ) : |exp u - (1 + u + u ^ 2 / 2)| ≤ |u| ^ 3 * exp |u| := by
    have := Complex.norm_exp_sub_sum_le_norm_mul_exp u 3
    --> this : ‖Complex.exp ↑u - ∑ m ∈ range 3, ↑u ^ m / ↑m.factorial‖ ≤ ‖↑u‖ ^ 3 * rexp ‖↑u‖
    simp [Finset.sum_range_succ] at this; rw [← norm_eq_abs, ← Complex.norm_real]; push_cast; /-> this : ‖Complex.exp ↑u - (1 + ↑u + ↑u ^ 2 / 2)‖ ≤ |u| ^ 3 * rexp |u|  ⊢ ‖Complex.exp ↑u - (1 + ↑u + ↑u ^ 2 / 2)‖ ≤ |u| ^ 3 * rexp |u| -/ exact this
  have b {h : ℝ} (k : |h| ≤ 2) : |2 * Z + h| ≤ 2 * |Z| + 2 := by grw [abs_add_le, k]; /-> ⊢ |2 * Z| + 2 ≤ 2 * |Z| + 2 -/ simp
  have c : 2 * |Z| + 2 ≤ exp (2 * |Z| + 2) := by linarith [add_one_le_exp (2 * |Z| + 2)]
  calc _ = |exp (-Z ^ 2) * (exp (-(h * (2 * Z + h))) - (1 + -(h * (2 * Z + h)) + (-(h * (2 * Z + h))) ^ 2 / 2) + h ^ 3 * (2 * Z + h / 2))| := by
        rw [show -(Z + h) ^ 2 = -Z ^ 2 + -(h * (2 * Z + h)) by ring, exp_add]; congr 1; /-> ⊢ rexp (-Z ^ 2) * rexp (-(h * (2 * Z + h))) - … = … -/ ring
    _ ≤ exp (-Z ^ 2) * ((|h| * exp (2 * |Z| + 2)) ^ 3 * exp (2 * (2 * |Z| + 2)) + |h| ^ 3 * exp (2 * |Z| + 2)) := amul (abs_exp _).le (by
        --> ⊢ |rexp (-(h * (2 * Z + h))) - (1 + -(h * (2 * Z + h)) + (-(h * (2 * Z + h))) ^ 2 / 2) + h ^ 3 * (2 * Z + h / 2)| ≤ (|h| * rexp (2 * |Z| + 2)) ^ 3 * rexp (2 * (2 * |Z| + 2)) + |h| ^ 3 * rexp (2 * |Z| + 2)
        grw [abs_add_le, e]; simp only [abs_neg, abs_mul, abs_pow]; gcongr; /-> ⊢ |2 * Z + h| ≤ rexp (2 * |Z| + 2) -/ exacts [(b k).trans c, b k, (b (by grw [abs_div, k]; simp)).trans c])
    _ = |h| ^ 3 * (exp (-Z ^ 2 + (3:ℕ) * (2 * |Z| + 2) + 2 * (2 * |Z| + 2)) + exp (-Z ^ 2 + (2 * |Z| + 2))) := by simp only [exp_add, exp_nat_mul]; /-> ⊢ rexp (-Z ^ 2) * ((|h| * (rexp (2 * |Z|) * rexp 2)) ^ 3 * rexp (2 * (2 * |Z| + 2)) + |h| ^ 3 * (rexp (2 * |Z|) * rexp 2)) = |h| ^ 3 * (rexp (-Z ^ 2) * (rexp (2 * |Z|) * rexp 2) ^ 3 * rexp (2 * (2 * |Z| + 2)) + rexp (-Z ^ 2) * (rexp (2 * |Z|) * rexp 2)) -/ ring
    _ ≤ |h| ^ 3 * (exp (100 + -Z ^ 2 / 4) + exp (100 + -Z ^ 2 / 4)) := by
        gcongr _ * (exp ?_ + exp ?_) <;> push_cast <;> linarith [sq_abs Z, sq_nonneg (|Z| - 7), abs_nonneg Z]
    _ = _ := by rw [exp_add]; /-> ⊢ |h| ^ 3 * (rexp 100 * rexp (-Z ^ 2 / 4) + rexp 100 * rexp (-Z ^ 2 / 4)) = … -/ ring
lemma avg_bd {t l c : ℝ} (t0 : 0 < t) (t1 : t ≤ 0.5) (l0 : 0 < l) (l1 : l ≤ 1.26) {f : ℤ → ℝ} (h : ∀ d, |f d| ≤ c * exp (-(t * l * d) ^ 2 / 4)) (M) : |t * avg M f| ≤ c * (4 * √π / l) := by
  obtain ⟨v, s, b⟩ := poisson (half_pos t0) (by linarith) l0 l1 0
  --> v : ℝ;  s : HasSum (fun d => t / 2 * rexp (-(t / 2) ^ 2 * (l * ↑d + 0) ^ 2)) (√π / l * v)
  --> b : |v - 1| ≤ 2e-8 * (t / 2) ^ 3
  have c0 : 0 ≤ c := by simpa using (abs_nonneg _).trans (h 0)
  have b : v ≤ 2 := by grw [t1] at b; /-> b : |v - 1| ≤ 2e-8 * (0.5 / 2) ^ 3 -/ linarith [le_of_abs_le b]
  calc _ ≤ 2 * c * avg M fun d => t / 2 * exp (-(t / 2) ^ 2 * (l * d + 0) ^ 2) := by
        simp only [avg, ← mul_div_assoc, abs_div, Nat.abs_cast, Finset.mul_sum]; gcongr
        --> ⊢ |∑ x ∈ range M, ∑ i ∈ range M, t * f (↑x - ↑i)| ≤ ∑ x ∈ range M, ∑ i ∈ range M, 2 * c * (t / 2 * rexp (-(t / 2) ^ 2 * (l * ↑(↑x - ↑i) + 0) ^ 2))
        grw [Finset.abs_sum_le_sum_abs]; gcongr; grw [Finset.abs_sum_le_sum_abs]; gcongr
        --> a✝¹ : i✝ ∈ range M;  i : ℕ;  a✝ : i ∈ range M
        --> ⊢ |t * f (↑i✝ - ↑i)| ≤ 2 * c * (t / 2 * rexp (-(t / 2) ^ 2 * (l * ↑(↑i✝ - ↑i) + 0) ^ 2))
        exact (amul (abs_of_pos t0).le (h _)).trans_eq (by ring_nf)
    _ ≤ _ := by grw [avg_le s fun _ => by positivity, b]; apply le_of_eq; /-> ⊢ 2 * c * (√π / l * 2) = c * (4 * √π / l) -/ ring
def Phi (l t : ℝ) (M : ℕ) (y : ℝ) := avg M fun d => t * exp (-t ^ 2 * (l * d + y) ^ 2)
lemma Phi_exp {l : ℝ} (l0 : 0 < l) (l1 : l ≤ 1.26) : ∃ C, ∀ t ∈ Set.Ioc 0 0.5, ∀ M, ∃ a b, |a| ≤ C ∧ |b| ≤ C ∧ ∀ y, |y| ≤ 4 → |Phi l t M y - (a + t ^ 2 * b * y ^ 2)| ≤ C * t ^ 3 := by
  obtain ⟨C, C0, h⟩ := g_taylor
  --> C : ℝ;  C0 : C > 0
  --> h : ∀ (Z h : ℝ), |h| ≤ 2 → |rexp (-(Z + h) ^ 2) - rexp (-Z ^ 2) * (1 - 2 * Z * h + (2 * Z ^ 2 - 1) * h ^ 2)| ≤ C * |h| ^ 3 * rexp (-Z ^ 2 / 4)
  refine ⟨(C * 4 ^ 3 + 3) * (4 * √π / l), fun t ⟨t0, t1⟩ M => ?_⟩
  --> t : ℝ;  x✝ : t ∈ Set.Ioc 0 0.5;  M : ℕ;  t0 : 0 < t;  t1 : t ≤ 0.5
  --> ⊢ ∃ a b, |a| ≤ (C * 4 ^ 3 + 3) * (4 * √π / l) ∧ |b| ≤ (C * 4 ^ 3 + 3) * (4 * √π / l) ∧ ∀ (y : ℝ), |y| ≤ 4 → … ≤ (C * 4 ^ 3 + 3) * (4 * √π / l) * t ^ 3
  have b (Z u : ℝ) (h : |u| ≤ 2 * Z ^ 2 + 1) : |u * exp (-Z ^ 2)| ≤ (C * 4 ^ 3 + 3) * exp (-Z ^ 2 / 4) := by
    rw [show -Z ^ 2 / 4 = 3 / 4 * Z ^ 2 + -Z ^ 2 by ring, exp_add, ← mul_assoc]
    --> ⊢ |u * rexp (-Z ^ 2)| ≤ (C * 4 ^ 3 + 3) * rexp (3 / 4 * Z ^ 2) * rexp (-Z ^ 2)
    exact amul (by grw [← C0.le, ← add_one_le_exp]; nlinarith) (abs_exp _).le
  refine ⟨_, _, avg_bd t0 t1 l0 l1 (fun d => b _ 1 (by simp [sq_nonneg])) M, avg_bd t0 t1 l0 l1 (fun d => b _ (2 * (t * l * d) ^ 2 - 1) ((abs_sub _ _).trans (by rw [abs_of_nonneg (by positivity), abs_one]))) M, fun y hy => ?_⟩
  --> y : ℝ;  hy : |y| ≤ 4
  --> ⊢ |Phi l t M y - ((t * avg M fun d => 1 * rexp (-(t * l * ↑d) ^ 2)) + t ^ 2 * (t * avg M fun d => (2 * (t * l * ↑d) ^ 2 - 1) * rexp (-(t * l * ↑d) ^ 2)) * y ^ 2)| ≤ …
  have k := amul (abs_of_pos t0).le hy
  --> k : |t * y| ≤ t * 4
  refine le_trans (congrArg _ ?_).le ((avg_bd t0 t1 l0 l1 (fun d => h _ (t * y) (by linarith)) M).trans (by grw [k]; field_simp; /-> ⊢ C * 4 ^ 3 ≤ C * 4 ^ 3 + 3 -/ linarith))
  --> ⊢ … = t * avg M fun d => rexp (-(t * l * ↑d + t * y) ^ 2) - rexp (-(t * l * ↑d) ^ 2) * (1 - 2 * (t * l * ↑d) * (t * y) + (2 * (t * l * ↑d) ^ 2 - 1) * (t * y) ^ 2)
  have z : avg M (fun d => d * exp (-(t * l * d) ^ 2)) = 0 := by
    rw [← neg_eq_self, avg, ← neg_div]; nth_rw 1 [Finset.sum_comm]; simp only [← Finset.sum_neg_distrib]; congr! 3; push_cast; /-> a✝¹ : x✝¹ ∈ range M;  a✝ : x✝ ∈ range M  ⊢ -((↑x✝ - ↑x✝¹) * rexp (-(t * l * (↑x✝ - ↑x✝¹)) ^ 2)) = (↑x✝¹ - ↑x✝) * rexp (-(t * l * (↑x✝¹ - ↑x✝)) ^ 2) -/ ring_nf
  rw [← add_zero (Phi ..), ← mul_zero (2 * t ^ 3 * l * y), ← z]
  --> ⊢ (Phi l t M y + 2 * t ^ 3 * l * y * avg M fun d => ↑d * rexp (-(t * l * ↑d) ^ 2)) - … = …
  simp only [Phi, avg, Finset.sum_div, Finset.mul_sum, Finset.sum_mul, ← Finset.sum_add_distrib, ← Finset.sum_sub_distrib]; congr! 2; /-> a✝¹ : x✝¹ ∈ range M;  a✝ : x✝ ∈ range M  ⊢ (long) -/ ring_nf
variable {μ : Measure (ℝ × ℝ)} [IsProbabilityMeasure μ]
lemma Phi_le {t l : ℝ} (t0 : 0 < t) (t1 : t ≤ 0.5) (l0 : 0 < l) (l1 : l ≤ 1.26) (M y) : |Phi l t M y| ≤ √π / l * (1 + 2e-8 * t ^ 3) := by
  obtain ⟨v, s, b⟩ := poisson t0 t1 l0 l1 y
  --> v : ℝ;  s : HasSum (fun d => t * rexp (-t ^ 2 * (l * ↑d + y) ^ 2)) (√π / l * v)
  --> b : |v - 1| ≤ 2e-8 * t ^ 3
  grw [abs_of_nonneg (by unfold Phi avg; positivity), Phi, avg_le s fun _ => by positivity]; gcongr; /-> ⊢ v ≤ 1 + 2e-8 * t ^ 3 -/ linarith [le_of_abs_le b]
@[fun_prop] lemma Phi_m (l t M) : Measurable (Phi l t M) := by unfold Phi avg; /-> ⊢ Measurable fun y => (∑ m ∈ range M, ∑ k ∈ range M, (fun d => t * rexp (-t ^ 2 * (l * ↑d + y) ^ 2)) (↑m - ↑k)) / ↑M -/ fun_prop
lemma Phi_lim {t l : ℝ} (t0 : 0 < t) (t1 : t ≤ 0.5) (l0 : 0 < l) (l1 : l ≤ 1.26) : ∃ v, Tendsto (fun M => ∫ p, Phi l t M (p.1 - p.2) ∂μ) atTop (𝓝 (√π / l * v)) ∧ |v - 1| ≤ 2e-8 * t ^ 3 := by
  choose v s b using poisson t0 t1 l0 l1
  --> v : ℝ → ℝ;  s : ∀ (y : ℝ), HasSum (fun d => t * rexp (-t ^ 2 * (l * ↑d + y) ^ 2)) (√π / l * v y)
  --> b : ∀ (y : ℝ), |v y - 1| ≤ 2e-8 * t ^ 3
  have m : Measurable v := by
    convert (measurable_of_tendsto_metrizable (Phi_m l t) (tendsto_pi_nhds.2 fun y => avg_lim (s y))).div_const (√π / l) using 2; /-> ⊢ v x✝ = √π / l * v x✝ / (√π / l) -/ field_simp
  refine ⟨∫ p, v (p.1 - p.2) ∂μ, ?_, ?_⟩
  --> ⊢ Tendsto … atTop (𝓝 (√π / l * ∫ (p : ℝ × ℝ), v (p.1 - p.2) ∂μ))
  · rw [← integral_const_mul]
    --> ⊢ Tendsto … atTop (𝓝 (∫ (a : ℝ × ℝ), √π / l * v (a.1 - a.2) ∂μ))
    exact tendsto_integral_of_dominated_convergence _ (fun _ => Measurable.aestronglyMeasurable (by fun_prop)) (integrable_const _) (fun _ => .of_forall fun _ => Phi_le t0 t1 l0 l1 _ _) (.of_forall fun _ => avg_lim (s _))
  --> ⊢ |∫ (p : ℝ × ℝ), v (p.1 - p.2) ∂μ - 1| ≤ 2e-8 * t ^ 3
  have i : Integrable (fun p => v (p.1 - p.2) - 1) μ := Bd.int ⟨_, fun _ => b _⟩ (by fun_prop)
  have := norm_integral_le_of_norm_le_const (μ := μ) (f := fun p => v (p.1 - p.2) - 1) (.of_forall fun _ => b _)
  --> this : ‖∫ (x : ℝ × ℝ), v (x.1 - x.2) - 1 ∂μ‖ ≤ 2e-8 * t ^ 3 * μ.real Set.univ
  rw [integral_sub (integrable_add_const_iff.1 i) (by simp)] at this; /-> this : ‖∫ (a : ℝ × ℝ), v (a.1 - a.2) ∂μ - ∫ (a : ℝ × ℝ), 1 ∂μ‖ ≤ 2e-8 * t ^ 3 * μ.real Set.univ -/ simpa using this
structure Fam (μ : Measure ℝ) (m : ℝ) : Prop where
  p : IsProbabilityMeasure μ
  b : ∀ᵐ y ∂μ, |y| ≤ 2
  m : ∫ y, y ∂μ = m
lemma Fam.exp {μ ν m k} (h : Fam μ m) (h' : Fam ν k) {f : ℝ → ℝ} (mf : Measurable f) (bf : Bd f) {a b c : ℝ} (l : ∀ y, |y| ≤ 4 → |f y - (a + b * y ^ 2)| ≤ c) :
    |(∫ p, f (p.1 - p.2) ∂μ.prod ν) - (a + b * ((∫ y, y ^ 2 ∂μ) + (∫ y, y ^ 2 ∂ν) - 2 * m * k))| ≤ c := by
  have := h.p; have := h'.p
  --> this✝ : IsProbabilityMeasure μ;  this : IsProbabilityMeasure ν
  have i {μ m} (h : Fam μ m) : MemLp (fun y => y) 2 μ := have := h.p; .of_bound (by fun_prop) _ h.b
  have u := (i h).comp_fst ν; have v := (i h').comp_snd μ
  --> u : MemLp (fun x => x.1) 2 (μ.prod ν);  v : MemLp (fun x => x.2) 2 (μ.prod ν)
  have w : Integrable (fun p => (p.1 - p.2) ^ 2) (μ.prod ν) := (u.sub v).integrable_sq
  have := norm_integral_le_of_norm_le_const (μ := μ.prod ν) (f := fun p => f (p.1 - p.2) - (a + b * (p.1 - p.2) ^ 2)) (((Measure.quasiMeasurePreserving_fst.ae h.b).and (Measure.quasiMeasurePreserving_snd.ae h'.b)).mono fun p h => l _ (by linarith [abs_sub p.1 p.2, h.1, h.2]))
  --> this : ‖∫ (x : ℝ × ℝ), f (x.1 - x.2) - (a + b * (x.1 - x.2) ^ 2) ∂μ.prod ν‖ ≤ c * (μ.prod ν).real Set.univ
  rw [integral_sub ((bf.comp _).int (by fun_prop)) ((integrable_const a).fun_add (w.const_mul b)), integral_add (by simp) (w.const_mul b), integral_const_mul] at this
  --> this : ‖∫ (a : ℝ × ℝ), f (a.1 - a.2) ∂μ.prod ν - (∫ (a_1 : ℝ × ℝ), a ∂μ.prod ν + b * ∫ (a : ℝ × ℝ), (a.1 - a.2) ^ 2 ∂μ.prod ν)‖ ≤ c * (μ.prod ν).real Set.univ
  simp only [sub_sq'] at this
  --> this : ‖… - (∫ (a_1 : ℝ × ℝ), a ∂μ.prod ν + b * ∫ (a : ℝ × ℝ), a.1 ^ 2 + a.2 ^ 2 - 2 * a.1 * a.2 ∂μ.prod ν)‖ ≤ c * (μ.prod ν).real Set.univ
  rw [integral_sub (u.integrable_sq.fun_add v.integrable_sq) (by exact (u.const_mul 2).integrable_mul v), integral_add u.integrable_sq v.integrable_sq, integral_prod_mul (fun y : ℝ => 2 * y) (fun y => y), integral_fun_fst fun y : ℝ => y ^ 2, integral_fun_snd fun y : ℝ => y ^ 2, integral_const_mul, h.m, h'.m] at this
  --> this : ‖… - (∫ (a_1 : ℝ × ℝ), a ∂μ.prod ν + b * (ν.real Set.univ • ∫ (x : ℝ), x ^ 2 ∂μ + μ.real Set.univ • ∫ (y : ℝ), y ^ 2 ∂ν - 2 * m * k))‖ ≤ c * (μ.prod ν).real Set.univ
  simpa using this
def aL (a : ℕ) : ℝ := if a < 2 then 1.26 else 5000 / 3969
lemma aL0 (a) : 0 < aL a := by unfold aL; /-> ⊢ 0 < if a < 2 then 1.26 else 5000 / 3969 -/ positivity
lemma aL1 (a) : aL a ≤ 1.26 := by unfold aL; /-> ⊢ (if a < 2 then 1.26 else 5000 / 3969) ≤ 1.26 -/ split_ifs <;> norm_num
lemma aL2 (a) : 1.2597 ≤ aL a := by unfold aL; /-> ⊢ 1.2597 ≤ if a < 2 then 1.26 else 5000 / 3969 -/ split_ifs <;> norm_num
def MM (k : ℕ) (a : Fin 3) := (k + 1) * if a.1 < 2 then 250000 else 250047
lemma MM_lim (a) : Tendsto (MM · a) atTop atTop := tendsto_atTop_mono (fun k => by unfold MM id; split_ifs <;> omega) tendsto_id
def cg : Fin 3 → ℝ := ![1, 1, -2]
def Tot (F : Fin 3 → Fin 3 → Measure ℝ) (k : ℕ) (t : ℝ) := (∑ s, ∑ u, cg s * cg u * ∏ a : Fin 3, ∫ p, Phi (aL a) t (MM k a) (p.1 - p.2) ∂(F s a).prod (F u a)) / t ^ 3
def Ex3 {α : Type} (t f c d : α → ℝ) := ∃ e, Bd c ∧ Bd d ∧ Bd e ∧ ∀ p, f p = c p + t p ^ 2 * d p + t p ^ 3 * e p
lemma Ex3.mul {α : Type} {t f c d f' c' d' : α → ℝ} (b : Bd t) : Ex3 t f c d → Ex3 t f' c' d' → Ex3 t (fun p => f p * f' p) (fun p => c p * c' p) fun p => c p * d' p + d p * c' p :=
  fun ⟨_, c, d, e, h⟩ ⟨_, c', d', e', h'⟩ => ⟨_, c.mul c', (c.mul d').add (d.mul c'), ((c.mul e').add (e.mul c')).add (b.mul ((d.add (b.mul e)).mul (d'.add (b.mul e')))), fun p => by simp only [h, h']; /-> ⊢ (c✝ p + t p ^ 2 * d✝ p + t p ^ 3 * w✝¹ p) * (c'✝ p + t p ^ 2 * d'✝ p + t p ^ 3 * w✝ p) = c✝ p * c'✝ p + t p ^ 2 * (c✝ p * d'✝ p + d✝ p * c'✝ p) + t p ^ 3 * (c✝ p * w✝ p + w✝¹ p * c'✝ p + t p * ((d✝ p + t p * w✝¹ p) * (d'✝ p + t p * w✝ p))) -/ ring⟩
theorem Tot_lim {F : Fin 3 → Fin 3 → _} (h : ∀ s a, Fam (F s a) (aL a * ![1 / 4, 3 / 4, 1 / 2] s)) : ∃ v ≤ 2e-6, Tendsto (fun k => ∫ t in Set.Ioc 0 0.5, Tot F k t) atTop (𝓝 v) := by
  have pr (s a) := (h s a).p
  --> pr : ∀ (s a : Fin 3), IsProbabilityMeasure (F s a)
  obtain ⟨B, hB⟩ : Bd fun p : ℕ × Set.Ioc (0:ℝ) 0.5 => Tot F p.1 p.2 := by
    choose C hC using fun a : Fin 3 => Phi_exp (aL0 a) (aL1 a)
    --> C : Fin 3 → ℝ
    --> hC : ∀ (a : Fin 3), ∀ t ∈ Set.Ioc 0 0.5, ∀ (M : ℕ), ∃ a_2 b, |a_2| ≤ C a ∧ |b| ≤ C a ∧ ∀ (y : ℝ), |y| ≤ 4 → |Phi (aL ↑a) t M y - (a_2 + t ^ 2 * b * y ^ 2)| ≤ C a * t ^ 3
    choose c d hc hd l using fun a (p : ℕ × Set.Ioc (0:ℝ) 0.5) => hC a p.2 p.2.2 (MM p.1 a)
    --> c d : Fin 3 → ℕ × ↑(Set.Ioc 0 0.5) → ℝ;  hc : ∀ (a : Fin 3) (p : ℕ × ↑(Set.Ioc 0 0.5)), |c a p| ≤ C a
    --> hd : ∀ (a : Fin 3) (p : ℕ × ↑(Set.Ioc 0 0.5)), |d a p| ≤ C a
    --> l : ∀ (a : Fin 3) (p : ℕ × ↑(Set.Ioc 0 0.5)) (y : ℝ), |y| ≤ 4 → |Phi (aL ↑a) (↑p.2) (MM p.1 a) y - (c a p + ↑p.2 ^ 2 * d a p * y ^ 2)| ≤ C a * ↑p.2 ^ 3
    obtain ⟨m, hm⟩ : ∃ m : Fin 3 → Fin 3 → Fin 3 → ℝ, ∀ s u a, m s u a = (∫ y, y ^ 2 ∂F s a) + (∫ y, y ^ 2 ∂F u a) - 2 * (aL a * ![1 / 4, 3 / 4, 1 / 2] s) * (aL a * ![1 / 4, 3 / 4, 1 / 2] u) := ⟨_, fun _ _ _ => rfl⟩
    have k (s u a : Fin 3) : Ex3 (fun p : ℕ × Set.Ioc (0:ℝ) 0.5 => p.2) (fun p => ∫ q, Phi (aL a) p.2 (MM p.1 a) (q.1 - q.2) ∂(F s a).prod (F u a)) (c a) fun p => d a p * m s u a := by
      refine ⟨fun p => ((∫ q, Phi (aL a) p.2 (MM p.1 a) (q.1 - q.2) ∂(F s a).prod (F u a)) - (c a p + p.2 ^ 2 * d a p * m s u a)) / p.2 ^ 3, ⟨_, hc a⟩, .mul ⟨_, hd a⟩ (.const _), ⟨C a, fun p => ?_⟩, fun p => ?_⟩ <;> have t0 := p.2.2.1
      --> p : ℕ × ↑(Set.Ioc 0 0.5);  t0 : 0 < ↑p.2
      --> ⊢ |(fun p => (… - (c a p + ↑p.2 ^ 2 * d a p * m s u a)) / ↑p.2 ^ 3) p| ≤ C a
      · rw [abs_div, abs_of_pos (pow_pos t0 3), div_le_iff₀ (by positivity), hm]
        --> ⊢ |… - (c a p + ↑p.2 ^ 2 * d a p * (∫ (y : ℝ), y ^ 2 ∂F s a + ∫ (y : ℝ), y ^ 2 ∂F u a - 2 * (aL ↑a * ![1 / 4, 3 / 4, 1 / 2] s) * (aL ↑a * ![1 / 4, 3 / 4, 1 / 2] u)))| ≤ C a * ↑p.2 ^ 3
        exact (h s a).exp (h u a) (Phi_m ..) ⟨_, Phi_le t0 p.2.2.2 (aL0 a) (aL1 a) _⟩ (l a p)
      --> p : ℕ × ↑(Set.Ioc 0 0.5);  t0 : 0 < ↑p.2
      --> ⊢ … p = c a p + (fun p => ↑p.2) p ^ 2 * (fun p => d a p * m s u a) p + (fun p => ↑p.2) p ^ 3 * (fun p => (∫ (q : ℝ × ℝ), Phi (aL ↑a) (↑p.2) (MM p.1 a) (q.1 - q.2) ∂(F s a).prod (F u a) - (c a p + ↑p.2 ^ 2 * d a p * m s u a)) / ↑p.2 ^ 3) p
      dsimp only; rw [mul_div_cancel₀ _ (by positivity)]; /-> ⊢ … = c a p + ↑p.2 ^ 2 * (d a p * m s u a) + … -/ ring
    have b : Bd fun p : ℕ × Set.Ioc (0:ℝ) 0.5 => p.2.1 := ⟨_, fun p => (abs_of_pos p.2.2.1).trans_le p.2.2.2⟩
    choose e _ _ be he using fun s u => ((k s u 0).mul b (k s u 1)).mul b (k s u 2)
    --> e : Fin 3 → Fin 3 → ℕ × ↑(Set.Ioc 0 0.5) → ℝ
    --> h✝¹ : ∀ (s u : Fin 3), Bd fun p => c 0 p * c 1 p * c 2 p
    --> h✝ : ∀ (s u : Fin 3), Bd fun p => c 0 p * c 1 p * (d 2 p * m s u 2) + (c 0 p * (d 1 p * m s u 1) + d 0 p * m s u 0 * c 1 p) * c 2 p
    --> be : ∀ (s u : Fin 3), Bd (e s u)
    convert Bd.sum .univ fun s => Bd.sum .univ fun u => (Bd.const (cg s * cg u)).mul (be s u) using 2 with p
    --> p : ℕ × ↑(Set.Ioc 0 0.5)  ⊢ Tot F p.1 ↑p.2 = ∑ k, ∑ k_1, cg k * cg k_1 * e k k_1 p
    dsimp only at he
    rw [Tot, div_eq_iff (pow_pos p.2.2.1 3).ne']; simp only [Fin.prod_univ_three, he]
    --> ⊢ ∑ x, ∑ x_1, cg x * cg x_1 * (c 0 p * c 1 p * c 2 p + ↑p.2 ^ 2 * (c 0 p * c 1 p * (d 2 p * m x x_1 2) + (c 0 p * (d 1 p * m x x_1 1) + d 0 p * m x x_1 0 * c 1 p) * c 2 p) + ↑p.2 ^ 3 * e x x_1 p) = (∑ k, ∑ k_1, cg k * cg k_1 * e k k_1 p) * ↑p.2 ^ 3
    simp only [Fin.sum_univ_three, hm, cg, Matrix.cons_val]; ring
  have L (t : ℝ) (ht : t ∈ Set.Ioc 0 0.5) : ∃ v, |v| ≤ 4e-6 ∧ Tendsto (Tot F · t) atTop (𝓝 v) := by
    obtain ⟨t0, t1⟩ := ht
    --> t0 : 0 < t;  t1 : t ≤ 0.5
    choose v l b using fun s u (a : Fin 3) => Phi_lim (μ := (F s a).prod (F u a)) t0 t1 (aL0 a) (aL1 a)
    --> v : Fin 3 → Fin 3 → Fin 3 → ℝ
    --> l : ∀ (s u a : Fin 3), Tendsto (fun M => ∫ (p : ℝ × ℝ), Phi (aL ↑a) t M (p.1 - p.2) ∂(F s a).prod (F u a)) atTop (𝓝 (√π / aL ↑a * v s u a))
    --> b : ∀ (s u a : Fin 3), |v s u a - 1| ≤ 2e-8 * t ^ 3
    refine ⟨_, ?_, .div_const (tendsto_finset_sum _ fun s _ => tendsto_finset_sum _ fun u _ => .const_mul _ (tendsto_finset_prod _ fun a _ => (l s u a).comp (MM_lim a))) _⟩
    --> ⊢ |(∑ c, ∑ c_1, cg c * cg c_1 * ∏ c_2, √π / aL ↑c_2 * v c c_1 c_2) / t ^ 3| ≤ 4e-6
    have c (s u a) : |v s u a| ≤ 1.1 := by have := b s u a; grw [t1] at this; clear * - this; /-> this : |v s u a - 1| ≤ 2e-8 * 0.5 ^ 3 -/ grind
    have e (s u) : |∏ a, v s u a - 1| ≤ 7e-8 * t ^ 3 := by
      refine le_trans (congrArg _ ?_).le ((abs_add_three ..).trans ((add_le_add_three (b s u 0) (amul (b s u 1) (c s u 0)) (amul (amul (b s u 2) (c s u 0)) (c s u 1))).trans (by linarith [pow_pos t0 3])))
      --> ⊢ ∏ a, v s u a - 1 = v s u 0 - 1 + (v s u 1 - 1) * v s u 0 + (v s u 2 - 1) * v s u 0 * v s u 1
      rw [Fin.prod_univ_three]; /-> ⊢ v s u 0 * v s u 1 * v s u 2 - 1 = v s u 0 - 1 + (v s u 1 - 1) * v s u 0 + (v s u 2 - 1) * v s u 0 * v s u 1 -/ ring
    simp only [Finset.prod_mul_distrib, mul_left_comm _ (∏ a : Fin 3, √π / aL a), ← Finset.mul_sum]
    --> ⊢ |((∏ x, √π / aL ↑x) * ∑ i, ∑ i_1, cg i * cg i_1 * ∏ x, v i i_1 x) / t ^ 3| ≤ 4e-6
    rw [abs_div, abs_of_pos (pow_pos t0 3), div_le_iff₀ (by positivity)]
    --> ⊢ |(∏ x, √π / aL ↑x) * ∑ i, ∑ i_1, cg i * cg i_1 * ∏ x, v i i_1 x| ≤ 4e-6 * t ^ 3
    refine (amul (c := 3) (d := 16 * 7e-8 * t ^ 3) ?_ ?_).trans (by linarith [pow_pos t0 3])
    --> ⊢ |∏ x, √π / aL ↑x| ≤ 3
    · norm_num [aL, Fin.prod_univ_three, abs_div, abs_of_nonneg (sqrt_nonneg π)]
      --> ⊢ √π ^ 3 / 2 ≤ 3
      grw [show √π ≤ 1.8 from sqrt_le_iff.2 ⟨by norm_num, by linarith [pi_lt_d2]⟩]; /-> ⊢ 1.8 ^ 3 / 2 ≤ 3 -/ norm_num
    --> ⊢ |∑ i, ∑ i_1, cg i * cg i_1 * ∏ x, v i i_1 x| ≤ 16 * 7e-8 * t ^ 3
    simp only [Fin.forall_fin_succ, abs_le] at e; simp at e; casesm* _ ∧ _
    --> left✝⁸ : 1 ≤ ∏ a, v 0 0 a + 7e-8 * t ^ 3;  right✝⁸ : ∏ a, v 0 0 a ≤ 7e-8 * t ^ 3 + 1
    --> left✝⁷ : 1 ≤ ∏ x, v 0 1 x + 7e-8 * t ^ 3;  right✝⁷ : ∏ x, v 0 1 x ≤ 7e-8 * t ^ 3 + 1
    --> left✝⁶ : 1 ≤ ∏ x, v 0 2 x + 7e-8 * t ^ 3;  right✝⁶ : ∏ x, v 0 2 x ≤ 7e-8 * t ^ 3 + 1
    --> left✝⁵ : 1 ≤ ∏ x, v 1 0 x + 7e-8 * t ^ 3;  right✝⁵ : ∏ x, v 1 0 x ≤ 7e-8 * t ^ 3 + 1
    --> left✝⁴ : 1 ≤ ∏ x, v 2 0 x + 7e-8 * t ^ 3;  right✝⁴ : ∏ x, v 2 0 x ≤ 7e-8 * t ^ 3 + 1
    --> left✝³ : 1 ≤ ∏ x, v 1 1 x + 7e-8 * t ^ 3;  right✝³ : ∏ x, v 1 1 x ≤ 7e-8 * t ^ 3 + 1
    --> left✝² : 1 ≤ ∏ x, v 1 2 x + 7e-8 * t ^ 3;  right✝² : ∏ x, v 1 2 x ≤ 7e-8 * t ^ 3 + 1
    --> left✝¹ : 1 ≤ ∏ x, v 2 1 x + 7e-8 * t ^ 3;  right✝¹ : ∏ x, v 2 1 x ≤ 7e-8 * t ^ 3 + 1
    --> left✝ : 1 ≤ ∏ x, v 2 2 x + 7e-8 * t ^ 3;  right✝ : ∏ x, v 2 2 x ≤ 7e-8 * t ^ 3 + 1
    simp [Fin.sum_univ_three, cg, abs_le]; /-> ⊢ -(16 * 7e-8 * t ^ 3) ≤ ∏ x, v 0 0 x + ∏ x, v 0 1 x + -(2 * ∏ x, v 0 2 x) + (∏ x, v 1 0 x + ∏ x, v 1 1 x + -(2 * ∏ x, v 1 2 x)) + (-(2 * ∏ x, v 2 0 x) + -(2 * ∏ x, v 2 1 x) + 2 * 2 * ∏ x, v 2 2 x) ∧ ∏ x, v 0 0 x + ∏ x, v 0 1 x + -(2 * ∏ x, v 0 2 x) + (∏ x, v 1 0 x + ∏ x, v 1 1 x + -(2 * ∏ x, v 1 2 x)) + (-(2 * ∏ x, v 2 0 x) + -(2 * ∏ x, v 2 1 x) + 2 * 2 * ∏ x, v 2 2 x) ≤ 16 * 7e-8 * t ^ 3 -/ constructor <;> linarith
  choose! v b l using L
  --> v : ℝ → ℝ;  b : ∀ t ∈ Set.Ioc 0 0.5, |v t| ≤ 4e-6
  --> l : ∀ t ∈ Set.Ioc 0 0.5, Tendsto (fun x => Tot F x t) atTop (𝓝 (v t))
  refine ⟨∫ t in Set.Ioc 0 0.5, v t, le_of_abs_le ((norm_setIntegral_le_of_norm_le_const (f := v) (by simp) b).trans (by norm_num)), ?_⟩
  --> ⊢ Tendsto (fun k => ∫ (t : ℝ) in Set.Ioc 0 0.5, Tot F k t) atTop (𝓝 (∫ (t : ℝ) in Set.Ioc 0 0.5, v t))
  refine tendsto_integral_of_dominated_convergence (fun _ => B) (fun k => Measurable.aestronglyMeasurable ?_) (integrable_const _) (fun k => ae_restrict_of_forall_mem measurableSet_Ioc fun t ht => hB (k, ⟨t, ht⟩)) (ae_restrict_of_forall_mem measurableSet_Ioc l)
  --> k : ℕ  ⊢ Measurable (Tot F k)
  exact .div (Finset.measurable_sum _ fun _ _ => Finset.measurable_sum _ fun _ _ => .const_mul (Finset.measurable_prod _ fun _ _ => meas_int (by unfold Phi avg; fun_prop)) _) (by fun_prop)
end Wig
end

/-! ## UU -/
open MeasureTheory Filter Topology Real ProbabilityTheory Matrix
noncomputable section
namespace Wig
def q2 (s : ℝ) := max s 0 ^ 2
lemma q2_d (s) : HasDerivAt q2 (2 * max s 0) s := …  -- left out, as it's proved elsewhere
@[fun_prop] lemma q2_cd : ContDiff ℝ 1 q2 := contDiff_one_iff_deriv.2 ⟨fun s => (q2_d s).differentiableAt, by rw [deriv_eq q2_d]; /-> ⊢ Continuous fun x => 2 * max x 0 -/ fun_prop⟩
@[fun_prop] lemma q2_m : Measurable q2 := q2_cd.continuous.measurable
def stp (s : ℝ) := q2 s * (3 - 2 * s) + q2 (s - 1) * (1 + 2 * s)
def stp' (s : ℝ) := 6 * max (s * (1 - s)) 0
lemma stp_c (s : ℝ) : (s ≤ 0 ∧ stp s = 0 ∧ stp' s = 0) ∨ (0 < s ∧ s < 1 ∧ stp s = s ^ 2 * (3 - 2 * s) ∧ stp' s = 6 * (s * (1 - s))) ∨ (1 ≤ s ∧ stp s = 1 ∧ stp' s = 0) := by
  unfold stp stp' q2
  --> ⊢ s ≤ 0 ∧ max s 0 ^ 2 * (3 - 2 * s) + max (s - 1) 0 ^ 2 * (1 + 2 * s) = 0 ∧ 6 * max (s * (1 - s)) 0 = 0 ∨ 0 < s ∧ s < 1 ∧ max s 0 ^ 2 * (3 - 2 * s) + max (s - 1) 0 ^ 2 * (1 + 2 * s) = s ^ 2 * (3 - 2 * s) ∧ 6 * max (s * (1 - s)) 0 = 6 * (s * (1 - s)) ∨ 1 ≤ s ∧ max s 0 ^ 2 * (3 - 2 * s) + max (s - 1) 0 ^ 2 * (1 + 2 * s) = 1 ∧ 6 * max (s * (1 - s)) 0 = 0
  rcases le_or_gt s 0 with h | h
  --> h : s ≤ 0
  · left; simp [h, show s ≤ 1 by linarith]; /-> ⊢ s * (1 - s) ≤ 0 -/ nlinarith
  --> h : 0 < s
  right; rcases lt_or_ge s 1 with k | k
  --> k : s < 1
  --> ⊢ 0 < s ∧ s < 1 ∧ max s 0 ^ 2 * (3 - 2 * s) + max (s - 1) 0 ^ 2 * (1 + 2 * s) = s ^ 2 * (3 - 2 * s) ∧ 6 * max (s * (1 - s)) 0 = 6 * (s * (1 - s)) ∨ 1 ≤ s ∧ max s 0 ^ 2 * (3 - 2 * s) + max (s - 1) 0 ^ 2 * (1 + 2 * s) = 1 ∧ 6 * max (s * (1 - s)) 0 = 0
  · left; /-> ⊢ 0 < s ∧ s < 1 ∧ max s 0 ^ 2 * (3 - 2 * s) + max (s - 1) 0 ^ 2 * (1 + 2 * s) = s ^ 2 * (3 - 2 * s) ∧ 6 * max (s * (1 - s)) 0 = 6 * (s * (1 - s)) -/ simp [h, k, h.le, k.le]
  --> k : 1 ≤ s
  --> ⊢ 0 < s ∧ s < 1 ∧ max s 0 ^ 2 * (3 - 2 * s) + max (s - 1) 0 ^ 2 * (1 + 2 * s) = s ^ 2 * (3 - 2 * s) ∧ 6 * max (s * (1 - s)) 0 = 6 * (s * (1 - s)) ∨ 1 ≤ s ∧ max s 0 ^ 2 * (3 - 2 * s) + max (s - 1) 0 ^ 2 * (1 + 2 * s) = 1 ∧ 6 * max (s * (1 - s)) 0 = 0
  right; simp [k, h.le]; /-> ⊢ s ^ 2 * (3 - 2 * s) + (s - 1) ^ 2 * (1 + 2 * s) = 1 ∧ s * (1 - s) ≤ 0 -/ constructor <;> nlinarith
lemma stp_d (s) : HasDerivAt stp (stp' s) s := by
  have i := (hasDerivAt_id' s).const_mul 2
  --> i : HasDerivAt (fun y => 2 * y) (2 * 1) s
  refine (((q2_d s).fun_mul (i.const_sub 3)).fun_add (((q2_d _).comp_sub_const s 1).fun_mul (i.const_add 1))).congr_deriv ?_
  --> ⊢ 2 * max s 0 * (3 - 2 * s) + q2 s * -(2 * 1) + (2 * max (s - 1) 0 * (1 + 2 * s) + q2 (s - 1) * (2 * 1)) = stp' s
  unfold q2; /-> ⊢ 2 * max s 0 * (3 - 2 * s) + max s 0 ^ 2 * -(2 * 1) + (2 * max (s - 1) 0 * (1 + 2 * s) + max (s - 1) 0 ^ 2 * (2 * 1)) = stp' s -/ rcases stp_c s with ⟨a, -, b⟩ | ⟨a, c, -, b⟩ | ⟨a, -, b⟩ <;> simp only [b, max_def] <;> split_ifs <;> nlinarith
def chi (w : ℝ) := stp ((0.6298 - w) / 0.0128) + stp ((0.6298 + w) / 0.0128) - 1
def chi' (w : ℝ) := (stp' ((0.6298 + w) / 0.0128) - stp' ((0.6298 - w) / 0.0128)) / 0.0128
lemma chi_d (w) : HasDerivAt chi (chi' w) w :=
  ((((stp_d _).comp w (((hasDerivAt_id' w).const_sub _).div_const _)).add ((stp_d _).comp w (((hasDerivAt_id' w).const_add _).div_const _))).sub_const 1).congr_deriv (by unfold chi'; /-> ⊢ stp' ((0.6298 - w) / 128e-4) * (-1 / 128e-4) + stp' ((0.6298 + w) / 128e-4) * (1 / 128e-4) = (stp' ((0.6298 + w) / 128e-4) - stp' ((0.6298 - w) / 128e-4)) / 128e-4 -/ ring)
@[fun_prop] lemma chi_cd : ContDiff ℝ 1 chi := by unfold chi stp; /-> ⊢ ContDiff ℝ 1 fun w => q2 ((0.6298 - w) / 128e-4) * (3 - 2 * ((0.6298 - w) / 128e-4)) + q2 ((0.6298 - w) / 128e-4 - 1) * (1 + 2 * ((0.6298 - w) / 128e-4)) + (q2 ((0.6298 + w) / 128e-4) * (3 - 2 * ((0.6298 + w) / 128e-4)) + q2 ((0.6298 + w) / 128e-4 - 1) * (1 + 2 * ((0.6298 + w) / 128e-4))) - 1 -/ fun_prop
@[fun_prop] lemma chi_m : Measurable chi := chi_cd.continuous.measurable
@[fun_prop] lemma chi'_c : Continuous chi' := by unfold chi' stp'; /-> ⊢ Continuous fun w => (6 * max ((0.6298 + w) / 128e-4 * (1 - (0.6298 + w) / 128e-4)) 0 - 6 * max ((0.6298 - w) / 128e-4 * (1 - (0.6298 - w) / 128e-4)) 0) / 128e-4 -/ fun_prop
@[fun_prop] lemma chi'_m : Measurable chi' := chi'_c.measurable
@[simp] lemma chi_neg (w) : chi (-w) = chi w := by unfold chi; /-> ⊢ stp ((0.6298 - -w) / 128e-4) + stp ((0.6298 + -w) / 128e-4) - 1 = stp ((0.6298 - w) / 128e-4) + stp ((0.6298 + w) / 128e-4) - 1 -/ ring_nf
@[simp] lemma chi'_neg (w) : chi' (-w) = -chi' w := by unfold chi'; /-> ⊢ (stp' ((0.6298 + -w) / 128e-4) - stp' ((0.6298 - -w) / 128e-4)) / 128e-4 = -((stp' ((0.6298 + w) / 128e-4) - stp' ((0.6298 - w) / 128e-4)) / 128e-4) -/ ring_nf
def bmp (w : ℝ) := 6 * ((0.6298 - w) * (w - 0.617)) / 0.0128 ^ 3
lemma chi_c (w : ℝ) : (|w| ≤ 0.617 ∧ chi w = 1 ∧ chi' w = 0) ∨ (0.617 < |w| ∧ |w| < 0.6298 ∧ 0 ≤ chi w ∧ chi w ≤ 1 ∧ |chi' w| = bmp |w|) ∨ (0.6298 ≤ |w| ∧ chi w = 0 ∧ chi' w = 0) := by
  wlog h : 0 ≤ w
  --> this : ∀ (w : ℝ), 0 ≤ w → |w| ≤ 0.617 ∧ chi w = 1 ∧ chi' w = 0 ∨ 0.617 < |w| ∧ |w| < 0.6298 ∧ 0 ≤ chi w ∧ chi w ≤ 1 ∧ |chi' w| = bmp |w| ∨ 0.6298 ≤ |w| ∧ chi w = 0 ∧ chi' w = 0
  --> h : ¬0 ≤ w
  · simpa using this (-w) (by linarith)
  --> h : 0 ≤ w
  obtain ⟨-, a, b⟩ := ((stp_c ((0.6298 + w) / 0.0128)).resolve_left (by grind)).resolve_left (by grind)
  --> a : stp ((0.6298 + w) / 128e-4) = 1;  b : stp' ((0.6298 + w) / 128e-4) = 0
  rw [abs_of_nonneg h, chi, chi', a, b]; clear a b
  --> ⊢ w ≤ 0.617 ∧ stp ((0.6298 - w) / 128e-4) + 1 - 1 = 1 ∧ (0 - stp' ((0.6298 - w) / 128e-4)) / 128e-4 = 0 ∨ 0.617 < w ∧ w < 0.6298 ∧ 0 ≤ stp ((0.6298 - w) / 128e-4) + 1 - 1 ∧ stp ((0.6298 - w) / 128e-4) + 1 - 1 ≤ 1 ∧ |(0 - stp' ((0.6298 - w) / 128e-4)) / 128e-4| = bmp w ∨ 0.6298 ≤ w ∧ stp ((0.6298 - w) / 128e-4) + 1 - 1 = 0 ∧ (0 - stp' ((0.6298 - w) / 128e-4)) / 128e-4 = 0
  generalize e : (0.6298 - w) / 0.0128 = s
  --> s : ℝ;  e : (0.6298 - w) / 128e-4 = s
  --> ⊢ w ≤ 0.617 ∧ stp s + 1 - 1 = 1 ∧ (0 - stp' s) / 128e-4 = 0 ∨ 0.617 < w ∧ w < 0.6298 ∧ 0 ≤ stp s + 1 - 1 ∧ stp s + 1 - 1 ≤ 1 ∧ |(0 - stp' s) / 128e-4| = bmp w ∨ 0.6298 ≤ w ∧ stp s + 1 - 1 = 0 ∧ (0 - stp' s) / 128e-4 = 0
  obtain rfl : w = 0.6298 - 0.0128 * s := by grind
  --> ⊢ 0.6298 - 128e-4 * s ≤ 0.617 ∧ … ∨ 0.617 < 0.6298 - 128e-4 * s ∧ 0.6298 - 128e-4 * s < 0.6298 ∧ 0 ≤ stp s + 1 - 1 ∧ stp s + 1 - 1 ≤ 1 ∧ |(0 - stp' s) / 128e-4| = bmp (0.6298 - 128e-4 * s) ∨ 0.6298 ≤ 0.6298 - 128e-4 * s ∧ …
  rcases stp_c s with c | ⟨a, b, c, d⟩ | c
  --> c : s ≤ 0 ∧ stp s = 0 ∧ stp' s = 0
  · right; right; /-> ⊢ 0.6298 ≤ 0.6298 - 128e-4 * s ∧ stp s + 1 - 1 = 0 ∧ (0 - stp' s) / 128e-4 = 0 -/ exact ⟨by linarith [c.1], by simp [c]⟩
  --> a : 0 < s;  b : s < 1;  c : stp s = s ^ 2 * (3 - 2 * s);  d : stp' s = 6 * (s * (1 - s))
  · right; left; rw [c, d]; have := sub_pos.2 b
    --> this : 0 < 1 - s
    --> ⊢ 0.617 < 0.6298 - 128e-4 * s ∧ 0.6298 - 128e-4 * s < 0.6298 ∧ 0 ≤ s ^ 2 * (3 - 2 * s) + 1 - 1 ∧ s ^ 2 * (3 - 2 * s) + 1 - 1 ≤ 1 ∧ |(0 - 6 * (s * (1 - s))) / 128e-4| = bmp (0.6298 - 128e-4 * s)
    refine ⟨by linarith, by linarith, by nlinarith [sq_nonneg s], by nlinarith [sq_nonneg (1 - s)], ?_⟩
    --> ⊢ |(0 - 6 * (s * (1 - s))) / 128e-4| = bmp (0.6298 - 128e-4 * s)
    rw [zero_sub, neg_div, abs_neg, abs_of_pos (by positivity), bmp]; /-> ⊢ 6 * (s * (1 - s)) / 128e-4 = 6 * ((0.6298 - (0.6298 - 128e-4 * s)) * (0.6298 - 128e-4 * s - 0.617)) / 128e-4 ^ 3 -/ grind
  --> c : 1 ≤ s ∧ stp s = 1 ∧ stp' s = 0
  · left; /-> ⊢ 0.6298 - 128e-4 * s ≤ 0.617 ∧ stp s + 1 - 1 = 1 ∧ (0 - stp' s) / 128e-4 = 0 -/ exact ⟨by linarith [c.1], by simp [c]⟩
lemma chi_01 (w) : 0 ≤ chi w ∧ chi w ≤ 1 := by have := chi_c w; /-> this : |w| ≤ 0.617 ∧ chi w = 1 ∧ chi' w = 0 ∨ 0.617 < |w| ∧ |w| < 0.6298 ∧ 0 ≤ chi w ∧ chi w ≤ 1 ∧ |chi' w| = bmp |w| ∨ 0.6298 ≤ |w| ∧ chi w = 0 ∧ chi' w = 0 -/ grind
lemma chi_sq (w) : chi w ^ 2 ≤ 1 := pow_le_one₀ (chi_01 w).1 (chi_01 w).2
def par (y : ℝ) := 1 - ((y - 0.572) / 0.045) ^ 2
def phi (y : ℝ) := √(875 / 32) * q2 (par y)
def phi' (y : ℝ) := √(875 / 32) * (max (par y) 0 * ((y - 0.572) / 0.045)) * (-4 / 0.045)
lemma phi_d (y) : HasDerivAt phi (phi' y) y :=
  (((q2_d _).comp y (((((hasDerivAt_id' y).sub_const _).div_const _).fun_pow 2).const_sub 1)).const_mul _).congr_deriv (by unfold phi' par; push_cast; /-> ⊢ √(875 / 32) * (2 * max (1 - ((y - 0.572) / 45e-3) ^ 2) 0 * -(2 * ((y - 0.572) / 45e-3) ^ 1 * (1 / 45e-3))) = √(875 / 32) * (max (1 - ((y - 0.572) / 45e-3) ^ 2) 0 * ((y - 0.572) / 45e-3)) * (-4 / 45e-3) -/ ring)
@[fun_prop] lemma phi_cd : ContDiff ℝ 1 phi := by unfold phi par; /-> ⊢ ContDiff ℝ 1 fun y => √(875 / 32) * q2 (1 - ((y - 0.572) / 45e-3) ^ 2) -/ fun_prop
@[fun_prop] lemma phi_m : Measurable phi := phi_cd.continuous.measurable
@[fun_prop] lemma phi'_m : Measurable phi' := by unfold phi' par; /-> ⊢ Measurable fun y => √(875 / 32) * (max (1 - ((y - 0.572) / 45e-3) ^ 2) 0 * ((y - 0.572) / 45e-3)) * (-4 / 45e-3) -/ fun_prop
lemma phi_s {y} (h : phi y ≠ 0) : 0.527 ≤ y ∧ y ≤ 0.617 := by
  simp [phi, q2, par, abs_lt] at h; /-> h : -1 < (y - 0.572) / 45e-3 ∧ (y - 0.572) / 45e-3 < 1 -/ grind
lemma phi_le (y) : phi y ^ 2 ≤ 28 := by
  rw [phi, mul_pow, sq_sqrt (by norm_num), q2]; grw [show par y ≤ 1 from sub_le_self _ (sq_nonneg _)]; /-> ⊢ 875 / 32 * (max 1 0 ^ 2) ^ 2 ≤ 28 -/ norm_num
lemma phi_int {f : ℝ → ℝ} (g : ℝ → ℝ) (c : Continuous g) (n : ℕ) (e : ∀ s, f (0.045 * s + 0.572) = max (1 - s ^ 2) 0 ^ (n + 1) * g s) : ∫ y, f y = 0.045 * ∫ s in -1..1, (1 - s ^ 2) ^ (n + 1) * g s := by
  have := Measure.integral_comp_mul_left (fun y => f (y + 0.572)) 0.045
  --> this : ∫ (x : ℝ), f (45e-3 * x + 0.572) = |45e-3⁻¹| • ∫ (y : ℝ), f (y + 0.572)
  simp only [integral_add_right_eq_self, e] at this
  --> this : ∫ (x : ℝ), max (1 - x ^ 2) 0 ^ (n + 1) * g x = |45e-3⁻¹| • ∫ (x : ℝ), f x
  rw [← setIntegral_eq_integral_of_forall_compl_eq_zero (s := Set.Icc (-1) 1) fun s h => by rw [max_eq_right (by contrapose! h; constructor <;> nlinarith)]; simp] at this
  --> this : ∫ (x : ℝ) in Set.Icc (-1) 1, max (1 - x ^ 2) 0 ^ (n + 1) * g x = |45e-3⁻¹| • ∫ (x : ℝ), f x
  rw [setIntegral_congr_fun (g := fun s => (1 - s ^ 2) ^ (n + 1) * g s) measurableSet_Icc fun s ⟨_, _⟩ => by rw [max_eq_left (by nlinarith)]] at this
  --> this : ∫ (x : ℝ) in Set.Icc (-1) 1, (1 - x ^ 2) ^ (n + 1) * g x ∂ℙ = |45e-3⁻¹| • ∫ (x : ℝ), f x
  rw [intervalIntegral.integral_of_le (by norm_num), ← integral_Icc_eq_integral_Ioc, this]; norm_num; /-> ⊢ ∫ (y : ℝ), f y = 9 / 200 * (200 / 9 * ∫ (y : ℝ), f y) -/ ring
macro "pint" : tactic => `(tactic| (ring_nf; simp (disch := exact Continuous.intervalIntegrable (by fun_prop) _ _) only [intervalIntegral.integral_add, intervalIntegral.integral_sub, intervalIntegral.integral_neg, intervalIntegral.integral_mul_const, integral_pow, integral_id, intervalIntegral.integral_const]; norm_num))
lemma par_e (s : ℝ) : (0.045 * s + 0.572 - 0.572) / 0.045 = s := by grind
lemma sq875 : √(875 / 32) ^ 2 = 875 / 32 := sq_sqrt (by norm_num)
lemma phi_1 : ∫ y, phi y ^ 2 = 1 := by
  rw [phi_int (fun _ => 875 / 32) (by fun_prop) 3 fun s => by simp only [phi, q2, par, par_e, mul_pow, sq875]; ring]; /-> ⊢ 45e-3 * ∫ (s : ℝ) in -1..1, (1 - s ^ 2) ^ (3 + 1) * (875 / 32) = 1 -/ pint
lemma phi_2 : ∫ y, phi y ^ 2 * y = 0.572 := by
  rw [phi_int (fun s => 875 / 32 * (0.045 * s + 0.572)) (by fun_prop) 3 fun s => by simp only [phi, q2, par, par_e, mul_pow, sq875]; ring]; /-> ⊢ 45e-3 * ∫ (s : ℝ) in -1..1, (1 - s ^ 2) ^ (3 + 1) * (875 / 32 * (45e-3 * s + 0.572)) = 0.572 -/ pint
lemma phi_3 : ∫ y, phi' y ^ 2 = 40000 / 27 := by
  rw [phi_int (fun s => 875 / 32 * s ^ 2 * (-4 / 0.045) ^ 2) (by fun_prop) 1 fun s => by simp only [phi', par, par_e, mul_pow, sq875]; ring]; /-> ⊢ 45e-3 * ∫ (s : ℝ) in -1..1, (1 - s ^ 2) ^ (1 + 1) * (875 / 32 * s ^ 2 * (-4 / 45e-3) ^ 2) = 40000 / 27 -/ pint
def PM : Measure ℝ := volume.withDensity fun y => .ofReal (phi y ^ 2)
instance : IsProbabilityMeasure PM := prob_wd (by fun_prop) (fun _ => sq_nonneg _) phi_1
def UM : Measure ℝ := volume.restrict (Set.Ico 0 1)
instance : IsProbabilityMeasure UM := ⟨by simp [UM]⟩
abbrev XI := UM.prod PM
lemma PM_ae : ∀ᵐ y ∂PM, 0.527 ≤ y ∧ y ≤ 0.617 := (ae_withDensity_iff (by fun_prop)).2 (.of_forall fun y h => phi_s fun k => by simp [k] at h)
def Gd (z : ℝ × ℝ) := z.1 ∈ Set.Ico 0 1 ∧ 0.527 ≤ z.2 ∧ z.2 ≤ 0.617
lemma XI_ae : ∀ᵐ z ∂XI, Gd z := (Measure.quasiMeasurePreserving_fst.ae (ae_restrict_mem measurableSet_Ico)).and (Measure.quasiMeasurePreserving_snd.ae PM_ae)
def sgn (w : ℝ) : ℝ := if w < 0 then -1 else 1
@[fun_prop] lemma sgn_m : Measurable sgn := .ite measurableSet_Iio measurable_const measurable_const
/-- keep the displacement `w` with probability `chi w ^ 2`, else record it and put the electron back inside its cell -/
def ch (w : ℝ) (z : ℝ × ℝ) : ℝ × ℝ := if z.1 < chi w ^ 2 then (0, w) else (w, sgn w * z.2)
@[fun_prop] lemma ch_m : Measurable fun p : ℝ × ℝ × ℝ => ch p.1 p.2 := .ite (measurableSet_lt (by fun_prop) (by fun_prop)) (by fun_prop) (by fun_prop)
def Rel (w x : ℝ) := (x = w ∧ |x| ≤ 0.6298) ∨ (0.617 < w ∧ 0.527 ≤ x ∧ x ≤ 0.617) ∨ (0.617 < -w ∧ 0.527 ≤ -x ∧ -x ≤ 0.617)
lemma Gd.rel {z} (h : Gd z) (w) : Rel w (ch w z).2 := by
  obtain ⟨⟨_, _⟩, _, _⟩ := h
  --> left✝¹ : 0 ≤ z.1;  right✝¹ : z.1 < 1;  left✝ : 0.527 ≤ z.2;  right✝ : z.2 ≤ 0.617
  unfold Rel ch; split_ifs with k
  --> k : z.1 < chi w ^ 2
  --> ⊢ (0, w).2 = w ∧ |(0, w).2| ≤ 0.6298 ∨ 0.617 < w ∧ 0.527 ≤ (0, w).2 ∧ (0, w).2 ≤ 0.617 ∨ 0.617 < -w ∧ 0.527 ≤ -(0, w).2 ∧ -(0, w).2 ≤ 0.617
  · refine .inl ⟨rfl, ?_⟩; dsimp only
    --> ⊢ |w| ≤ 0.6298
    rcases chi_c w with ⟨_, c, -⟩ | ⟨_, _, -⟩ | ⟨_, c, -⟩ <;> (try rw [c] at k) <;> linarith
  --> k : ¬z.1 < chi w ^ 2
  --> ⊢ (w, sgn w * z.2).2 = w ∧ |(w, sgn w * z.2).2| ≤ 0.6298 ∨ 0.617 < w ∧ 0.527 ≤ (w, sgn w * z.2).2 ∧ (w, sgn w * z.2).2 ≤ 0.617 ∨ 0.617 < -w ∧ 0.527 ≤ -(w, sgn w * z.2).2 ∧ -(w, sgn w * z.2).2 ≤ 0.617
  have : 0.617 < |w| := by rcases chi_c w with ⟨_, c, -⟩ | ⟨_, _, -⟩ | ⟨_, c, -⟩ <;> (try rw [c] at k) <;> linarith
  right; /-> ⊢ 0.617 < w ∧ 0.527 ≤ (w, sgn w * z.2).2 ∧ (w, sgn w * z.2).2 ≤ 0.617 ∨ 0.617 < -w ∧ 0.527 ≤ -(w, sgn w * z.2).2 ∧ -(w, sgn w * z.2).2 ≤ 0.617 -/ refine (lt_abs.1 this).imp (fun h => ⟨h, ?_⟩) fun h => ⟨h, ?_⟩ <;> dsimp only [sgn] <;> split_ifs <;> constructor <;> linarith
lemma XI_pi {ι : Type} [Fintype ι] : ∀ᵐ z ∂Measure.pi fun _ : ι => XI, ∀ a, Gd (z a) := ae_all_iff.2 fun a => (measurePreserving_eval (fun _ => XI) a).quasiMeasurePreserving.ae XI_ae
lemma Rel.le {w x} (h : Rel w x) : |x| ≤ 0.6298 := by unfold Rel at h; /-> h : x = w ∧ |x| ≤ 0.6298 ∨ 0.617 < w ∧ 0.527 ≤ x ∧ x ≤ 0.617 ∨ 0.617 < -w ∧ 0.527 ≤ -x ∧ -x ≤ 0.617 -/ grind
lemma ch_lint (w) {F : ℝ × ℝ → ENNReal} (m : Measurable F) : ∫⁻ z, F (ch w z) ∂XI = .ofReal (chi w ^ 2) * F (0, w) + .ofReal (1 - chi w ^ 2) * ∫⁻ y, F (w, sgn w * y) ∂PM := by
  rw [lintegral_prod _ (by fun_prop), ← lintegral_add_compl _ (measurableSet_Iio (a := chi w ^ 2)), Set.compl_Iio,
    setLIntegral_congr_fun (g := fun _ => F (0, w)) measurableSet_Iio fun u h => by simp [ch, h.out],
    setLIntegral_congr_fun (g := fun _ => ∫⁻ y, F (w, sgn w * y) ∂PM) measurableSet_Ici fun u h => by simp [ch, h.out.not_gt]]
  --> ⊢ ∫⁻ (x : ℝ) in Set.Iio (chi w ^ 2), F (0, w) ∂UM + ∫⁻ (x : ℝ) in Set.Ici (chi w ^ 2), ∫⁻ (y : ℝ), F (w, sgn w * y) ∂PM ∂UM = …
  simp only [setLIntegral_const, UM, Measure.restrict_apply' measurableSet_Ico, Set.inter_comm _ (Set.Ico _ _), Set.Ico_inter_Iio, Set.Ico_inter_Ici, volume_Ico, min_eq_right (chi_sq w), max_eq_right (sq_nonneg (chi w)), sub_zero, mul_comm]
def amp (l x : ℝ) := if l = 0 then chi x else √(1 - chi l ^ 2) * phi (sgn l * x)
@[fun_prop] lemma amp_m : Measurable fun p : ℝ × ℝ => amp p.1 p.2 := .ite (measurableSet_eq_fun (by fun_prop) (by fun_prop)) (by fun_prop) (by fun_prop)
def ww (l x : ℝ) := if l = 0 then x else l
@[fun_prop] lemma ww_m : Measurable fun p : ℝ × ℝ => ww p.1 p.2 := .ite (measurableSet_eq_fun (by fun_prop) (by fun_prop)) (by fun_prop) (by fun_prop)
lemma Gd.w {z} (h : Gd z) (w) : ww (ch w z).1 (ch w z).2 = w := by
  by_cases e : w = 0
  --> e : w = 0
  · norm_num [ch, e, chi, stp, q2, h.1.2, ww]
  --> e : ¬w = 0
  unfold ch; /-> ⊢ ww (if z.1 < chi w ^ 2 then (0, w) else (w, sgn w * z.2)).1 (if z.1 < chi w ^ 2 then (0, w) else (w, sgn w * z.2)).2 = w -/ split_ifs <;> simp [ww, e]
abbrev M0 : Measure ℝ := .dirac 0 + volume
lemma ch_mp : MeasurePreserving (fun p : ℝ × ℝ × ℝ => ch p.1 p.2) (volume.prod XI) ((M0.prod volume).withDensity fun p => .ofReal (amp p.1 p.2 ^ 2)) := by
  refine ⟨ch_m, Measure.ext_of_lintegral _ fun F m => ?_⟩
  --> F : ℝ × ℝ → ENNReal;  m : Measurable F
  --> ⊢ ∫⁻ (a : ℝ × ℝ), F a ∂Measure.map (fun p => ch p.1 p.2) (ℙ.prod XI) = ∫⁻ (a : ℝ × ℝ), F a ∂(M0.prod ℙ).withDensity …
  rw [lintegral_map m ch_m, lintegral_withDensity_eq_lintegral_mul _ (by fun_prop) m, lintegral_prod _ (by fun_prop), lintegral_prod _ (by fun_prop), lintegral_add_measure, lintegral_dirac]
  --> ⊢ ∫⁻ (x : ℝ), ∫⁻ (y : ℝ × ℝ), F (ch (x, y).1 (x, y).2) ∂XI = (∫⁻ (y : ℝ), ((fun p => ENNReal.ofReal (amp p.1 p.2 ^ 2)) * F) (0, y)) + ∫⁻ (a : ℝ), ∫⁻ (y : ℝ), ((fun p => ENNReal.ofReal (amp p.1 p.2 ^ 2)) * F) (a, y) ∂ℙ
  simp only [ch_lint _ m]; rw [lintegral_add_left (by fun_prop)]; congr 1
  --> ⊢ ∫⁻ (a : ℝ), ENNReal.ofReal (chi a ^ 2) * F (0, a) = ∫⁻ (y : ℝ), …
  · simp [amp]
  --> ⊢ ∫⁻ (a : ℝ), ENNReal.ofReal (1 - chi a ^ 2) * ∫⁻ (y : ℝ), F (a, sgn a * y) ∂PM = …
  refine lintegral_congr_ae ((Measure.ae_ne _ 0).mono fun w h => ?_)
  --> w : ℝ;  h : w ≠ 0  ⊢ (fun a => …) w = (fun a => …) w
  dsimp only; rw [PM, lintegral_withDensity_eq_lintegral_mul _ (by fun_prop) (by fun_prop), ← lintegral_const_mul' _ _ (by simp)]
  --> ⊢ ∫⁻ (a : ℝ), ENNReal.ofReal (1 - chi w ^ 2) * ((fun y => ENNReal.ofReal (phi y ^ 2)) * fun y => F (w, sgn w * y)) a ∂ℙ = ∫⁻ (y : ℝ), … (w, y)
  simp only [Pi.mul_apply, amp, h, if_false, mul_pow, sq_sqrt (sub_nonneg.2 (chi_sq w)), ENNReal.ofReal_mul' (sq_nonneg _), mul_assoc, sgn]
  --> ⊢ ∫⁻ (a : ℝ), ENNReal.ofReal (1 - chi w ^ 2) * (ENNReal.ofReal (phi a ^ 2) * F (w, (if w < 0 then -1 else 1) * a)) ∂ℙ = ∫⁻ (y : ℝ), ENNReal.ofReal (1 - chi w ^ 2) * (ENNReal.ofReal (phi ((if w < 0 then -1 else 1) * y) ^ 2) * F (w, y))
  split_ifs
  --> h✝ : w < 0
  --> ⊢ ∫⁻ (a : ℝ), ENNReal.ofReal (1 - chi w ^ 2) * (ENNReal.ofReal (phi a ^ 2) * F (w, -1 * a)) ∂ℙ = ∫⁻ (y : ℝ), ENNReal.ofReal (1 - chi w ^ 2) * (ENNReal.ofReal (phi (-1 * y) ^ 2) * F (w, y))
  · rw [← lintegral_neg_eq_self]; /-> ⊢ ∫⁻ (x : ℝ), ENNReal.ofReal (1 - chi w ^ 2) * (ENNReal.ofReal (phi (-x) ^ 2) * F (w, -1 * -x)) ∂ℙ = … -/ simp
  --> h✝ : ¬w < 0
  --> ⊢ ∫⁻ (a : ℝ), ENNReal.ofReal (1 - chi w ^ 2) * (ENNReal.ofReal (phi a ^ 2) * F (w, 1 * a)) ∂ℙ = ∫⁻ (y : ℝ), ENNReal.ofReal (1 - chi w ^ 2) * (ENNReal.ofReal (phi (1 * y) ^ 2) * F (w, y))
  simp
lemma amp_le (x : ℝ) : ∫⁻ l, .ofReal (amp l x ^ 2 * exp (-8 * |ww l x - x|)) ∂M0 ≤ .ofReal 8 := by
  have e : ∫ l : ℝ, 28 * exp (-8 * |l - x|) = 7 := by
    rw [integral_const_mul, integral_sub_right_eq_self fun l : ℝ => exp (-8 * |l|), integral_comp_abs (f := fun l => exp (-8 * l)), integral_exp_mul_Ioi (by norm_num)]; /-> ⊢ 28 * (2 * (-rexp (-8 * 0) / -8)) = 7 -/ norm_num
  rw [lintegral_add_measure, lintegral_dirac, show ENNReal.ofReal 8 = 1 + .ofReal 7 by norm_num, ← e, ofReal_integral_eq_lintegral_ofReal (.of_integral_ne_zero (by rw [e]; simp)) (.of_forall fun _ => by dsimp; /-> ⊢ 0 ≤ 28 * rexp (-8 * |x✝ - x|) -/ positivity)]
  --> ⊢ ENNReal.ofReal (amp 0 x ^ 2 * rexp (-8 * |ww 0 x - x|)) + ∫⁻ (a : ℝ), ENNReal.ofReal (amp a x ^ 2 * rexp (-8 * |ww a x - x|)) ∂ℙ ≤ 1 + ∫⁻ (x_1 : ℝ), ENNReal.ofReal (28 * rexp (-8 * |x_1 - x|))
  refine add_le_add (by simpa [amp, ww] using chi_sq x) (lintegral_mono_ae ((Measure.ae_ne _ 0).mono fun w h => ?_))
  --> w : ℝ;  h : w ≠ 0
  --> ⊢ ENNReal.ofReal (amp w x ^ 2 * rexp (-8 * |ww w x - x|)) ≤ ENNReal.ofReal (28 * rexp (-8 * |w - x|))
  simp only [amp, ww, h, if_false, mul_pow, sq_sqrt (sub_nonneg.2 (chi_sq w))]; gcongr ENNReal.ofReal (?_ * _)
  --> ⊢ (1 - chi w ^ 2) * phi (sgn w * x) ^ 2 ≤ 28
  linarith [phi_le (sgn w * x), sq_nonneg (chi w * phi (sgn w * x))]
lemma IL.lint {Ω : Type} [MeasurableSpace Ω] {μ : Measure Ω} {f c} (m : Measurable f) (p : ∀ x, 0 ≤ f x) (hc : 0 ≤ c) : IL μ f c ↔ ∫⁻ x, .ofReal (f x) ∂μ ≤ .ofReal c := by
  have e (i : Integrable f μ) := ofReal_integral_eq_lintegral_ofReal i (.of_forall p)
  --> e : Integrable f μ → ENNReal.ofReal (∫ (x : Ω), f x ∂μ) = ∫⁻ (x : Ω), ENNReal.ofReal (f x) ∂μ
  refine ⟨fun h => by grw [← e h.1, h.2], fun h => ?_⟩
  --> h : ∫⁻ (x : Ω), ENNReal.ofReal (f x) ∂μ ≤ ENNReal.ofReal c  ⊢ IL μ f c
  have i : Integrable f μ := (lintegral_ofReal_ne_top_iff_integrable m.aestronglyMeasurable (.of_forall p)).1 (ne_top_of_le_ne_top (by simp) h)
  exact ⟨i, by rwa [← e i, ENNReal.ofReal_le_ofReal_iff hc] at h⟩
lemma ch_il (w) {F : ℝ × ℝ → ℝ} (m : Measurable F) (p : ∀ x, 0 ≤ F x) {c} (h : IL PM (fun y => F (w, sgn w * y)) c) : IL XI (fun z => F (ch w z)) (chi w ^ 2 * F (0, w) + (1 - chi w ^ 2) * c) := by
  have c0 := (integral_nonneg fun _ => p _).trans h.2; have := p (0, w); have a := sub_nonneg.2 (chi_sq w)
  --> c0 : 0 ≤ c;  this : 0 ≤ F (0, w);  a : 0 ≤ 1 - chi w ^ 2
  rw [IL.lint (by fun_prop) (fun _ => p _) (by positivity)] at h ⊢
  --> h : ∫⁻ (x : ℝ), ENNReal.ofReal (F (w, sgn w * x)) ∂PM ≤ ENNReal.ofReal c
  --> ⊢ ∫⁻ (x : ℝ × ℝ), ENNReal.ofReal (F (ch w x)) ∂XI ≤ ENNReal.ofReal (chi w ^ 2 * F (0, w) + (1 - chi w ^ 2) * c)
  grw [ch_lint w m.ennreal_ofReal, h, ENNReal.ofReal_add (by positivity) (by positivity), ENNReal.ofReal_mul a, ENNReal.ofReal_mul (sq_nonneg _)]
lemma PM_int {f : ℝ → ℝ} {c} (h : ∫ y, phi y ^ 2 * f y = c) (k : c ≠ 0) : Integrable f PM ∧ ∫ y, f y ∂PM = c := by
  rw [← int_wd (by fun_prop) fun _ => sq_nonneg _] at h; /-> h : (∫ (x : ℝ), f x ∂ℙ.withDensity fun x => ENNReal.ofReal (phi x ^ 2)) = c -/ exact ⟨.of_integral_ne_zero (h.trans_ne k), h⟩
def Dl (a c w : ℝ) := if 0.617 < w then a + c * (w - 0.617) else 0
@[fun_prop] lemma Dl_m (a c) : Measurable (Dl a c) := .ite measurableSet_Ioi (by fun_prop) (by fun_prop)
lemma Dl_nn {a c} (h : 0 ≤ a) (k : 0 ≤ c) (w) : 0 ≤ Dl a c w := by unfold Dl; /-> ⊢ 0 ≤ if 0.617 < w then a + c * (w - 0.617) else 0 -/ split_ifs <;> nlinarith
lemma ch_dist (w) : IL XI (fun z => |(ch w z).2 - w|) (Dl 0.045 1 w + Dl 0.045 1 (-w)) := by
  by_cases h : |w| ≤ 0.617
  --> h : |w| ≤ 0.617
  · exact ((IL.const 0).mono (by fun_prop) (by simp) (XI_ae.mono fun z k => by have := k.rel w; unfold Rel at this; grind)).le (by unfold Dl; /-> ⊢ 0 ≤ (if 0.617 < w then 45e-3 + 1 * (w - 0.617) else 0) + if 0.617 < -w then 45e-3 + 1 * (-w - 0.617) else 0 -/ grind)
  --> h : ¬|w| ≤ 0.617
  have i := PM_int phi_2 (by norm_num)
  --> i : Integrable (fun y => y) PM ∧ ∫ (y : ℝ), y ∂PM = 0.572
  have : IL PM (fun y => |w| - y) (|w| - 0.572) := ⟨(integrable_const _).sub i.1, by rw [integral_sub (by simp) i.1, i.2]; /-> ⊢ ∫ (a : ℝ), |w| ∂PM - 0.572 ≤ |w| - 0.572 -/ simp⟩
  refine (ch_il w (F := fun p => |p.2 - w|) (by fun_prop) (by simp) (this.mono (by fun_prop) (by simp) (PM_ae.mono fun y ⟨_, _⟩ => by dsimp only [sgn]; rw [abs_le]; rcases abs_cases w with ⟨_, _⟩ | ⟨_, _⟩ <;> split_ifs <;> constructor <;> linarith))).le ?_
  --> ⊢ chi w ^ 2 * |(0, w).2 - w| + (1 - chi w ^ 2) * (|w| - 0.572) ≤ Dl 45e-3 1 w + Dl 45e-3 1 (-w)
  rw [show Dl 0.045 1 w + Dl 0.045 1 (-w) = |w| - 0.572 by unfold Dl; /-> ⊢ ((if 0.617 < w then 45e-3 + 1 * (w - 0.617) else 0) + if 0.617 < -w then 45e-3 + 1 * (-w - 0.617) else 0) = |w| - 0.572 -/ grind]
  --> ⊢ chi w ^ 2 * |(0, w).2 - w| + (1 - chi w ^ 2) * (|w| - 0.572) ≤ |w| - 0.572
  simp only [sub_self, abs_zero]; /-> ⊢ chi w ^ 2 * 0 + (1 - chi w ^ 2) * (|w| - 0.572) ≤ |w| - 0.572 -/ nlinarith [sq_nonneg (chi w)]
def mills (a c m : ℝ) := let k := max ((0.617 - m) / 0.02) 7; exp (k ^ 2 * 0.01 - k * (0.617 - m)) * (a / k + c / k ^ 2) / √(2 * π * 0.02)
lemma nm_il {f g : ℝ → ℝ} {m c} (h : IL volume g c) (hf : Measurable f) (p : ∀ y, 0 ≤ f y) (k : ∀ y, exp (-(y - m) ^ 2 / (2 * 0.02)) * f y ≤ g y) : IL (Nm m 0.02) f (c / √(2 * π * 0.02)) := by
  have := h.mono (by fun_prop) (fun y => mul_nonneg (exp_pos _).le (p y)) (.of_forall k)
  --> this : IL ℙ (fun y => rexp (-(y - m) ^ 2 / (2 * 2e-2)) * f y) c
  refine ⟨?_, by grw [nm_eq (by norm_num), this.2, inv_mul_eq_div]⟩
  --> ⊢ Integrable f (Nm m 2e-2)
  rw [Nm, gaussianReal_of_var_ne_zero _ (by norm_num), integrable_withDensity_iff_integrable_smul' (by fun_prop) (by simp [gaussianPDF])]
  --> ⊢ Integrable (fun x => (gaussianPDF m (toNNReal 2e-2) x).toReal • f x) ℙ
  simpa only [toReal_gaussianPDF, gaussianPDFReal, coe_toNNReal 0.02 (by norm_num), smul_eq_mul, mul_assoc] using this.1.const_mul _
lemma Dl_il {a c} (ha : 0 ≤ a) (hc : 0 ≤ c) (m) : IL (Nm m 0.02) (Dl a c) (mills a c m) := by
  unfold mills; extract_lets k
  --> k : ℝ
  --> ⊢ IL (Nm m 2e-2) (Dl a c) (rexp (k ^ 2 * 1e-2 - k * (0.617 - m)) * (a / k + c / k ^ 2) / √(2 * π * 2e-2))
  have k0 : 0 < k := by positivity
  have e (n : ℕ) : IL volume (fun y => (Set.Ioi 0).indicator (fun v : ℝ => v ^ n * exp (-(k * v))) (y - 0.617)) ((1 / k) ^ (n + 1) * n.factorial) := by
    have := integral_rpow_mul_exp_neg_mul_Ioi (Nat.cast_add_one_pos n) k0
    --> this : ∫ (t : ℝ) in Set.Ioi 0, t ^ (↑n + 1 - 1) * rexp (-(k * t)) = (1 / k) ^ (↑n + 1) * Gamma (↑n + 1)
    rw [Gamma_nat_eq_factorial, add_sub_cancel_right, ← integral_indicator measurableSet_Ioi] at this; norm_cast at this
    --> this : ∫ (x : ℝ), (Set.Ioi 0).indicator (fun t => t ^ n * rexp (-(k * t))) x = (1 / k) ^ (n + 1) * ↑n.factorial
    exact IL.comp ⟨.of_integral_ne_zero (this.trans_ne (by positivity)), this.le⟩ (measurePreserving_sub_right _ _)
  refine nm_il (((((e 0).cm ha).add ((e 1).cm hc)).le (by norm_num [div_eq_mul_inv])).cm (exp_pos _).le) (by fun_prop) (Dl_nn ha hc) fun y => ?_
  --> y : ℝ
  --> ⊢ rexp (-(y - m) ^ 2 / (2 * 2e-2)) * Dl a c y ≤ … * (a * (Set.Ioi 0).indicator (fun v => v ^ 0 * rexp (-(k * v))) (y - 0.617) + c * (Set.Ioi 0).indicator (fun v => v ^ 1 * rexp (-(k * v))) (y - 0.617))
  have := Dl_nn ha hc y
  --> this : 0 ≤ Dl a c y
  grw [show -(y - m) ^ 2 / (2 * 0.02) ≤ k ^ 2 * 0.01 - k * (0.617 - m) + -(k * (y - 0.617)) by rw [div_le_iff₀ (by norm_num)]; linarith [sq_nonneg (y - m - 0.02 * k)], exp_add]
  --> ⊢ … * rexp (-(k * (y - 0.617))) * Dl a c y ≤ rexp (k ^ 2 * 1e-2 - k * (0.617 - m)) * …
  simp only [Dl, Set.indicator_apply, Set.mem_Ioi, sub_pos]; /-> ⊢ (… * if 0.617 < y then a + c * (y - 0.617) else 0) ≤ … * ((a * if 0.617 < y then (y - 0.617) ^ 0 * rexp (-(k * (y - 0.617))) else 0) + c * if 0.617 < y then (y - 0.617) ^ 1 * rexp (-(k * (y - 0.617))) else 0) -/ split_ifs <;> linarith
lemma nm_neg (m v) : MeasurePreserving (fun y => -y) (Nm m v) (Nm (-m) v) := ⟨by fun_prop, gaussianReal_map_neg⟩
def kex (w : ℝ) := (chi' w - chi w * w * 25) ^ 2 - (w * 25) ^ 2 + (1 - chi w ^ 2) * (40000 / 27)
def kc : ℝ := 2 * (mills 1244 0 0 + exp (-0.617 ^ 2 * 25) * 126 / √(2 * π * 0.02))
lemma kex_il : ∃ f, IL (Nm 0 0.02) f kc ∧ ∀ w, kex w ≤ f w := by
  let u := (Set.Ioc 0.617 0.6298).indicator fun w => bmp w ^ 2 + 31.49 * bmp w
  have e : ∫ w, u w = 125.24 := by rw [integral_indicator measurableSet_Ioc, ← intervalIntegral.integral_of_le (by norm_num)]; unfold bmp; /-> ⊢ ∫ (x : ℝ) in 0.617..0.6298, (6 * ((0.6298 - x) * (x - 0.617)) / 128e-4 ^ 3) ^ 2 + 31.49 * (6 * ((0.6298 - x) * (x - 0.617)) / 128e-4 ^ 3) = 125.24 -/ pint
  have p (w) : 0 ≤ u w := Set.indicator_nonneg (fun w h => by have := sub_pos.2 h.1; have := sub_nonneg.2 h.2; unfold bmp; positivity) _
  have i : IL volume u 126 := ⟨.of_integral_ne_zero (by norm_num [e]), by norm_num [e]⟩
  have i := (Dl_il (a := 1244) (by simp) le_rfl 0).add (nm_il (i.cm (exp_pos (-0.617 ^ 2 * 25)).le) (.indicator (by unfold bmp; fun_prop) measurableSet_Ioc) p fun y => by
    --> y : ℝ
    --> ⊢ rexp (-(y - 0) ^ 2 / (2 * 2e-2)) * (Set.Ioc 0.617 0.6298).indicator (fun w => bmp w ^ 2 + 31.49 * bmp w) y ≤ rexp (-0.617 ^ 2 * 25) * u y
    by_cases h : 0.617 < y
    --> h : 0.617 < y
    · exact mul_le_mul_of_nonneg_right (exp_le_exp.2 (by rw [div_le_iff₀ (by norm_num)]; nlinarith)) (p y)
    --> h : ¬0.617 < y
    simp [u, h])
  --> i : IL (Nm 0 2e-2) (fun x => Dl 1244 0 x + (Set.Ioc 0.617 0.6298).indicator (fun w => bmp w ^ 2 + 31.49 * bmp w) x) (mills 1244 0 0 + rexp (-0.617 ^ 2 * 25) * 126 / √(2 * π * 2e-2))
  refine ⟨_, (i.add (i.comp (by simpa only [neg_zero] using nm_neg 0 0.02))).le (two_mul _).ge, fun w => ?_⟩
  --> w : ℝ
  --> ⊢ kex w ≤ Dl 1244 0 w + (Set.Ioc 0.617 0.6298).indicator (fun w => bmp w ^ 2 + 31.49 * bmp w) w + (Dl 1244 0 (-w) + (Set.Ioc 0.617 0.6298).indicator (fun w => bmp w ^ 2 + 31.49 * bmp w) (-w))
  change _ ≤ _ + u w + (_ + u (-w))
  --> ⊢ kex w ≤ Dl 1244 0 w + u w + (Dl 1244 0 (-w) + u (-w))
  wlog h : 0 ≤ w generalizing w
  --> this : ∀ (w : ℝ), 0 ≤ w → kex w ≤ Dl 1244 0 w + u w + (Dl 1244 0 (-w) + u (-w));  h : ¬0 ≤ w
  · have := this (-w) (by linarith); simp only [kex, chi_neg, chi'_neg, neg_neg] at this ⊢; /-> this : (-chi' w - chi w * -w * 25) ^ 2 - (-w * 25) ^ 2 + (1 - chi w ^ 2) * (40000 / 27) ≤ Dl 1244 0 (-w) + u (-w) + (Dl 1244 0 w + u w)  ⊢ (chi' w - chi w * w * 25) ^ 2 - (w * 25) ^ 2 + (1 - chi w ^ 2) * (40000 / 27) ≤ … -/ linarith
  --> h : 0 ≤ w
  grw [← p (-w), ← Dl_nn (by simp) le_rfl (-w)]
  --> ⊢ kex w ≤ Dl 1244 0 w + u w + (0 + 0)
  have c := chi_c w; rw [abs_of_nonneg h] at c
  --> c : w ≤ 0.617 ∧ chi w = 1 ∧ chi' w = 0 ∨ 0.617 < w ∧ w < 0.6298 ∧ 0 ≤ chi w ∧ chi w ≤ 1 ∧ |chi' w| = bmp w ∨ 0.6298 ≤ w ∧ chi w = 0 ∧ chi' w = 0
  rcases c with c | ⟨a, b, c0, c1, c⟩ | c
  --> c : w ≤ 0.617 ∧ chi w = 1 ∧ chi' w = 0
  · grw [← p, ← Dl_nn (by simp) le_rfl]; /-> ⊢ kex w ≤ 0 + 0 + (0 + 0) -/ simp [kex, c]
  --> a : 0.617 < w;  b : w < 0.6298;  c0 : 0 ≤ chi w;  c1 : chi w ≤ 1;  c : |chi' w| = bmp w
  · simp only [u, Dl, a, b.le, Set.indicator_apply, Set.mem_Ioc, and_self, if_true, ← c, sq_abs, kex]
    --> ⊢ (chi' w - chi w * w * 25) ^ 2 - (w * 25) ^ 2 + (1 - chi w ^ 2) * (40000 / 27) ≤ 1244 + 0 * (w - 0.617) + (chi' w ^ 2 + 31.49 * |chi' w|) + (0 + 0)
    have := (abs_le.1 (amul (a := chi' w) le_rfl (amul ((abs_of_nonneg c0).trans_le c1) ((abs_of_nonneg h).trans_le b.le)))).1
    --> this : -(|chi' w| * (1 * 0.6298)) ≤ chi' w * (chi w * w)
    linarith [mul_nonneg (sub_nonneg.2 (chi_sq w)) (show 0 ≤ w ^ 2 - 0.617 ^ 2 by nlinarith), sq_nonneg (chi w)]
  --> c : 0.6298 ≤ w ∧ chi w = 0 ∧ chi' w = 0
  grw [← p, Dl, if_pos (by linarith), kex, c.2.1, c.2.2]; /-> ⊢ (0 - 0 * w * 25) ^ 2 - (w * 25) ^ 2 + (1 - 0 ^ 2) * (40000 / 27) ≤ 1244 + 0 * (w - 0.617) + 0 + (0 + 0) -/ nlinarith
def QM : Measure ℝ := ((Nm 0 0.02).prod XI).map fun p => (ch p.1 p.2).2
instance : IsProbabilityMeasure QM := Measure.isProbabilityMeasure_map (by fun_prop)
lemma QM_mp : MeasurePreserving (fun p => (ch p.1 p.2).2) ((Nm 0 0.02).prod XI) QM := ⟨by fun_prop, rfl⟩
lemma QM_ae : ∀ᵐ x ∂QM, |x| ≤ 0.6298 := (ae_map_iff (by fun_prop) (measurableSet_le (by fun_prop) (by fun_prop))).2 ((Measure.quasiMeasurePreserving_snd.ae XI_ae).mono fun _ h => (h.rel _).le)
lemma chi_0 : chi 0 = 1 := by norm_num [chi, stp, q2]
lemma QM_mean : ∫ x, x ∂QM = 0 := by
  have := mp_int ((nm_neg 0 0.02).prod (.id XI)) fun p => (ch p.1 p.2).2
  --> this : ∫ (x : ℝ × ℝ × ℝ), (ch (Prod.map (fun y => -y) id x).1 (Prod.map (fun y => -y) id x).2).2 ∂(Nm 0 2e-2).prod XI = ∫ (y : ℝ × ℝ × ℝ), (ch y.1 y.2).2 ∂(Nm (-0) 2e-2).prod XI
  rw [← mp_int QM_mp fun x => x, ← neg_eq_self, ← integral_neg]; rw [neg_zero] at this; rw [← this]
  --> this : … = ∫ (y : ℝ × ℝ × ℝ), (ch y.1 y.2).2 ∂(Nm 0 2e-2).prod XI
  --> ⊢ ∫ (a : ℝ × ℝ × ℝ), -(ch a.1 a.2).2 ∂(Nm 0 2e-2).prod XI = ∫ (x : ℝ × ℝ × ℝ), (ch (Prod.map (fun y => -y) id x).1 (Prod.map (fun y => -y) id x).2).2 ∂(Nm 0 2e-2).prod XI
  refine integral_congr_ae ((Measure.quasiMeasurePreserving_snd.ae XI_ae).mono fun ⟨w, z⟩ h => ?_)
  --> x✝ : ℝ × ℝ × ℝ;  w : ℝ;  z : ℝ × ℝ;  h : Gd (w, z).2
  --> ⊢ (fun a => -(ch a.1 a.2).2) (w, z) = (fun x => …) (w, z)
  by_cases e : w = 0
  --> e : w = 0
  · simp [ch, e, chi_0, show z.1 < 1 from h.1.2]
  --> e : ¬w = 0
  simp only [Prod.map, ch, chi_neg, sgn, id]; /-> ⊢ -(if z.1 < chi w ^ 2 then (0, w) else (w, (if w < 0 then -1 else 1) * z.2)).2 = (if z.1 < chi w ^ 2 then (0, -w) else (-w, (if -w < 0 then -1 else 1) * z.2)).2 -/ grind
variable {ι κ : Type} [Fintype ι] [DecidableEq ι] [Fintype κ] [DecidableEq κ] (C : Matrix ι ι ℝ) [Fact C.PosDef]
abbrev CM := (GM C).prod (.pi fun _ : ι => XI)
def XX (p : (ι → ℝ) × (ι → ℝ × ℝ)) (a : ι) := (ch (p.1 a) (p.2 a)).2
@[fun_prop] lemma XX_m : Measurable (XX (ι := ι)) := by unfold XX; /-> ⊢ Measurable fun p a => (ch (p.1 a) (p.2 a)).2 -/ fun_prop
def XM := (CM C).map XX
instance : IsProbabilityMeasure (XM C) := Measure.isProbabilityMeasure_map (by fun_prop)
lemma XM_mp : MeasurePreserving XX (CM C) (XM C) := ⟨by fun_prop, rfl⟩
lemma CM_ae : ∀ᵐ p ∂CM C, ∀ a, Gd (p.2 a) := Measure.quasiMeasurePreserving_snd.ae (XI_pi)
lemma XM_ae : ∀ᵐ x ∂XM C, ∀ a, |x a| ≤ 0.6298 := ae_all_iff.2 fun a => (ae_map_iff (by fun_prop) (measurableSet_le (by fun_prop) (by fun_prop))).2 ((CM_ae C).mono fun _ h => ((h a).rel _).le)
lemma XM_map {e : κ → ι} (h : e.Injective) [Fact (C.submatrix e e).PosDef] : MeasurePreserving (fun x a => x (e a)) (XM C) (XM (C.submatrix e e)) :=
  ⟨by fun_prop, (Measure.map_map (by fun_prop) XX_m).trans ((XM_mp _).comp ((GM_map e).prod (pi_sub XI h))).2⟩
lemma XM_diag (h : C = (0.02 : ℝ) • 1) : XM C = .pi fun _ => QM := by
  rw [XM, CM, GM_diag (by norm_num) h]
  --> ⊢ Measure.map XX ((Measure.pi fun x => Nm 0 2e-2).prod (Measure.pi fun x => XI)) = Measure.pi fun x => QM
  exact ((measurePreserving_pi _ _ fun _ => QM_mp).comp (measurePreserving_arrowProdEquivProdArrow _ _ ι _ _).symm).2
lemma CM_lint {F : (ι → ℝ) → (ι → ℝ) → ENNReal} (m : Measurable fun p : _ × _ => F p.1 p.2) : ∫⁻ p, F (fun a => (ch (p.1 a) (p.2 a)).1) (XX p) ∂CM C =
    ∫⁻ l, ∫⁻ x, .ofReal (gd C (fun a => ww (l a) (x a)) * ∏ a, amp (l a) (x a) ^ 2) * F l x ∂volume ∂.pi fun _ => M0 := by
  have e : Measure.pi (fun _ : ι => (M0.prod volume).withDensity fun p => .ofReal (amp p.1 p.2 ^ 2)) = (Measure.pi fun _ => M0.prod volume).withDensity fun p => ∏ a, .ofReal (amp (p a).1 (p a).2 ^ 2) :=
    Measure.pi_eq fun s h => by
      --> s : ι → Set (ℝ × ℝ);  h : ∀ (i : ι), MeasurableSet (s i)
      --> ⊢ ((Measure.pi fun x => M0.prod ℙ).withDensity fun p => ∏ a, ENNReal.ofReal (amp (p a).1 (p a).2 ^ 2)) (Set.univ.pi s) = ∏ i, ((M0.prod ℙ).withDensity fun p => ENNReal.ofReal (amp p.1 p.2 ^ 2)) (s i)
      simp only [withDensity_apply', Measure.restrict_pi_pi]; /-> ⊢ (∫⁻ (p : ι → ℝ × ℝ), … ∂Measure.pi fun i => (M0.prod ℙ).restrict (s i)) = ∏ x, ∫⁻ (p : ℝ × ℝ) in s x, ENNReal.ofReal (amp p.1 p.2 ^ 2) ∂M0.prod ℙ -/ exact lint_prod _ (fun _ (p : ℝ × ℝ) => .ofReal (amp p.1 p.2 ^ 2)) (by fun_prop)
  --> e : (Measure.pi fun x => (M0.prod ℙ).withDensity fun p => ENNReal.ofReal (amp p.1 p.2 ^ 2)) = (Measure.pi fun x => M0.prod ℙ).withDensity fun p => ∏ a, ENNReal.ofReal (amp (p a).1 (p a).2 ^ 2)
  have := ((measurePreserving_pi _ _ fun _ => ch_mp).comp (measurePreserving_arrowProdEquivProdArrow _ _ ι _ _).symm).lintegral_comp
    (f := fun p => .ofReal (gd C fun a => ww (p a).1 (p a).2) * F (fun a => (p a).1) fun a => (p a).2) (by fun_prop)
  rw [e, lintegral_withDensity_eq_lintegral_mul _ (by fun_prop) (by fun_prop)] at this
  rw [lintegral_lintegral (by fun_prop), volume_pi, ← (measurePreserving_arrowProdEquivProdArrow ℝ ℝ ι _ _).lintegral_comp (by fun_prop), CM, GM, prod_withDensity_left (by fun_prop), lintegral_withDensity_eq_lintegral_mul _ (by fun_prop) (by fun_prop)]
  refine (lintegral_congr_ae ((Measure.quasiMeasurePreserving_snd.ae (XI_pi)).mono fun p h => ?_)).trans (this.trans (lintegral_congr fun p => ?_))
  --> p : (ι → ℝ) × (ι → ℝ × ℝ);  h : ∀ (a : ι), Gd (p.2 a)  ⊢ (long)
  · refine congrArg (fun w => ENNReal.ofReal (gd C w) * _) (funext fun a => ?_)
    --> a : ι
    --> ⊢ p.1 a = ww (((fun a i => ch (a i).1 (a i).2) ∘ ⇑(MeasurableEquiv.arrowProdEquivProdArrow ℝ (ℝ × ℝ) ι).symm) p a).1 (((fun a i => ch (a i).1 (a i).2) ∘ ⇑(MeasurableEquiv.arrowProdEquivProdArrow ℝ (ℝ × ℝ) ι).symm) p a).2
    exact ((h a).w _).symm
  --> p : ι → ℝ × ℝ  ⊢ (long)
  simp only [Pi.mul_apply, ENNReal.ofReal_mul (gd_nn _), ENNReal.ofReal_prod_of_nonneg fun _ _ => sq_nonneg _]; rw [mul_left_comm, mul_assoc]; rfl
lemma IL.prod {α β : Type} [MeasurableSpace α] [MeasurableSpace β] {μ : Measure α} {ν : Measure β} [SFinite μ] [SFinite ν] {f : α × β → ℝ} {g c} (h : IL μ g c) (m : Measurable f) (p : ∀ x, 0 ≤ f x) (k : ∀ x, IL ν (fun y => f (x, y)) (g x)) : IL (μ.prod ν) f c := by
  have := h.mono (meas_int (F := fun x y => f (x, y)) m) (fun _ => integral_nonneg fun _ => p _) (.of_forall fun x => (k x).2)
  --> this : IL μ (fun x => ∫ (y : β), f (x, y) ∂ν) c
  have i : Integrable f (μ.prod ν) := (integrable_prod_iff m.aestronglyMeasurable).2 ⟨.of_forall fun x => (k x).1, by simpa only [norm_of_nonneg (p _)] using this.1⟩
  exact ⟨i, (integral_prod _ i).trans_le this.2⟩
def scr (l x P : ℝ) := if l = 0 then chi' x / chi x - P / 2 else sgn l * phi' (sgn l * x) / phi (sgn l * x)
@[fun_prop] lemma scr_m {α} [MeasurableSpace α] {l x P : α → ℝ} (_ : Measurable l) (_ : Measurable x) (_ : Measurable P) : Measurable fun p => scr (l p) (x p) (P p) := .ite (measurableSet_eq_fun (by fun_prop) (by fun_prop)) (by fun_prop) (by fun_prop)
lemma div_d {f : ℝ → ℝ} {d x} (h : HasDerivAt f d x) (p : ∀ x, 0 ≤ f x) : f x * (d / f x) = d :=
  mul_div_cancel_of_imp' fun e => IsLocalMin.hasDerivAt_eq_zero (.of_forall fun y => e.trans_le (p y)) h
lemma chi_dd (x) : chi x * (chi' x / chi x) = chi' x := div_d (chi_d x) fun x => (chi_01 x).1
lemma phi_dd (x) : phi x * (phi' x / phi x) = phi' x := div_d (phi_d x) fun x => by unfold phi q2; /-> ⊢ 0 ≤ √(875 / 32) * max (par x) 0 ^ 2 -/ positivity
lemma CM_kin (a) (e : C a a = 0.02) : IL (CM C) (fun p => scr (ch (p.1 a) (p.2 a)).1 (XX p a) ((C⁻¹ *ᵥ p.1) a) ^ 2) (C⁻¹ a a / 4 + kc) := by
  obtain ⟨f, i, l⟩ := kex_il
  --> f : ℝ → ℝ;  i : IL (Nm 0 2e-2) f kc;  l : ∀ (w : ℝ), kex w ≤ f w
  have b : Bd fun w => chi w * (chi w * w * 25 - chi' w) := by
    have := chi_cd.continuous
    --> this : Continuous chi
    refine Continuous.bounded_above_of_compact_support (E := ℝ) (by fun_prop) (.mul_right (.intro (isCompact_Icc (a := -1) (b := 1)) fun w h => ?_))
    --> w : ℝ;  h : w ∉ Set.Icc (-1) 1  ⊢ chi w = 0
    have := chi_c w; grind
  refine ((GM_kin a (by fun_prop) b).add (i.comp (e ▸ GM_one C a))).prod (by unfold mulVec XX; fun_prop) (fun _ => sq_nonneg _) fun w => ?_
  --> w : ι → ℝ
  --> ⊢ IL (Measure.pi fun x => XI) (fun y => scr (ch ((w, y).1 a) ((w, y).2 a)).1 (XX (w, y) a) ((C⁻¹ *ᵥ (w, y).1) a) ^ 2) ((C⁻¹ *ᵥ w) a ^ 2 / 4 + (chi (w a) * (chi (w a) * w a * 25 - chi' (w a)) - w a / (2 * C a a)) * ((C⁻¹ *ᵥ w) a - w a / C a a) + f (w a))
  dsimp only [XX]; rw [e]; generalize (C⁻¹ *ᵥ w) a = P; generalize w a = w
  --> P w : ℝ
  --> ⊢ IL (Measure.pi fun x => XI) (fun y => scr (ch w (y a)).1 (ch w (y a)).2 P ^ 2) (P ^ 2 / 4 + (chi w * (chi w * w * 25 - chi' w) - w / (2 * 2e-2)) * (P - w / 2e-2) + f w)
  refine IL.comp (μ := XI) (f := fun y => scr (ch w y).1 (ch w y).2 P ^ 2) ?_ (measurePreserving_eval (fun _ => XI) a)
  --> ⊢ IL XI (fun y => scr (ch w y).1 (ch w y).2 P ^ 2) …
  refine IL.le (c := chi w ^ 2 * scr 0 w P ^ 2 + (1 - chi w ^ 2) * (40000 / 27)) ?_ ?_
  --> ⊢ IL XI (fun y => scr (ch w y).1 (ch w y).2 P ^ 2) (chi w ^ 2 * scr 0 w P ^ 2 + (1 - chi w ^ 2) * (40000 / 27))
  · by_cases z : w = 0
    --> z : w = 0
    · exact (IL.const _).mono (by fun_prop) (fun _ => sq_nonneg _) (XI_ae.mono fun y h => by simp [z, ch, chi_0, h.1.2])
    --> z : ¬w = 0
    refine ch_il w (F := fun p => scr p.1 p.2 P ^ 2) (by fun_prop) (fun _ => sq_nonneg _) ?_
    --> ⊢ IL PM (fun y => scr (w, sgn w * y).1 (w, sgn w * y).2 P ^ 2) (40000 / 27)
    have (y : ℝ) : scr w (sgn w * y) P ^ 2 = (phi' y / phi y) ^ 2 := by simp only [scr, z, if_false, sgn]; /-> ⊢ ((if w < 0 then -1 else 1) * phi' ((if w < 0 then -1 else 1) * ((if w < 0 then -1 else 1) * y)) / phi ((if w < 0 then -1 else 1) * ((if w < 0 then -1 else 1) * y))) ^ 2 = (phi' y / phi y) ^ 2 -/ split_ifs <;> simp [neg_div]
    simp only [this]; /-> ⊢ IL PM (fun y => (phi' y / phi y) ^ 2) (40000 / 27) -/ exact (PM_int (by simpa only [← mul_pow, phi_dd] using phi_3) (by simp)).imp_right le_of_eq
  --> ⊢ chi w ^ 2 * scr 0 w P ^ 2 + (1 - chi w ^ 2) * (40000 / 27) ≤ … + f w
  grw [← l, kex, scr, if_pos rfl, ← mul_pow, mul_sub (chi w) (_ / _), chi_dd, show (0.02 : ℝ) = 1 / 50 by norm_num]
  --> ⊢ (chi' w - chi w * (P / 2)) ^ 2 + (1 - chi w ^ 2) * (40000 / 27) ≤ P ^ 2 / 4 + (chi w * (chi w * w * 25 - chi' w) - w / (2 * (1 / 50))) * (P - w / (1 / 50)) + ((chi' w - chi w * w * 25) ^ 2 - (w * 25) ^ 2 + (1 - chi w ^ 2) * (40000 / 27))
  linear_combination (mul_nonneg (sub_nonneg.2 (chi_sq w)) (sq_nonneg (P - 50 * w))) / 4
end Wig
end
open MeasureTheory Filter Topology Real ProbabilityTheory Matrix
noncomputable section
namespace Wig
open Finset (range)
abbrev V6 := Fin 6 → ℝ
variable {C : Matrix (Fin 6) (Fin 6) ℝ} [hC : Fact C.PosDef] {s : ℝ}
def PC (C : Matrix (Fin 6) (Fin 6) ℝ) := ∀ a, C a a = 0.02 ∧ ∑ b, |C a b| ≤ 0.025
lemma amp_rel {l x} (h : amp l x ≠ 0) : Rel (ww l x) x := by
  unfold amp at h; unfold ww Rel; split_ifs at h ⊢
  --> h✝ : l = 0;  h : chi x ≠ 0
  --> ⊢ x = x ∧ |x| ≤ 0.6298 ∨ 0.617 < x ∧ 0.527 ≤ x ∧ x ≤ 0.617 ∨ 0.617 < -x ∧ 0.527 ≤ -x ∧ -x ≤ 0.617
  · have := chi_c x; /-> this : |x| ≤ 0.617 ∧ chi x = 1 ∧ chi' x = 0 ∨ 0.617 < |x| ∧ |x| < 0.6298 ∧ 0 ≤ chi x ∧ chi x ≤ 1 ∧ |chi' x| = bmp |x| ∨ 0.6298 ≤ |x| ∧ chi x = 0 ∧ chi' x = 0 -/ grind
  --> h✝ : ¬l = 0;  h : √(1 - chi l ^ 2) * phi (sgn l * x) ≠ 0
  --> ⊢ x = l ∧ |x| ≤ 0.6298 ∨ 0.617 < l ∧ 0.527 ≤ x ∧ x ≤ 0.617 ∨ 0.617 < -l ∧ 0.527 ≤ -x ∧ -x ≤ 0.617
  have k := phi_s (right_ne_zero_of_mul h)
  --> k : 0.527 ≤ sgn l * x ∧ sgn l * x ≤ 0.617
  have : 0.617 < |l| := by rcases chi_c l with c | c | c; /-> c : |l| ≤ 0.617 ∧ chi l = 1 ∧ chi' l = 0 -/ exacts [by simp [c] at h, c.1, by linarith [c.1]]
  unfold sgn at k; right; /-> k : 0.527 ≤ (if l < 0 then -1 else 1) * x ∧ (if l < 0 then -1 else 1) * x ≤ 0.617  ⊢ 0.617 < l ∧ 0.527 ≤ x ∧ x ≤ 0.617 ∨ 0.617 < -l ∧ 0.527 ≤ -x ∧ -x ≤ 0.617 -/ refine (lt_abs.1 this).imp (fun h => ⟨h, ?_⟩) fun h => ⟨h, ?_⟩ <;> split_ifs at k <;> constructor <;> linarith [k.1, k.2]
lemma PC.gd (h : PC C) {w x : V6} (r : ∀ a, Rel (w a) (x a)) : gd C w ≤ gd C x * ∏ a, exp (-8 * |w a - x a|) := by
  have := hC.1.isUnit.invertible
  --> this : Invertible C
  have e := qf_add (pd_sym hC.1.inv) x (w - x)
  --> e : qf C⁻¹ (x + (w - x)) = qf C⁻¹ x + 2 * (w - x) ⬝ᵥ C⁻¹ *ᵥ x + qf C⁻¹ (w - x)
  have p := qf_nn hC.1.inv (w - x)
  --> p : 0 ≤ qf C⁻¹ (w - x)
  have hv : C *ᵥ C⁻¹ *ᵥ x = x := by simp
  generalize C⁻¹ *ᵥ x = v at e hv
  --> v : Fin 6 → ℝ;  e : qf C⁻¹ (x + (w - x)) = qf C⁻¹ x + 2 * (w - x) ⬝ᵥ v + qf C⁻¹ (w - x)
  --> hv : C *ᵥ v = x
  obtain ⟨m, hm⟩ := Finite.exists_max fun a => |v a|
  --> m : Fin 6;  hm : ∀ (x : Fin 6), |v x| ≤ |v m|
  have b (a : Fin 6) : |x a - 0.02 * v a| ≤ 0.005 * |v m| := by
    rw [← hv, ← (h a).1, mulVec, dotProduct, ← Finset.sum_erase_eq_sub (Finset.mem_univ a)]
    --> ⊢ |∑ x ∈ Finset.univ.erase a, C a x * v x| ≤ 5e-3 * |v m|
    grw [Finset.abs_sum_le_sum_abs, Finset.sum_le_sum fun _ _ => amul le_rfl (hm _), ← Finset.sum_mul, Finset.sum_erase_eq_sub (Finset.mem_univ a), (h a).2, (h a).1]; /-> ⊢ (25e-3 - |2e-2|) * |v m| ≤ 5e-3 * |v m| -/ norm_num
  have l : |v m| ≤ 42 := by have := b m; have := (r m).le; clear b hm r e p hv; /-> this✝ : |x m - 2e-2 * v m| ≤ 5e-3 * |v m|;  this : |x m| ≤ 0.6298 -/ grind
  have : ∑ a, 8 * |w a - x a| ≤ (w - x) ⬝ᵥ v := Finset.sum_le_sum fun a _ => by
    --> a : Fin 6;  x✝ : a ∈ Finset.univ  ⊢ 8 * |w a - x a| ≤ (w - x) a * v a
    obtain ⟨_, _⟩ := abs_le.1 (b a); rw [Pi.sub_apply]
    --> left✝ : -(5e-3 * |v m|) ≤ x a - 2e-2 * v a;  right✝ : x a - 2e-2 * v a ≤ 5e-3 * |v m|
    --> ⊢ 8 * |w a - x a| ≤ (w a - x a) * v a
    rcases r a with c | ⟨_, _, _⟩ | ⟨_, _, _⟩
    --> c : x a = w a ∧ |x a| ≤ 0.6298
    · simp [c.1]
    --> left✝¹ : 0.617 < w a;  left✝ : 0.527 ≤ x a;  right✝ : x a ≤ 0.617
    · rw [abs_of_nonneg (by linarith)]; /-> ⊢ 8 * (w a - x a) ≤ (w a - x a) * v a -/ nlinarith [show 8 ≤ v a by linarith]
    --> left✝¹ : 0.617 < -w a;  left✝ : 0.527 ≤ -x a;  right✝ : -x a ≤ 0.617
    · rw [abs_of_nonpos (by linarith)]; /-> ⊢ 8 * -(w a - x a) ≤ (w a - x a) * v a -/ nlinarith [show 8 ≤ -v a by linarith]
  rw [add_sub_cancel] at e; have := gZ_pos hC.1
  --> e : qf C⁻¹ w = qf C⁻¹ x + 2 * (w - x) ⬝ᵥ v + qf C⁻¹ (w - x);  this : 0 < gZ C
  simp only [Wig.gd, ← exp_sum, mul_assoc, ← exp_add, neg_mul, Finset.sum_neg_distrib]; gcongr; /-> ⊢ -qf C⁻¹ w / 2 ≤ -qf C⁻¹ x / 2 + -∑ x_1, 8 * |w x_1 - x x_1| -/ linarith
lemma PC.dom (h : PC C) {F c} (i : IL (GM C) F c) (m : Measurable F) (p : ∀ x, 0 ≤ F x) : IL (XM C) F (262144 * c) := by
  have c0 := (integral_nonneg p).trans i.2
  --> c0 : 0 ≤ c
  rw [IL.lint m p (by positivity)] at i ⊢
  --> i : ∫⁻ (x : Fin 6 → ℝ), ENNReal.ofReal (F x) ∂GM C ≤ ENNReal.ofReal c
  --> ⊢ ∫⁻ (x : Fin 6 → ℝ), ENNReal.ofReal (F x) ∂XM C ≤ ENNReal.ofReal (262144 * c)
  rw [← (XM_mp C).lintegral_comp (by fun_prop), CM_lint C (F := fun _ x => .ofReal (F x)) (by fun_prop), lintegral_lintegral_swap (by fun_prop), ENNReal.ofReal_mul' c0]
  --> ⊢ (∫⁻ (y : Fin 6 → ℝ), ∫⁻ (x : Fin 6 → ℝ), ENNReal.ofReal ((Wig.gd C fun a => ww (x a) (y a)) * ∏ a, amp (x a) (y a) ^ 2) * ENNReal.ofReal (F y) ∂Measure.pi fun x => M0) ≤ ENNReal.ofReal 262144 * ENNReal.ofReal c
  grw [← i]; rw [GM, lintegral_withDensity_eq_lintegral_mul _ (by fun_prop) (by fun_prop), ← lintegral_const_mul' _ _ (by simp)]
  --> ⊢ … ≤ ∫⁻ (a : Fin 6 → ℝ), ENNReal.ofReal 262144 * ((fun w => ENNReal.ofReal (Wig.gd C w)) * fun x => ENNReal.ofReal (F x)) a ∂ℙ
  refine lintegral_mono fun x => ?_
  --> x : Fin 6 → ℝ
  --> ⊢ (∫⁻ (x_1 : Fin 6 → ℝ), ENNReal.ofReal ((Wig.gd C fun a => ww (x_1 a) (x a)) * ∏ a, amp (x_1 a) (x a) ^ 2) * ENNReal.ofReal (F x) ∂Measure.pi fun x => M0) ≤ ENNReal.ofReal 262144 * … x
  rw [lintegral_mul_const' _ _ (by simp), Pi.mul_apply, ← mul_assoc]; gcongr
  --> ⊢ (∫⁻ (a : Fin 6 → ℝ), ENNReal.ofReal ((Wig.gd C fun a_1 => ww (a a_1) (x a_1)) * ∏ a_1, amp (a a_1) (x a_1) ^ 2) ∂Measure.pi fun x => M0) ≤ ENNReal.ofReal 262144 * ENNReal.ofReal (Wig.gd C x)
  refine le_trans (lintegral_mono fun l => ?_) (((lintegral_mul_const' (.ofReal (Wig.gd C x)) _ (by simp)).trans_le (mul_le_mul' ((lint_prod (fun _ => M0) _ (by fun_prop)).trans_le (Finset.prod_le_prod' fun a _ => amp_le (x a))) le_rfl)).trans (by norm_num))
  --> l : Fin 6 → ℝ
  --> ⊢ ENNReal.ofReal ((Wig.gd C fun a => ww (l a) (x a)) * ∏ a, amp (l a) (x a) ^ 2) ≤ (∏ a, ENNReal.ofReal (amp (l a) (x a) ^ 2 * rexp (-8 * |ww (l a) (x a) - x a|))) * ENNReal.ofReal (Wig.gd C x)
  rw [← ENNReal.ofReal_prod_of_nonneg fun _ _ => by positivity, Finset.prod_mul_distrib]
  --> ⊢ … ≤ ENNReal.ofReal ((∏ x_1, amp (l x_1) (x x_1) ^ 2) * ∏ x_1, rexp (-8 * |ww (l x_1) (x x_1) - x x_1|)) * ENNReal.ofReal (Wig.gd C x)
  by_cases z : ∏ a, amp (l a) (x a) ^ 2 = 0
  --> z : ∏ a, amp (l a) (x a) ^ 2 = 0
  · simp [z]
  --> z : ¬∏ a, amp (l a) (x a) ^ 2 = 0
  grw [← ENNReal.ofReal_mul' (gd_nn _), h.gd (x := x) fun a => amp_rel fun k => z (Finset.prod_eq_zero (Finset.mem_univ a) (by simp [k])), mul_right_comm, mul_assoc, mul_comm]
def df (R : V3) (x : V6) (a : Fin 3) := R a + x (a.castAdd 3) - x (a.natAdd 3)
@[fun_prop] lemma df_m (R) : Measurable (df R) := by unfold df; /-> ⊢ Measurable fun x a => R a + x (Fin.castAdd 3 a) - x (Fin.natAdd 3 a) -/ fun_prop
def SG (C : Matrix (Fin 6) (Fin 6) ℝ) (a b : Fin 3) := C (a.castAdd 3) (b.castAdd 3) + C (a.natAdd 3) (b.natAdd 3) - C (a.castAdd 3) (b.natAdd 3) - C (a.natAdd 3) (b.castAdd 3)
def gv (C : Matrix (Fin 6) (Fin 6) ℝ) (R : V3) (s : ℝ) := kal s (R 0) (R 1) (R 2) (SG C 0 0) (SG C 0 1) (SG C 0 2) (SG C 1 1) (SG C 1 2) (SG C 2 2)
@[simp] lemma fin6 : ((0 : Fin 3).castAdd 3 = (0 : Fin 6)) ∧ ((1 : Fin 3).castAdd 3 = (1 : Fin 6)) ∧ ((2 : Fin 3).castAdd 3 = (2 : Fin 6)) ∧ ((0 : Fin 3).natAdd 3 = (3 : Fin 6)) ∧ ((1 : Fin 3).natAdd 3 = (4 : Fin 6)) ∧ ((2 : Fin 3).natAdd 3 = (5 : Fin 6)) := by decide
lemma gv_eq (hs : 0 ≤ s) (R) : ∫ w, G s (df R w) ∂GM C = gv C R s := by
  refine GW.g (m := R) (C := of (SG C)) ⟨by fun_prop, by fun_prop, by simp, one_pos, .ext fun i j => ?_, fun l => ?_⟩ hs
  --> i j : Fin 3  ⊢ of (SG C) j i = of (SG C) i j
  · simp only [of_apply, SG, (pd_sym hC.1).apply (i.castAdd 3), (pd_sym hC.1).apply (i.natAdd 3)]; /-> ⊢ C (Fin.castAdd 3 i) (Fin.castAdd 3 j) + C (Fin.natAdd 3 i) (Fin.natAdd 3 j) - C (Fin.natAdd 3 i) (Fin.castAdd 3 j) - C (Fin.castAdd 3 i) (Fin.natAdd 3 j) = C (Fin.castAdd 3 i) (Fin.castAdd 3 j) + C (Fin.natAdd 3 i) (Fin.natAdd 3 j) - C (Fin.castAdd 3 i) (Fin.natAdd 3 j) - C (Fin.natAdd 3 i) (Fin.castAdd 3 j) -/ ring
  --> l : Fin 3 → ℝ
  --> ⊢ ∫ (x : Fin 6 → ℝ), 1 * rexp (l ⬝ᵥ df R x) ∂GM C = 1 * rexp (l ⬝ᵥ R + qf (of (SG C)) l / 2)
  have := congrArg (exp (l ⬝ᵥ R) * ·) (GM_mgf C ![l 0, l 1, l 2, -l 0, -l 1, -l 2])
  --> this : rexp (l ⬝ᵥ R) * ∫ (w : Fin 6 → ℝ), rexp (![l 0, l 1, l 2, -l 0, -l 1, -l 2] ⬝ᵥ w) ∂GM C = rexp (l ⬝ᵥ R) * rexp (qf C ![l 0, l 1, l 2, -l 0, -l 1, -l 2] / 2)
  simp only [← integral_const_mul, ← exp_add] at this
  --> this : ∫ (a : Fin 6 → ℝ), rexp (l ⬝ᵥ R + ![l 0, l 1, l 2, -l 0, -l 1, -l 2] ⬝ᵥ a) ∂GM C = rexp (l ⬝ᵥ R + … / 2)
  simp only [one_mul, qf, mulVec, dotProduct, Fin.sum_univ_three, Fin.sum_univ_six, df, SG, of_apply, fin6, cons_val] at this ⊢
  refine Eq.trans ?_ (this.trans (congrArg _ (by ring))); congr! 3; /-> x✝ : Fin 6 → ℝ  ⊢ l 0 * (R 0 + x✝ 0 - x✝ 3) + l 1 * (R 1 + x✝ 1 - x✝ 4) + l 2 * (R 2 + x✝ 2 - x✝ 5) = l 0 * R 0 + l 1 * R 1 + l 2 * R 2 + (l 0 * x✝ 0 + l 1 * x✝ 1 + l 2 * x✝ 2 + -l 0 * x✝ 3 + -l 1 * x✝ 4 + -l 2 * x✝ 5) -/ ring
lemma G_i {Ω : Type} [MeasurableSpace Ω] {μ : Measure Ω} [IsFiniteMeasure μ] {f : Ω → V3} (hs : 0 ≤ s) (m : Measurable f := by fun_prop) : Integrable (fun x => G s (f x)) μ :=
  Bd.int ⟨1, by simp [G_le hs]⟩ (by fun_prop)
lemma PC.gv_le (h : PC C) {t : ℝ} (ht : 0 < t) (R) : gv C R (t ^ 2) ≤ 1000 / t ^ 3 := by
  have o (a b) (k : b ≠ a) : |C a b| ≤ 0.005 := by
    grw [Finset.single_le_sum (s := Finset.univ.erase a) (fun b _ => abs_nonneg (C a b)) (a := b) (by simp [k]), Finset.sum_erase_eq_sub (by simp), (h a).2, (h a).1]; /-> ⊢ 25e-3 - |2e-2| ≤ 5e-3 -/ norm_num
  have d (a : Fin 3) : 0.03 ≤ SG C a a := by
    grw [SG, (h _).1, (h _).1, le_of_abs_le (o (a.castAdd 3) _ (by revert a; decide)), le_of_abs_le (o _ _ (by revert a; decide))]; /-> ⊢ 3e-2 ≤ 2e-2 + 2e-2 - 5e-3 - 5e-3 -/ norm_num
  have e (a b) (k : b ≠ a) : |SG C a b| ≤ 0.01 := by
    have l (a b c) (k : a ≠ b ∧ a ≠ c ∧ b ≠ c) : |C a b - C a c| ≤ 0.005 := by
      have := (Finset.sum_le_univ_sum_of_nonneg (s := {a, b, c}) (by simp)).trans (h a).2
      --> this : ∑ x ∈ {a, b, c}, |C a x| ≤ 25e-3
      norm_num [k, (h a).1] at this; /-> this : 1 / 50 + (|C a b| + |C a c|) ≤ 1 / 40 -/ linarith [abs_sub (C a b) (C a c)]
    have u := abs_le.1 (l (a.castAdd 3) (b.castAdd 3) (b.natAdd 3) (by revert a b; /-> ⊢ ∀ (a b : Fin 3), b ≠ a → Fin.castAdd 3 a ≠ Fin.castAdd 3 b ∧ Fin.castAdd 3 a ≠ Fin.natAdd 3 b ∧ Fin.castAdd 3 b ≠ Fin.natAdd 3 b -/ decide))
    --> u : -5e-3 ≤ C (Fin.castAdd 3 a) (Fin.castAdd 3 b) - C (Fin.castAdd 3 a) (Fin.natAdd 3 b) ∧ C (Fin.castAdd 3 a) (Fin.castAdd 3 b) - C (Fin.castAdd 3 a) (Fin.natAdd 3 b) ≤ 5e-3
    have v := abs_le.1 (l (a.natAdd 3) (b.castAdd 3) (b.natAdd 3) (by clear u; revert a b; /-> ⊢ ∀ (a b : Fin 3), b ≠ a → Fin.natAdd 3 a ≠ Fin.castAdd 3 b ∧ Fin.natAdd 3 a ≠ Fin.natAdd 3 b ∧ Fin.castAdd 3 b ≠ Fin.natAdd 3 b -/ decide))
    --> v : -5e-3 ≤ C (Fin.natAdd 3 a) (Fin.castAdd 3 b) - C (Fin.natAdd 3 a) (Fin.natAdd 3 b) ∧ C (Fin.natAdd 3 a) (Fin.castAdd 3 b) - C (Fin.natAdd 3 a) (Fin.natAdd 3 b) ≤ 5e-3
    rw [abs_le, SG]; /-> ⊢ -1e-2 ≤ C (Fin.castAdd 3 a) (Fin.castAdd 3 b) + C (Fin.natAdd 3 a) (Fin.natAdd 3 b) - C (Fin.castAdd 3 a) (Fin.natAdd 3 b) - C (Fin.natAdd 3 a) (Fin.castAdd 3 b) ∧ C (Fin.castAdd 3 a) (Fin.castAdd 3 b) + C (Fin.natAdd 3 a) (Fin.natAdd 3 b) - C (Fin.castAdd 3 a) (Fin.natAdd 3 b) - C (Fin.natAdd 3 a) (Fin.castAdd 3 b) ≤ 1e-2 -/ constructor <;> linarith [u.1, u.2, v.1, v.2]
  have k {v : ℝ} (h : 0.025 ≤ v) : |2 * t ^ 2 / (1 + 2 * t ^ 2 * v)| ≤ 40 := by
    rw [abs_of_pos (by positivity), div_le_iff₀ (by positivity)]; /-> ⊢ 2 * t ^ 2 ≤ 40 * (1 + 2 * t ^ 2 * v) -/ nlinarith [sq_nonneg t]
  have f (m : ℝ) {v : ℝ} (h : 0.005 ≤ v) : |kf (t ^ 2) m v| ≤ 1 / (t / 10) := by
    rw [kf, abs_of_nonneg (by positivity)]
    --> ⊢ rexp (-t ^ 2 * m ^ 2 / (1 + 2 * t ^ 2 * v)) / √(1 + 2 * t ^ 2 * v) ≤ 1 / (t / 10)
    exact div_le_div₀ (by simp) (by simp [neg_div]; positivity) (by positivity) (le_sqrt_of_sq_le (by nlinarith [sq_nonneg t]))
  have k0 := k (v := SG C 0 0) (by linarith [d 0])
  --> k0 : |2 * t ^ 2 / (1 + 2 * t ^ 2 * SG C 0 0)| ≤ 40
  have e1 := e 0 1 (by decide); have e2 := e 0 2 (by decide)
  --> e1 : |SG C 0 1| ≤ 1e-2;  e2 : |SG C 0 2| ≤ 1e-2
  have p := sub_le_sub (d 1) (le_of_abs_le (amul (amul k0 e1) e1))
  --> p : 3e-2 - 40 * 1e-2 * 1e-2 ≤ SG C 1 1 - 2 * t ^ 2 / (1 + 2 * t ^ 2 * SG C 0 0) * SG C 0 1 * SG C 0 1
  have q := (abs_sub _ _).trans (add_le_add (e 1 2 (by decide)) (amul (amul k0 e1) e2))
  --> q : |SG C 1 2 - 2 * t ^ 2 / (1 + 2 * t ^ 2 * SG C 0 0) * SG C 0 1 * SG C 0 2| ≤ 1e-2 + 40 * 1e-2 * 1e-2
  have r := sub_le_sub (sub_le_sub (d 2) (le_of_abs_le (amul (amul k0 e2) e2))) (le_of_abs_le (amul (amul (k (le_trans (by norm_num) p)) q) q))
  --> r : 3e-2 - 40 * 1e-2 * 1e-2 - 40 * (1e-2 + 40 * 1e-2 * 1e-2) * (1e-2 + 40 * 1e-2 * 1e-2) ≤ SG C 2 2 - 2 * t ^ 2 / (1 + 2 * t ^ 2 * SG C 0 0) * SG C 0 2 * SG C 0 2 - 2 * t ^ 2 / (1 + 2 * t ^ 2 * (SG C 1 1 - 2 * t ^ 2 / (1 + 2 * t ^ 2 * SG C 0 0) * SG C 0 1 * SG C 0 1)) * (SG C 1 2 - 2 * t ^ 2 / (1 + 2 * t ^ 2 * SG C 0 0) * SG C 0 1 * SG C 0 2) * (SG C 1 2 - 2 * t ^ 2 / (1 + 2 * t ^ 2 * SG C 0 0) * SG C 0 1 * SG C 0 2)
  exact (le_of_abs_le (amul (amul (f _ (le_trans (by norm_num) (d 0))) (f _ (le_trans (by norm_num) p))) (f _ (le_trans (by norm_num) r)))).trans_eq (by ring)
lemma PC.tail (h : PC C) (R) : IL (XM C) (fun x => sr 10000000000 (df R x)) 0.000000000002 := by
  have T : (0:ℝ) < 10000000000 := by simp
  have i : IL ((volume.restrict (Set.Ioi 10000000000)).prod (GM C)) (fun p => G (p.1 ^ 2) (df R p.2)) _ :=
    IL.prod (g := fun t => ∫ w, G (t ^ 2) (df R w) ∂GM C) (IL.mono ⟨(int_cube T 1000).1, (int_cube T 1000).2.le⟩ (meas_int (by fun_prop)) (fun _ => integral_nonneg fun _ => (G_pos _ _).le)
      (ae_restrict_of_forall_mem measurableSet_Ioi fun t k => (gv_eq (sq_nonneg t) R).trans_le (h.gv_le (T.trans k) R))) (by fun_prop) (fun _ => (G_pos _ _).le) fun t => ⟨G_i (sq_nonneg t), le_rfl⟩
  --> i : IL ((ℙ.restrict (Set.Ioi 10000000000)).prod (GM C)) (fun p => G (p.1 ^ 2) (df R p.2)) (1000 / (2 * 10000000000 ^ 2))
  exact (h.dom (F := fun x => sr 10000000000 (df R x)) ⟨i.1.integral_prod_right, (integral_prod_symm _ i.1).symm.trans_le i.2⟩ (by fun_prop) fun _ => sr_nn _ _).le (by norm_num)
def lipA (s l : ℝ) := let y := (l + √(l ^ 2 + 8 * s)) / (4 * s); 2 * s * y * exp (s * y ^ 2 - 1)
lemma lip {l a b : ℝ} (hs : 0 < s) (hl : 0 ≤ l) (h : a ≤ b) : exp (-s * a ^ 2) - exp (-s * b ^ 2) ≤ lipA s l * exp (-l * a) * (b - a) := by
  have d (y : ℝ) := ((hasDerivAt_pow 2 y).const_mul (-s)).exp.fun_neg
  --> d : ∀ (y : ℝ), HasDerivAt (fun i => -rexp (-s * i ^ 2)) (-(rexp (-s * y ^ 2) * (-s * (↑2 * y ^ (2 - 1))))) y
  rw [← neg_sub_neg]
  --> ⊢ -rexp (-s * b ^ 2) - -rexp (-s * a ^ 2) ≤ lipA s l * rexp (-l * a) * (b - a)
  refine (convex_Ici a).image_sub_le_mul_sub_of_deriv_le (f := fun y => -exp (-s * y ^ 2)) (by fun_prop) (by fun_prop) (fun x hx => ?_) a (by simp) b h h
  --> x : ℝ;  hx : x ∈ interior (Set.Ici a)
  --> ⊢ deriv (fun y => -rexp (-s * y ^ 2)) x ≤ lipA s l * rexp (-l * a)
  rw [(d x).deriv]; unfold lipA; extract_lets y
  --> y : ℝ
  --> ⊢ -(rexp (-s * x ^ 2) * (-s * (↑2 * x ^ (2 - 1)))) ≤ 2 * s * y * rexp (s * y ^ 2 - 1) * rexp (-l * a)
  have y0 : 0 < y := by positivity
  have e : l = 2 * s * y - 1 / y := by
    have := sq_sqrt (show 0 ≤ l ^ 2 + 8 * s by positivity)
    --> this : √(l ^ 2 + 8 * s) ^ 2 = l ^ 2 + 8 * s
    field_simp; simp only [y]; generalize √_ = r at this ⊢; field_simp; /-> r : ℝ;  this : r ^ 2 = l ^ 2 + 8 * s  ⊢ l * (l + r) * 4 = (l + r) ^ 2 * 2 - 4 ^ 2 * s -/ linarith
  have hx : a ≤ x := interior_subset hx
  clear_value y
  calc _ = 2 * s * y * (x / y - 1 + 1) * exp (-s * x ^ 2) := by push_cast; field_simp; /-> ⊢ x = x - y + y -/ ring
    _ ≤ _ := by
      grw [add_one_le_exp]; simp only [mul_assoc (2 * s * y), ← exp_add]; gcongr _ * exp ?_
      --> ⊢ x / y - 1 + -s * x ^ 2 ≤ s * y ^ 2 - 1 + -l * a
      linear_combination x * e + l * hx + mul_nonneg hs.le (sq_nonneg (x - y))
lemma nsq_norm (x : V3) : √(nsq x) = ‖WithLp.toLp 2 x‖ := by simp [EuclideanSpace.norm_eq, nsq]
lemma lip3 {l : ℝ} (hs : 0 < s) (hl : 0 ≤ l) (R : V3) (x w : V6) : ∃ y, (y = x ∨ y = w) ∧ |G s (df R x) - G s (df R w)| ≤ lipA s l * exp (-(l / (√(nsq R) + 0.000001)) * R ⬝ᵥ df R y) * ∑ a, |x a - w a| := by
  wlog h : nsq (df R x) ≤ nsq (df R w)
  --> this : ∀ {s l : ℝ}, 0 < s → 0 ≤ l → ∀ (R : V3) (x w : V6), nsq (df R x) ≤ nsq (df R w) → ∃ y, (y = x ∨ y = w) ∧ |G s (df R x) - G s (df R w)| ≤ lipA s l * rexp (-(l / (√(nsq R) + 1e-6)) * R ⬝ᵥ df R y) * ∑ a, |x a - w a|
  --> h : ¬nsq (df R x) ≤ nsq (df R w)
  · simpa only [or_comm, abs_sub_comm] using this hs hl R w x (by linarith)
  --> h : nsq (df R x) ≤ nsq (df R w)
  have := lip hs hl (sqrt_le_sqrt h)
  --> this : rexp (-s * √(nsq (df R x)) ^ 2) - rexp (-s * √(nsq (df R w)) ^ 2) ≤ lipA s l * rexp (-l * √(nsq (df R x))) * (√(nsq (df R w)) - √(nsq (df R x)))
  simp only [sq_sqrt (nsq_nn _)] at this
  --> this : rexp (-s * nsq (df R x)) - rexp (-s * nsq (df R w)) ≤ …
  refine ⟨x, .inl rfl, (abs_of_nonneg (sub_nonneg.2 (exp_le_exp.2 (by nlinarith)))).trans_le (this.trans ?_)⟩
  --> ⊢ lipA s l * rexp (-l * √(nsq (df R x))) * (√(nsq (df R w)) - √(nsq (df R x))) ≤ lipA s l * rexp (-(l / (√(nsq R) + 1e-6)) * R ⬝ᵥ df R x) * ∑ a, |x a - w a|
  have : 0 ≤ lipA s l := by unfold lipA; /-> ⊢ 0 ≤ have y := (l + √(l ^ 2 + 8 * s)) / (4 * s); 2 * s * y * rexp (s * y ^ 2 - 1) -/ positivity
  have := sub_nonneg.2 (sqrt_le_sqrt h)
  --> this : 0 ≤ √(nsq (df R w)) - √(nsq (df R x))
  gcongr _ * exp ?_ * ?_
  --> ⊢ -l * √(nsq (df R x)) ≤ -(l / (√(nsq R) + 1e-6)) * R ⬝ᵥ df R x
  · rw [neg_mul, neg_mul, neg_le_neg_iff]; grw [show R ⬝ᵥ df R x ≤ √(nsq R) * √(nsq (df R x)) from sum_mul_le_sqrt_mul_sqrt ..]
    --> ⊢ l / (√(nsq R) + 1e-6) * (√(nsq R) * √(nsq (df R x))) ≤ l * √(nsq (df R x))
    field_simp; gcongr; /-> ⊢ √(nsq R) ≤ √(nsq R) + 1e-6 -/ linarith
  --> ⊢ √(nsq (df R w)) - √(nsq (df R x)) ≤ ∑ a, |x a - w a|
  simp only [nsq_norm]; grw [norm_sub_norm_le, norm_sub_rev, ← WithLp.toLp_sub, ← nsq_norm]
  --> ⊢ √(nsq (df R x - df R w)) ≤ ∑ a, |x a - w a|
  trans ∑ a, |(df R x - df R w) a|
  --> ⊢ √(nsq (df R x - df R w)) ≤ ∑ a, |(df R x - df R w) a|
  · exact sqrt_le_iff.2 ⟨by positivity, le_trans (by simp [nsq]) (Finset.sum_sq_le_sq_sum_of_nonneg (by simp))⟩
  --> ⊢ ∑ a, |(df R x - df R w) a| ≤ ∑ a, |x a - w a|
  rw [Fin.sum_univ_add (a := 3) (b := 3), ← Finset.sum_add_distrib]; gcongr
  --> a : Fin 3;  a✝ : a ∈ Finset.univ
  --> ⊢ |(df R x - df R w) a| ≤ |x (Fin.castAdd 3 a) - w (Fin.castAdd 3 a)| + |x (Fin.natAdd 3 a) - w (Fin.natAdd 3 a)|
  exact le_trans (congrArg _ (by simp only [Pi.sub_apply, df]; ring)).le (abs_sub _ _)
def aa (l : ℝ) (a b k : ℕ) : ℝ := if b = a then if k = 0 then max l 0 else min l 0 else if k = 0 then l else if l < 0 then 30 else -30
def cc (a b k : ℕ) : ℝ := if b = a ∨ k = 0 then 0 else -18.51
def eterm (C : ℕ → ℕ → ℝ) (l : ℕ → ℝ) (a n : ℕ) :=
  let u (b : ℕ) := aa (l b) a b (n / 2 ^ b % 2); let m (b : ℕ) := ∑ c ∈ range 6, C b c * u c
  exp (∑ b ∈ range 6, (cc a b (n / 2 ^ b % 2) + u b * m b / 2)) * mills 0.045 1 (if n / 2 ^ a % 2 = 0 then m a else -m a)
def mm (l w : ℝ) (a b : ℕ) := if b = a then exp (aa l a b (if 0 < w then 0 else 1) * w) else exp (l * w) + exp (aa l a b 1 * w - 18.51)
lemma mm_ge {w x y} (r : Rel w x) (h : y = x ∨ y = w) (l a b) : exp (l * y) ≤ mm l w a b := by
  have : y = w ∨ (0.617 < w ∧ 0 ≤ y ∧ y ≤ w) ∨ (0.617 < -w ∧ y ≤ 0 ∧ w ≤ y) := by unfold Rel at r; /-> r : x = w ∧ |x| ≤ 0.6298 ∨ 0.617 < w ∧ 0.527 ≤ x ∧ x ≤ 0.617 ∨ 0.617 < -w ∧ 0.527 ≤ -x ∧ -x ≤ 0.617 -/ grind
  clear h r; by_cases e : b = a
  --> e : b = a
  · by_cases p : 0 < w <;> rcases le_total l 0 with k | k <;> simp only [mm, aa, e, p, k, if_true, if_false, one_ne_zero, max_eq_left, max_eq_right, min_eq_left, min_eq_right, exp_le_exp] <;> rcases this with rfl | ⟨_, _, _⟩ | ⟨_, _, _⟩ <;> nlinarith
  --> e : ¬b = a
  simp only [mm, aa, e, if_false, one_ne_zero]
  --> ⊢ rexp (l * y) ≤ rexp (l * w) + rexp ((if l < 0 then 30 else -30) * w - 18.51)
  split_ifs <;> rcases this with rfl | ⟨_, _, _⟩ | ⟨_, _, _⟩ <;> first
    | (refine le_add_of_le_of_nonneg (exp_le_exp.2 ?_) (exp_pos _).le; nlinarith)
    | (refine le_add_of_nonneg_of_le (exp_pos _).le (exp_le_exp.2 ?_); nlinarith)
lemma eterm_il (h : PC C) {cn : ℕ → ℕ → ℝ} (e : ∀ a b : Fin 6, cn a b = C a b) (l : ℕ → ℝ) (a : Fin 6) :
    IL (CM C) (fun p => (∏ b : Fin 6, mm (l b) (p.1 b) a b) * |XX p a - p.1 a|) (∑ n ∈ range 64, eterm cn l a n) := by
  have m (l a b) : Measurable fun w => mm l w a b := by
    unfold mm; split_ifs; swap; /-> h✝ : ¬b = a  ⊢ Measurable fun w => rexp (l * w) + rexp (aa l a b 1 * w - 18.51) -/ fun_prop
    --> h✝ : b = a  ⊢ Measurable fun w => rexp (aa l a b (if 0 < w then 0 else 1) * w)
    exact (((measurable_of_countable (aa l a b)).comp (.ite measurableSet_Ioi measurable_const measurable_const)).mul measurable_id).exp
  have p (w : V6) : 0 ≤ ∏ b : Fin 6, mm (l b) (w b) a b := by unfold mm; /-> ⊢ 0 ≤ ∏ b, if ↑b = ↑a then rexp (aa (l ↑b) (↑a) (↑b) (if 0 < w b then 0 else 1) * w b) else rexp (l ↑b * w b) + rexp (aa (l ↑b) (↑a) (↑b) 1 * w b - 18.51) -/ positivity
  refine IL.prod ?_ (.mul (Finset.measurable_prod _ fun _ _ => (m ..).comp (by fun_prop)) (by fun_prop)) (fun _ => mul_nonneg (p _) (abs_nonneg _)) fun w => ((ch_dist (w a)).comp (measurePreserving_eval (fun _ => XI) a)).cm (p w)
  --> ⊢ IL (GM C) (fun w => (∏ b, mm (l ↑b) (w b) ↑a ↑b) * (Dl 45e-3 1 (w a) + Dl 45e-3 1 (-w a))) (∑ n ∈ range 64, eterm cn l (↑a) n)
  let D (k : ℕ) (w : ℝ) := Dl 0.045 1 (if k = 0 then w else -w)
  have mD (k : ℕ) : Measurable (D k) := by unfold D; /-> ⊢ Measurable fun w => Dl 45e-3 1 (if k = 0 then w else -w) -/ split_ifs <;> fun_prop
  have iD (k : ℕ) (m : ℝ) : IL (Nm m 0.02) (D k) (mills 0.045 1 (if k = 0 then m else -m)) := by
    have := Dl_il (a := 0.045) (by norm_num) zero_le_one
    --> this : ∀ (m : ℝ), IL (Nm m 2e-2) (Dl 45e-3 1) (mills 45e-3 1 m)
    unfold D; split_ifs; /-> h✝ : k = 0  ⊢ IL (Nm m 2e-2) (fun w => Dl 45e-3 1 w) (mills 45e-3 1 m) -/ exacts [this m, (this _).comp (nm_neg ..)]
  have i (n : ℕ) : IL (GM C) (fun w => exp (∑ b : Fin 6, cc a b (n / 2 ^ b.1 % 2)) * (exp ((fun b : Fin 6 => aa (l b) a b (n / 2 ^ b.1 % 2)) ⬝ᵥ w) * D (n / 2 ^ a.1 % 2) (w a))) (eterm cn l a n) := by
    have (u : V6) (k : ℕ) : IL (GM C) (fun w => exp (u ⬝ᵥ w) * D k (w a)) (exp (qf C u / 2) * mills 0.045 1 (if k = 0 then (C *ᵥ u) a else -(C *ᵥ u) a)) := by
      have t := ((GM_gw C).one a u).2
      --> t : ∀ (f : ℝ → ℝ), Measurable f → ∫ (x : Fin 6 → ℝ), 1 * rexp (u ⬝ᵥ id x) * f (id x a) ∂GM C = 1 * rexp (u ⬝ᵥ 0 + qf C u / 2) * ∫ (y : ℝ), f y ∂Nm (0 a + (C *ᵥ u) a) (C a a)
      simp only [one_mul, id, dotProduct_zero, zero_add, Pi.zero_apply, (h a).1] at t
      --> t : ∀ (f : ℝ → ℝ), Measurable f → ∫ (x : Fin 6 → ℝ), rexp (u ⬝ᵥ x) * f (x a) ∂GM C = rexp (qf C u / 2) * ∫ (y : ℝ), f y ∂Nm ((C *ᵥ u) a) 2e-2
      refine ⟨?_, by grw [t _ (mD k), (iD ..).2]⟩
      --> ⊢ Integrable (fun w => rexp (u ⬝ᵥ w) * D k (w a)) (GM C)
      have p (w : ℝ) : 0 ≤ D k w := Dl_nn (by norm_num) zero_le_one _
      have i := Integrable.of_integral_ne_zero ((t (fun w => D k w + 1) (by fun_prop)).trans_ne (by
        --> ⊢ rexp (qf C u / 2) * ∫ (y : ℝ), D k y + 1 ∂Nm ((C *ᵥ u) a) 2e-2 ≠ 0
        rw [integral_add (iD ..).1 (by simp)]; simp; /-> ⊢ ¬∫ (a : ℝ), D k a ∂Nm ((C *ᵥ u) a) 2e-2 + 1 = 0 -/ linarith [integral_nonneg (μ := Nm ((C *ᵥ u) a) 0.02) (f := D k) p]))
      --> i : Integrable (fun a_1 => rexp (u ⬝ᵥ a_1) * (D k (a_1 a) + 1)) (GM C)
      exact (IL.mono ⟨i, le_rfl⟩ (by fun_prop) (fun _ => mul_nonneg (exp_pos _).le (p _)) (.of_forall fun _ => by gcongr; simp)).1
    refine ((this _ _).cm (exp_pos _).le).le (le_of_eq ?_)
    --> ⊢ … * (rexp ((qf C fun b => …) / 2) * mills 45e-3 1 (if n / 2 ^ ↑a % 2 = 0 then (C *ᵥ fun b => aa (l ↑b) (↑a) (↑b) (n / 2 ^ ↑b % 2)) a else -(C *ᵥ fun b => aa (l ↑b) (↑a) (↑b) (n / 2 ^ ↑b % 2)) a)) = eterm cn l (↑a) n
    simp only [eterm, Finset.sum_range, e, qf, mulVec, dotProduct, Finset.sum_add_distrib, exp_add, Finset.sum_div, mul_assoc]
  convert IL.sum (range 64) fun n _ => i n using 2 with w
  --> w : Fin 6 → ℝ
  --> ⊢ … = ∑ k ∈ range 64, rexp (∑ b, cc (↑a) (↑b) (k / 2 ^ ↑b % 2)) * (rexp ((fun b => aa (l ↑b) (↑a) (↑b) (k / 2 ^ ↑b % 2)) ⬝ᵥ w) * D (k / 2 ^ ↑a % 2) (w a))
  trans ∏ b : Fin 6, ∑ k : Fin 2, exp (cc a b k) * (exp (aa (l b) a b k * w b) * if b = a then D k (w a) else 1)
  --> ⊢ … = ∏ b, ∑ k, rexp (cc ↑a ↑b ↑k) * (rexp (aa (l ↑b) ↑a ↑b ↑k * w b) * if b = a then D (↑k) (w a) else 1)
  · rw [← Fintype.prod_ite_eq' a fun _ => Dl _ _ _ + _, ← Finset.prod_mul_distrib]; congr! 1 with b
    --> b : Fin 6;  a✝ : b ∈ Finset.univ
    --> ⊢ (mm (l ↑b) (w b) ↑a ↑b * if b = a then Dl 45e-3 1 (w b) + Dl 45e-3 1 (-w a) else 1) = …
    by_cases k : b = a
    --> k : b = a
    · simp [k, mm, D, cc, Dl]; /-> ⊢ rexp (aa (l ↑a) (↑a) (↑a) (if 0 < w a then 0 else 1) * w a) * ((if 0.617 < w a then 45e-3 + (w a - 0.617) else 0) + if 0.617 < -w a then 45e-3 + (-w a - 0.617) else 0) = (if 0.617 < w a then rexp (aa (l ↑a) (↑a) (↑a) 0 * w a) * (45e-3 + (w a - 0.617)) else 0) + if 0.617 < -w a then rexp (aa (l ↑a) (↑a) (↑a) 1 * w a) * (45e-3 + (-w a - 0.617)) else 0 -/ split_ifs <;> linarith
    --> k : ¬b = a
    simp [k, mm, cc, aa, Fin.val_inj, ← exp_add]; /-> ⊢ (if l ↑b < 0 then 30 * w b else -(30 * w b)) - 18.51 = -18.51 + if l ↑b < 0 then 30 * w b else -(30 * w b) -/ ring
  --> ⊢ ∏ b, ∑ k, rexp (cc ↑a ↑b ↑k) * (rexp (aa (l ↑b) ↑a ↑b ↑k * w b) * if b = a then D (↑k) (w a) else 1) = …
  rw [Fintype.prod_sum, Finset.sum_range, ← finFunctionFinEquiv.symm.sum_comp]
  --> ⊢ ∑ i, ∏ i_1, rexp (cc ↑a ↑i_1 ↑(finFunctionFinEquiv.symm i i_1)) * (rexp (aa (l ↑i_1) ↑a ↑i_1 ↑(finFunctionFinEquiv.symm i i_1) * w i_1) * if i_1 = a then D (↑(finFunctionFinEquiv.symm i i_1)) (w a) else 1) = ∑ i, rexp (∑ b, cc (↑a) (↑b) (↑i / 2 ^ ↑b % 2)) * (rexp ((fun b => aa (l ↑b) (↑a) (↑b) (↑i / 2 ^ ↑b % 2)) ⬝ᵥ w) * D (↑i / 2 ^ ↑a % 2) (w a))
  simp only [Finset.prod_mul_distrib, ← exp_sum, Fintype.prod_ite_eq']; /-> ⊢ ∑ x, rexp (∑ x_1, cc ↑a ↑x_1 ↑(finFunctionFinEquiv.symm x x_1)) * (rexp (∑ x_1, aa (l ↑x_1) ↑a ↑x_1 ↑(finFunctionFinEquiv.symm x x_1) * w x_1) * D (↑(finFunctionFinEquiv.symm x a)) (w a)) = … -/ rfl
def errF (C : ℕ → ℕ → ℝ) (R : ℕ → ℝ) (s l : ℝ) :=
  let u := ∑ a ∈ range 3, R a ^ 2; let k := l / (√u + 0.000001)
  lipA s l * exp (-k * u) * ∑ a ∈ range 6, ∑ n ∈ range 64, eterm C (fun b => if b < 3 then -k * R b else k * R (b - 3)) a n
lemma PC.err (h : PC C) {cn : ℕ → ℕ → ℝ} (e : ∀ a b : Fin 6, cn a b = C a b) (R : ℕ → ℝ) {l : ℝ} (hs : 0 < s) (hl : 0 ≤ l) :
    |(∫ x, G s (df (R ·) x) ∂XM C) - gv C (R ·) s| ≤ errF cn R s l := by
  have : 0 ≤ lipA s l := by unfold lipA; positivity
  rw [← gv_eq hs.le, ← mp_int (XM_mp C) fun x => G s (df _ x), ← mp_int (measurePreserving_fst (μ := GM C) (ν := .pi fun _ : Fin 6 => XI)) fun x => G s (df _ x), ← integral_sub (G_i hs.le) (G_i hs.le)]
  --> ⊢ |∫ (a : (Fin 6 → ℝ) × (Fin 6 → ℝ × ℝ)), G s (df (fun x => R ↑x) (XX a)) - G s (df (fun x => R ↑x) a.1) ∂CM C| ≤ errF cn R s l
  unfold errF; extract_lets u k; rw [Finset.sum_range]
  --> u k : ℝ
  --> ⊢ … ≤ lipA s l * rexp (-k * u) * ∑ i, ∑ n ∈ range 64, eterm cn (fun b => if b < 3 then -k * R b else k * R (b - 3)) (↑i) n
  refine abs_integral_le_integral_abs.trans (((IL.sum _ fun a _ => eterm_il h e _ a).cm (by positivity)).mono (by fun_prop) (by simp) ((CM_ae C).mono fun p g => ?_)).2
  --> p : (Fin 6 → ℝ) × (Fin 6 → ℝ × ℝ);  g : ∀ (a : Fin 6), Gd (p.2 a)
  --> ⊢ |G s (df (fun x => R ↑x) (XX p)) - G s (df (fun x => R ↑x) p.1)| ≤ lipA s l * rexp (-k * u) * ∑ k_1, (∏ b, mm (if ↑b < 3 then -k * R ↑b else k * R (↑b - 3)) (p.1 b) ↑k_1 ↑b) * |XX p k_1 - p.1 k_1|
  obtain ⟨y, hy, b⟩ := lip3 hs hl (R ·) (XX p) p.1
  --> y : V6;  hy : y = XX p ∨ y = p.1
  --> b : |G s (df (fun x => R ↑x) (XX p)) - G s (df (fun x => R ↑x) p.1)| ≤ lipA s l * rexp (-(l / (√(nsq fun x => R ↑x) + 1e-6)) * (fun x => R ↑x) ⬝ᵥ df (fun x => R ↑x) y) * ∑ a, |XX p a - p.1 a|
  refine b.trans ?_
  --> ⊢ lipA s l * rexp (-(l / (√(nsq fun x => R ↑x) + 1e-6)) * (fun x => R ↑x) ⬝ᵥ df (fun x => R ↑x) y) * ∑ a, |XX p a - p.1 a| ≤ …
  rw [Finset.mul_sum, Finset.mul_sum]; refine Finset.sum_le_sum fun a _ => ?_
  --> a : Fin 6;  x✝ : a ∈ Finset.univ
  --> ⊢ … * |XX p a - p.1 a| ≤ lipA s l * rexp (-k * u) * ((∏ b, mm … (p.1 b) ↑a ↑b) * |XX p a - p.1 a|)
  grw [← Finset.prod_le_prod (fun _ _ => (exp_pos _).le) fun b _ => mm_ge (y := y b) ((g b).rel _) (hy.imp (congrFun · b) (congrFun · b)) _ _ _]
  --> ⊢ … ≤ lipA s l * rexp (-k * u) * ((∏ i, rexp ((if ↑i < 3 then -k * R ↑i else k * R (↑i - 3)) * y i)) * |XX p a - p.1 a|)
  rw [← mul_assoc, mul_assoc _ _ (∏ _, _), ← exp_sum, ← exp_add]; gcongr _ * exp ?_ * _
  --> ⊢ … * … ≤ -k * u + ∑ x, (if ↑x < 3 then -k * R ↑x else k * R (↑x - 3)) * y x
  rw [show nsq (fun a : Fin 3 => R a) = u from (Finset.sum_range fun a => R a ^ 2).symm]; change -k * _ ≤ _
  --> ⊢ -k * (fun x => R ↑x) ⬝ᵥ df (fun x => R ↑x) y ≤ -k * u + ∑ x, (if ↑x < 3 then -k * R ↑x else k * R (↑x - 3)) * y x
  simp only [dotProduct, Fin.sum_univ_three, Fin.sum_univ_six, df, fin6]; simp [u, Finset.sum_range_succ]; /-> ⊢ k * (R 0 ^ 2 + R 1 ^ 2 + R 2 ^ 2) ≤ -(k * R 0 * y 0) + -(k * R 1 * y 1) + -(k * R 2 * y 2) + k * R 0 * y 3 + k * R 1 * y 4 + k * R 2 * y 5 + k * (R 0 * (R 0 + y 0 - y 3) + R 1 * (R 1 + y 1 - y 4) + R 2 * (R 2 + y 2 - y 5)) -/ linarith
end Wig
end
open MeasureTheory Filter Topology Real ProbabilityTheory Matrix
noncomputable section
namespace Wig
variable {ι : Type} [Fintype ι] [DecidableEq ι] (C : Matrix ι ι ℝ) [hC : Fact C.PosDef]
def psi (l x : ι → ℝ) := √(gZ C)⁻¹ * exp (-qf C⁻¹ (fun a => ww (l a) (x a)) / 4) * ∏ a, amp (l a) (x a)
lemma psi_cd (l) : ContDiff ℝ 1 (psi C l) := by
  have : ContDiff ℝ 1 fun (x : ι → ℝ) a => ww (l a) (x a) := contDiff_pi.2 fun a => by unfold ww; /-> a : ι  ⊢ ContDiff ℝ 1 fun x => if l a = 0 then x a else l a -/ split_ifs <;> fun_prop
  exact .mul (contDiff_const.mul ((qf_cd.comp this).neg.div_const 4).exp) (contDiff_prod fun a _ => by unfold amp; /-> a : ι;  x✝ : a ∈ Finset.univ  ⊢ ContDiff ℝ 1 fun x => if l a = 0 then chi (x a) else √(1 - chi (l a) ^ 2) * phi (sgn (l a) * x a) -/ split_ifs <;> fun_prop)
lemma psi_sq (l x) : psi C l x ^ 2 = gd C (fun a => ww (l a) (x a)) * ∏ a, amp (l a) (x a) ^ 2 := by
  rw [psi, gd, mul_pow, mul_pow, sq_sqrt (inv_pos.2 (gZ_pos hC.1)).le, ← exp_nat_mul, Finset.prod_pow]; /-> ⊢ (gZ C)⁻¹ * rexp (↑2 * ((-qf C⁻¹ fun a => ww (l a) (x a)) / 4)) * (∏ a, amp (l a) (x a)) ^ 2 = (gZ C)⁻¹ * rexp ((-qf C⁻¹ fun a => ww (l a) (x a)) / 2) * (∏ x_1, amp (l x_1) (x x_1)) ^ 2 -/ ring_nf
lemma psi_d (l a x) : pd a (psi C l) x = psi C l x * scr (l a) (x a) ((C⁻¹ *ᵥ fun a => ww (l a) (x a)) a) := by
  refine ((psi_cd C l).differentiable (by simp) x).hasFDerivAt.hasLineDerivAt _ |>.unique ?_
  --> ⊢ HasLineDerivAt ℝ (psi C l) (psi C l x * …) x (Pi.single a 1)
  have e (t : ℝ) : ∏ b ∈ Finset.univ.erase a, amp (l b) ((x + t • Pi.single a 1 : ι → ℝ) b) = ∏ b ∈ Finset.univ.erase a, amp (l b) (x b) := Finset.prod_congr rfl fun b h => by simp [Finset.ne_of_mem_erase h]
  have w (t : ℝ) : (fun b => ww (l b) ((x + t • Pi.single a 1 : ι → ℝ) b)) = (fun b => ww (l b) (x b)) + t • Pi.single a (if l a = 0 then 1 else 0) := by
    ext b; /-> b : ι  ⊢ … = ((fun b => ww (l b) (x b)) + …) b -/ by_cases h : b = a <;> by_cases k : l a = 0 <;> simp [ww, h, k]
  simp only [HasLineDerivAt, psi, ← Finset.mul_prod_erase _ _ (Finset.mem_univ a), e, w, qf_add (pd_sym hC.1.inv), qf_smul]
  simp only [smul_dotProduct, single_dotProduct, smul_eq_mul, Pi.add_apply, Pi.smul_apply, Pi.single_eq_same, mul_one]
  have d (l x : ℝ) : HasDerivAt (amp l) (amp l x * scr l x 0) x := by
    unfold amp scr; split_ifs
    --> h✝ : l = 0  ⊢ HasDerivAt (fun x => chi x) (chi x * (chi' x / chi x - 0 / 2)) x
    · simpa [chi_dd] using chi_d x
    --> h✝ : ¬l = 0
    --> ⊢ HasDerivAt (fun x => √(1 - chi l ^ 2) * phi (sgn l * x)) (√(1 - chi l ^ 2) * phi (sgn l * x) * (sgn l * phi' (sgn l * x) / phi (sgn l * x))) x
    exact (((phi_d _).comp x ((hasDerivAt_id' x).const_mul _)).const_mul _).congr_deriv (by linear_combination -√(1 - chi l ^ 2) * sgn l * phi_dd (sgn l * x))
  refine ((((((((hasDerivAt_mul_const _).const_mul 2).const_add _).fun_add ((hasDerivAt_pow 2 (0:ℝ)).const_mul _)).fun_neg.div_const 4).exp).const_mul _).fun_mul (((d _ _).comp_const_add _ _).mul_const _)).congr_deriv ?_
  by_cases k : l a = 0 <;> simp [scr, k] <;> ring
theorem trial {V : (ι → ℝ) → ℝ} {b ν u : ℝ} (hν : 0 ≤ ν) (e : ∀ a, C a a = 0.02) (m : Measurable V) (lb : ∃ B, ∀ x, -B ≤ V x) (loc : ∀ f, Cc f → Integrable fun x => V x * f x)
    (H : ∀ f, ContDiff ℝ 1 f → (∀ x : ι → ℝ, f x ≠ 0 → ‖x‖ ≤ 0.6298) → b * ∫ x, f x ^ 2 ≤ En ν V f) (i : IL (XM C) V u) : b ≤ ν * ∑ a, (C⁻¹ a a / 4 + kc) + u := by
  obtain ⟨B, hB, B0⟩ : ∃ B, (∀ x, 0 ≤ V x + B) ∧ 0 ≤ b + B := lb.elim fun B h => ⟨max B (-b), fun x => by linarith [h x, le_max_left B (-b)], by linarith [le_max_right B (-b)]⟩
  let F (l x : ι → ℝ) := ν * ∑ a, scr (l a) (x a) ((C⁻¹ *ᵥ fun a => ww (l a) (x a)) a) ^ 2 + (V x + B)
  have F0 (l x : ι → ℝ) : 0 ≤ F l x := add_nonneg (by positivity) (hB x)
  have mF : Measurable fun p : _ × _ => F p.1 p.2 := by unfold F mulVec dotProduct; /-> ⊢ Measurable fun p => ν * ∑ a, scr (p.1 a) (p.2 a) (have i := a; ∑ i_1, (fun j => C⁻¹ i j) i_1 * (fun a => ww (p.1 a) (p.2 a)) i_1) ^ 2 + (V p.2 + B) -/ fun_prop
  --> mF : Measurable fun p => F p.1 p.2
  have k := (((IL.sum .univ fun a _ => CM_kin C a (e a)).cm hν).add ((i.comp (XM_mp C)).add (.const B))).mono (g := fun p => F (fun a => (ch (p.1 a) (p.2 a)).1) (XX p)) (by unfold F mulVec dotProduct; fun_prop) (fun _ => F0 ..) ((CM_ae C).mono fun p h => by
    --> p : (ι → ℝ) × (ι → ℝ × ℝ);  h : ∀ (a : ι), Gd (p.2 a)
    --> ⊢ F (fun a => (ch (p.1 a) (p.2 a)).1) (XX p) ≤ ν * ∑ k, scr (ch (p.1 k) (p.2 k)).1 (XX p k) ((C⁻¹ *ᵥ p.1) k) ^ 2 + (V (XX p) + B)
    have (a : ι) : ww (ch (p.1 a) (p.2 a)).1 (XX p a) = p.1 a := (h a).w _
    simp only [F, this, le_refl])
  --> k : IL (CM C) (fun p => F (fun a => (ch (p.1 a) (p.2 a)).1) (XX p)) (ν * ∑ k, (C⁻¹ k k / 4 + kc) + (u + B))
  have k0 := (integral_nonneg fun _ => F0 ..).trans k.2
  --> k0 : 0 ≤ ν * ∑ k, (C⁻¹ k k / 4 + kc) + (u + B)
  rw [IL.lint (by unfold F mulVec dotProduct; fun_prop) (fun _ => F0 ..) k0, CM_lint C mF.ennreal_ofReal (F := fun l x => .ofReal (F l x))] at k
  --> k : (∫⁻ (l : ι → ℝ), ∫⁻ (x : ι → ℝ), ENNReal.ofReal ((gd C fun a => ww (l a) (x a)) * ∏ a, amp (l a) (x a) ^ 2) * ENNReal.ofReal (F l x) ∂Measure.pi fun x => M0) ≤ ENNReal.ofReal …
  have o := CM_lint C (F := fun _ _ => .ofReal (b + B)) measurable_const
  --> o : ∫⁻ (p : (ι → ℝ) × (ι → ℝ × ℝ)), ENNReal.ofReal (b + B) ∂CM C = ∫⁻ (l : ι → ℝ), ∫⁻ (x : ι → ℝ), ENNReal.ofReal ((gd C fun a => ww (l a) (x a)) * ∏ a, amp (l a) (x a) ^ 2) * ENNReal.ofReal (b + B) ∂Measure.pi fun x => M0
  rw [lintegral_const, measure_univ, mul_one] at o
  --> o : ENNReal.ofReal (b + B) = …
  rw [← add_le_add_iff_right B, add_assoc, ← ENNReal.ofReal_le_ofReal_iff k0, o]
  --> ⊢ (∫⁻ (l : ι → ℝ), ∫⁻ (x : ι → ℝ), ENNReal.ofReal ((gd C fun a => ww (l a) (x a)) * ∏ a, amp (l a) (x a) ^ 2) * ENNReal.ofReal (b + B) ∂Measure.pi fun x => M0) ≤ ENNReal.ofReal (ν * ∑ k, (C⁻¹ k k / 4 + kc) + (u + B))
  refine le_trans (lintegral_mono fun l => ?_) k
  --> l : ι → ℝ
  --> ⊢ … ≤ ∫⁻ (x : ι → ℝ), ENNReal.ofReal ((gd C fun a => ww (l a) (x a)) * ∏ a, amp (l a) (x a) ^ 2) * ENNReal.ofReal (F l x)
  have c := psi_cd C l
  --> c : ContDiff ℝ 1 (psi C l)
  have s (x : ι → ℝ) (h : psi C l x ≠ 0) : ‖x‖ ≤ 0.6298 := (pi_norm_le_iff_of_nonneg (by norm_num)).2 fun a => (amp_rel (Finset.prod_ne_zero_iff.1 (right_ne_zero_of_mul h) a (by simp))).le
  have h : Cc (psi C l) := ⟨c.continuous, .intro (isCompact_closedBall 0 _) fun x => not_imp_comm.1 fun k => mem_closedBall_zero_iff.2 (s x k)⟩
  have hd (a : ι) : Cc (pd a (psi C l)) := ⟨(c.continuous_fderiv (by simp)).clm_apply continuous_const, h.2.fderiv_apply ℝ _⟩
  have e (x : ι → ℝ) : psi C l x ^ 2 * F l x = ν * ∑ a, pd a (psi C l) x ^ 2 + V x * psi C l x ^ 2 + B * psi C l x ^ 2 := by simp only [psi_d, mul_pow, ← Finset.mul_sum, F]; /-> ⊢ psi C l x ^ 2 * (ν * ∑ a, scr (l a) (x a) ((C⁻¹ *ᵥ fun a => ww (l a) (x a)) a) ^ 2 + (V x + B)) = ν * (psi C l x ^ 2 * ∑ i, scr (l i) (x i) ((C⁻¹ *ᵥ fun a => ww (l a) (x a)) i) ^ 2) + V x * psi C l x ^ 2 + B * psi C l x ^ 2 -/ ring
  have i1 := (integrable_finset_sum .univ fun a _ => (hd a).p2.int).const_mul ν; have i2 := loc _ h.p2; have i3 := h.p2.int.const_mul B
  --> i1 : Integrable (fun x => ν * ∑ i, pd i (psi C l) x ^ 2) ℙ
  --> i2 : Integrable (fun x => V x * psi C l x ^ 2) ℙ;  i3 : Integrable (fun x => B * psi C l x ^ 2) ℙ
  simp only [← psi_sq, ← ENNReal.ofReal_mul (sq_nonneg _), e]
  --> ⊢ ∫⁻ (x : ι → ℝ), ENNReal.ofReal (psi C l x ^ 2 * (b + B)) ≤ ∫⁻ (x : ι → ℝ), ENNReal.ofReal (ν * ∑ a, pd a (psi C l) x ^ 2 + V x * psi C l x ^ 2 + B * psi C l x ^ 2)
  rw [← ofReal_integral_eq_lintegral_ofReal (h.p2.int.mul_const _) (.of_forall fun _ => mul_nonneg (sq_nonneg _) B0), ← ofReal_integral_eq_lintegral_ofReal ((i1.fun_add i2).fun_add i3) (.of_forall fun x => (mul_nonneg (sq_nonneg _) (F0 ..)).trans_eq (e x)),
    integral_add (i1.fun_add i2) i3, integral_add i1 i2, integral_const_mul, integral_const_mul, integral_mul_const, integral_finset_sum .univ fun a _ => (hd a).p2.int]
  --> ⊢ ENNReal.ofReal ((∫ (a : ι → ℝ), psi C l a ^ 2) * (b + B)) ≤ ENNReal.ofReal (((ν * ∑ i, ∫ (a : ι → ℝ), pd i (psi C l) a ^ 2) + ∫ (a : ι → ℝ), V a * psi C l a ^ 2) + B * ∫ (a : ι → ℝ), psi C l a ^ 2)
  have := H _ c s; unfold En at this; /-> this : b * ∫ (x : ι → ℝ), psi C l x ^ 2 ≤ (ν * ∑ a, ∫ (x : ι → ℝ), pd a (psi C l) x ^ 2) + ∫ (x : ι → ℝ), V x * psi C l x ^ 2 -/ exact ENNReal.ofReal_le_ofReal (by linarith)
end Wig
end
open MeasureTheory Filter Topology Real
noncomputable section
namespace Wig
open Finset (range)
abbrev Z3 := Fin 3 → ℤ
abbrev N3 := Fin 3 → ℕ
def nn (k : ℕ) := (k + 1) * 315000
def Bx (k : ℕ) : Finset N3 := Fintype.piFinset fun a => range (MM k a)
def dz (m m' : N3) : Z3 := fun a => m a - m' a
def Mc (k : ℕ) : ℝ := ∏ a, (MM k a : ℝ)
lemma Mc_eq (k) : (nn k : ℝ) ^ 3 = 2 * Mc k := by simp [nn, Mc, MM, Fin.prod_univ_three]; /-> ⊢ ((↑k + 1) * 315000) ^ 3 = 2 * ((↑k + 1) * 250000 * ((↑k + 1) * 250000) * ((↑k + 1) * 250047)) -/ ring
lemma Mc_pos (k) : 0 < Mc k := by unfold Mc MM; /-> ⊢ 0 < ∏ a, ↑((k + 1) * if ↑a < 2 then 250000 else 250047) -/ positivity
lemma aL_MM (k) (a : Fin 3) : MM k a * aL a = nn k := by unfold MM aL nn; /-> ⊢ (↑((k + 1) * if ↑a < 2 then 250000 else 250047) * if ↑a < 2 then 1.26 else 5000 / 3969) = ↑((k + 1) * 315000) -/ split_ifs <;> push_cast <;> linarith
def avg3 (k : ℕ) (f : Z3 → ℝ) := (∑ m ∈ Bx k, ∑ m' ∈ Bx k, f (dz m m')) / Mc k
lemma avg3_prod (k) (f : Fin 3 → ℤ → ℝ) : avg3 k (fun d => ∏ a, f a (d a)) = ∏ a, avg (MM k a) (f a) := by
  simp only [avg, Finset.prod_div_distrib, Finset.prod_univ_sum]; /-> ⊢ (avg3 k fun d => ∏ a, f a (d a)) = (∑ x ∈ Fintype.piFinset fun i => range (MM k i), ∑ x_1 ∈ Fintype.piFinset fun i => range (MM k i), ∏ i, f i (↑(x i) - ↑(x_1 i))) / ∏ x, ↑(MM k x) -/ rfl
def of1 (s : ℕ) (a : Fin 3) : ℝ := aL a * (1 / 4 + s / 2)
def F1 (s a : Fin 3) : Measure ℝ := if s.1 < 2 then QM.map (of1 s a + ·) else (ENNReal.ofReal (aL a))⁻¹ • volume.restrict (.Ico 0 (aL a))
lemma F1_fam (s a) : Fam (F1 s a) (aL a * ![1 / 4, 3 / 4, 1 / 2] s) := by
  have p := aL0 a; have q := aL1 a
  --> p : 0 < aL ↑a;  q : aL ↑a ≤ 1.26
  unfold F1; split_ifs with h
  --> h : ↑s < 2  ⊢ Fam (Measure.map (fun x => of1 (↑s) a + x) QM) (aL ↑a * ![1 / 4, 3 / 4, 1 / 2] s)
  · have : |of1 s a| ≤ 1 := by unfold of1; grw [abs_of_pos (by positivity), q, show s.1 ≤ 1 by omega]; /-> ⊢ 1.26 * (1 / 4 + ↑1 / 2) ≤ 1 -/ norm_num
    refine ⟨Measure.isProbabilityMeasure_map (by fun_prop), (ae_map_iff (by fun_prop) (measurableSet_le (by fun_prop) (by fun_prop))).2 (QM_ae.mono fun x h => by linarith [abs_add_le (of1 s a) x]), ?_⟩
    --> ⊢ ∫ (y : ℝ), y ∂Measure.map (fun x => of1 (↑s) a + x) QM = aL ↑a * ![1 / 4, 3 / 4, 1 / 2] s
    rw [integral_map (by fun_prop) (by fun_prop), integral_add (by simp) (.of_bound (by fun_prop) _ QM_ae), QM_mean]
    --> ⊢ ∫ (a_1 : ℝ), of1 (↑s) a ∂QM + 0 = aL ↑a * ![1 / 4, 3 / 4, 1 / 2] s
    fin_cases s <;> norm_num at h <;> norm_num [of1]
  --> h : ¬↑s < 2
  --> ⊢ Fam ((ENNReal.ofReal (aL ↑a))⁻¹ • ℙ.restrict (Set.Ico 0 (aL ↑a))) (aL ↑a * ![1 / 4, 3 / 4, 1 / 2] s)
  obtain rfl : s = 2 := by omega
  --> ⊢ Fam ((ENNReal.ofReal (aL ↑a))⁻¹ • ℙ.restrict (Set.Ico 0 (aL ↑a))) (aL ↑a * ![1 / 4, 3 / 4, 1 / 2] 2)
  refine ⟨⟨by simp [ENNReal.inv_mul_cancel, p]⟩, Measure.ae_smul_measure (ae_restrict_of_forall_mem measurableSet_Ico fun y h => by rw [abs_of_nonneg h.1]; linarith [h.2]) _, ?_⟩
  --> ⊢ ∫ (y : ℝ), y ∂(ENNReal.ofReal (aL ↑a))⁻¹ • ℙ.restrict (Set.Ico 0 (aL ↑a)) = aL ↑a * ![1 / 4, 3 / 4, 1 / 2] 2
  rw [integral_smul_measure, integral_Ico_eq_integral_Ioc, ← intervalIntegral.integral_of_le p.le]; simp [p.le]; /-> ⊢ (aL ↑a)⁻¹ * (aL ↑a ^ 2 / 2) = aL ↑a * 2⁻¹ -/ field_simp
instance (s a) : IsProbabilityMeasure (F1 s a) := (F1_fam s a).p
abbrev F3 (s : Fin 3) : Measure V3 := .pi (F1 s)
abbrev Q3 : Measure V3 := .pi fun _ => QM
lemma F3_mp (s : Fin 2) : MeasurePreserving (of1 s + ·) Q3 (F3 s.castSucc) := measurePreserving_pi _ _ (f := fun a y => of1 s a + y) fun a => ⟨by fun_prop, (if_pos s.2).symm⟩
def lv (m : N3) : V3 := fun a => aL a * m a
def lz (m : Z3) : V3 := fun a => aL a * m a
variable {f : V3 → ℝ} {k : ℕ}
lemma box_int (b : Bd f) (mf : Measurable f) : ∫ y in Box (nn k), f y = 2 * ∑ m ∈ Bx k, ∫ y, f (lv m + y) ∂F3 2 := by
  let c (m : N3) : Set V3 := Set.univ.pi fun a => .Ico (m a * aL a) ((m a + 1) * aL a)
  have mc (m) : MeasurableSet (c m) := .univ_pi fun _ => measurableSet_Ico
  have hc (m : N3) (y : V3) : y ∈ c m ↔ (∀ a, 0 ≤ y a) ∧ m = fun a => ⌊y a / aL a⌋₊ := by
    simp only [c, Set.mem_univ_pi, funext_iff, ← forall_and, eq_comm (a := m _)]; refine forall_congr' fun a => ?_
    --> a : Fin 3  ⊢ y a ∈ Set.Ico (↑(m a) * aL ↑a) ((↑(m a) + 1) * aL ↑a) ↔ 0 ≤ y a ∧ ⌊y a / aL ↑a⌋₊ = m a
    have p := aL0 a
    --> p : 0 < aL ↑a
    by_cases h : 0 ≤ y a
    --> h : 0 ≤ y a
    · simp [h, Nat.floor_eq_iff (div_nonneg h p.le), le_div_iff₀ p, div_lt_iff₀ p]
    --> h : ¬0 ≤ y a
    exact iff_of_false (fun k => h (le_trans (by positivity) k.1)) (h ·.1)
  have u : (Set.univ.pi fun _ => .Ico 0 (nn k : ℝ)) = ⋃ m ∈ Bx k, c m := by
    ext y; /-> y : Fin 3 → ℝ  ⊢ (y ∈ Set.univ.pi fun x => Set.Ico 0 ↑(nn k)) ↔ y ∈ ⋃ m ∈ Bx k, c m -/ simp [hc, Bx, Nat.floor_lt' (show MM k _ ≠ 0 by unfold MM; positivity), div_lt_iff₀ (aL0 _), aL_MM, forall_and]
  --> u : (Set.univ.pi fun x => Set.Ico 0 ↑(nn k)) = ⋃ m ∈ Bx k, c m
  have e : F3 2 = (2⁻¹ : ENNReal) • volume.restrict (c 0) := Measure.pi_eq fun s h => by
    --> s : Fin 3 → Set ℝ;  h : ∀ (i : Fin 3), MeasurableSet (s i)
    --> ⊢ (2⁻¹ • ℙ.restrict (c 0)) (Set.univ.pi s) = ∏ i, (F1 2 i) (s i)
    have : ∏ a : Fin 3, (ENNReal.ofReal (aL a))⁻¹ = 2⁻¹ := by
      simp only [← ENNReal.ofReal_inv_of_pos (aL0 _)]; rw [← ENNReal.ofReal_prod_of_nonneg fun a _ => (inv_pos.2 (aL0 _)).le]; /-> ⊢ ENNReal.ofReal (∏ i, (aL ↑i)⁻¹) = 2⁻¹ -/ norm_num [aL, Fin.prod_univ_three, ENNReal.ofReal_div_of_pos]
    rw [volume_pi, Measure.restrict_pi_pi]; /-> ⊢ (2⁻¹ • Measure.pi fun i => ℙ.restrict (Set.Ico (↑(0 i) * aL ↑i) ((↑(0 i) + 1) * aL ↑i))) (Set.univ.pi s) = ∏ i, (F1 2 i) (s i) -/ simp [F1, Finset.prod_mul_distrib, this]
  rw [show volume.restrict (Box (nn k)) = volume.restrict (Set.univ.pi fun _ => .Ico 0 (nn k : ℝ)) from (Measure.restrict_congr_set Measure.univ_pi_Ico_ae_eq_Icc).symm, u,
    integral_biUnion_finset _ (fun m _ => mc m) (fun m _ m' _ h => Set.disjoint_left.2 fun y a b => h (((hc ..).1 a).2.trans ((hc ..).1 b).2.symm)) fun m _ =>
      have := isFiniteMeasure_restrict.2 (show volume (c m) ≠ ⊤ by simp [c, volume_pi_Ico, ENNReal.prod_ne_top]); b.int mf, Finset.mul_sum]
  --> ⊢ ∑ i ∈ Bx k, ∫ (x : V3) in c i, f x ∂ℙ = ∑ i ∈ Bx k, 2 * ∫ (y : V3), f (lv i + y) ∂F3 2
  congr! 1 with m
  --> m : N3;  a✝ : m ∈ Bx k  ⊢ ∫ (x : V3) in c m, f x ∂ℙ = 2 * ∫ (y : V3), f (lv m + y) ∂F3 2
  rw [e, ← (measurePreserving_add_left volume (lv m)).setIntegral_preimage_emb (measurableEmbedding_addLeft _), show (lv m + ·) ⁻¹' c m = c 0 by ext; simp [c, lv, add_mul, mul_comm (aL _)]]; /-> ⊢ ∫ (x : V3) in c 0, f (lv m + x) = 2 * ∫ (y : V3), f (lv m + y) ∂2⁻¹ • ℙ.restrict (c 0) -/ simp
def II (f : V3 → ℝ) (s u : Fin 3) (d : Z3) := ∫ y, ∫ z, f (lz d + y - z) ∂F3 u ∂F3 s
lemma lv_sub (m m' y z) : lv m + y - (lv m' + z) = lz (dz m m') + y - z := by ext; simp [lv, lz, dz]; /-> x✝ : Fin 3  ⊢ aL ↑x✝ * ↑(m x✝) + y x✝ - (aL ↑x✝ * ↑(m' x✝) + z x✝) = aL ↑x✝ * (↑(m x✝) - ↑(m' x✝)) + y x✝ - z x✝ -/ ring
lemma bg_II (b : Bd f) (mf : Measurable f) (s) : ∑ m ∈ Bx k, ∫ y, bg f (nn k) (lv m + y) ∂F3 s = 2 * (Mc k * avg3 k (II f s 2)) := by
  rw [avg3, mul_div_cancel₀ _ (Mc_pos k).ne', Finset.mul_sum]; congr! 1 with m
  --> m : N3;  a✝ : m ∈ Bx k
  --> ⊢ ∫ (y : V3), bg f (nn k) (lv m + y) ∂F3 s = 2 * ∑ m' ∈ Bx k, II f s 2 (dz m m')
  simp only [bg, fun x : V3 => box_int (k := k) (b.comp (x - ·)) (by fun_prop), integral_const_mul, lv_sub]
  --> ⊢ 2 * ∫ (a : V3), ∑ x ∈ Bx k, ∫ (y : V3), f (lz (dz m x) + a - y) ∂F3 2 ∂F3 s = 2 * ∑ m' ∈ Bx k, II f s 2 (dz m m')
  exact congrArg _ (integral_finset_sum _ fun _ _ => (bd_int (.of_forall fun _ _ => b.choose_spec _)).int (meas_int (by fun_prop)))
lemma dbl {α β : Type} [MeasurableSpace α] [MeasurableSpace β] {μ : Measure α} {ν : Measure β} [IsFiniteMeasure μ] [IsFiniteMeasure ν] (b : Bd f) {T : α → β → V3} (mf : Measurable fun p : α × β => f (T p.1 p.2) := by fun_prop) :
    Integrable (Function.uncurry fun y z => f (T y z)) (μ.prod ν) := (b.comp _).int mf
abbrev k1 := ker 0 0.5
lemma II_sym (s u) : avg3 k (II k1 s u) = avg3 k (II k1 u s) := by
  rw [avg3, avg3, Finset.sum_comm]; congr! 3
  --> x✝¹ : N3;  a✝¹ : x✝¹ ∈ Bx k;  x✝ : N3;  a✝ : x✝ ∈ Bx k
  --> ⊢ II k1 s u (dz x✝ x✝¹) = II k1 u s (dz x✝¹ x✝)
  rw [II, II, integral_integral_swap (dbl (ker_bd ..))]; congr! 4; simp only [← lv_sub, ker, G, k1]; /-> a✝¹ : x✝³ ∈ Bx k;  a✝ : x✝² ∈ Bx k;  x✝¹ x✝ : V3  ⊢ ∫ (t : ℝ) in Set.Ioc 0 0.5, rexp (-t ^ 2 * nsq (lv x✝² + x✝ - (lv x✝³ + x✝¹))) = ∫ (t : ℝ) in Set.Ioc 0 0.5, rexp (-t ^ 2 * nsq (lv x✝³ + x✝¹ - (lv x✝² + x✝))) -/ rw [nsq_comm]
lemma II_tot : ∑ s, ∑ u, cg s * cg u * avg3 k (II k1 s u) = ∫ t in Set.Ioc 0 0.5, Tot F1 k t := by
  have i (s u d) : Integrable (Function.uncurry fun (p : V3 × V3) (t : ℝ) => G (t ^ 2) (lz d + p.1 - p.2)) (((F3 s).prod (F3 u)).prod (volume.restrict (.Ioc 0 0.5))) := (bd_G _ _).int (by fun_prop)
  have e (s u d) : II k1 s u d = _ := (integral_integral (dbl (ker_bd ..))).trans (integral_integral_swap (i s u d))
  --> e : ∀ (s u : Fin 3) (d : Z3), II k1 s u d = ∫ (y : ℝ) in Set.Ioc 0 0.5, ∫ (x : V3 × V3), G (y ^ 2) (lz d + x.1 - x.2) ∂(F3 s).prod (F3 u)
  have j (s u d) := (i s u d).integral_prod_right
  --> j : ∀ (s u : Fin 3) (d : Z3), Integrable (fun y => ∫ (x : V3 × V3), Function.uncurry (fun p t => G (t ^ 2) (lz d + p.1 - p.2)) (x, y) ∂(F3 s).prod (F3 u)) (ℙ.restrict (Set.Ioc 0 0.5))
  simp only [Function.uncurry] at j
  --> j : ∀ (s u : Fin 3) (d : Z3), Integrable (fun y => ∫ (x : V3 × V3), G (y ^ 2) (lz d + x.1 - x.2) ∂(F3 s).prod (F3 u)) (ℙ.restrict (Set.Ioc 0 0.5))
  rw [setIntegral_congr_fun (g := fun t => ∑ s, ∑ u, cg s * cg u * avg3 k fun d => ∫ p, G (t ^ 2) (lz d + p.1 - p.2) ∂(F3 s).prod (F3 u)) measurableSet_Ioc]
  --> ⊢ … = ∫ (x : ℝ) in Set.Ioc 0 0.5, ∑ s, ∑ u, cg s * cg u * avg3 k fun d => ∫ (p : V3 × V3), G (x ^ 2) (lz d + p.1 - p.2) ∂(F3 s).prod (F3 u) ∂ℙ
  · simp only [avg3, e, Finset.sum_div, Finset.mul_sum, ← Finset.sum_product']
    rw [integral_finset_sum _ fun _ _ => ((j ..).div_const _).const_mul _]; /-> ⊢ ∑ x ∈ Finset.univ ×ˢ Finset.univ ×ˢ Bx k ×ˢ Bx k, cg x.1 * cg x.2.1 * ((∫ (y : ℝ) in Set.Ioc 0 0.5, ∫ (x_1 : V3 × V3), G (y ^ 2) (lz (dz x.2.2.1 x.2.2.2) + x_1.1 - x_1.2) ∂(F3 x.1).prod (F3 x.2.1)) / Mc k) = ∑ i ∈ Finset.univ ×ˢ Finset.univ ×ˢ Bx k ×ˢ Bx k, ∫ (a : ℝ) in Set.Ioc 0 0.5, cg i.1 * cg i.2.1 * ((∫ (x : V3 × V3), G (a ^ 2) (lz (dz i.2.2.1 i.2.2.2) + x.1 - x.2) ∂(F3 i.1).prod (F3 i.2.1)) / Mc k) -/ simp only [integral_const_mul, integral_div]
  --> ⊢ Set.EqOn (Tot F1 k) (fun t => ∑ s, ∑ u, cg s * cg u * avg3 k fun d => ∫ (p : V3 × V3), G (t ^ 2) (lz d + p.1 - p.2) ∂(F3 s).prod (F3 u)) (Set.Ioc 0 0.5)
  intro t ht
  --> t : ℝ;  ht : t ∈ Set.Ioc 0 0.5  ⊢ Tot F1 k t = … t
  simp only [Tot, Finset.sum_div, mul_div_assoc]; congr! 3 with s - u -
  --> s u : Fin 3
  --> ⊢ (∏ a, ∫ (p : ℝ × ℝ), Phi (aL ↑a) t (MM k a) (p.1 - p.2) ∂(F1 s a).prod (F1 u a)) / t ^ 3 = …
  have (a : Fin 3) : ∫ p, Phi (aL a) t (MM k a) (p.1 - p.2) ∂(F1 s a).prod (F1 u a) = t * avg (MM k a) fun d => ∫ p, exp (-t ^ 2 * (aL a * d + (p.1 - p.2)) ^ 2) ∂(F1 s a).prod (F1 u a) := by
    simp only [Phi, avg, ← Finset.mul_sum, integral_const_mul, integral_div, mul_div_assoc]; simp only [← Finset.sum_product']
    --> ⊢ t * ((∫ (a_1 : ℝ × ℝ), ∑ x ∈ range (MM k a) ×ˢ range (MM k a), rexp (-t ^ 2 * (aL ↑a * ↑(↑x.1 - ↑x.2) + (a_1.1 - a_1.2)) ^ 2) ∂(F1 s a).prod (F1 u a)) / ↑(MM k a)) = t * ((∑ x ∈ range (MM k a) ×ˢ range (MM k a), ∫ (p : ℝ × ℝ), rexp (-t ^ 2 * (aL ↑a * ↑(↑x.1 - ↑x.2) + (p.1 - p.2)) ^ 2) ∂(F1 s a).prod (F1 u a)) / ↑(MM k a))
    rw [integral_finset_sum _ fun _ _ => Bd.int ⟨1, fun _ => by simp; positivity⟩ (by fun_prop)]
  simp only [this, Finset.prod_mul_distrib, ← avg3_prod, Fin.prod_const]; rw [mul_div_cancel_left₀ _ (pow_pos ht.1 3).ne']; congr! 2 with d
  --> d : Z3
  --> ⊢ ∏ a, ∫ (p : ℝ × ℝ), rexp (-t ^ 2 * (aL ↑a * ↑(d a) + (p.1 - p.2)) ^ 2) ∂(F1 s a).prod (F1 u a) = …
  rw [← integral_fintype_prod_eq_prod, ← (measurePreserving_arrowProdEquivProdArrow ℝ ℝ (Fin 3) _ _).integral_comp']; simp only [G_prod, add_sub_assoc]; /-> ⊢ (∫ (x : Fin 3 → ℝ × ℝ), ∏ i, rexp (-t ^ 2 * (aL ↑i * ↑(d i) + ((x i).1 - (x i).2)) ^ 2) ∂Measure.pi fun a => (F1 s a).prod (F1 u a)) = ∫ (x : Fin 3 → ℝ × ℝ), ∏ a, rexp (-t ^ 2 * (lz d + (((MeasurableEquiv.arrowProdEquivProdArrow ℝ ℝ (Fin 3)) x).1 - ((MeasurableEquiv.arrowProdEquivProdArrow ℝ ℝ (Fin 3)) x).2)) a ^ 2) ∂Measure.pi fun a => (F1 s a).prod (F1 u a) -/ rfl
abbrev PP := N3 × Fin 2
def RR (p : PP) : V3 := lv p.1 + of1 p.2
def Ind (R : V3) := ∫ x, k1 (df R x) ∂.pi fun _ => QM
lemma Ind_eq (p q : PP) : Ind (RR p - RR q) = II k1 p.2.castSucc q.2.castSucc (dz p.1 q.1) := by
  rw [II, integral_integral (dbl (ker_bd ..)), ← mp_int ((((F3_mp _).prod (F3_mp _)).comp (measurePreserving_sumPiEquivProdPi fun _ => QM)).comp (pi_sub QM (finSumFinEquiv (m := 3) (n := 3)).injective)) fun z => k1 (_ + z.1 - z.2)]
  --> ⊢ Ind (RR p - RR q) = ∫ (x : Fin (3 + 3) → ℝ), k1 (lz (dz p.1 q.1) + ((((Prod.map (fun x => of1 ↑p.2 + x) fun x => of1 ↑q.2 + x) ∘ ⇑(MeasurableEquiv.sumPiEquivProdPi fun x => ℝ)) ∘ fun x a => x (finSumFinEquiv a)) x).1 - ((((Prod.map (fun x => of1 ↑p.2 + x) fun x => of1 ↑q.2 + x) ∘ ⇑(MeasurableEquiv.sumPiEquivProdPi fun x => ℝ)) ∘ fun x a => x (finSumFinEquiv a)) x).2) ∂Measure.pi fun x => QM
  refine integral_congr_ae (.of_forall fun x => congrArg k1 (funext fun a => ?_))
  --> x : Fin 6 → ℝ;  a : Fin 3  ⊢ df (RR p - RR q) x a = … a
  simp [df, RR, lv, lz, dz, MeasurableEquiv.sumPiEquivProdPi, finSumFinEquiv_apply_left (m := 3) (n := 3), finSumFinEquiv_apply_right (m := 3) (n := 3)]; /-> ⊢ aL ↑a * ↑(p.1 a) + of1 (↑p.2) a - (aL ↑a * ↑(q.1 a) + of1 (↑q.2) a) + x (Fin.castAdd 3 a) - x (a.addNat 3) = aL ↑a * (↑(p.1 a) - ↑(q.1 a)) + (of1 (↑p.2) a + x (Fin.castAdd 3 a)) - (of1 (↑q.2) a + x (a.addNat 3)) -/ ring
def Enum (k : ℕ) (st : Fin (nn k ^ 3) → PP) := st.Injective ∧ (∀ i, i.1 < nn k ^ 3 / 2 ↔ (st i).2 = 0) ∧ ∀ f : PP → ℝ, ∑ i, f (st i) = ∑ s, ∑ m ∈ Bx k, f (m, s)
lemma ex_enum (k) : ∃ st, Enum k st := by
  have c : nn k ^ 3 = 2 * (Bx k).card := by simp [nn, Bx, MM, Fin.prod_univ_three]; /-> ⊢ ((k + 1) * 315000) ^ 3 = 2 * ((k + 1) * 250000 * ((k + 1) * 250000) * ((k + 1) * 250047)) -/ ring
  unfold Enum; rw [c]
  --> ⊢ ∃ st, Function.Injective st ∧ (∀ (i : Fin (2 * (Bx k).card)), ↑i < 2 * (Bx k).card / 2 ↔ (st i).2 = 0) ∧ ∀ (f : PP → ℝ), ∑ i, f (st i) = ∑ s, ∑ m ∈ Bx k, f (m, s)
  let e := finProdFinEquiv.symm.trans ((Equiv.refl (Fin 2)).prodCongr (Bx k).equivFin.symm)
  refine ⟨fun i => ((e i).2, (e i).1), fun i j h => e.injective (by simp at h; exact Prod.ext h.2 h.1), fun i => ?_, fun f => (e.sum_comp fun p => f (p.2, p.1)).trans ?_⟩
  --> i : Fin (2 * (Bx k).card)  ⊢ ↑i < 2 * (Bx k).card / 2 ↔ ((fun i => (↑(e i).2, (e i).1)) i).2 = 0
  · rw [Fin.ext_iff]; change _ ↔ i.1 / _ = 0; rw [Nat.div_eq_zero_iff]; /-> ⊢ ↑i < 2 * (Bx k).card / 2 ↔ (Bx k).card = 0 ∨ ↑i < (Bx k).card -/ omega
  --> f : PP → ℝ  ⊢ ∑ i, f (↑i.2, i.1) = ∑ s, ∑ m ∈ Bx k, f (m, s)
  rw [Fintype.sum_prod_type]; congr! 1 with s; /-> s : Fin 2;  a✝ : s ∈ Finset.univ  ⊢ ∑ y, f (↑(s, y).2, (s, y).1) = ∑ m ∈ Bx k, f (m, s) -/ exact Finset.sum_coe_sort _ fun m => f (m, s)
variable {st : Fin (nn k ^ 3) → PP}
lemma Enum.two (h : Enum k st) (f : Fin 2 → Fin 2 → Z3 → ℝ) : ∑ i, ∑ j, f (st i).2 (st j).2 (dz (st i).1 (st j).1) = Mc k * ∑ s, ∑ u, avg3 k (f s u) := by
  rw [h.2.2 fun p => ∑ j, f p.2 (st j).2 (dz p.1 (st j).1)]
  --> ⊢ ∑ s, ∑ m ∈ Bx k, ∑ j, f (m, s).2 (st j).2 (dz (m, s).1 (st j).1) = Mc k * ∑ s, ∑ u, avg3 k (f s u)
  simp only [fun s m => h.2.2 fun p => f s p.2 (dz m p.1), Finset.mul_sum, avg3, mul_div_cancel₀ _ (Mc_pos k).ne', Finset.sum_comm (γ := N3) (α := Fin 2)]
def RC {N} (st : Fin N → PP) : Cfg N := fun a => RR (st a.1) a.2
theorem Enum.dd (h : Enum k st) {μ : Measure (Cfg (nn k ^ 3))} [IsProbabilityMeasure μ] (m1 : ∀ i, MeasurePreserving (ps i) μ Q3) {f : Fin 2 → Fin 2 → Z3 → ℝ}
    (m2 : ∀ i j, IL μ (fun x => k1 (ps i (RC st + x) - ps j (RC st + x))) (Ind (RR (st i) - RR (st j)) + f (st i).2 (st j).2 (dz (st i).1 (st j).1))) :
    IL μ (fun x => DD k1 (nn k) (RC st + x)) (Mc k * ((∫ t in Set.Ioc 0 0.5, Tot F1 k t) + ∑ s, ∑ u, avg3 k (f s u))) := by
  have b : Bd k1 := ker_bd ..; have m : Measurable k1 := by fun_prop
  have l (i) : IL μ (fun x => -2 * bg k1 (nn k) (ps i (RC st + x))) (-2 * ∫ y, bg k1 (nn k) (lv (st i).1 + y) ∂F3 (st i).2.castSucc) := ⟨(((bg_bd b _).comp _).int (by fun_prop)).const_mul _, by
    --> i : Fin (nn k ^ 3)
    --> ⊢ ∫ (x : Cfg (nn k ^ 3)), (fun x => -2 * bg k1 (nn k) (ps i (RC st + x))) x ∂μ ≤ -2 * ∫ (y : V3), bg k1 (nn k) (lv (st i).1 + y) ∂F3 (st i).2.castSucc
    rw [integral_const_mul, ← mp_int ((F3_mp _).comp (m1 i)) fun y => bg k1 _ (_ + y)]; simp only [Function.comp, ← add_assoc]; /-> ⊢ -2 * ∫ (a : Cfg (nn k ^ 3)), bg k1 (nn k) (ps i (RC st + a)) ∂μ ≤ -2 * ∫ (x : Cfg (nn k ^ 3)), bg k1 (nn k) (lv (st i).1 + of1 ↑(st i).2 + ps i x) ∂μ -/ rfl⟩
  refine (congrArg (IL μ · _) (funext fun x => ?_)).mp ((((IL.sum .univ fun i _ => IL.sum .univ fun j _ => m2 i j).add (IL.sum .univ fun i _ => l i)).add (.const (bb k1 (nn k)))).le ?_)
  --> x : Cfg (nn k ^ 3)
  --> ⊢ ∑ k_1, ∑ k_2, k1 (ps k_1 (RC st + x) - ps k_2 (RC st + x)) + ∑ k_1, -2 * bg k1 (nn k) (ps k_1 (RC st + x)) + bb k1 (nn k) = DD k1 (nn k) (RC st + x)
  · have := DD_eq (a := 0) (b := 0.5) (n := nn k) (by norm_num) (RC st + x)
    --> this : U (ker 0 0.5) (nn k) (RC st + x) = DD (ker 0 0.5) (nn k) (RC st + x) - ↑(nn k ^ 3) * (0.5 - 0)
    have z : ker 0 0.5 0 = 0.5 := by norm_num [ker, G]
    simp only [U, SS_eq, sub_self, z, Fin.sum_const, nsmul_eq_mul, ← Finset.mul_sum, k1] at this ⊢; /-> this : ∑ i, ∑ j, ker 0 0.5 (ps i (RC st + x) - ps j (RC st + x)) - ↑(nn k ^ 3) * 0.5 - 2 * ∑ i, bg (ker 0 0.5) (nn k) (ps i (RC st + x)) + bb (ker 0 0.5) (nn k) = …  ⊢ ∑ x_1, ∑ x_2, ker 0 0.5 (ps x_1 (RC st + x) - ps x_2 (RC st + x)) + -2 * ∑ i, bg (ker 0 0.5) (nn k) (ps i (RC st + x)) + bb (ker 0 0.5) (nn k) = DD (ker 0 0.5) (nn k) (RC st + x) -/ linarith
  --> ⊢ ∑ k_1, ∑ k, (Ind (RR (st k_1) - RR (st k)) + f (st k_1).2 (st k).2 (dz (st k_1).1 (st k).1)) + ∑ k_1, -2 * ∫ (y : V3), bg k1 (nn k) (lv (st k_1).1 + y) ∂F3 (st k_1).2.castSucc + bb k1 (nn k) ≤ Mc k * …
  simp only [Finset.sum_add_distrib, Ind_eq, ← Finset.mul_sum]
  --> ⊢ ∑ x, ∑ x_1, II k1 (st x).2.castSucc (st x_1).2.castSucc (dz (st x).1 (st x_1).1) + ∑ x, ∑ x_1, f (st x).2 (st x_1).2 (dz (st x).1 (st x_1).1) + -2 * ∑ i, ∫ (y : V3), bg k1 (nn k) (lv (st i).1 + y) ∂F3 (st i).2.castSucc + bb k1 (nn k) ≤ …
  rw [h.two f, h.two fun s u => II k1 s.castSucc u.castSucc, h.2.2 fun p => ∫ y, bg k1 (nn k) (lv p.1 + y) ∂F3 p.2.castSucc, bb, box_int (bg_bd b _) (by fun_prop), ← II_tot]
  --> ⊢ Mc k * ∑ s, ∑ u, avg3 k (II k1 s.castSucc u.castSucc) + Mc k * ∑ s, ∑ u, avg3 k (f s u) + -2 * ∑ s, ∑ m ∈ Bx k, ∫ (y : V3), bg k1 (nn k) (lv (m, s).1 + y) ∂F3 (m, s).2.castSucc + 2 * ∑ m ∈ Bx k, ∫ (y : V3), bg k1 (nn k) (lv m + y) ∂F3 2 ≤ Mc k * (∑ s, ∑ u, cg s * cg u * avg3 k (II k1 s u) + ∑ s, ∑ u, avg3 k (f s u))
  simp only [bg_II b m, Fin.sum_univ_two, Fin.sum_univ_three, cg, Matrix.cons_val, Fin.castSucc_zero, Fin.castSucc_one, II_sym 2 0, II_sym 2 1]; linarith
def Lim3 (f : Z3 → ℝ) (v : ℝ) := Tendsto (avg3 · f) atTop (𝓝 v)
lemma Lim3.add {f g u v} (h : Lim3 f u) (k : Lim3 g v) : Lim3 (fun d => f d + g d) (u + v) := by simpa only [Lim3, avg3, Finset.sum_add_distrib, add_div] using Tendsto.add h k
lemma Lim3.cm {f u} (h : Lim3 f u) (c : ℝ) : Lim3 (fun d => c * f d) (c * u) := by simpa only [Lim3, avg3, ← Finset.mul_sum, mul_div_assoc] using Tendsto.const_mul c h
lemma Lim3.prod {f : Fin 3 → ℤ → ℝ} {v : V3} (h : ∀ a, HasSum (f a) (v a)) : Lim3 (fun d => ∏ a, f a (d a)) (∏ a, v a) := by
  simp only [Lim3, avg3_prod]; /-> ⊢ Tendsto (fun x => ∏ a, avg (MM x a) (f a)) atTop (𝓝 (∏ a, v a)) -/ exact tendsto_finset_prod _ fun a _ => (avg_lim (h a)).comp (MM_lim a)
lemma Lim3.fin {f : Z3 → ℝ} {s : Finset Z3} (h : ∀ d ∉ s, f d = 0) : Lim3 f (∑' d, f d) := by
  have (s : Finset Z3) : Lim3 (fun d => ∑ e ∈ s, f e * ∏ a, if d a = e a then 1 else 0) (∑ e ∈ s, f e * ∏ _ : Fin 3, 1) := by
    induction s using Finset.cons_induction with
    --> h : ∀ d ∉ s, f d = 0
    --> ⊢ Lim3 (fun d => ∑ e ∈ ∅, f e * ∏ a, if d a = e a then 1 else 0) (∑ e ∈ ∅, f e * ∏ x, 1)
    | empty => simp [Lim3, avg3]
    --> e : Z3;  h✝ : e ∉ s
    --> ih : Lim3 (fun d => ∑ e ∈ s, f e * ∏ a, if d a = e a then 1 else 0) (∑ e ∈ s, f e * ∏ x, 1)
    --> ⊢ Lim3 (fun d => ∑ e ∈ Finset.cons e s h✝, …) (∑ e ∈ Finset.cons e s h✝, f e * ∏ x, 1)
    | cons e s _ ih => simp only [Finset.sum_cons]; /-> ⊢ Lim3 (fun d => (f e * ∏ a, if d a = e a then 1 else 0) + ∑ e ∈ s, …) (f e * ∏ x, 1 + ∑ e ∈ s, f e * ∏ x, 1) -/ exact ((Lim3.prod fun a => hasSum_ite_eq (e a) 1).cm _).add ih
  --> this : ∀ (s : Finset Z3), Lim3 (fun d => ∑ e ∈ s, f e * ∏ a, if d a = e a then 1 else 0) (∑ e ∈ s, f e * ∏ x, 1)
  rw [tsum_eq_sum h]; convert this s using 1 <;> simp [Finset.prod_boole, ← funext_iff]
  --> ⊢ f = fun d => if d ∈ s then f d else 0
  ext d; split_ifs with k; /-> d : Z3;  k : d ∈ s  ⊢ f d = f d -/ exacts [rfl, h d k]
end Wig
end
open MeasureTheory Filter Topology Real Numerics Matrix
noncomputable section
namespace Wig
open Finset (range)
def Cube (r : ℕ) : Finset Z3 := Fintype.piFinset fun _ => .Icc (-r) r
lemma mem_cube {r d} : d ∈ Cube r ↔ (d 0).natAbs ≤ r ∧ (d 1).natAbs ≤ r ∧ (d 2).natAbs ≤ r := by simp [Cube, Fin.forall_fin_succ]; omega
attribute [irreducible] Cube
def d3 (r i j k : ℕ) : Z3 := ![i - r, j - r, k - r]
def tb (r : ℕ) (T : ℕ → ℕ → ℕ → ℝ) (d : Z3) := if (d 0).natAbs ≤ r ∧ (d 1).natAbs ≤ r ∧ (d 2).natAbs ≤ r then T (d 0 + r).toNat (d 1 + r).toNat (d 2 + r).toNat else 0
lemma tb_out {r T d} (h : d ∉ Cube r) : tb r T d = 0 := if_neg (mem_cube.not.1 h)
lemma tb_in {r T i j k} (h : i ≤ 2 * r ∧ j ≤ 2 * r ∧ k ≤ 2 * r) : tb r T (d3 r i j k) = T i j k := by rw [tb, if_pos] <;> simp [d3]; /-> ⊢ (↑i - ↑r).natAbs ≤ r ∧ (↑j - ↑r).natAbs ≤ r ∧ (↑k - ↑r).natAbs ≤ r -/ omega
lemma cube_ex (r d) : d ∉ Cube r ∨ ∃ i j k, (i ≤ 2 * r ∧ j ≤ 2 * r ∧ k ≤ 2 * r) ∧ d = d3 r i j k := by
  rw [← imp_iff_not_or, mem_cube]
  --> ⊢ (d 0).natAbs ≤ r ∧ (d 1).natAbs ≤ r ∧ (d 2).natAbs ≤ r → …
  exact fun h => ⟨(d 0 + r).toNat, (d 1 + r).toNat, (d 2 + r).toNat, by omega, by ext a; /-> h : (d 0).natAbs ≤ r ∧ (d 1).natAbs ≤ r ∧ (d 2).natAbs ≤ r;  a : Fin 3  ⊢ d a = d3 r (d 0 + ↑r).toNat (d 1 + ↑r).toNat (d 2 + ↑r).toNat a -/ fin_cases a <;> simp [d3] <;> omega⟩
lemma sum_cube (r) {f : Z3 → ℝ} {T : ℕ → ℕ → ℕ → ℝ} (h : ∀ d ∉ Cube r, f d = 0) (e : ∀ i j k, i ≤ 2 * r ∧ j ≤ 2 * r ∧ k ≤ 2 * r → f (d3 r i j k) = T i j k) :
    HasSum f (∑ i ∈ range (2 * r + 1), ∑ j ∈ range (2 * r + 1), ∑ k ∈ range (2 * r + 1), T i j k) := by
  simp only [← Finset.sum_product']
  --> ⊢ HasSum f (∑ x ∈ range (2 * r + 1) ×ˢ range (2 * r + 1) ×ˢ range (2 * r + 1), T x.1 x.2.1 x.2.2)
  refine (congrArg (HasSum f ·) (Finset.sum_nbij (fun p : ℕ × ℕ × ℕ => d3 r p.1 p.2.1 p.2.2) (fun p => ?_) (fun p _ q _ => ?_) (fun d h => ?_) fun p h => (e _ _ _ (by simp at h; omega)).symm)).mpr (hasSum_sum_of_ne_finset_zero h)
  --> p : ℕ × ℕ × ℕ
  --> ⊢ p ∈ range (2 * r + 1) ×ˢ range (2 * r + 1) ×ˢ range (2 * r + 1) → d3 r p.1 p.2.1 p.2.2 ∈ Cube r
  · simp [mem_cube, d3]; /-> ⊢ p.1 ≤ 2 * r → p.2.1 ≤ 2 * r → p.2.2 ≤ 2 * r → (↑p.1 - ↑r).natAbs ≤ r ∧ (↑p.2.1 - ↑r).natAbs ≤ r ∧ (↑p.2.2 - ↑r).natAbs ≤ r -/ omega
  --> p : ℕ × ℕ × ℕ;  x✝¹ : p ∈ ↑(range (2 * r + 1) ×ˢ range (2 * r + 1) ×ˢ range (2 * r + 1))
  --> q : ℕ × ℕ × ℕ;  x✝ : q ∈ ↑(range (2 * r + 1) ×ˢ range (2 * r + 1) ×ˢ range (2 * r + 1))
  --> ⊢ (fun p => d3 r p.1 p.2.1 p.2.2) p = (fun p => d3 r p.1 p.2.1 p.2.2) q → p = q
  · simp [d3, Prod.ext_iff]
  --> d : Z3;  h : d ∈ ↑(Cube r)
  --> ⊢ d ∈ (fun p => d3 r p.1 p.2.1 p.2.2) '' ↑(range (2 * r + 1) ×ˢ range (2 * r + 1) ×ˢ range (2 * r + 1))
  obtain ⟨i, j, k, h, rfl⟩ := (cube_ex r d).neg_resolve_left h
  --> i j k : ℕ;  h✝ : i ≤ 2 * r ∧ j ≤ 2 * r ∧ k ≤ 2 * r;  h : d3 r i j k ∈ ↑(Cube r)
  --> ⊢ d3 r i j k ∈ (fun p => d3 r p.1 p.2.1 p.2.2) '' ↑(range (2 * r + 1) ×ˢ range (2 * r + 1) ×ˢ range (2 * r + 1))
  exact ⟨(i, j, k), by simp; omega, rfl⟩
lemma d3_0 {r i j k} : d3 r i j k = 0 ↔ i = r ∧ j = r ∧ k = r := by simp [d3, sub_eq_zero]
def CV (d : Z3) (u v : ℕ) := tb 10 (Cv · · · u v) d
def AV (d : Z3) (u v : ℕ) := tb 5 (Ad · · · u v) d
def GV (d : Z3) (u v : ℕ) := tb 10 (Gm · · · u v) d
def DV (d : Z3) (u v : ℕ) := tb 10 (dlt · · · u v) d
lemma DV_eq (d u v) : DV d u v = if d = 0 ∧ u = v then 1 else 0 := by
  obtain h | ⟨i, j, k, h, rfl⟩ := cube_ex 10 d
  --> h : d ∉ Cube 10
  · rw [DV, tb_out h, if_neg fun k => by simp [k.1, mem_cube] at h]
  --> i j k : ℕ;  h : i ≤ 2 * 10 ∧ j ≤ 2 * 10 ∧ k ≤ 2 * 10
  --> ⊢ DV (d3 10 i j k) u v = if d3 10 i j k = 0 ∧ u = v then 1 else 0
  simp only [DV, tb_in h, dlt, d3_0]
lemma CV_sym (d u v) : CV (-d) v u = CV d u v := by
  obtain h | ⟨i, j, k, h, rfl⟩ := cube_ex 10 d
  --> h : d ∉ Cube 10
  · rw [CV, CV, tb_out h, tb_out (by simpa [mem_cube] using h)]
  --> i j k : ℕ;  h : i ≤ 2 * 10 ∧ j ≤ 2 * 10 ∧ k ≤ 2 * 10  ⊢ CV (-d3 10 i j k) v u = CV (d3 10 i j k) u v
  rw [CV, CV, tb_in h, show -d3 10 i j k = d3 10 (20 - i) (20 - j) (20 - k) by simp [d3]; omega, tb_in (by omega)]
  --> ⊢ Cv (20 - i) (20 - j) (20 - k) v u = Cv i j k u v
  refine if_congr (by omega) (if_congr eq_comm rfl rfl) ?_
  --> ⊢ Cd (20 - i) (20 - j) (20 - k) v u + Cd (20 - (20 - i)) (20 - (20 - j)) (20 - (20 - k)) u v = Cd i j k u v + Cd (20 - i) (20 - j) (20 - k) v u
  rw [add_comm]; /-> ⊢ … + Cd (20 - i) (20 - j) (20 - k) v u = … -/ congr 2 <;> omega
lemma CV_0 (s) (a b : Fin 3) : CV 0 (3 * s + a) (3 * s + b) = if a = b then 0.02 else 0 := by
  simp [CV, tb, Cv, show (3 * s + a) / 3 = (3 * s + b) / 3 by omega, Fin.ext_iff]
lemma GV_eq (d u v) : HasSum (fun l => ∑ q ∈ range 6, AV (d + l) u q * AV l v q) (GV d u v) := by
  obtain h | ⟨i, j, k, h, rfl⟩ := cube_ex 10 d
  --> h : d ∉ Cube 10
  · rw [GV, tb_out h]; refine hasSum_zero.congr_fun fun l => ?_
    --> l : Z3  ⊢ ∑ q ∈ range 6, AV (d + l) u q * AV l v q = 0
    obtain k | k : d + l ∉ Cube 5 ∨ l ∉ Cube 5 := by simp only [mem_cube, Pi.add_apply] at *; /-> h : ¬((d 0).natAbs ≤ 10 ∧ (d 1).natAbs ≤ 10 ∧ (d 2).natAbs ≤ 10)  ⊢ ¬((d 0 + l 0).natAbs ≤ 5 ∧ (d 1 + l 1).natAbs ≤ 5 ∧ (d 2 + l 2).natAbs ≤ 5) ∨ ¬((l 0).natAbs ≤ 5 ∧ (l 1).natAbs ≤ 5 ∧ (l 2).natAbs ≤ 5) -/ omega
    all_goals simp [AV, tb_out k]
  --> i j k : ℕ;  h : i ≤ 2 * 10 ∧ j ≤ 2 * 10 ∧ k ≤ 2 * 10
  --> ⊢ HasSum (fun l => ∑ q ∈ range 6, AV (d3 10 i j k + l) u q * AV l v q) (GV (d3 10 i j k) u v)
  rw [GV, tb_in h]
  --> ⊢ HasSum (fun l => ∑ q ∈ range 6, AV (d3 10 i j k + l) u q * AV l v q) (Gm i j k u v)
  refine sum_cube 5 (fun l k => by simp [AV, tb_out k]) fun x y z e => ?_
  --> x y z : ℕ;  e : x ≤ 2 * 5 ∧ y ≤ 2 * 5 ∧ z ≤ 2 * 5
  --> ⊢ ∑ q ∈ range 6, AV (d3 10 i j k + d3 5 x y z) u q * AV (d3 5 x y z) v q = if 10 ≤ i + x ∧ i + x ≤ 20 ∧ 10 ≤ j + y ∧ j + y ≤ 20 ∧ 10 ≤ k + z ∧ k + z ≤ 20 then ∑ q ∈ range 6, Ad (i + x - 10) (j + y - 10) (k + z - 10) u q * Ad x y z v q else 0
  simp only [AV, tb_in e]; split_ifs with c
  --> c : 10 ≤ i + x ∧ i + x ≤ 20 ∧ 10 ≤ j + y ∧ j + y ≤ 20 ∧ 10 ≤ k + z ∧ k + z ≤ 20
  --> ⊢ ∑ q ∈ range 6, tb 5 (fun x1 x2 x3 => Ad x1 x2 x3 u q) (d3 10 i j k + d3 5 x y z) * Ad x y z v q = …
  · congr! 2
    --> a✝ : x✝ ∈ range 6
    --> ⊢ tb 5 (fun x1 x2 x3 => Ad x1 x2 x3 u x✝) (d3 10 i j k + d3 5 x y z) = Ad (i + x - 10) (j + y - 10) (k + z - 10) u x✝
    rw [show d3 10 i j k + d3 5 x y z = d3 5 (i + x - 10) (j + y - 10) (k + z - 10) by simp [d3]; omega, tb_in (by omega)]
  --> c : ¬(10 ≤ i + x ∧ i + x ≤ 20 ∧ 10 ≤ j + y ∧ j + y ≤ 20 ∧ 10 ≤ k + z ∧ k + z ≤ 20)
  --> ⊢ ∑ q ∈ range 6, tb 5 (fun x1 x2 x3 => Ad x1 x2 x3 u q) (d3 10 i j k + d3 5 x y z) * Ad x y z v q = 0
  simp [tb_out (show d3 10 i j k + d3 5 x y z ∉ Cube 5 by simp [mem_cube, d3]; /-> ⊢ (↑i - 10 + (↑x - 5)).natAbs ≤ 5 → (↑j - 10 + (↑y - 5)).natAbs ≤ 5 → 5 < (↑k - 10 + (↑z - 5)).natAbs -/ omega)]
variable {N : ℕ} {st : Fin N → PP}
def uu (st : Fin N → PP) (a : Fin N × Fin 3) : ℕ := 3 * (st a.1).2 + a.2
def dd (st : Fin N → PP) (a b : Fin N × Fin 3) := dz (st a.1).1 (st b.1).1
def CC (st : Fin N → PP) : Matrix (Fin N × Fin 3) (Fin N × Fin 3) ℝ := of fun a b => CV (dd st a b) (uu st a) (uu st b)
lemma dz_0 {m m'} : dz m m' = 0 ↔ m = m' := by simp [dz, funext_iff, sub_eq_zero]
lemma CC_sym (a b) : CC st b a = CC st a b := by simp only [CC, of_apply]; rw [← CV_sym]; congr 1; ext; /-> x✝ : Fin 3  ⊢ (-dd st b a) x✝ = dd st a b x✝ -/ simp [dd, dz]
lemma CC_0 (i a b) : CC st (i, a) (i, b) = if a = b then 0.02 else 0 := by simp only [CC, of_apply, dd, dz_0.2, uu, CV_0]
lemma key_inj (h : st.Injective) {a b c} (e : dd st a c = dd st b c) (k : uu st a = uu st b) : a = b := by
  unfold uu at k; /-> k : 3 * ↑(st a.1).2 + ↑a.2 = 3 * ↑(st b.1).2 + ↑b.2 -/ exact Prod.ext (h (Prod.ext (by simpa [dd, dz, funext_iff] using e) (by omega))) (by omega)
lemma DV_dd (h : st.Injective) (a b) : DV (dd st a b) (uu st a) (uu st b) = if a = b then 1 else 0 :=
  (DV_eq ..).trans (if_congr ⟨fun k => key_inj h (k.1.trans (dz_0.2 rfl).symm) k.2, by rintro rfl; exact ⟨dz_0.2 rfl, rfl⟩⟩ rfl rfl)
lemma col_le (h : st.Injective) (f : Z3 → ℕ → ℝ) (p : ∀ d v, 0 ≤ f d v) {c} (b) (s : HasSum (fun d => ∑ v ∈ range 6, f d v) c) : ∑ a, f (dd st a b) (uu st a) ≤ c := by
  refine le_trans ?_ (sum_le_hasSum (Finset.univ.image (dd st · b)) (fun _ _ => Finset.sum_nonneg fun _ _ => p ..) s)
  --> ⊢ ∑ a, f (dd st a b) (uu st a) ≤ ∑ i ∈ Finset.image (fun x => dd st x b) Finset.univ, ∑ i_1 ∈ range 6, f i i_1
  rw [← Finset.sum_product', ← Finset.sum_image (g := fun a => (dd st a b, uu st a)) (f := fun p => f p.1 p.2) fun _ _ _ _ e => key_inj h (congrArg (·.1) e) (congrArg (·.2) e)]
  --> ⊢ ∑ x ∈ Finset.image (fun a => (dd st a b, uu st a)) Finset.univ, f x.1 x.2 ≤ ∑ x ∈ … ×ˢ range 6, f x.1 x.2
  exact Finset.sum_le_sum_of_subset_of_nonneg (Finset.image_subset_iff.2 fun a m => Finset.mk_mem_product (Finset.mem_image_of_mem _ m) (by simp [uu]; omega)) fun _ _ _ => p ..
lemma CC_ge (H : Facts3) (h : st.Injective) (v) : 0.002 * nsq v ≤ qf (CC st) v ∧ ∀ b, 2 * v b - KK (uu st b) ≤ qf (CC st) v := by
  have g (a b : Fin N × Fin 3) (u w : ℕ) : HasSum (fun l => ∑ q ∈ range 6, AV (dz (st a.1).1 0 + l) u q * AV (dz (st b.1).1 0 + l) w q) (GV (dd st a b) u w) :=
    ((Equiv.addLeft (dz (st b.1).1 0)).hasSum_iff.2 (GV_eq ..)).congr_fun fun l => by dsimp; congr! 3; ext; simp [dd, dz]; /-> a b : Fin N × Fin 3;  u w : ℕ;  l : Z3;  a✝ : x✝¹ ∈ range 6;  x✝ : Fin 3  ⊢ ↑((st a.1).1 x✝) + l x✝ = ↑((st a.1).1 x✝) - ↑((st b.1).1 x✝) + (↑((st b.1).1 x✝) + l x✝) -/ ring
  obtain ⟨z, hz⟩ : ∃ z : Z3 → ℕ → ℝ, ∀ l q, z l q = ∑ a, v a * AV (dz (st a.1).1 0 + l) (uu st a) q := ⟨_, fun _ _ => rfl⟩
  have g1 (b : Fin N × Fin 3) (w : ℕ) : HasSum (fun l => ∑ q ∈ range 6, AV (dz (st b.1).1 0 + l) w q * z l q) (∑ a, v a * GV (dd st a b) (uu st a) w) :=
    (hasSum_sum fun a _ => (g ..).mul_left _).congr_fun fun l => by simp only [hz, Finset.mul_sum]; rw [Finset.sum_comm]; congr! 2; /-> b : Fin N × Fin 3;  w : ℕ;  l : Z3;  x✝¹ : Fin N × Fin 3;  a✝¹ : x✝¹ ∈ Finset.univ;  a✝ : x✝ ∈ range 6  ⊢ AV (dz (st b.1).1 0 + l) w x✝ * (v x✝¹ * AV (dz (st x✝¹.1).1 0 + l) (uu st x✝¹) x✝) = v x✝¹ * (AV (dz (st x✝¹.1).1 0 + l) (uu st x✝¹) x✝ * AV (dz (st b.1).1 0 + l) w x✝) -/ ring
  have g2 : HasSum (fun l => ∑ q ∈ range 6, z l q * z l q) (∑ b, v b * ∑ a, v a * GV (dd st a b) (uu st a) (uu st b)) :=
    (hasSum_sum fun a _ => (g1 ..).mul_left _).congr_fun fun l => by simp only [Finset.mul_sum, ← mul_assoc]; rw [Finset.sum_comm]; /-> l : Z3  ⊢ ∑ q ∈ range 6, z l q * z l q = ∑ y ∈ range 6, ∑ x, v x * AV (dz (st x.1).1 0 + l) (uu st x) y * z l y -/ simp only [← Finset.sum_mul, hz]
  let R (a b) := CC st a b - GV (dd st a b) (uu st a) (uu st b) - 0.004003 * DV (dd st a b) (uu st a) (uu st b)
  have u6 (b) : uu st b < 6 := by unfold uu; /-> ⊢ 3 * ↑(st b.1).2 + ↑b.2 < 6 -/ omega
  have r1 (b) : ∑ a, |R a b| ≤ 0.000003 := (col_le h (fun d v => |CV d v (uu st b) - GV d v (uu st b) - 0.004003 * DV d v (uu st b)|) (by simp) b
    (sum_cube 10 (fun l k => by simp [CV, GV, DV, tb_out k]) fun _ _ _ k => by simp only [CV, GV, DV, tb_in k])).trans (H.2.2.2.2.1 _ (u6 b))
  have r2 (a b) : R a b = R b a := by simp only [R, DV_dd h, CC_sym a b, eq_comm (a := a), ← (g ..).tsum_eq, mul_comm]
  have r3 : qf (CC st) v - (∑ b, v b * ∑ a, v a * GV (dd st a b) (uu st a) (uu st b)) - 0.004003 * nsq v = ∑ b, v b * ∑ a, v a * R a b := by
    simp only [qf, mulVec, dotProduct, nsq, R, DV_dd h, mul_sub, Finset.sum_sub_distrib]; congr 1
    --> ⊢ ∑ x, v x * ∑ x_1, CC st x x_1 * v x_1 - … = ∑ x, v x * ∑ x_1, v x_1 * CC st x_1 x - ∑ x, v x * ∑ x_1, v x_1 * GV (dd st x_1 x) (uu st x_1) (uu st x)
    · congr! 4; /-> x✝¹ : Fin N × Fin 3;  a✝¹ : x✝¹ ∈ Finset.univ;  x✝ : Fin N × Fin 3;  a✝ : x✝ ∈ Finset.univ  ⊢ CC st x✝¹ x✝ * v x✝ = v x✝ * CC st x✝ x✝¹ -/ rw [CC_sym, mul_comm]
    --> ⊢ 4003e-6 * ∑ a, v a ^ 2 = ∑ x, v x * ∑ x_1, v x_1 * (4003e-6 * if x_1 = x then 1 else 0)
    simp [Finset.mul_sum]; congr! 1; /-> x✝ : Fin N × Fin 3;  a✝ : x✝ ∈ Finset.univ  ⊢ 4003e-6 * v x✝ ^ 2 = v x✝ * (v x✝ * 4003e-6) -/ ring
  clear_value R
  have r4 : ∑ b, ∑ a, v b ^ 2 * |R a b| ≤ nsq v * 0.000003 := by simp only [← Finset.mul_sum, nsq, Finset.sum_mul]; gcongr; /-> x : Fin N × Fin 3;  a✝ : x ∈ Finset.univ  ⊢ ∑ i, |R i x| ≤ 3e-6 -/ apply r1
  have r5 : 0 ≤ ∑ b, ∑ a, (v b ^ 2 * |R a b| + v a ^ 2 * |R b a| + 2 * (v b * (v a * R a b))) := Finset.sum_nonneg fun b _ => Finset.sum_nonneg fun a _ => by
    --> b : Fin N × Fin 3;  x✝¹ : b ∈ Finset.univ;  a : Fin N × Fin 3;  x✝ : a ∈ Finset.univ
    --> ⊢ 0 ≤ v b ^ 2 * |R a b| + v a ^ 2 * |R b a| + 2 * (v b * (v a * R a b))
    rw [r2 b]; /-> ⊢ 0 ≤ v b ^ 2 * |R a b| + v a ^ 2 * |R a b| + 2 * (v b * (v a * R a b)) -/ nlinarith [le_abs_self (R a b), neg_abs_le (R a b), sq_nonneg (v a + v b), sq_nonneg (v a - v b)]
  simp only [Finset.sum_add_distrib] at r5; nth_rw 2 [Finset.sum_comm] at r5; grw [r4] at r5; simp only [← Finset.mul_sum] at r5
  --> r5 : 0 ≤ nsq v * 3e-6 + nsq v * 3e-6 + 2 * ∑ i, v i * ∑ i_1, v i_1 * R i_1 i
  refine ⟨by linarith [nsq_nn v, g2.nonneg fun _ => Finset.sum_nonneg fun _ _ => mul_self_nonneg _], fun b => ?_⟩
  --> b : Fin N × Fin 3
  have y := sum_cube 5 (f := fun l => ∑ q ∈ range 6, AV l (uu st b + 6) q ^ 2) (T := fun i j k => ∑ q ∈ range 6, Ad i j k (uu st b + 6) q ^ 2) (fun l k => by simp [AV, tb_out k]) fun _ _ _ k => by simp only [AV, tb_in k]
  --> y : HasSum (fun l => ∑ q ∈ range 6, AV l (uu st b + 6) q ^ 2) (∑ i ∈ range (2 * 5 + 1), ∑ j ∈ range (2 * 5 + 1), ∑ k ∈ range (2 * 5 + 1), ∑ q ∈ range 6, Ad i j k (uu st b + 6) q ^ 2)
  have y1 := hasSum_le (fun l => by dsimp; rw [Finset.mul_sum, ← Finset.sum_add_distrib]; refine Finset.sum_le_sum fun _ _ => ?_; rw [← mul_assoc, ← sq]; apply two_mul_le_add_sq) ((g1 b (uu st b + 6)).mul_left 2) (((Equiv.addLeft (dz (st b.1).1 0)).hasSum_iff.2 y).add g2)
  --> y1 : 2 * ∑ a, v a * GV (dd st a b) (uu st a) (uu st b + 6) ≤ ∑ i ∈ range (2 * 5 + 1), ∑ j ∈ range (2 * 5 + 1), ∑ k ∈ range (2 * 5 + 1), ∑ q ∈ range 6, Ad i j k (uu st b + 6) q ^ 2 + ∑ b, v b * ∑ a, v a * GV (dd st a b) (uu st a) (uu st b)
  have y2 := col_le h (fun d v => (DV d v (uu st b) - GV d v (uu st b + 6)) ^ 2) (fun _ _ => sq_nonneg _) b
    (sum_cube 10 (T := fun i j k => ∑ v ∈ range 6, (dlt i j k v (uu st b) - Gm i j k v (uu st b + 6)) ^ 2) (fun l k => by simp [GV, DV, tb_out k]) fun _ _ _ k => by simp only [GV, DV, tb_in k])
  --> y2 : ∑ a, (DV (dd st a b) (uu st a) (uu st b) - GV (dd st a b) (uu st a) (uu st b + 6)) ^ 2 ≤ ∑ i ∈ range (2 * 10 + 1), ∑ j ∈ range (2 * 10 + 1), ∑ k ∈ range (2 * 10 + 1), ∑ v ∈ range 6, (dlt i j k v (uu st b) - Gm i j k v (uu st b + 6)) ^ 2
  have y3 (e : Cfg N) : 2 * ∑ a, v a * e a ≤ 0.004 * nsq v + 250 * ∑ a, e a ^ 2 := by
    simp only [nsq, Finset.mul_sum, ← Finset.sum_add_distrib]; /-> ⊢ ∑ i, 2 * (v i * e i) ≤ ∑ x, (4e-3 * v x ^ 2 + 250 * e x ^ 2) -/ exact Finset.sum_le_sum fun a _ => by linarith [sq_nonneg (v a - 250 * e a)]
  have y4 := (y3 _).trans (add_le_add le_rfl (mul_le_mul_of_nonneg_left y2 (by simp)))
  --> y4 : 2 * ∑ a, v a * (DV (dd st a b) (uu st a) (uu st b) - GV (dd st a b) (uu st a) (uu st b + 6)) ≤ 4e-3 * nsq v + 250 * ∑ i ∈ range (2 * 10 + 1), ∑ j ∈ range (2 * 10 + 1), ∑ k ∈ range (2 * 10 + 1), ∑ v ∈ range 6, (dlt i j k v (uu st b) - Gm i j k v (uu st b + 6)) ^ 2
  simp only [mul_sub, Finset.sum_sub_distrib, DV_dd h, mul_ite, mul_zero, Fintype.sum_ite_eq', Nat.reduceMul, Nat.reduceAdd] at y4 y1
  --> y4 : 2 * (v b * 1) - 2 * ∑ x, v x * GV (dd st x b) (uu st x) (uu st b + 6) ≤ 4e-3 * nsq v + 250 * ∑ x ∈ range 21, ∑ x_1 ∈ range 21, ∑ k ∈ range 21, ∑ v ∈ range 6, (dlt x x_1 k v (uu st b) - Gm x x_1 k v (uu st b + 6)) ^ 2
  --> y1 : … ≤ ∑ x ∈ range 11, ∑ x_1 ∈ range 11, ∑ k ∈ range 11, ∑ q ∈ range 6, Ad x x_1 k (uu st b + 6) q ^ 2 + …
  unfold KK; /-> ⊢ 2 * v b - (∑ x ∈ range 11, ∑ y ∈ range 11, ∑ z ∈ range 11, ∑ q ∈ range 6, Ad x y z (uu st b + 6) q ^ 2 + 250 * ∑ i ∈ range 21, ∑ j ∈ range 21, ∑ k ∈ range 21, ∑ v ∈ range 6, (dlt i j k v (uu st b) - Gm i j k v (uu st b + 6)) ^ 2) ≤ qf (CC st) v -/ linarith
lemma CC_pd (H : Facts3) (h : st.Injective) : (CC st).PosDef := .of_dotProduct_mulVec_pos (IsSymm.ext CC_sym) fun v k => (mul_pos (by norm_num) (nsq_pos k)).trans_le (CC_ge H h v).1
lemma CC_inv (H : Facts3) (h : st.Injective) (a) : (CC st)⁻¹ a a ≤ KK (uu st a) := by
  have := (CC_pd H h).isUnit.invertible
  --> this : Invertible (CC st)
  have := (CC_ge H h ((CC st)⁻¹ *ᵥ Pi.single a 1)).2 a
  --> this : 2 * ((CC st)⁻¹ *ᵥ Pi.single a 1) a - KK (uu st a) ≤ qf (CC st) ((CC st)⁻¹ *ᵥ Pi.single a 1)
  rw [qf, mulVec_mulVec, mul_inv_of_invertible, one_mulVec] at this; simp at this; /-> this : 2 * (CC st)⁻¹ a a ≤ (CC st)⁻¹ a a + KK (uu st a) -/ linarith
def Tg (f : ℕ → ℝ → ℝ) := ∀ u v, f 0 u - f 1 u * (v - u) ≤ f 0 v
lemma Tg.le (H : Facts3) {f g} (hf : Tg f) (hg : Tg g) {ε} (h : ∀ I < NU, f 0 (ug I) ≤ g 0 (ug I) + ε ∧ f 0 (ug (I + 1)) ≤ g 0 (ug I) - g 1 (ug I) * (ug (I + 1) - ug I) + ε) {u} (u0 : 0 ≤ u) (u1 : u ≤ 700) : f 0 u ≤ g 0 u + ε := by
  have l (n : ℕ) : ug n ≤ u ∨ ∃ I < n, ug I ≤ u ∧ u < ug (I + 1) := by
    clear * - u0
    induction n with
    --> ⊢ ug 0 ≤ u ∨ ∃ I < 0, ug I ≤ u ∧ u < ug (I + 1)
    | zero => simpa [ug]
    --> ih : ug n ≤ u ∨ ∃ I < n, ug I ≤ u ∧ u < ug (I + 1)
    --> ⊢ ug (n + 1) ≤ u ∨ ∃ I < n + 1, ug I ≤ u ∧ u < ug (I + 1)
    | succ n ih => grind
  obtain ⟨I, hI, a, b⟩ := (l NU).resolve_left (by linarith [H.2.1])
  --> I : ℕ;  hI : I < NU;  a : ug I ≤ u;  b : u < ug (I + 1)
  obtain ⟨c, d⟩ := h I hI
  --> c : f 0 (ug I) ≤ g 0 (ug I) + ε
  --> d : f 0 (ug (I + 1)) ≤ g 0 (ug I) - g 1 (ug I) * (ug (I + 1) - ug I) + ε
  grw [← hg (ug I)]
  --> ⊢ f 0 u ≤ g 0 (ug I) - g 1 (ug I) * (u - ug I) + ε
  rcases le_total (f 1 u) (g 1 (ug I)) with k | k <;> nlinarith [hf u (ug I), hf u (ug (I + 1))]
lemma tg_exp (s : ℝ) : Tg fun n u => s ^ n * exp (-s * u) := fun u v => by
  --> ⊢ (fun n u => s ^ n * rexp (-s * u)) 0 u - (fun n u => s ^ n * rexp (-s * u)) 1 u * (v - u) ≤ (fun n u => s ^ n * rexp (-s * u)) 0 v
  dsimp only; grw [show -s * v = -s * (v - u) + -s * u by ring, exp_add, pow_zero, ← add_one_le_exp (-s * (v - u))]; /-> ⊢ 1 * rexp (-s * u) - s ^ 1 * rexp (-s * u) * (v - u) ≤ 1 * ((-s * (v - u) + 1) * rexp (-s * u)) -/ linarith
def QR (f n : ℕ) (u : ℝ) := ∑ m ∈ range (NQ f), qw f m * (qs f m ^ n * exp (-qs f m * u))
def ta (f : ℕ) : ℝ := if f = 0 then 0 else 0.5
def tz (f : ℕ) : ℝ := if f = 0 then 0.5 else 10000000000
def KR (f n : ℕ) (u : ℝ) := ∫ t in Set.Ioc (ta f) (tz f), (t ^ 2) ^ n * exp (-t ^ 2 * u)
lemma tg_QR (H : Facts3) {f} (h : f < 2) : Tg (QR f) := fun u v => by
  --> ⊢ QR f 0 u - QR f 1 u * (v - u) ≤ QR f 0 v
  simp only [QR, Finset.sum_mul, ← Finset.sum_sub_distrib, mul_assoc (qw ..), ← mul_sub]
  --> ⊢ ∑ x ∈ range (NQ f), qw f x * (qs f x ^ 0 * rexp (-qs f x * u) - qs f x ^ 1 * rexp (-qs f x * u) * (v - u)) ≤ ∑ m ∈ range (NQ f), qw f m * (qs f m ^ 0 * rexp (-qs f m * v))
  exact Finset.sum_le_sum fun m k => mul_le_mul_of_nonneg_left (tg_exp ..) (H.1 f h m (Finset.mem_range.1 k)).2
lemma tg_KR (f) : Tg (KR f) := fun u v => by
  --> ⊢ KR f 0 u - KR f 1 u * (v - u) ≤ KR f 0 v
  simp only [KR]; rw [← integral_mul_const, ← integral_sub]; refine integral_mono ?_ ?_ fun t => tg_exp ..
  --> ⊢ Integrable (fun a => (a ^ 2) ^ 0 * rexp (-a ^ 2 * u) - (a ^ 2) ^ 1 * rexp (-a ^ 2 * u) * (v - u)) (ℙ.restrict (Set.Ioc (ta f) (tz f)))
  all_goals exact Continuous.integrableOn_Ioc (by fun_prop)
lemma kr_eq (f n I) : kr f n I = KR f n (ug I) := by
  have (T : ℝ) : T ^ (2 * n + 1) * boys n (T ^ 2 * ug I) = ∫ t in T * 0..T * 1, (t ^ 2) ^ n * exp (-t ^ 2 * ug I) := by
    simp only [← intervalIntegral.mul_integral_comp_mul_left, boys, ← intervalIntegral.integral_const_mul]; congr! 2; /-> ⊢ T ^ (2 * n + 1) * (x✝ ^ (2 * n) * rexp (-(T ^ 2 * ug I) * x✝ ^ 2)) = T * (((T * x✝) ^ 2) ^ n * rexp (-(T * x✝) ^ 2 * ug I)) -/ ring_nf
  simp only [kr, this, mul_zero, mul_one]
  --> ⊢ (∫ (t : ℝ) in 0..if f = 0 then 0.5 else 10000000000, (t ^ 2) ^ n * rexp (-t ^ 2 * ug I)) - ∫ (t : ℝ) in 0..if f = 0 then 0 else 0.5, (t ^ 2) ^ n * rexp (-t ^ 2 * ug I) = KR f n (ug I)
  rw [intervalIntegral.integral_interval_sub_left]; /-> ⊢ ∫ (x : ℝ) in if f = 0 then 0 else 0.5..if f = 0 then 0.5 else 10000000000, (x ^ 2) ^ n * rexp (-x ^ 2 * ug I) = KR f n (ug I) -/ exact intervalIntegral.integral_of_le (by split_ifs <;> norm_num)
  --> ⊢ IntervalIntegrable (fun t => (t ^ 2) ^ n * rexp (-t ^ 2 * ug I)) ℙ 0 (if f = 0 then 0.5 else 10000000000)
  all_goals exact Continuous.intervalIntegrable (by fun_prop) _ _
lemma quad (H : Facts3) {μ : Measure V6} [IsProbabilityMeasure μ] {R} (h : ∀ᵐ x ∂μ, nsq (df R x) ≤ 700) :
    (∀ f < 2, IL μ (fun x => ker (ta f) (tz f) (df R x)) (∑ m ∈ range (NQ f), qw f m * (∫ x, G (qs f m) (df R x) ∂μ) + upar (4 + f))) ∧
    ∑ m ∈ range (NQ 0), qw 0 m * (∫ x, G (qs 0 m) (df R x) ∂μ) ≤ (∫ x, k1 (df R x) ∂μ) + upar 4 := by
  have i (f) (hf : f < 2) (m) (k : m ∈ range (NQ f)) := (G_i (μ := μ) (f := df R) (H.1 f hf m (Finset.mem_range.1 k)).1.le).const_mul (qw f m)
  --> i : ∀ f < 2, ∀ m ∈ range (NQ f), Integrable (fun x => qw f m * G (qs f m) (df R x)) μ
  have j (a b) : Integrable (fun x => ker a b (df R x)) μ := ((ker_bd ..).comp _).int (by fun_prop)
  simp only [← integral_const_mul]; constructor
  --> ⊢ ∀ f < 2, IL μ … (∑ x ∈ range (NQ f), ∫ (a : V6), qw f x * G (qs f x) (df R a) ∂μ + upar (4 + f))
  · refine fun f hf => ((IL.sum _ fun m k => ⟨i f hf m k, le_rfl⟩).add (.const _)).mono' (j ..) (h.mono fun x h => ?_)
    --> f : ℕ;  hf : f < 2;  x : V6;  h : nsq (df R x) ≤ 700
    --> ⊢ ker (ta f) (tz f) (df R x) ≤ ∑ k ∈ range (NQ f), qw f k * G (qs f k) (df R x) + upar (4 + f)
    simpa [KR, QR, ker, G] using (tg_KR f).le H (tg_QR H hf) (by simp only [← kr_eq]; exact H.2.2.1 f hf) (nsq_nn _) h
  --> ⊢ ∑ x ∈ range (NQ 0), ∫ (a : V6), qw 0 x * G (qs 0 x) (df R a) ∂μ ≤ ∫ (x : V6), k1 (df R x) ∂μ + upar 4
  rw [← integral_finset_sum _ (i 0 two_pos)]
  --> ⊢ ∫ (a : V6), ∑ i ∈ range (NQ 0), qw 0 i * G (qs 0 i) (df R a) ∂μ ≤ ∫ (x : V6), k1 (df R x) ∂μ + upar 4
  refine ((IL.add ⟨j .., le_rfl⟩ (.const _)).mono' (integrable_finset_sum _ (i 0 two_pos)) (h.mono fun x h => ?_)).2
  --> x : V6;  h : nsq (df R x) ≤ 700
  --> ⊢ ∑ i ∈ range (NQ 0), qw 0 i * G (qs 0 i) (df R x) ≤ ker 0 0.5 (df R x) + upar 4
  simpa [KR, QR, ker, G, ta, tz] using (tg_QR H two_pos).le H (tg_KR 0) (by simp only [← kr_eq]; exact H.2.2.2.1) (nsq_nn _) h
end Wig
end
open MeasureTheory Filter Topology Real Numerics Matrix
noncomputable section
namespace Wig
open Finset (range)
section
variable {C : Matrix (Fin 6) (Fin 6) ℝ} [Fact C.PosDef] {i j k s u o : ℕ}
lemma nerr_eq (t l) : nerr i j k s u o t l = errF (cn i j k s u o) (Rn i j k s u) t l := by
  simp only [nerr, errF, lipA, eterm, aa, cc, mills, nmills, nrm]
lemma node (h : PC C) (e : ∀ a b : Fin 6, cn i j k s u o a b = C a b) {t} (ht : 0 < t) :
    ∫ x, G t (df (Rn i j k s u ·) x) ∂XM C ∈ Set.Icc (ngv i j k s u o t - nerr i j k s u o t (lam i j k s u t)) (Ju i j k s u o t) := by
  have g : ngv i j k s u o t = gv C (Rn i j k s u ·) t := by simp only [gv, SG, ← e]; rfl
  obtain ⟨a, b⟩ := abs_le.1 (h.err e (Rn i j k s u) (l := lam i j k s u t) ht (le_max_of_le_left (by norm_num)))
  --> a : -errF (cn i j k s u o) (Rn i j k s u) t (lam i j k s u t) ≤ ∫ (x : Fin 6 → ℝ), G t (df (fun x => Rn i j k s u ↑x) x) ∂XM C - gv C (fun x => Rn i j k s u ↑x) t
  --> b : ∫ (x : Fin 6 → ℝ), G t (df (fun x => Rn i j k s u ↑x) x) ∂XM C - gv C (fun x => Rn i j k s u ↑x) t ≤ errF (cn i j k s u o) (Rn i j k s u) t (lam i j k s u t)
  have c := (h.dom ⟨G_i ht.le, (gv_eq ht.le (Rn i j k s u ·)).le⟩ (by fun_prop) fun _ => (G_pos _ _).le).2
  --> c : ∫ (x : Fin 6 → ℝ), (fun x => G t (df (fun x => Rn i j k s u ↑x) x)) x ∂XM C ≤ 262144 * gv C (fun x => Rn i j k s u ↑x) t
  simp only [Ju, g, nerr_eq]; refine ⟨by linarith, ?_⟩
  --> ⊢ … ≤ if gv C (fun x => Rn i j k s u ↑x) t < upar 3 then 262144 * gv C (fun x => Rn i j k s u ↑x) t else min (262144 * gv C (fun x => Rn i j k s u ↑x) t) (gv C (fun x => Rn i j k s u ↑x) t + errF (cn i j k s u o) (Rn i j k s u) t (lam i j k s u t))
  split_ifs; /-> h✝ : gv C (fun x => Rn i j k s u ↑x) t < upar 3  ⊢ ∫ (x : Fin 6 → ℝ), G t (df (fun x => Rn i j k s u ↑x) x) ∂XM C ≤ 262144 * gv C (fun x => Rn i j k s u ↑x) t -/ exacts [c, le_min c (by linarith)]
lemma near_ae (h : i ≤ 2 * 10 ∧ j ≤ 2 * 10 ∧ k ≤ 2 * 10) (hs : s < 2) (hu : u < 2) : ∀ᵐ x ∂XM C, nsq (df (Rn i j k s u ·) x) ≤ 700 := (XM_ae C).mono fun x hx => by
  --> ⊢ nsq (df (fun x => Rn i j k s u ↑x) x) ≤ 700
  have l {i : ℕ} (h : i ≤ 20) : |(i - 10 + (s - u) / 2 : ℝ)| ≤ 10.5 := by
    have a : s ≤ 1 := by omega
    have b : u ≤ 1 := by omega
    rify at a b h; have := Nat.cast_nonneg (α := ℝ); rw [abs_le]; /-> a : ↑s ≤ 1;  b : ↑u ≤ 1;  h : ↑i ≤ 20;  this : ∀ (n : ℕ), 0 ≤ ↑n  ⊢ -10.5 ≤ ↑i - 10 + (↑s - ↑u) / 2 ∧ ↑i - 10 + (↑s - ↑u) / 2 ≤ 10.5 -/ constructor <;> linarith [this i, this s, this u]
  have r (a : ℕ) : |Rn i j k s u a| ≤ 1.26 * 10.5 := amul ((abs_of_pos (aL0 a)).trans_le (aL1 a)) (l (by split_ifs <;> omega))
  have (a : Fin 3) : df (Rn i j k s u ·) x a ^ 2 ≤ 225 := by grw [← sq_abs, df, abs_sub, abs_add_le, r, hx, hx]; /-> ⊢ (1.26 * 10.5 + 0.6298 + 0.6298) ^ 2 ≤ 225 -/ norm_num
  grw [nsq, Finset.sum_le_sum fun a _ => this a]; /-> ⊢ ∑ i, 225 ≤ 700 -/ norm_num
lemma hi_ok (H : Facts3) (h : i ≤ 2 * 10 ∧ j ≤ 2 * 10 ∧ k ≤ 2 * 10) (hs : s < 2) (hu : u < 2) (p : PC C) (e : ∀ a b : Fin 6, cn i j k s u 1 a b = C a b) {f} (hf : f < 2) :
    IL (XM C) (fun x => ker (ta f) (tz f) (df (Rn i j k s u ·) x)) (Hi i j k s u f) :=
  ((quad H (near_ae h hs hu)).1 f hf).le (add_le_add (Finset.sum_le_sum fun m k => have q := H.1 f hf m (Finset.mem_range.1 k); mul_le_mul_of_nonneg_left (node p e q.1).2 q.2) le_rfl)
lemma lo_ok (H : Facts3) (h : i ≤ 2 * 10 ∧ j ≤ 2 * 10 ∧ k ≤ 2 * 10) (hs : s < 2) (hu : u < 2) : Lo i j k s u ≤ Ind (Rn i j k s u ·) := by
  let C : Matrix (Fin 6) (Fin 6) ℝ := (0.02 : ℝ) • 1
  have : Fact C.PosDef := ⟨PosDef.one.smul (by norm_num)⟩
  rw [Ind, ← XM_diag C rfl, Lo, sub_le_iff_le_add]
  --> ⊢ ∑ m ∈ range (NQ 0), qw 0 m * (ngv i j k s u 0 (qs 0 m) - nerr i j k s u 0 (qs 0 m) (lam i j k s u (qs 0 m))) ≤ ∫ (x : Fin 6 → ℝ), k1 (df (fun x => Rn i j k s u ↑x) x) ∂XM C + upar 4
  exact le_trans (Finset.sum_le_sum fun m k => have q := H.1 0 two_pos m (Finset.mem_range.1 k); mul_le_mul_of_nonneg_left (node (fun a => by norm_num [C, Matrix.one_apply, apply_ite abs]) (by simp [cn, C, Matrix.one_apply, Fin.ext_iff]) q.1).1 q.2) (quad H (near_ae h hs hu)).2
end
lemma far_ge (p q : PP) (a) {x y : ℝ} (hx : |x| ≤ 0.62981) (hy : |y| ≤ 0.62981) : 1.2597 * ((dz p.1 q.1 a).natAbs - 1.5) ≤ |RR p a - RR q a + x - y| := by
  have l : |(p.2.1 - q.2.1 : ℝ) / 2| ≤ 0.5 := by generalize p.2 = s; generalize q.2 = u; /-> s u : Fin 2  ⊢ |(↑↑s - ↑↑u) / 2| ≤ 0.5 -/ fin_cases s <;> fin_cases u <;> norm_num
  have e : aL a * dz p.1 q.1 a = RR p a - RR q a + x - y - x + y - aL a * ((p.2.1 - q.2.1) / 2) := by simp [RR, dz, lv, of1]; /-> ⊢ aL ↑a * (↑(p.1 a) - ↑(q.1 a)) = aL ↑a * ↑(p.1 a) + aL ↑a * (4⁻¹ + ↑↑p.2 / 2) - (aL ↑a * ↑(q.1 a) + aL ↑a * (4⁻¹ + ↑↑q.2 / 2)) + x - y - x + y - aL ↑a * ((↑↑p.2 - ↑↑q.2) / 2) -/ ring
  have p0 := aL0 a
  --> p0 : 0 < aL ↑a
  generalize RR p a - RR q a + x - y = z at e
  --> z : ℝ;  e : aL ↑a * ↑(dz p.1 q.1 a) = z - x + y - aL ↑a * ((↑↑p.2 - ↑↑q.2) / 2)
  --> ⊢ 1.2597 * (↑(dz p.1 q.1 a).natAbs - 1.5) ≤ |z|
  have e := (congrArg abs e).le
  --> e : |aL ↑a * ↑(dz p.1 q.1 a)| ≤ |z - x + y - aL ↑a * ((↑↑p.2 - ↑↑q.2) / 2)|
  grw [abs_sub, abs_add_le, abs_sub, hx, hy, abs_mul, abs_mul, l, abs_of_pos p0] at e
  --> e : aL ↑a * |↑(dz p.1 q.1 a)| ≤ |z| + 0.62981 + 0.62981 + aL ↑a * 0.5
  rw [Nat.cast_natAbs, Int.cast_abs]
  --> ⊢ 1.2597 * (|↑(dz p.1 q.1 a)| - 1.5) ≤ |z|
  rcases le_total |(dz p.1 q.1 a : ℝ)| 1.5 with k | k <;> nlinarith [aL2 a, abs_nonneg z]
lemma far_le {d : Z3} {x : V3} (h : d ∉ Cube 10) (k : ∀ a, 1.2597 * ((d a).natAbs - 1.5) ≤ |x a|) : sr 0.5 x ≤ 2e-8 * ∏ a, 0.5 ^ (d a).natAbs := by
  have l (a : Fin 3) : (d a).natAbs - 2.2 ≤ 0.24 * x a ^ 2 := by linarith [k a, sq_abs (x a), sq_nonneg (|x a| - 1.654), sq_nonneg (x a), abs_nonneg (x a), sq_nonneg (|x a| - 1.65)]
  have l2 (a : Fin 3) (h : 11 ≤ (d a).natAbs) : (d a).natAbs + 23 ≤ 0.24 * x a ^ 2 := by
    have : (11 : ℝ) ≤ (d a).natAbs := mod_cast h
    linarith [k a, sq_abs (x a), sq_nonneg (|x a| - 12)]
  have u : 18 + ∑ a, ((d a).natAbs : ℝ) ≤ 0.24 * nsq x := by
    simp only [mem_cube, not_and_or, not_le] at h; simp only [nsq, Fin.sum_univ_three]
    --> h : 10 < (d 0).natAbs ∨ 10 < (d 1).natAbs ∨ 10 < (d 2).natAbs
    --> ⊢ 18 + (↑(d 0).natAbs + ↑(d 1).natAbs + ↑(d 2).natAbs) ≤ 0.24 * (x 0 ^ 2 + x 1 ^ 2 + x 2 ^ 2)
    rcases h with h | h | h <;> linarith [l 0, l 1, l 2, l2 _ h]
  have u0 : 75 ≤ nsq x := by linarith [show 0 ≤ ∑ a, ((d a).natAbs : ℝ) by positivity]
  have i := integrable_exp_neg_mul_sq pi_pos
  --> i : Integrable (fun x => rexp (-π * x ^ 2)) ℙ
  have i : IL (volume.restrict (.Ioi (0.5 : ℝ))) _ 1 := ⟨i.restrict, (setIntegral_le_integral i (.of_forall fun _ => (exp_pos _).le)).trans (by rw [integral_gaussian]; /-> ⊢ √(π / π) ≤ 1 -/ simp)⟩
  --> i : IL (ℙ.restrict (Set.Ioi 0.5)) (fun x => rexp (-π * x ^ 2)) 1
  refine ((i.cm (exp_pos (-(18 + ∑ a, ((d a).natAbs : ℝ)))).le).mono (by fun_prop) (fun _ => (G_pos _ _).le) (ae_restrict_of_forall_mem measurableSet_Ioi fun t (ht : _ < t) => ?_)).2.trans ?_
  --> t : ℝ;  ht : 0.5 < t  ⊢ G (t ^ 2) x ≤ rexp (-(18 + ∑ a, ↑(d a).natAbs)) * rexp (-π * t ^ 2)
  · rw [G, ← exp_add, exp_le_exp]
    --> ⊢ -t ^ 2 * nsq x ≤ -(18 + ∑ a, ↑(d a).natAbs) + -π * t ^ 2
    have : 0.25 ≤ t ^ 2 := by nlinarith
    have : 100 ≤ nsq x := by
      simp only [mem_cube, not_and_or, not_le] at h
      --> h : 10 < (d 0).natAbs ∨ 10 < (d 1).natAbs ∨ 10 < (d 2).natAbs
      obtain ⟨a, h⟩ : ∃ a, 11 ≤ (d a).natAbs := by rcases h with h | h | h <;> exact ⟨_, h⟩
      linarith [l2 a h, le_nsq x a, show (11 : ℝ) ≤ (d a).natAbs from mod_cast h]
    grw [pi_le_four, u]; /-> ⊢ -t ^ 2 * nsq x ≤ -(0.24 * nsq x) + -4 * t ^ 2 -/ nlinarith
  --> ⊢ rexp (-(18 + ∑ a, ↑(d a).natAbs)) * 1 ≤ 2e-8 * ∏ a, 0.5 ^ (d a).natAbs
  rw [mul_one, neg_add, exp_add, ← Finset.sum_neg_distrib, exp_sum]; gcongr with a
  --> ⊢ rexp (-18) ≤ 2e-8
  · grw [show (-18 : ℝ) = (18 : ℕ) * -1 by simp, exp_nat_mul, exp_neg_one_lt_d9.le]; /-> ⊢ 0.3678794412 ^ 18 ≤ 2e-8 -/ norm_num
  --> a : Fin 3;  a✝ : a ∈ Finset.univ  ⊢ rexp (-↑(d a).natAbs) ≤ 0.5 ^ (d a).natAbs
  rw [← mul_neg_one, exp_nat_mul]; gcongr; /-> ⊢ rexp (-1) ≤ 0.5 -/ linarith [exp_neg_one_lt_d9]
def tl3 (d : Z3) : ℝ := 2e-8 * ∏ a, 0.5 ^ (d a).natAbs
theorem pairs (H : Facts3) {N} {st : Fin N → PP} (h : st.Injective) [hC : Fact (CC st).PosDef] (p q) :
    IL (XM (CC st)) (fun x => k1 (ps p (RC st + x) - ps q (RC st + x))) (Ind (RR (st p) - RR (st q)) + tb 10 (f1 (st p).2 (st q).2) (dz (st p).1 (st q).1)) ∧
    IL (XM (CC st)) (fun x => sr 0.5 (ps p (RC st + x) - ps q (RC st + x))) (tb 10 (f2 (st p).2 (st q).2) (dz (st p).1 (st q).1) + tl3 (dz (st p).1 (st q).1)) := by
  have rn {i j k} (e : dz (st p).1 (st q).1 = d3 10 i j k) : RR (st p) - RR (st q) = fun a : Fin 3 => Rn i j k (st p).2 (st q).2 a := by
    ext a; have := congrArg (Int.cast (R := ℝ)) (congrFun e a)
    --> a : Fin 3;  this : ↑(dz (st p).1 (st q).1 a) = ↑(d3 10 i j k a)
    --> ⊢ (RR (st p) - RR (st q)) a = Rn i j k ↑(st p).2 ↑(st q).2 ↑a
    fin_cases a <;> simp [dz, d3, RR, lv, of1, Rn, aL] at this ⊢ <;> linarith
  have t0 (d : Z3) : 0 ≤ tl3 d := by unfold tl3; /-> ⊢ 0 ≤ 2e-8 * ∏ a, 0.5 ^ (d a).natAbs -/ positivity
  by_cases ne : p = q
  --> ne : p = q
  · subst ne
    --> rn : ∀ {i j k : ℕ}, dz (st p).1 (st p).1 = d3 10 i j k → RR (st p) - RR (st p) = fun a => Rn i j k ↑(st p).2 ↑(st p).2 ↑a
    --> ⊢ IL (XM (CC st)) (fun x => k1 (ps p (RC st + x) - ps p (RC st + x))) (Ind (RR (st p) - RR (st p)) + tb 10 (f1 ↑(st p).2 ↑(st p).2) (dz (st p).1 (st p).1)) ∧ IL (XM (CC st)) (fun x => sr 0.5 (ps p (RC st + x) - ps p (RC st + x))) (tb 10 (f2 ↑(st p).2 ↑(st p).2) (dz (st p).1 (st p).1) + tl3 (dz (st p).1 (st p).1))
    have e : dz (st p).1 (st p).1 = d3 10 10 10 10 := by rw [dz_0.2 rfl, d3_0.2 (by simp)]
    rw [rn e, e, tb_in (by simp), tb_in (by simp)]; simp only [sub_self, f1, f2, and_self, if_true]
    --> ⊢ IL (XM (CC st)) (fun x => k1 0) ((Ind fun a => Rn 10 10 10 ↑(st p).2 ↑(st p).2 ↑a) + (0.5 - Lo 10 10 10 ↑(st p).2 ↑(st p).2)) ∧ IL (XM (CC st)) (fun x => sr 0.5 0) (0 + tl3 (d3 10 10 10 10))
    refine ⟨(IL.const _).le ?_, (IL.const _).le (by simp [sr, G, t0, Measure.real])⟩
    --> ⊢ k1 0 ≤ (Ind fun a => Rn 10 10 10 ↑(st p).2 ↑(st p).2 ↑a) + (0.5 - Lo 10 10 10 ↑(st p).2 ↑(st p).2)
    grw [← lo_ok H (by simp) (st p).2.2 (st p).2.2]; /-> ⊢ k1 0 ≤ Lo 10 10 10 ↑(st p).2 ↑(st p).2 + (0.5 - Lo 10 10 10 ↑(st p).2 ↑(st p).2) -/ norm_num [ker, G]
  --> ne : ¬p = q
  let e : Fin 6 → Fin N × Fin 3 := Fin.append (m := 3) (n := 3) (p, ·) (q, ·)
  have ei : e.Injective := (Fin.append_injective_iff (m := 3) (n := 3)).2 (by simp [Function.Injective, ne])
  have fc : Fact ((CC st).submatrix e e).PosDef := ⟨hC.1.submatrix ei⟩
  have mp := XM_map (CC st) ei
  --> mp : MeasurePreserving (fun x a => x (e a)) (XM (CC st)) (XM ((CC st).submatrix e e))
  have dfe (x : Cfg N) : ps p (RC st + x) - ps q (RC st + x) = df (RR (st p) - RR (st q)) fun a => x (e a) := by
    ext a; simp only [df, e, Fin.append_left, Fin.append_right, ps, RC, Pi.add_apply, Pi.sub_apply]; /-> a : Fin 3  ⊢ RR (st p) a + x (p, a) - (RR (st q) a + x (q, a)) = RR (st p) a - RR (st q) a + x (p, a) - x (q, a) -/ ring
  have ce (a b : Fin 6) : (CC st).submatrix e e a b = if a.1 / 3 = b.1 / 3 then if a.1 = b.1 then 0.02 else 0 else CV (dz (st p).1 (st q).1) (3 * (st p).2 + min a.1 b.1) (3 * (st q).2 + max a.1 b.1 % 3) := by
    have : e = ![(p, 0), (p, 1), (p, 2), (q, 0), (q, 1), (q, 2)] := by funext a; /-> ⊢ e a = ![(p, 0), (p, 1), (p, 2), (q, 0), (q, 1), (q, 2)] a -/ fin_cases a <;> rfl
    have k (a b : Fin 3) : CC st (p, a) (q, b) = CV (dz (st p).1 (st q).1) (3 * (st p).2 + a) (3 * (st q).2 + b) := rfl
    fin_cases a <;> fin_cases b <;> simp [this, CC_0, CC_sym (p, _) (q, _), k]
  generalize (CC st).submatrix e e = C at fc mp ce
  --> C : Matrix (Fin 6) (Fin 6) ℝ;  fc : Fact C.PosDef
  --> mp : MeasurePreserving (fun x a => x (e a)) (XM (CC st)) (XM C);  ce : ∀ (a b : Fin 6), C a b = …
  simp only [dfe]; refine And.imp (IL.comp (f := fun x => k1 (df _ x)) · mp) (IL.comp (f := fun x => sr _ (df _ x)) · mp) ?_
  --> ⊢ IL (XM C) (fun x => k1 (df (RR (st p) - RR (st q)) x)) … ∧ IL (XM C) (fun x => sr 0.5 (df (RR (st p) - RR (st q)) x)) …
  have ind (z : ∀ a < 3, ∀ b < 3, CV (dz (st p).1 (st q).1) (3 * (st p).2 + a) (3 * (st q).2 + b) = 0) (R) : IL (XM C) (fun x => k1 (df R x)) (Ind R + 0) := by
    refine ⟨((ker_bd ..).comp _).int (by fun_prop), ?_⟩
    --> ⊢ ∫ (x : Fin 6 → ℝ), (fun x => k1 (df R x)) x ∂XM C ≤ Ind R + 0
    rw [XM_diag, add_zero]; /-> ⊢ (∫ (x : Fin 6 → ℝ), (fun x => k1 (df R x)) x ∂Measure.pi fun x => QM) ≤ Ind R -/ rfl
    --> ⊢ C = 2e-2 • 1
    ext a b; rw [ce]; by_cases k : a.1 / 3 = b.1 / 3
    --> a b : Fin 6;  k : ↑a / 3 = ↑b / 3
    --> ⊢ (if ↑a / 3 = ↑b / 3 then if ↑a = ↑b then 2e-2 else 0 else CV (dz (st p).1 (st q).1) (3 * ↑(st p).2 + min ↑a ↑b) (3 * ↑(st q).2 + max ↑a ↑b % 3)) = (2e-2 • 1) a b
    · simp [k, Matrix.one_apply, Fin.ext_iff]
    --> a b : Fin 6;  k : ¬↑a / 3 = ↑b / 3
    --> ⊢ (if ↑a / 3 = ↑b / 3 then if ↑a = ↑b then 2e-2 else 0 else CV (dz (st p).1 (st q).1) (3 * ↑(st p).2 + min ↑a ↑b) (3 * ↑(st q).2 + max ↑a ↑b % 3)) = (2e-2 • 1) a b
    rw [if_neg k, z _ (by omega) _ (by omega)]; /-> ⊢ 0 = (2e-2 • 1) a b -/ simp [show a ≠ b by omega]
  obtain c | ⟨i, j, k, c, de⟩ := cube_ex 10 (dz (st p).1 (st q).1)
  --> c : dz (st p).1 (st q).1 ∉ Cube 10
  · rw [tb_out c, tb_out c, zero_add]
    --> ⊢ IL (XM C) … (Ind (RR (st p) - RR (st q)) + 0) ∧ IL (XM C) … (tl3 (dz (st p).1 (st q).1))
    exact ⟨ind (fun _ _ _ _ => tb_out c) _, (IL.const _).mono (by fun_prop) (fun _ => sr_nn ..) ((XM_ae C).mono fun x h => far_le c fun a => far_ge _ _ a ((h _).trans (by norm_num)) ((h _).trans (by norm_num)))⟩
  --> i j k : ℕ;  c : i ≤ 2 * 10 ∧ j ≤ 2 * 10 ∧ k ≤ 2 * 10;  de : dz (st p).1 (st q).1 = d3 10 i j k
  have ns : ¬((i = 10 ∧ j = 10 ∧ k = 10) ∧ (st p).2.1 = (st q).2.1) := fun z => ne (h (Prod.ext (dz_0.1 (de.trans (d3_0.2 z.1))) (Fin.ext z.2)))
  simp only [rn de, de, CV, tb_in c, f1, f2, if_neg ns] at ce ind ⊢
  --> ce : ∀ (a b : Fin 6), C a b = if ↑a / 3 = ↑b / 3 then if ↑a = ↑b then 2e-2 else 0 else Cv i j k (3 * ↑(st p).2 + min ↑a ↑b) (3 * ↑(st q).2 + max ↑a ↑b % 3)
  --> ind : (∀ a < 3, ∀ b < 3, Cv i j k (3 * ↑(st p).2 + a) (3 * ↑(st q).2 + b) = 0) → …  ⊢ (long)
  have ce' (a b : Fin 6) : cn i j k (st p).2 (st q).2 1 a b = C a b := by simp only [ce, cn, one_ne_zero, false_or]
  have pc : PC C := fun a => ⟨by simp [ce], by simpa only [Finset.sum_range, ce'] using (H.2.2.2.2.2.2.1 i (by omega) j (by omega) k (by omega) _ (st p).2.2 _ (st q).2.2).resolve_left ns a a.2⟩
  have hi (f) := hi_ok (f := f) H c (st p).2.2 (st q).2.2 pc ce'
  --> hi : ∀ f < 2, IL (XM C) (fun x => ker (ta f) (tz f) (df (fun x => Rn i j k ↑(st p).2 ↑(st q).2 ↑x) x)) (Hi i j k (↑(st p).2) (↑(st q).2) f)
  --> ⊢ (long)
  constructor
  --> ⊢ IL (XM C) (fun x => k1 (df (fun a => Rn i j k ↑(st p).2 ↑(st q).2 ↑a) x)) ((Ind fun a => Rn i j k ↑(st p).2 ↑(st q).2 ↑a) + if ∑ a ∈ range 3, ∑ b ∈ range 3, |Cv i j k (3 * ↑(st p).2 + a) (3 * ↑(st q).2 + b)| = 0 then 0 else Hi i j k (↑(st p).2) (↑(st q).2) 0 - Lo i j k ↑(st p).2 ↑(st q).2)
  · split_ifs with z
    --> z : ∑ a ∈ range 3, ∑ b ∈ range 3, |Cv i j k (3 * ↑(st p).2 + a) (3 * ↑(st q).2 + b)| = 0
    --> ⊢ IL (XM C) … (… + 0)
    · exact ind (by simpa [Finset.sum_eq_zero_iff_of_nonneg, Finset.sum_nonneg] using z) _
    --> z : ¬∑ a ∈ range 3, ∑ b ∈ range 3, |Cv i j k (3 * ↑(st p).2 + a) (3 * ↑(st q).2 + b)| = 0
    --> ⊢ IL (XM C) … (… + (Hi i j k (↑(st p).2) (↑(st q).2) 0 - Lo i j k ↑(st p).2 ↑(st q).2))
    exact (hi 0 two_pos).le (by linarith [lo_ok H c (st p).2.2 (st q).2.2])
  --> ⊢ IL (XM C) (fun x => sr 0.5 (df (fun a => Rn i j k ↑(st p).2 ↑(st q).2 ↑a) x)) (Hi i j k (↑(st p).2) (↑(st q).2) 1 + 2e-12 + tl3 (d3 10 i j k))
  refine (((hi 1 one_lt_two).add (pc.tail (Rn i j k (st p).2 (st q).2 ·))).mono (by fun_prop) (fun _ => sr_nn ..) (.of_forall fun x => ?_)).le (le_add_of_nonneg_right (t0 _))
  --> x : Fin 6 → ℝ
  --> ⊢ … ≤ ker (ta 1) (tz 1) (df (fun x => Rn i j k ↑(st p).2 ↑(st q).2 ↑x) x) + sr 10000000000 (df (fun x => Rn i j k ↑(st p).2 ↑(st q).2 ↑x) x)
  generalize df _ x = y; by_cases z : y = 0
  --> y : Fin 3 → ℝ;  z : y = 0  ⊢ sr 0.5 y ≤ ker (ta 1) (tz 1) y + sr 10000000000 y
  · grw [← ker_nn]; /-> ⊢ sr 0.5 y ≤ 0 + sr 10000000000 y -/ simp [sr, G, z, Measure.real]
  --> y : Fin 3 → ℝ;  z : ¬y = 0  ⊢ sr 0.5 y ≤ ker (ta 1) (tz 1) y + sr 10000000000 y
  exact (sr_add (by norm_num [tz]) z).le
theorem finite_ub (H : Facts3) {k st} (h : Enum k st) [hC : Fact (CC st).PosDef] {b u} (c : ∀ ψ, IsState (nn k ^ 3) (nn k ^ 3 / 2) ψ → b ≤ energy (coulomb (nn k)) ψ)
    (i : IL (XM (CC st)) (fun x => U (sr 0) (nn k) (RC st + x)) u) : b * (√π * 241.8) ≤ nu0 * (Mc k * ∑ s ∈ range 2, ∑ a ∈ range 3, (KK (3 * s + a) / 4 + kc)) + u := by
  have n0 : 0 ≤ nu0 := by unfold nu0; /-> ⊢ 0 ≤ √π / 2 / 241.8 -/ positivity
  refine (trial (CC st) n0 (fun a => (CC_0 ..).trans (if_pos rfl)) (by fun_prop) ((U_rest (nn k ^ 3) (nn k)).imp fun B h x => ?_) (fun f h => ?_) (fun f d s => ?_) i).trans ?_
  --> B : ℝ
  --> h : ∀ (x : Cfg (nn k ^ 3)), |(fun x => U (sr 0) (nn k) x - SS fun i j => sr 0 (ps i x - ps j x)) x| ≤ B
  --> x : Fin (nn k ^ 3) × Fin 3 → ℝ  ⊢ -B ≤ U (sr 0) (nn k) (RC st + x)
  · exact (abs_le.1 (h _)).1.trans (sub_le_self _ (Finset.sum_nonneg fun _ _ => Finset.sum_nonneg fun _ _ => sr_nn ..))
  --> f : (Fin (nn k ^ 3) × Fin 3 → ℝ) → ℝ;  h : Cc f
  --> ⊢ Integrable (fun x => U (sr 0) (nn k) (RC st + x) * f x) ℙ
  · simpa using (U_loc (nn k) ((h.refl 0).refl (RC st))).comp_add_left (RC st)
  --> f : (Fin (nn k ^ 3) × Fin 3 → ℝ) → ℝ;  d : ContDiff ℝ 1 f
  --> s : ∀ (x : Fin (nn k ^ 3) × Fin 3 → ℝ), f x ≠ 0 → ‖x‖ ≤ 0.6298
  --> ⊢ b * (√π * 241.8) * ∫ (x : Fin (nn k ^ 3) × Fin 3 → ℝ), f x ^ 2 ≤ En nu0 (fun x => U (sr 0) (nn k) (RC st + x)) f
  · have := mollify (f := fun x => f (x - RC st)) (isCompact_closedBall (RC st) 0.62981) (fun g t s => of_claim c t fun σ hσ x a b => Equiv.ext fun i => h.1 (by
      --> c : ∀ (ψ : (Fin (nn k ^ 3) → Space) → ℝ), IsState (nn k ^ 3) (nn k ^ 3 / 2) ψ → b✝ ≤ energy (coulomb (nn k)) ψ
      --> g : (Fin (nn k ^ 3) × Fin 3 → ℝ) → ℝ;  t : Test g;  s : tsupport g ⊆ Metric.closedBall (RC st) 0.62981
      --> σ : Equiv.Perm (Fin (nn k ^ 3))
      --> hσ : ∀ (i : Fin (nn k ^ 3)), ↑(σ i) < nn k ^ 3 / 2 ↔ ↑i < nn k ^ 3 / 2;  x : Cfg (nn k ^ 3)
      --> a : x ∈ tsupport g;  b : (pm σ) x ∈ tsupport g;  i : Fin (nn k ^ 3)  ⊢ st (σ i) = st (1 i)
      have e : (st (σ i)).2 = (st i).2 := by have := hσ i; rw [h.2.1, h.2.1] at this; /-> this : (st (σ i)).2 = 0 ↔ (st i).2 = 0 -/ omega
      refine Prod.ext (funext fun j => ?_) e
      --> j : Fin 3  ⊢ (st (σ i)).1 j = (st (1 i)).1 j
      have a := abs_le.1 ((dist_le_pi_dist _ _ (σ i, j)).trans (s a))
      --> a : -0.62981 ≤ x (σ i, j) - RC st (σ i, j) ∧ x (σ i, j) - RC st (σ i, j) ≤ 0.62981
      have b : _ ≤ x (σ i, j) - _ ∧ x (σ i, j) - _ ≤ _ := abs_le.1 ((dist_le_pi_dist _ _ (i, j)).trans (s b))
      --> c : ∀ (ψ : (Fin (nn k ^ 3) → Space) → ℝ), IsState (nn k ^ 3) (nn k ^ 3 / 2) ψ → b✝¹ ≤ energy (coulomb (nn k)) ψ
      --> b : -0.62981 ≤ x (σ i, j) - RC st (i, j) ∧ x (σ i, j) - RC st (i, j) ≤ 0.62981
      simp only [RC, RR, lv, e, Pi.add_apply] at a b
      --> b : -0.62981 ≤ x (σ i, j) - (aL ↑j * ↑((st i).1 j) + of1 (↑(st i).2) j) ∧ x (σ i, j) - (aL ↑j * ↑((st i).1 j) + of1 (↑(st i).2) j) ≤ 0.62981
      --> a : -0.62981 ≤ x (σ i, j) - (aL ↑j * ↑((st (σ i)).1 j) + of1 (↑(st i).2) j) ∧ x (σ i, j) - (aL ↑j * ↑((st (σ i)).1 j) + of1 (↑(st i).2) j) ≤ 0.62981
      rw [Equiv.Perm.one_apply]; apply le_antisymm <;> rw [← Nat.lt_add_one_iff] <;> rify <;> nlinarith [aL2 j, a.1, a.2, b.1, b.2])) (by fun_prop) fun x y a b => by
        --> c : ∀ (ψ : (Fin (nn k ^ 3) → Space) → ℝ), IsState (nn k ^ 3) (nn k ^ 3 / 2) ψ → b✝ ≤ energy (coulomb (nn k)) ψ
        --> x y : Cfg (nn k ^ 3);  a : f (x - RC st) ≠ 0;  b : dist y x < 1e-5
        --> ⊢ y ∈ Metric.closedBall (RC st) 0.62981
        grw [Metric.mem_closedBall, dist_triangle _ x, b.le, dist_eq_norm, s _ a]; /-> ⊢ 1e-5 + 0.6298 ≤ 0.62981 -/ norm_num
    --> this : b * (√π * 241.8) * ∫ (x : Cfg (nn k ^ 3)), f (x - RC st) ^ 2 ≤ En nu0 (U (sr 0) (nn k)) fun x => f (x - RC st)
    have e (a : Fin (nn k ^ 3) × Fin 3) (x : Cfg _) : pd a (fun x => f (x - RC st)) x = pd a f (x - RC st) := by simp only [pd, fderiv_comp_sub]
    rw [En, ← integral_add_left_eq_self (fun x => U _ _ x * _) (RC st)] at this
    --> this : … ≤ (nu0 * ∑ a, ∫ (x : Fin (nn k ^ 3) × Fin 3 → ℝ), pd a (fun x => f (x - RC st)) x ^ 2) + ∫ (x : Cfg (nn k ^ 3)), U (sr 0) (nn k) (RC st + x) * f (RC st + x - RC st) ^ 2 ∂ℙ
    simpa only [En, e, add_sub_cancel_left, fun f : Cfg (nn k ^ 3) → ℝ => integral_sub_right_eq_self (μ := volume) fun x => f x ^ 2] using this
  --> ⊢ nu0 * ∑ a, ((CC st)⁻¹ a a / 4 + kc) + u ≤ …
  gcongr _ * ?_ + _
  --> ⊢ ∑ a, ((CC st)⁻¹ a a / 4 + kc) ≤ Mc k * ∑ s ∈ range 2, ∑ a ∈ range 3, (KK (3 * s + a) / 4 + kc)
  grw [Finset.sum_le_sum (g := fun a => KK (uu st a) / 4 + kc) fun a _ => by grw [CC_inv H h.1], Fintype.sum_prod_type]
  --> ⊢ ∑ x, ∑ y, (KK (uu st (x, y)) / 4 + kc) ≤ Mc k * ∑ s ∈ range 2, ∑ a ∈ range 3, (KK (3 * s + a) / 4 + kc)
  refine ((h.2.2 fun p => ∑ a : Fin 3, (KK (3 * p.2 + a) / 4 + kc)).trans ?_).le
  --> ⊢ ∑ s, ∑ m ∈ Bx k, ∑ a, (KK (3 * ↑(m, s).2 + ↑a) / 4 + kc) = …
  rw [Finset.mul_sum]; /-> ⊢ … = ∑ i ∈ range 2, Mc k * ∑ a ∈ range 3, (KK (3 * i + a) / 4 + kc) -/ simp [Finset.sum_range, Bx, Mc]
theorem upper (H : Facts3) : ¬Claim UP := fun c => by
  --> ⊢ False
  obtain ⟨v, hv, T⟩ := Tot_lim F1_fam
  --> v : ℝ;  hv : v ≤ 2e-6;  T : Tendsto (fun k => ∫ (t : ℝ) in Set.Ioc 0 0.5, Tot F1 k t) atTop (𝓝 v)
  have L (T : ℕ → ℕ → ℕ → ℝ) : Lim3 (tb 10 T) (∑ i ∈ range 21, ∑ j ∈ range 21, ∑ k ∈ range 21, T i j k) := (sum_cube 10 (fun _ => tb_out) fun _ _ _ => tb_in (T := T)).tsum_eq ▸ Lim3.fin fun _ => tb_out
  have T1 := T.add (tendsto_finset_sum .univ fun (s : Fin 2) _ => tendsto_finset_sum .univ fun (u : Fin 2) _ => L (f1 s u))
  --> T1 : Tendsto (fun x => (∫ (t : ℝ) in Set.Ioc 0 0.5, Tot F1 x t) + ∑ c, ∑ c_1, avg3 x (tb 10 (f1 ↑c ↑c_1))) atTop (𝓝 (v + ∑ c, ∑ c_1, ∑ i ∈ range 21, ∑ j ∈ range 21, ∑ k ∈ range 21, f1 (↑c) (↑c_1) i j k))
  have T2 := tendsto_finset_sum .univ fun (s : Fin 2) _ => tendsto_finset_sum .univ fun (u : Fin 2) _ => (L (f2 s u)).add (g := tl3) ((Lim3.prod fun _ => geo (x := 0.5) (by norm_num) (by norm_num)).cm 2e-8)
  --> T2 : Tendsto (fun b => ∑ c, ∑ c_1, avg3 b fun d => tb 10 (f2 ↑c ↑c_1) d + tl3 d) atTop (𝓝 (∑ c, ∑ c_1, (∑ i ∈ range 21, ∑ j ∈ range 21, ∑ k ∈ range 21, f2 (↑c) (↑c_1) i j k + 2e-8 * ∏ a, ((1 - 0.5)⁻¹ + (1 - 0.5)⁻¹ * 0.5))))
  have p : (0:ℝ) < 0.5 := by norm_num
  obtain ⟨si, se⟩ := sr_int p
  --> si : Integrable (sr 0.5) ℙ;  se : ∫ (x : V3), sr 0.5 x = √π ^ 3 / (2 * 0.5 ^ 2)
  have F (δ : ℝ) (hδ : 0 < δ) := ge_of_tendsto (b := 2 * UP * (√π * 241.8) - nu0 * ∑ s ∈ range 2, ∑ a ∈ range 3, (KK (3 * s + a) / 4 + kc) + 1 + 4 * √π ^ 3) (((T1.const_mul (1 + 2 * δ)).add T2).add_const (6 * δ)) (by
    --> δ : ℝ;  hδ : 0 < δ
    --> ⊢ ∀ᶠ (c : ℕ) in atTop, 2 * UP * (√π * 241.8) - nu0 * ∑ s ∈ range 2, ∑ a ∈ range 3, (KK (3 * s + a) / 4 + kc) + 1 + 4 * √π ^ 3 ≤ ((1 + 2 * δ) * ((∫ (t : ℝ) in Set.Ioc 0 0.5, Tot F1 c t) + ∑ c_1, ∑ c_2, avg3 c (tb 10 (f1 ↑c_1 ↑c_2))) + ∑ c_1, ∑ c_2, avg3 c fun d => tb 10 (f2 ↑c_1 ↑c_2) d + tl3 d) + 6 * δ
    filter_upwards [(tendsto_atTop_mono (g := nn) (fun k => by unfold nn id; omega) tendsto_id).eventually (Eventually.and c ((conf1 p hδ si).and (bb_ev si (by fun_prop) hδ)))] with k ⟨c, o, b⟩
    --> k : ℕ
    --> c : ∀ (ψ : (Fin (nn k ^ 3) → Space) → ℝ), IsState (nn k ^ 3) (nn k ^ 3 / 2) ψ → ↑(nn k) ^ 3 * UP ≤ energy (coulomb (nn k)) ψ
    --> o : ∀ (x : Cfg (nn k ^ 3)), ∑ i, |out (sr 0.5) (nn k) (ps i x)| ≤ δ * (↑(nn k) ^ 3 + DD (ker 0 0.5) (nn k) x)
    --> b : |bb (sr 0.5) (nn k) - ↑(nn k) ^ 3 * ∫ (y : V3), sr 0.5 y| ≤ δ * ↑(nn k) ^ 3
    --> ⊢ … ≤ ((1 + 2 * δ) * ((∫ (t : ℝ) in Set.Ioc 0 0.5, Tot F1 k t) + ∑ c, ∑ c_1, avg3 k (tb 10 (f1 ↑c ↑c_1))) + ∑ c, ∑ c_1, avg3 k fun d => tb 10 (f2 ↑c ↑c_1) d + tl3 d) + 6 * δ
    obtain ⟨st, h⟩ := ex_enum k
    --> st : Fin (nn k ^ 3) → PP;  h : Enum k st
    have hC : Fact (CC st).PosDef := ⟨CC_pd H h.1⟩
    have i1 := h.dd (f := fun s u => tb 10 (f1 s u)) (fun i => by
      --> i : Fin (nn k ^ 3)  ⊢ MeasurePreserving (ps i) (XM (CC st)) Q3
      have ei := Prod.mk_right_injective (β := Fin 3) i
      --> ei : Function.Injective (Prod.mk i)
      have := Fact.mk (hC.1.submatrix ei)
      --> this : Fact ((CC st).submatrix (Prod.mk i) (Prod.mk i)).PosDef
      have := XM_map (CC st) ei
      --> this : MeasurePreserving (fun x a => x (i, a)) (XM (CC st)) (XM ((CC st).submatrix (Prod.mk i) (Prod.mk i)))
      rwa [XM_diag ((CC st).submatrix (Prod.mk i) (Prod.mk i)) (by ext; simp [CC_0, Matrix.one_apply])] at this) fun i j => (pairs H h.1 i j).1
    --> i1 : IL (XM (CC st)) (fun x => DD k1 (nn k) (RC st + x)) (Mc k * ((∫ (t : ℝ) in Set.Ioc 0 0.5, Tot F1 k t) + ∑ s, ∑ u, avg3 k (tb 10 (f1 ↑s ↑u))))
    have i2 := (IL.sum .univ fun i _ => IL.sum .univ fun j _ => (pairs H h.1 i j).2).le (h.two fun s u d => tb 10 (f2 s u) d + tl3 d).le
    --> i2 : IL (XM (CC st)) (fun x => ∑ k_1, ∑ k_2, sr 0.5 (ps k_1 (RC st + x) - ps k_2 (RC st + x))) (Mc k * ∑ s, ∑ u, avg3 k fun d => tb 10 (f2 ↑s ↑u) d + tl3 d)
    have i3 := ((i1.cm (d := 1 + 2 * δ) (by positivity)).add i2).add (.const (nn k ^ 3 * (3 * δ - 0.5 - 2 * √π ^ 3)))
    --> i3 : IL (XM (CC st)) (fun x => (1 + 2 * δ) * DD k1 (nn k) (RC st + x) + ∑ k_1, ∑ k_2, sr 0.5 (ps k_1 (RC st + x) - ps k_2 (RC st + x)) + ↑(nn k) ^ 3 * (3 * δ - 0.5 - 2 * √π ^ 3)) (((1 + 2 * δ) * (Mc k * ((∫ (t : ℝ) in Set.Ioc 0 0.5, Tot F1 k t) + ∑ s, ∑ u, avg3 k (tb 10 (f1 ↑s ↑u)))) + Mc k * ∑ s, ∑ u, avg3 k fun d => tb 10 (f2 ↑s ↑u) d + tl3 d) + ↑(nn k) ^ 3 * (3 * δ - 0.5 - 2 * √π ^ 3))
    have m {g c} (i : IL (XM (CC st)) g c) (l : ∀ x, U (sr 0) (nn k) (RC st + x) ≤ g x) : IL (XM (CC st)) (fun x => U (sr 0) (nn k) (RC st + x)) c := by
      obtain ⟨B, h⟩ := U_rest (nn k ^ 3) (nn k)
      --> B : ℝ
      --> h : ∀ (x : Cfg (nn k ^ 3)), |(fun x => U (sr 0) (nn k) x - SS fun i j => sr 0 (ps i x - ps j x)) x| ≤ B
      exact i.mono' (integrable_of_le_of_le (Measurable.aestronglyMeasurable (by fun_prop)) (.of_forall fun x => (abs_le.1 (h _)).1.trans (sub_le_self _ (Finset.sum_nonneg fun _ _ => Finset.sum_nonneg fun _ _ => sr_nn ..))) (.of_forall l) (integrable_const _) i.1) (.of_forall l)
    have := finite_ub H h c (m i3 fun x => by
      --> x : Fin (nn k ^ 3) × Fin 3 → ℝ
      --> ⊢ U (sr 0) (nn k) (RC st + x) ≤ (1 + 2 * δ) * DD k1 (nn k) (RC st + x) + ∑ k_1, ∑ k_2, sr 0.5 (ps k_1 (RC st + x) - ps k_2 (RC st + x)) + ↑(nn k) ^ 3 * (3 * δ - 0.5 - 2 * √π ^ 3)
      generalize RC st + x = x
      --> x : Cfg (nn k ^ 3)
      --> ⊢ U (sr 0) (nn k) x ≤ (1 + 2 * δ) * DD k1 (nn k) x + ∑ k_1, ∑ k_2, sr 0.5 (ps k_1 x - ps k_2 x) + …
      have a1 := U_split p (nn k) x
      --> a1 : (U (sr 0) (nn k) x - SS fun i j => sr 0 (ps i x - ps j x)) = U (ker 0 0.5) (nn k) x + U (sr 0.5) (nn k) x - SS fun i j => ker 0 0.5 (ps i x - ps j x) + sr 0.5 (ps i x - ps j x)
      have a2 := SS_le fun i j _ => sr_le p.le (ps i x - ps j x)
      --> a2 : (SS fun i j => sr 0 (ps i x - ps j x)) ≤ SS fun i j => ker 0 0.5 (ps i x - ps j x) + sr 0.5 (ps i x - ps j x)
      have a3 := (Finset.sum_le_sum fun _ _ => le_abs_self _).trans (o x)
      --> a3 : ∑ i, out (sr 0.5) (nn k) (ps i x) ≤ δ * (↑(nn k) ^ 3 + DD (ker 0 0.5) (nn k) x)
      have a4 := Finset.sum_nonneg (s := .univ) fun i _ => sr_nn 0.5 (ps i x - ps i x)
      --> a4 : 0 ≤ ∑ i, sr 0.5 (ps i x - ps i x)
      rw [DD_eq p.le, U.eq_1 (sr 0.5), SS_eq fun i j => sr 0.5 _, Nat.cast_pow] at a1
      --> a1 : … = DD (ker 0 0.5) (nn k) x - ↑(nn k) ^ 3 * (0.5 - 0) + (∑ i, ∑ j, sr 0.5 (ps i x - ps j x) - ∑ i, sr 0.5 (ps i x - ps i x) - 2 * ∑ i, bg (sr 0.5) (nn k) (ps i x) + bb (sr 0.5) (nn k)) - …
      simp only [out, Finset.sum_sub_distrib, Fin.sum_const, nsmul_eq_mul, Nat.cast_pow, se] at a3 b
      --> a3 : ↑(nn k) ^ 3 * (√π ^ 3 / (2 * 0.5 ^ 2)) - ∑ x_1, bg (sr 0.5) (nn k) (ps x_1 x) ≤ …
      --> b : |bb (sr 0.5) (nn k) - ↑(nn k) ^ 3 * (√π ^ 3 / (2 * 0.5 ^ 2))| ≤ δ * ↑(nn k) ^ 3
      unfold k1; /-> ⊢ U (sr 0) (nn k) x ≤ (1 + 2 * δ) * DD (ker 0 0.5) (nn k) x + … + … -/ linear_combination a1 + a2 + 2 * a3 + a4 + le_of_abs_le b)
    --> this : ↑(nn k) ^ 3 * UP * (√π * 241.8) ≤ nu0 * (Mc k * ∑ s ∈ range 2, ∑ a ∈ range 3, (KK (3 * s + a) / 4 + kc)) + (((1 + 2 * δ) * (Mc k * ((∫ (t : ℝ) in Set.Ioc 0 0.5, Tot F1 k t) + ∑ s, ∑ u, avg3 k (tb 10 (f1 ↑s ↑u)))) + Mc k * ∑ s, ∑ u, avg3 k fun d => tb 10 (f2 ↑s ↑u) d + tl3 d) + ↑(nn k) ^ 3 * (3 * δ - 0.5 - 2 * √π ^ 3))
    rw [Mc_eq] at this; /-> this : 2 * Mc k * UP * (√π * 241.8) ≤ … + (… + 2 * Mc k * (3 * δ - 0.5 - 2 * √π ^ 3)) -/ exact le_of_mul_le_mul_left (by linarith) (Mc_pos k))
  --> F : ∀ (δ : ℝ), 0 < δ → 2 * UP * (√π * 241.8) - nu0 * ∑ s ∈ range 2, ∑ a ∈ range 3, (KK (3 * s + a) / 4 + kc) + 1 + 4 * √π ^ 3 ≤ (1 + 2 * δ) * (v + ∑ c, ∑ c_1, ∑ i ∈ range 21, ∑ j ∈ range 21, ∑ k ∈ range 21, f1 (↑c) (↑c_1) i j k) + ∑ c, ∑ c_1, (∑ i ∈ range 21, ∑ j ∈ range 21, ∑ k ∈ range 21, f2 (↑c) (↑c_1) i j k + 2e-8 * ∏ a, ((1 - 0.5)⁻¹ + (1 - 0.5)⁻¹ * 0.5)) + 6 * δ
  have F := ge_of_tendsto (tendsto_nhdsWithin_of_tendsto_nhds (Continuous.tendsto (by fun_prop) 0)) (eventually_nhdsWithin_of_forall (s := .Ioi 0) F)
  --> F : … ≤ (1 + 2 * 0) * … + … + 6 * 0
  have Z := H.2.2.2.2.2.1
  --> Z : (√π / 2 / 241.8 * ∑ s ∈ range 2, ∑ a ∈ range 3, (KK (3 * s + a) / 4 + 2 * (rexp (-0.617 ^ 2 * 25) * (1244 / 30.85 + 126) / nrm)) + ∑ s ∈ range 2, ∑ u ∈ range 2, ∑ i ∈ range 21, ∑ j ∈ range 21, ∑ k ∈ range 21, (f1 s u i j k + f2 s u i j k) + 5e-6 - 1 - 4 * √π ^ 3) / (2 * (√π * 241.8)) < UP
  have e : 2 * (exp (-0.617 ^ 2 * 25) * (1244 / 30.85 + 126) / nrm) = kc := by simp only [kc, mills, nrm]; generalize √(2 * π * 0.02) = r; norm_num; /-> r : ℝ  ⊢ rexp (-(380689 / 40000)) * (102622 / 617) / r = rexp (-(380689 / 40000)) * (24880 / 617) / r + rexp (-(380689 / 40000)) * 126 / r -/ ring
  rw [div_lt_iff₀ (by positivity), e, ← nu0] at Z
  --> Z : nu0 * ∑ s ∈ range 2, ∑ a ∈ range 3, (KK (3 * s + a) / 4 + kc) + … + 5e-6 - 1 - 4 * √π ^ 3 < UP * (2 * (√π * 241.8))
  simp only [Finset.sum_add_distrib, Finset.sum_range (n := 2), Fin.prod_const, Fin.sum_const, nsmul_eq_mul] at Z F
  --> Z : nu0 * (∑ x, ∑ x_1 ∈ range 3, KK (3 * ↑x + x_1) / 4 + ↑2 * ∑ x ∈ range 3, kc) + (∑ x, ∑ x_1, ∑ x_2 ∈ range 21, ∑ x_3 ∈ range 21, ∑ x_4 ∈ range 21, f1 (↑x) (↑x_1) x_2 x_3 x_4 + ∑ x, ∑ x_1, ∑ x_2 ∈ range 21, ∑ x_3 ∈ range 21, ∑ x_4 ∈ range 21, f2 (↑x) (↑x_1) x_2 x_3 x_4) + 5e-6 - 1 - 4 * √π ^ 3 < UP * (2 * (√π * 241.8))
  --> F : 2 * UP * (√π * 241.8) - nu0 * (∑ x, ∑ x_1 ∈ range 3, KK (3 * ↑x + x_1) / 4 + ↑2 * ∑ x ∈ range 3, kc) + 1 + 4 * √π ^ 3 ≤ … + (∑ x, ∑ x_1, ∑ i ∈ range 21, ∑ j ∈ range 21, ∑ k ∈ range 21, f2 (↑x) (↑x_1) i j k + ↑2 * (↑2 * (2e-8 * ((1 - 0.5)⁻¹ + (1 - 0.5)⁻¹ * 0.5) ^ 3))) + 6 * 0
  push_cast at Z F; /-> Z : nu0 * (… + 2 * ∑ x ∈ range 3, kc) + … + 5e-6 - 1 - 4 * √π ^ 3 < UP * (2 * (√π * 241.8));  F : 2 * UP * (√π * 241.8) - nu0 * (… + 2 * ∑ x ∈ range 3, kc) + 1 + 4 * √π ^ 3 ≤ … + (… + 2 * (2 * …)) + 6 * 0 -/ linarith
end Wig
end

/-! ## Main -/
theorem main : Facts → Claim (-0.0053880531) ∧ ¬Claim (-0.0052352123) := by
  rintro ⟨a1, a2, a3, a4, a5, a6, a7, a8, a9, a10, a11, H3⟩
  --> a1 : ∀ m < 34, 0 < aw m;  a2 : 1.25 ≤ AA ∧ 0 < NJ ∧ 0 < NC
  --> a3 : ∀ f < 2, rr f 0 = 0 ∧ 0 < rr f NI ∧ ∀ I < NI, 0 ≤ rr f I
  --> a4 : ∀ b < 13, ∀ i < sz b, ∀ j < sz b, ix b i j < 149 ∧ cl (ix b i j) / 5 = b / 10 ∧ 2 * sig (cl (ix b i j)) = sig (cl (ix b i i)) + sig (cl (ix b j j))
  --> a5 : ∀ e < 149, ∀ j < cnt e, tab e j / 2048 % 16 < 9
  --> a6 : ∀ c < NC, ∀ e < 149, ∀ p < 9, ∀ m < 36, tl (cl e) 0 m = 0 ∧ tl (cl e) p m = 0 ∨ EC c e p m = 0
  --> a7 : ∀ c < NC, 0 ≤ OO c 496 ∧ 0 < nuc (c - 1) ∧ ∀ b < 3, psd (sz (b + 13)) fun i j => ∑ k ∈ Finset.range (cnt (ix (b + 13) i j)), (↑(tab (ix (b + 13) i j) k / 32768) - 500) * (OO c (tab (ix (b + 13) i j) k % 2048) * 0 ^ (tab (ix (b + 13) i j) k / 2048 % 16))
  --> a8 : ns 0 = nuc 0 ∧ OO 0 504 ≤ ns 0 ∧ es 0 ≤ Numerics.beta 0 (ns 0)
  --> a10 : ns NS ≤ √π / 2 / 241.8 ∧ -53880531e-10 * (√π * 241.8) < es NS - P3 / (2 * AA ^ 2)
  --> a11 : ∀ I < NI + 1, ∀ c < NC, ∀ b < 13, ∀ k < 24, psd (sz b) fun i j => (if j < i then 2 * EM c I k (ix b i j) else 0) + if i = j then EM c I k (ix b i i) - ∑ l ∈ Finset.range (sz b), ER c I (ix b i l) else 0
  have H2 : Facts2 := ⟨a1, a2, a3, a4, a5, a6, a7, a8, a9, a10, a11, trivial⟩
  refine ⟨Wig.claim_of (lt_of_lt_of_le (by norm_num) a2.1) a10.2 fun ε hε => ?_, Wig.upper H3⟩
  --> ε : ℝ;  hε : ε > 0
  --> ⊢ ∀ᶠ (n : ℕ) in atTop, ∀ (f : Wig.Cfg (n ^ 3) → ℝ), Wig.Test f → ↑n ^ 3 * (es NS - ε) * ∫ (x : Wig.Cfg (n ^ 3)), f x ^ 2 ≤ Wig.En Wig.nu0 (Wig.U (Wig.ker 0 AA) n) f
  filter_upwards [Wig.chain H2 _ le_rfl ε hε] with n h f t
  --> n : ℕ
  --> h : ∀ (f : Wig.Cfg (n ^ 3) → ℝ), Wig.Test f → ↑n ^ 3 * (es NS - ε) * ∫ (x : Wig.Cfg (n ^ 3)), f x ^ 2 ≤ Wig.En (ns NS) (Wig.U (Wig.ker 0 AA) n) f
  --> f : Wig.Cfg (n ^ 3) → ℝ;  t : Wig.Test f
  exact (h f t).trans (add_le_add (mul_le_mul_of_nonneg_right a10.1 (by positivity)) le_rfl)
```
